# Energy of H₇²⁺ as a ring of 7 nuclei with neighbours about 1.8 bohr apart: bounds proved in Lean

## Problem

I want rigorous lower and upper bounds on the ground-state energy of H₇²⁺ as a ring of 7 nuclei with neighbours about 1.8 bohr apart, in hartree. It has 5 electrons, whose total spin is free. The Hamiltonian is the nonrelativistic Coulomb one, with fixed point nuclei, and the energy includes their repulsion. The Lean file below gives their positions in bohr.

## Result

The exact value is between -2.79748 and -2.790758. The bounds differ by 0.24% of the size of the lower one.

## The claim in Lean 4

```lean
import Mathlib

open MeasureTheory

abbrev Space := EuclideanSpace ℝ (Fin 3)

/-- `N` quantum particles: their masses, their potential energy, and a condition on their wave function. -/
structure Particles (N : ℕ) where
  mass : Fin N → ℝ
  potential : (Fin N → Space) → ℝ
  Allowed : ((Fin N → Space) → ℝ) → Prop

def Particles.IsState {N : ℕ} (S : Particles N) (ψ : (Fin N → Space) → ℝ) : Prop :=
  ContDiff ℝ (⊤ : ℕ∞) ψ ∧ HasCompactSupport ψ ∧ S.Allowed ψ ∧ ∫ x, ψ x ^ 2 = 1

noncomputable def kinetic {N : ℕ} (mass : Fin N → ℝ) (ψ : (Fin N → Space) → ℝ)
    (x : Fin N → Space) : ℝ :=
  ∑ i, ∑ k, fderiv ℝ ψ x (Pi.single i (EuclideanSpace.single k 1)) ^ 2 / (2 * mass i)

noncomputable def Particles.energy {N : ℕ} (S : Particles N) (ψ : (Fin N → Space) → ℝ) : ℝ :=
  ∫ x, (kinetic S.mass ψ x + S.potential x * ψ x ^ 2)

noncomputable def Particles.groundEnergy {N : ℕ} (S : Particles N) : ℝ :=
  sInf (S.energy '' {ψ | S.IsState ψ})

/-- The Pauli principle for electrons, of which the first `up` have spin up and the rest spin down. -/
def Pauli {N : ℕ} (up : ℕ) (ψ : (Fin N → Space) → ℝ) : Prop :=
  ∀ i j : Fin N, i ≠ j → (i.val < up ↔ j.val < up) → ∀ x, ψ (x ∘ Equiv.swap i j) = -ψ x

/-- The Coulomb energy of electrons at `x`, among nuclei given as (charge, position). -/
noncomputable def coulomb {N : ℕ} (nuclei : List (ℝ × Space)) (x : Fin N → Space) : ℝ :=
  ∑ i, ((∑ j ∈ Finset.Iio i, 1 / ‖x i - x j‖) - (nuclei.map fun n => n.1 / ‖x i - n.2‖).sum)

/-- The Coulomb repulsion of the nuclei, with each pair counted once. -/
noncomputable def nuclearRepulsion : List (ℝ × Space) → ℝ
  | [] => 0
  | n :: rest => (rest.map fun m => n.1 * m.1 / ‖n.2 - m.2‖).sum + nuclearRepulsion rest

/-- `N` electrons, `up` of them with spin up, among fixed nuclei. -/
noncomputable def molecule (N up : ℕ) (nuclei : List (ℝ × Space)) : Particles N where
  mass _ := 1
  potential x := coulomb nuclei x + nuclearRepulsion nuclei
  Allowed := Pauli up

/-- The same particles, with a further condition on their wave function. -/
def Particles.restrict {N : ℕ} (S : Particles N) (P : ((Fin N → Space) → ℝ) → Prop) : Particles N :=
  { S with Allowed := fun ψ => S.Allowed ψ ∧ P ψ }

/-- The same particles, with `V` added to their potential energy. -/
def Particles.perturb {N : ℕ} (S : Particles N) (V : (Fin N → Space) → ℝ) : Particles N :=
  { S with potential := fun x => S.potential x + V x }

/-- The energy levels, by the min-max principle. They are counted from 0, with multiplicity. -/
noncomputable def Particles.level {N : ℕ} (S : Particles N) (k : ℕ) : ℝ :=
  sInf {E | ∃ ψ : Fin (k + 1) → (Fin N → Space) → ℝ, ∀ c : Fin (k + 1) → ℝ, ∑ a, c a ^ 2 = 1 →
    S.IsState (∑ a, c a • ψ a) ∧ S.energy (∑ a, c a • ψ a) ≤ E}

noncomputable def mean {N : ℕ} (f ψ : (Fin N → Space) → ℝ) : ℝ :=
  ∫ x, f x * ψ x ^ 2

/-- The value of `A` in the ground state, or its least value if there are several: the lower limit of
`A ψ` as the energy of `ψ` tends to the lowest. -/
noncomputable def Particles.groundValue {N : ℕ} (S : Particles N) (A : ((Fin N → Space) → ℝ) → ℝ) : ℝ :=
  sSup {a | ∃ ε > 0, ∀ ψ, S.IsState ψ → S.energy ψ ≤ S.groundEnergy + ε → a ≤ A ψ}

noncomputable def nuclei : List (ℝ × Space) :=
  [(1, !₂[1.293, 1.622, 0]), (1, !₂[-0.462, 2.022, 0]), (1, !₂[-1.869, 0.9, 0]),
   (1, !₂[-1.869, -0.9, 0]), (1, !₂[-0.462, -2.022, 0]), (1, !₂[1.293, -1.622, 0]),
   (1, !₂[2.074, 0, 0])]

noncomputable def quantity : ℝ :=
  (molecule 5 3 nuclei).groundEnergy

def Claim (bound : ℝ) : Prop :=
  bound ≤ quantity
```

## Numerical facts

These assertions were checked in ball arithmetic. The proof assumes them, as the proposition `Facts` about exact real numbers, with their definitions in the namespace `Numerics`. A body of `...` stands for an array in the certificate.

```python
bits = 96
def par(i: Nat) -> Nat: ...
def rpar(i: Nat) -> Real: ...
mm = par(0)
MM = par(1)
Ma = par(2)
Mc = par(3)
nx = par(4)
nn = 2 * mm
cc = rpar(0)
kap = rpar(1)
def dl(p: Nat, q: Nat) -> Real:
    return 1 if p == q else 0
def sg(p: Nat, q: Nat) -> Real:
    return 1 if p < q else (-1 if q < p else 0)
def sig(e: Nat) -> Real:
    return 1 if e == 0 else -1
def ml(t: Nat) -> Real:
    return 3 if t == 0 else (6 if t == 1 else 1)

# ---- Gaussian integrals
hpi = sqrt(pi) / 2
def F0b(s: Real) -> Real:
    return hpi * erf(s) / s
def F0(x: Real) -> Real:
    return boys(0, x) if x < 0.000000001 else F0b(sqrt(x))
def PV(s: Real, d: Real) -> Real:
    return 2 / sqrt(pi * s) * F0(d / s)
def PR(s: Real, d: Real) -> Real:
    return ((s + 2 * d) * F0(d / s) + s * exp(-(d / s))) / sqrt(pi * s)
def vol(a: Real) -> Real:
    return pi / a * sqrt(pi / a)
def d2(x: Real, y: Real, z: Real) -> Real:
    return x * x + y * y + z * z
def nux(A: Nat) -> Real:
    return 2.074 if A == 0 else 1.293 if A == 1 else -0.462 if A == 2 else -1.869 if A == 3 else -1.869 if A == 4 else -0.462 if A == 5 else 1.293
def nuy(A: Nat) -> Real:
    return 0 if A == 0 else 1.622 if A == 1 else 2.022 if A == 2 else 0.9 if A == 3 else -0.9 if A == 4 else -2.022 if A == 5 else -1.622
@table(7,3)
def nu(A: Nat, d: Nat) -> Real:
    return nux(A) if d == 0 else nuy(A) if d == 1 else 0
enn = sum(1 / sqrt(d2(nu(A,0) - nu(B,0), nu(A,1) - nu(B,1), nu(A,2) - nu(B,2))) for A in range(7) for B in range(A))
# Overlap, kinetic energy, nuclear attraction, Coulomb form, and distance from nucleus t - 4.
def ob(t: Nat, a: Real, ax: Real, ay: Real, az: Real, b: Real, bx: Real, by: Real, bz: Real) -> Real:
    d = d2(ax - bx, ay - by, az - bz)
    w = a * b / (a + b)
    s = exp(-(w * d)) * vol(a + b)
    px = (a * ax + b * bx) / (a + b)
    py = (a * ay + b * by) / (a + b)
    pz = (a * az + b * bz) / (a + b)
    return s if t == 0 else s * (w * (3 - 2 * w * d)) if t == 1 else sum(s * PV(1 / (a + b), d2(px - nu(A,0), py - nu(A,1), pz - nu(A,2))) for A in range(7)) if t == 2 else vol(a) * vol(b) * PV(1 / a + 1 / b, d) if t == 3 else s * PR(1 / (a + b), d2(px - nu(t - 4,0), py - nu(t - 4,1), pz - nu(t - 4,2)))

# ---- Orthonormal orbitals adapted to a cyclic group of order 14 (z = 0: upper bound, z = 1: lower bound)
@table(14)
def cs0(j: Nat) -> Real:
    return cos(pi * j / 7)
@table(14)
def sn0(j: Nat) -> Real:
    return sin(pi * j / 7)
def CS(j: Nat) -> Real:
    return cs0(j % 14)
def SN(j: Nat) -> Real:
    return sn0(j % 14)
@table(14,14)
def cas(u: Nat, j: Nat) -> Real:
    return CS(u * j) + SN(u * j)
def nor(u: Nat) -> Nat:
    return nn if u % 2 == 0 else mm
def neg(u: Nat) -> Nat:
    return 13 * u % 14
def mir(u: Nat) -> Nat:
    return min(u, 14 - u)
def per(a: Nat) -> Nat:
    return 14 if a < mm else 7
def sha(z: Nat, a: Nat, d: Nat) -> Real: ...
@table(3,nn)
def ex(z: Nat, a: Nat) -> Real:
    return exp(sha(z,a,0))
@table(3,nn,14,3)
def ctr(z: Nat, a: Nat, j: Nat, d: Nat) -> Real:
    return sha(z,a,1) * CS(2 * j) if d == 0 else sha(z,a,1) * SN(2 * j) if d == 1 else (sha(z,a,2) if a < mm else 0) * CS(7 * j)
def ob1(t: Nat, z: Nat, a: Nat, i: Nat, b: Nat, j: Nat) -> Real:
    return ob(t, ex(z,a), ctr(z,a,i,0), ctr(z,a,i,1), ctr(z,a,i,2), ex(z,b), ctr(z,b,j,0), ctr(z,b,j,1), ctr(z,b,j,2))
@table(2,8,nn,nn)
def Ssym(z: Nat, u: Nat, a: Nat, b: Nat) -> Real:
    return 14 * sum(CS(u * j) * ob1(0,z,a,0,b,j) for j in range(14))
def C0(z: Nat, u: Nat, a: Nat, i: Nat) -> Real: ...
@table(2,8,nn,nn)
def S0(z: Nat, u: Nat, i: Nat, j: Nat) -> Real:
    return sum(C0(z,u,a,i) * C0(z,u,b,j) * Ssym(z,u,a,b) for a in range(nor(u)) for b in range(nor(u)))
@table(nn,2,8,nn,nn)
def GSs(k: Nat, z: Nat, u: Nat, i: Nat, j: Nat) -> Real:
    return S0(z,u,i,j) if k == 0 else GSs(k - 1,z,u,i,j) - GSs(k - 1,z,u,k - 1,i) * GSs(k - 1,z,u,k - 1,j) / GSs(k - 1,z,u,k - 1,k - 1)
@table(nn,2,8,nn,nn)
def GSv(k: Nat, z: Nat, u: Nat, a: Nat, i: Nat) -> Real:
    return C0(z,u,a,i) if k == 0 else GSv(k - 1,z,u,a,i) - GSs(k - 1,z,u,k - 1,i) / GSs(k - 1,z,u,k - 1,k - 1) * GSv(k - 1,z,u,a,k - 1)
@table(2,14,nn,nn)
def CO(z: Nat, u: Nat, a: Nat, i: Nat) -> Real:
    return GSv(i,z,mir(u),a,i) / sqrt(GSs(i,z,mir(u),i,i))
assert all(0 < GSs(i,z,u,i,i) for z in range(2) for u in range(8) for i in range(nor(u)))  # gs
def mu(z: Nat, p: Nat) -> Nat: ...
def loc(z: Nat, p: Nat) -> Nat: ...
def bar(p: Nat) -> Nat: ...
assert all(mu(z,p) < 14 and loc(z,p) < nor(mu(z,p)) and all(p == q or mu(z,p) != mu(z,q) or loc(z,p) != loc(z,q) for q in range(MM)) for z in range(2) for p in range(MM))  # mu
assert all(bar(p) < MM and bar(bar(p)) == p and mu(1,bar(p)) == neg(mu(1,p)) and loc(1,bar(p)) == loc(1,p) and (p < Mc and bar(p) < Mc or Mc <= p and Mc <= bar(p)) for p in range(MM))  # bar
assert -2.79748 <= rpar(3) and rpar(2) <= -2.790758  # ends
assert 0 < mm and 3 <= MM and Ma <= MM and Mc <= MM and 0 < cc  # size
def Cp(z: Nat, a: Nat, p: Nat) -> Real:
    return CO(z,mu(z,p),a,loc(z,p)) if a < nor(mu(z,p)) else 0

# ---- Lists of orbital pairs, and the two trial functions
def lab(z: Nat, p: Nat, q: Nat) -> Nat:
    return (mu(z,p) + mu(z,q)) % 14
def npr(z: Nat, L: Nat) -> Nat: ...
def pp(z: Nat, L: Nat, i: Nat) -> Nat: ...
def pq(z: Nat, L: Nat, i: Nat) -> Nat: ...
def pix(z: Nat, p: Nat, q: Nat) -> Nat: ...
def Mz(z: Nat) -> Nat:
    return Ma if z == 2 else MM
assert all(pp(z,L,i) < Mz(z) and pq(z,L,i) < Mz(z) and lab(min(z,1),pp(z,L,i),pq(z,L,i)) == L and pix(z,pp(z,L,i),pq(z,L,i)) == i for z in range(3) for L in range(14) for i in range(npr(z,L)))  # pl1
assert all(pix(z,p,q) < npr(z,lab(min(z,1),p,q)) and pp(z,lab(min(z,1),p,q),pix(z,p,q)) == p and pq(z,lab(min(z,1),p,q),pix(z,p,q)) == q for z in range(3) for p in range(Mz(z)) for q in range(Mz(z)))  # pl2
def nh(L: Nat) -> Nat: ...
def hp(L: Nat, i: Nat) -> Nat: ...
def hq(L: Nat, i: Nat) -> Nat: ...
def hix(z: Nat, p: Nat, q: Nat) -> Nat: ...
assert all(hp(L,i) <= hq(L,i) and hq(L,i) < MM and lab(1,hp(L,i),hq(L,i)) == L and hix(2,hp(L,i),hq(L,i)) == i for L in range(8) for i in range(nh(L)))  # hl1
assert all(8 <= lab(1,p,q) or hix(2,p,q) < nh(lab(1,p,q)) and hp(lab(1,p,q),hix(2,p,q)) == p and hq(lab(1,p,q),hix(2,p,q)) == q for q in range(MM) for p in range(q + 1))  # hl2
def wt(z: Nat, p: Nat) -> Nat: ...
def Bd(z: Nat) -> Nat: ...
def plen(z: Nat, L: Nat, w: Nat) -> Nat: ...
assert all(plen(z,L,w) <= npr(z,L) and all(i < plen(z,L,w) and wt(z,pp(z,L,i)) + wt(z,pq(z,L,i)) < w or plen(z,L,w) <= i and w <= wt(z,pp(z,L,i)) + wt(z,pq(z,L,i)) for i in range(npr(z,L))) for z in range(2) for L in range(14) for w in range(100))  # len
assert Bd(0) < 100 and Bd(1) <= Bd(2) and Bd(2) < 100  # bd
def LL(z: Nat, a: Nat, b: Nat, c: Nat) -> Nat:
    return (2 + 13 * (mu(z,a) + mu(z,b) + mu(z,c))) % 14
def ln(z: Nat, B: Nat, a: Nat, b: Nat, c: Nat) -> Nat:
    return plen(z, LL(z,a,b,c), B - (wt(z,a) + wt(z,b) + wt(z,c)))
def doff(z: Nat, a: Nat, b: Nat, c: Nat) -> Nat: ...
def code(i: Nat) -> Nat: ...
PO = 8388608
def dec(x: Nat) -> Nat:
    return PO + x % 1024 * 2 ** (x // 2048) if x // 1024 % 2 == 0 else PO - x % 1024 * 2 ** (x // 2048)
def raw(z: Nat, a: Nat, b: Nat, c: Nat, d: Nat, e: Nat) -> Nat:
    return PO if a == b or b == c or d == e else dec(code(doff(z,a,b,c) + hix(z,d,e)))
def rws(z: Nat, a: Nat, b: Nat, c: Nat, d: Nat, e: Nat) -> Nat:
    return raw(z, min(a,min(b,c)), a + b + c - min(a,min(b,c)) - max(a,max(b,c)), max(a,max(b,c)), min(d,e), max(d,e))
def psi(z: Nat, a: Nat, b: Nat, c: Nat, d: Nat, e: Nat) -> Real:
    return sg(a,b) * sg(a,c) * sg(b,c) * sg(d,e) * (real(rws(z,a,b,c,d,e)) - PO) if (mu(z,a) + mu(z,b) + mu(z,c) + mu(z,d) + mu(z,e)) % 14 == 2 and wt(z,a) + wt(z,b) + wt(z,c) + wt(z,d) + wt(z,e) < Bd(z) else 0
def psl(z: Nat, t: Nat, a: Nat, b: Nat, c: Nat, p: Nat, q: Nat) -> Real:
    return psi(z,p,q,a,b,c) if t == 0 else psi(z,p,b,c,q,a) if t == 1 else psi(z,a,b,c,p,q)

# ---- Geminals, and what their parts outside the orbital space cost in kinetic energy
NP = 14 * nn
def pe(a: Nat) -> Real:
    return ex(1, a // 14)
def pc(a: Nat, d: Nat) -> Real:
    return ctr(1, a // 14, a % 14, d)
def gb(s: Nat) -> Real:
    return ex(2, mm + s)
def gg(s: Nat) -> Real:
    return ex(2, s)
def gy(s: Nat, j: Nat, d: Nat) -> Real:
    return ctr(2, mm + s, j, d)
def gem(k: Nat, g: Real, a: Real, b: Real, d: Real) -> Real:
    w = a * b / (a + b)
    return vol(a + b) * exp(-(w * g / (w + g) * d)) * vol(w + g) * (1 if k == 0 else PR(1 / (w + g), (w / (w + g)) ** 2 * d))
@table(nx,NP)
def me(s: Nat, a: Nat) -> Real:
    return gb(s) + pe(a)
@table(nx,4,NP)
def mk(s: Nat, j: Nat, a: Nat) -> Real:
    return exp(-(gb(s) * pe(a) / (gb(s) + pe(a)) * d2(gy(s,j,0) - pc(a,0), gy(s,j,1) - pc(a,1), gy(s,j,2) - pc(a,2))))
@table(nx,4,NP,3)
def mc(s: Nat, j: Nat, a: Nat, d: Nat) -> Real:
    return (gb(s) * gy(s,j,d) + pe(a) * pc(a,d)) / (gb(s) + pe(a))
@table(2,nx,4,NP,NP)
def gO(k: Nat, s: Nat, j: Nat, a: Nat, b: Nat) -> Real:
    return mk(s,j,a) * mk(s,j,b) * gem(k, gg(s), me(s,a), me(s,b), d2(mc(s,j,a,0) - mc(s,j,b,0), mc(s,j,a,1) - mc(s,j,b,1), mc(s,j,a,2) - mc(s,j,b,2)))
def ve(s: Nat, a: Nat) -> Real:
    return gg(s) * me(s,a) / (gg(s) + me(s,a))
@table(nx,NP)
def ue(s: Nat, a: Nat) -> Real:
    return gb(s) + ve(s,a)
@table(nx,4,NP)
def uk(s: Nat, j: Nat, a: Nat) -> Real:
    return mk(s,j,a) * vol(gg(s) + me(s,a)) * exp(-(gb(s) * ve(s,a) / (gb(s) + ve(s,a)) * d2(gy(s,j,0) - mc(s,j,a,0), gy(s,j,1) - mc(s,j,a,1), gy(s,j,2) - mc(s,j,a,2))))
@table(nx,4,NP,3)
def uc(s: Nat, j: Nat, a: Nat, d: Nat) -> Real:
    return (gb(s) * gy(s,j,d) + ve(s,a) * mc(s,j,a,d)) / (gb(s) + ve(s,a))
def gUU(k: Nat, s: Nat, i: Nat, a: Nat, t: Nat, j: Nat, b: Nat) -> Real:
    return uk(s,i,a) * uk(t,j,b) * ob(k, ue(s,a), uc(s,i,a,0), uc(s,i,a,1), uc(s,i,a,2), ue(t,b), uc(t,j,b,0), uc(t,j,b,1), uc(t,j,b,2))
def gGU(a: Nat, t: Nat, j: Nat, b: Nat) -> Real:
    return uk(t,j,b) * ob(3, pe(a), pc(a,0), pc(a,1), pc(a,2), ue(t,b), uc(t,j,b,0), uc(t,j,b,1), uc(t,j,b,2))
@table(nx)
def gl(s: Nat) -> Real:
    return gg(s) / (gb(s) + gg(s))
@table(nx)
def gq(s: Nat) -> Real:
    return gb(s) + gb(s) * gl(s)
@table(nx,4,3)
def gz(s: Nat, j: Nat, d: Nat) -> Real:
    return (1 - gl(s)) * gy(s,j,d)
def three(a: Real, c: Real, l: Real, x0: Real, x1: Real, x2: Real, b: Real, p0: Real, p1: Real, p2: Real, e: Real, q0: Real, q1: Real, q2: Real) -> Real:
    return vol(a) * vol(c) * exp(-(b * e / (b + e) * d2(p0 - q0, p1 - q1, p2 - q2))) * vol(b + e) * PV(1 / a + 1 / c + l ** 2 / (b + e), d2(l * ((b * p0 + e * q0) / (b + e)) + x0, l * ((b * p1 + e * q1) / (b + e)) + x1, l * ((b * p2 + e * q2) / (b + e)) + x2))
def g3(s: Nat, i: Nat, a: Nat, t: Nat, j: Nat, b: Nat) -> Real:
    return uk(t,j,b) * three(gb(s) + gg(s), pe(a), gl(s), gz(s,i,0) - pc(a,0), gz(s,i,1) - pc(a,1), gz(s,i,2) - pc(a,2), gq(s), gy(s,i,0), gy(s,i,1), gy(s,i,2), ue(t,b), uc(t,j,b,0), uc(t,j,b,1), uc(t,j,b,2))
def gG(s: Nat, i: Nat, t: Nat, j: Nat) -> Real:
    return three(gb(s) + gg(s), gb(t) + gg(t), gl(s) - gl(t), gz(s,i,0) - gz(t,j,0), gz(s,i,1) - gz(t,j,1), gz(s,i,2) - gz(t,j,2), gq(s), gy(s,i,0), gy(s,i,1), gy(s,i,2), gq(t), gy(t,j,0), gy(t,j,1), gy(t,j,2))
def gR(s: Nat, i: Nat, t: Nat, j: Nat) -> Real:
    return exp(-(gb(s) * gb(t) / (gb(s) + gb(t)) * d2(gy(s,i,0) - gy(t,j,0), gy(s,i,1) - gy(t,j,1), gy(s,i,2) - gy(t,j,2)))) ** 2 * gem(1, gg(s) + gg(t), gb(s) + gb(t), gb(s) + gb(t), 0)
def tau(k: Nat, p: Nat) -> Real:
    return 1 if k == 0 else (11 / 4 if p < Mc else 3 / 4)
@table(2,nn,nn,14)
def Pi0(k: Nat, a: Nat, b: Nat, j: Nat) -> Real:
    return sum(tau(k,p) * Cp(1,a,p) * Cp(1,b,p) * CS(mu(1,p) * j) for p in range(MM))
@table(2,NP,NP)
def Pj(k: Nat, a: Nat, b: Nat) -> Real:
    return Pi0(k, a // 14, b // 14, (a + 13 * b) % 14)
@table(NP,NP)
def gC(a: Nat, b: Nat) -> Real:
    return ob1(3, 1, a // 14, a % 14, b // 14, b % 14)
@table(NP,NP)
def gCP(a: Nat, d: Nat) -> Real:
    return sum(gC(a,c) * Pj(0,c,d) for c in range(NP))
@table(NP,NP)
def gPCP(b: Nat, d: Nat) -> Real:
    return sum(Pj(0,a,b) * gCP(a,d) for a in range(NP))
@table(nx,NP,NP)
def gM0(s: Nat, c: Nat, b: Nat) -> Real:
    return sum(gO(0,s,0,c,a) * Pj(1,a,b) for a in range(NP))
@table(nx,NP,NP)
def gM1(s: Nat, d: Nat, b: Nat) -> Real:
    return sum(Pj(0,d,c) * gM0(s,c,b) for c in range(NP))
@table(nx,NP,NP)
def gM2(s: Nat, d: Nat, b: Nat) -> Real:
    return sum(gPCP(c,d) * gM0(s,c,b) for c in range(NP))
@table(nx,nx,4)
def cost(s: Nat, t: Nat, j: Nat) -> Real:
    return gG(s,0,t,j) / 4 + sum(gPCP(a,b) * gUU(0,s,0,a,t,j,b) / 4 - Pj(0,a,b) * g3(s,0,a,t,j,b) / 2 + Pj(1,a,b) * gUU(3,s,0,a,t,j,b) - 2 * gM1(s,a,b) * gGU(a,t,j,b) + gM2(s,a,b) * gO(0,t,j,a,b) for a in range(NP) for b in range(NP))
@table(8,nx,nx)
def gX(L: Nat, s: Nat, t: Nat) -> Real:
    return 14 * sum(CS(L * j) * (gR(s,0,t,j) + cost(s,t,min(j % 7, 7 - j % 7)) / (pi * cc)) for j in range(14))
@table(1 + 2 * nx,NP,NP)
def Xp(x: Nat, a: Nat, b: Nat) -> Real:
    return ob1(1,0,a // 14,a % 14,b // 14,b % 14) - ob1(2,0,a // 14,a % 14,b // 14,b % 14) if x == 0 else gO((x - 1) % 2,(x - 1) // 2,0,a,b)
@table(2,2,MM,NP)
def Uc(k: Nat, z: Nat, p: Nat, a: Nat) -> Real:
    return Cp(z,a // 14,p) * (CS(mu(z,p) * a) if k == 0 else SN(mu(z,p) * a))
@table(2,1 + 2 * nx,MM,NP)
def Xq(k: Nat, x: Nat, q: Nat, a: Nat) -> Real:
    return sum(Uc(k,min(x,1),q,b) * Xp(x,a,b) for b in range(NP))
@table(MM,MM)
def hU(p: Nat, q: Nat) -> Real:
    return sum(Uc(0,0,p,a) * Xq(0,0,q,a) + Uc(1,0,p,a) * Xq(1,0,q,a) for a in range(NP))
@table(2,nx,MM,MM)
def gT(k: Nat, s: Nat, p: Nat, q: Nat) -> Real:
    return 14 * sum(Uc(0,1,p,a) * Xq(0,2 * s + k + 1,q,a) - Uc(1,1,p,a) * Xq(1,2 * s + k + 1,q,a) for a in range(NP))

# ---- The finite-rank minorant of the electron repulsion
def nz(L: Nat, e: Nat, g: Nat) -> Nat: ...
def zl(L: Nat) -> Nat: ...
def zoff(L: Nat, e: Nat, k: Nat) -> Nat: ...
def zhi(i: Nat) -> Nat: ...
def zlo(i: Nat) -> Nat: ...
def zy(L: Nat, k: Nat, s: Nat) -> Real: ...
def zd(L: Nat, e: Nat, k: Nat) -> Real: ...
ZO = 4194304
def zlen(L: Nat, e: Nat, k: Nat) -> Nat:
    return zl(L) if k < nz(L,e,0) else nh(L)
@table(8,2,par(5),par(6))
def Zn(L: Nat, e: Nat, i: Nat, k: Nat) -> Nat:
    return min(2 * ZO, zhi(zoff(L,e,k) + i) * 256 + zlo(zoff(L,e,k) + i)) if i < zlen(L,e,k) else ZO
def Zr(L: Nat, e: Nat, i: Nat, k: Nat) -> Real:
    return (real(Zn(L,e,i,k)) - ZO) / ZO
def sge(e: Nat, p: Nat, q: Nat) -> Real:
    return 1 if e == 0 else sg(p,q)
def yy(L: Nat, e: Nat, k: Nat, s: Nat) -> Real:
    return zy(L,k,s) if e == 0 and nz(L,e,1) <= k else 0
def zw(L: Nat, e: Nat, k: Nat, i: Nat) -> Real:
    return (1 if hp(L,i) == hq(L,i) else real(2)) * (sge(e,hp(L,i),hq(L,i)) * Zr(L,e,i,k) - (sum(zy(L,k,s) * gT(0,s,hp(L,i),hq(L,i)) for s in range(nx)) if e == 0 and nz(L,e,1) <= k else 0))
assert all(zl(L) <= nh(L) and nz(L,e,0) <= nz(L,e,1) and nz(L,e,1) <= nz(L,e,2) for L in range(8) for e in range(2))  # nz

# ---- Two-electron integrals: of 1/r for the upper bound, and of r for the lower
@table(2,nn,nn)
def ps(z: Nat, a: Nat, b: Nat) -> Real:
    return 1 / (ex(z,a) + ex(z,b))
@table(2,nn,14,nn,14)
def pk(z: Nat, a: Nat, i: Nat, b: Nat, j: Nat) -> Real:
    return ob1(0,z,a,i,b,j)
@table(2,nn,14,nn,14,3)
def pm(z: Nat, a: Nat, i: Nat, b: Nat, j: Nat, d: Nat) -> Real:
    return (ex(z,a) * ctr(z,a,i,d) + ex(z,b) * ctr(z,b,j,d)) / (ex(z,a) + ex(z,b))
def Ph(z: Nat, s: Real, d: Real) -> Real:
    return PV(s,d) if z == 0 else PR(s,d)
def AO(z: Nat, a: Nat, b: Nat, c: Nat, d: Nat, j: Nat, k: Nat, l: Nat) -> Real:
    return pk(z,a,0,b,j) * pk(z,c,k,d,l) * Ph(z, ps(z,a,b) + ps(z,c,d), d2(pm(z,a,0,b,j,0) - pm(z,c,k,d,l,0), pm(z,a,0,b,j,1) - pm(z,c,k,d,l,1), pm(z,a,0,b,j,2) - pm(z,c,k,d,l,2)))
def bid0(a: Nat, b: Nat, c: Nat, d: Nat) -> Nat: ...
def bk(x: Nat, i: Nat) -> Nat: ...
def hv(a: Nat) -> Nat:
    return 2 if a < mm else 1
def bid(a: Nat, b: Nat, c: Nat, d: Nat, j: Nat, k: Nat, l: Nat) -> Nat:
    return bid0(a,b,c,d) + (j * hv(c) + k) * hv(d) + l
assert all(b < a or c < a or d < c or all(bk(0,bid(a,b,c,d,j,k,l)) == a and bk(1,bid(a,b,c,d,j,k,l)) == b and bk(2,bid(a,b,c,d,j,k,l)) == c and bk(3,bid(a,b,c,d,j,k,l)) == d and bk(4,bid(a,b,c,d,j,k,l)) == j and bk(5,bid(a,b,c,d,j,k,l)) == k and bk(6,bid(a,b,c,d,j,k,l)) == l for j in range(hv(b)) for k in range(hv(c)) for l in range(hv(d))) for a in range(nn) for b in range(nn) for c in range(nn) for d in range(nn))  # bid
def cid0(u: Nat, v: Nat, w: Nat, x: Nat) -> Nat: ...
def ck(x: Nat, i: Nat) -> Nat: ...
def fl(k: Nat, u: Nat, v: Nat, w: Nat, x: Nat) -> Nat: ...
def hu(u: Nat) -> Nat:
    return 2 - u % 2
def cid(u: Nat, v: Nat, w: Nat, x: Nat, i: Nat, j: Nat, k: Nat, l: Nat) -> Nat:
    return cid0(u,v,w,x) + ((i * hu(v) + j) * hu(w) + k) * hu(x) + l
assert all(fl(4,u,v,w,x) == 0 or all(ck(0,cid(u,v,w,x,i,j,k,l)) == u and ck(1,cid(u,v,w,x,i,j,k,l)) == v and ck(2,cid(u,v,w,x,i,j,k,l)) == w and ck(3,cid(u,v,w,x,i,j,k,l)) == x and ck(4,cid(u,v,w,x,i,j,k,l)) == i and ck(5,cid(u,v,w,x,i,j,k,l)) == j and ck(6,cid(u,v,w,x,i,j,k,l)) == k and ck(7,cid(u,v,w,x,i,j,k,l)) == l for i in range(hu(u)) for j in range(hu(v)) for k in range(hu(w)) for l in range(hu(x))) for u in range(14) for v in range(14) for w in range(14) for x in range(14))  # cid
def jw(b: Nat, j: Nat) -> Nat:
    return (1 if j == 0 or j == 7 else 2) * (3 - hv(b))
# The direct formula. The flags in fl are such that it is never evaluated.
def slow(z: Nat, u: Nat, v: Nat, w: Nat, x: Nat, p: Nat, q: Nat, r: Nat, s: Nat) -> Real:
    return sum(CO(z,u,a,p) * sum(CO(z,v,b,q) * sum(CO(z,w,c,r) * sum(CO(z,x,d,s) * (14 * sum(CS(v * j + w * k + x * l) * AO(z,a,b,c,d,j,k,l) for j in range(14) for k in range(14) for l in range(14))) for d in range(nor(x))) for c in range(nor(w))) for b in range(nor(v))) for a in range(nor(u)))
# These plain functions are never run. They name, for the proof, the tables inside big.
def A0(z: Nat, n: Nat, j: Nat, k: Nat, l: Nat) -> Real:
    return AO(z, bk(0,n), bk(1,n), bk(2,n), bk(3,n), 4 * bk(4,n) + j, 7 * bk(5,n) + k, 7 * bk(6,n) + l)
def A1(z: Nat, n: Nat, j: Nat, k: Nat, x: Nat) -> Real:
    o = bid(bk(0,n),bk(1,n),bk(2,n),bk(3,n),bk(4,n),bk(5,n),0)
    u = 2 * x + bk(6,n)
    return sum(cas(u,l) * A0(z,o + l // 7, j, k, l % 7) for l in range(per(bk(3,n))))
def A2(z: Nat, n: Nat, j: Nat, w: Nat, x: Nat) -> Real:
    o = bid(bk(0,n),bk(1,n),bk(2,n),bk(3,n),bk(4,n),0,bk(6,n))
    u = 2 * w + bk(5,n)
    h = hv(bk(3,n))
    return sum(cas(u,k) * A1(z,o + k // 7 * h, j, k % 7, x) for k in range(per(bk(2,n))))
def A3(z: Nat, n: Nat, j: Nat, v: Nat, w: Nat, x: Nat) -> Real:
    return cs0(v) * (A2(z,n,j,w // 2,neg(x) // 2) + A2(z,n,j,neg(w) // 2,x // 2)) - sn0(v) * (A2(z,n,j,w // 2,x // 2) - A2(z,n,j,neg(w) // 2,neg(x) // 2))
def B0(z: Nat, u: Nat, v: Nat, w: Nat, x: Nat, a: Nat, b: Nat, c: Nat, d: Nat) -> Real:
    return real(7 * (3 - hv(c)) * (3 - hv(d))) * sum(jw(b,j) * A3(z,bid(a,b,c,d,j // 4,w % 2,x % 2), j % 4, v * j % 14, w, x) for j in range(4 * hv(b)))
def B1(z: Nat, u: Nat, v: Nat, w: Nat, x: Nat, a: Nat, b: Nat, c: Nat, d: Nat) -> Real:
    return B0(z,u,v,w,x,a,b,c,d) if a <= c else B0(z,w,x,u,v,c,d,a,b)
def B2(z: Nat, u: Nat, v: Nat, w: Nat, x: Nat, a: Nat, b: Nat, c: Nat, d: Nat) -> Real:
    return B1(z,u,v,w,x,a,b,c,d) if c <= d else B1(z,u,v,x,w,a,b,d,c)
def B3(z: Nat, u: Nat, v: Nat, w: Nat, x: Nat, a: Nat, b: Nat, c: Nat, d: Nat) -> Real:
    return B2(z,u,v,w,x,a,b,c,d) if a <= b else B2(z,v,u,w,x,b,a,c,d)
def T0(z: Nat, n: Nat, a: Nat, b: Nat, c: Nat, d: Nat) -> Real:
    return B3(z,ck(0,n),ck(1,n),ck(2,n),ck(3,n), mm * ck(4,n) + a, mm * ck(5,n) + b, mm * ck(6,n) + c, mm * ck(7,n) + d)
def U1(z: Nat, o: Nat, u: Nat, h: Nat, p: Nat, a: Nat, b: Nat, c: Nat) -> Real:
    return sum(CO(z,u,mm * h + i,p) * T0(z,o,a,b,c,i) for i in range(mm))
def T1(z: Nat, n: Nat, a: Nat, b: Nat, c: Nat, d: Nat) -> Real:
    return sum(U1(z,cid(ck(0,n),ck(1,n),ck(2,n),ck(3,n),ck(4,n),ck(5,n),ck(6,n),h), ck(3,n), h, mm * ck(7,n) + d, a,b,c) for h in range(hu(ck(3,n))))
def U2(z: Nat, o: Nat, u: Nat, h: Nat, p: Nat, a: Nat, b: Nat, d: Nat) -> Real:
    return sum(CO(z,u,mm * h + i,p) * T1(z,o,a,b,i,d) for i in range(mm))
def T2(z: Nat, n: Nat, a: Nat, b: Nat, c: Nat, d: Nat) -> Real:
    return sum(U2(z,cid(ck(0,n),ck(1,n),ck(2,n),ck(3,n),ck(4,n),ck(5,n),h,ck(7,n)), ck(2,n), h, mm * ck(6,n) + c, a,b,d) for h in range(hu(ck(2,n))))
def U3(z: Nat, o: Nat, u: Nat, h: Nat, p: Nat, a: Nat, c: Nat, d: Nat) -> Real:
    return sum(CO(z,u,mm * h + i,p) * T2(z,o,a,i,c,d) for i in range(mm))
def T3(z: Nat, n: Nat, c: Nat, d: Nat, a: Nat, b: Nat) -> Real:
    return sum(U3(z,cid(ck(0,n),ck(1,n),ck(2,n),ck(3,n),ck(4,n),h,ck(6,n),ck(7,n)), ck(1,n), h, mm * ck(5,n) + b, a,c,d) for h in range(hu(ck(1,n))))
def U4(z: Nat, o: Nat, u: Nat, h: Nat, p: Nat, b: Nat, c: Nat, d: Nat) -> Real:
    return sum(CO(z,u,mm * h + i,p) * T3(z,o,c,d,i,b) for i in range(mm))
def T4(z: Nat, n: Nat, c: Nat, d: Nat, a: Nat, b: Nat) -> Real:
    return sum(U4(z,cid(ck(0,n),ck(1,n),ck(2,n),ck(3,n),h,ck(5,n),ck(6,n),ck(7,n)), ck(0,n), h, mm * ck(4,n) + a, b,c,d) for h in range(hu(ck(0,n))))
def J0(z: Nat, u: Nat, v: Nat, w: Nat, x: Nat, a: Nat, b: Nat, c: Nat, d: Nat) -> Real:
    return slow(z,u,v,w,x,a,b,c,d) if fl(4,u,v,w,x) == 0 else T4(z,cid(u,v,w,x,2 - hv(a),2 - hv(b),2 - hv(c),2 - hv(d)), c - mm * (2 - hv(c)), d - mm * (2 - hv(d)), a - mm * (2 - hv(a)), b - mm * (2 - hv(b)))
def J1(z: Nat, u: Nat, v: Nat, w: Nat, x: Nat, a: Nat, b: Nat, c: Nat, d: Nat) -> Real:
    return J0(z,u,v,w,x,a,b,c,d) if fl(0,u,v,w,x) == 0 else J0(z,neg(u),neg(v),neg(w),neg(x),a,b,c,d)
def J2(z: Nat, u: Nat, v: Nat, w: Nat, x: Nat, a: Nat, b: Nat, c: Nat, d: Nat) -> Real:
    return J1(z,u,v,w,x,a,b,c,d) if fl(1,u,v,w,x) == 0 else J1(z,w,x,u,v,c,d,a,b)
def J3(z: Nat, u: Nat, v: Nat, w: Nat, x: Nat, a: Nat, b: Nat, c: Nat, d: Nat) -> Real:
    return J2(z,u,v,w,x,a,b,c,d) if fl(2,u,v,w,x) == 0 else J2(z,u,v,x,w,a,b,d,c)
def J4(z: Nat, u: Nat, v: Nat, w: Nat, x: Nat, a: Nat, b: Nat, c: Nat, d: Nat) -> Real:
    return J3(z,u,v,w,x,a,b,c,d) if fl(3,u,v,w,x) == 0 else J3(z,v,u,w,x,b,a,c,d)
def VI(z: Nat, p: Nat, q: Nat, r: Nat, s: Nat) -> Real:
    return J4(z,neg(mu(z,p)),mu(z,r),neg(mu(z,q)),mu(z,s),loc(z,p),loc(z,r),loc(z,q),loc(z,s))
def KU(z: Nat, p: Nat, q: Nat, r: Nat, s: Nat) -> Real:
    return VI(z,p,q,r,s) + (hU(p,r) * dl(q,s) + dl(p,r) * hU(q,s)) / 4 + (enn - rpar(2)) / 10 * (dl(p,r) * dl(q,s)) if p == r or q == s else VI(z,p,q,r,s)
def UL(z: Nat, L: Nat) -> Real:
    @table(npr(3,L), npr(3,L))
    def kt(i: Nat, j: Nat) -> Real:
        return KU(z,pp(0,L,i),pq(0,L,i),pp(0,L,j),pq(0,L,j)) if j <= i else 0
    def qd(t: Nat, a: Nat, b: Nat, c: Nat, n: Nat) -> Real:
        @table(n)
        def x(i: Nat) -> Real:
            return psl(0,t,a,b,c,pp(0,L,i),pq(0,L,i))
        return sum(0 if x(i) == 0 else x(i) * (kt(i,i) * x(i) + 2 * sum(kt(i,j) * x(j) for j in range(i))) for i in range(n))
    @table(MM, 3, MM)
    def part(b: Nat, t: Nat, a: Nat) -> Real:
        return sum(qd(t,a,b,c,ln(0,Bd(0),a,b,c)) if LL(0,a,b,c) == L else 0 for c in range(b))
    return sum(ml(t) * sum(part(b,t,a) for a in range(MM) for b in range(MM)) for t in range(3))
def RL(z: Nat, L: Nat, e: Nat) -> Real:
    @table(nh(L), nh(L))
    def rt(i: Nat, j: Nat) -> Real:
        return (VI(z,hp(L,i),hq(L,i),hp(L,j),hq(L,j)) + sig(e) * VI(z,hp(L,i),hq(L,i),hq(L,j),hp(L,j))) / 2
    @table(nz(L,e,2), nh(L))
    def zt(k: Nat, i: Nat) -> Real:
        return zw(L,e,k,i)
    @table(nh(L), nz(L,e,2))
    def rz(i: Nat, l: Nat) -> Real:
        return sum(rt(i,j) * zt(l,j) for j in range(zlen(L,e,l))) if i < zlen(L,e,l) else 0
    @table(nz(L,e,2), nx)
    def rx(l: Nat, s: Nat) -> Real:
        return sum(gT(1,s,hp(L,j),hq(L,j)) * zt(l,j) for j in range(zlen(L,e,l)))
    @table(nz(L,e,2), nz(L,e,2))
    def gm(k: Nat, l: Nat) -> Real:
        return sum(rz(i,l) * zt(k,i) for i in range(zlen(L,e,k))) + sum(yy(L,e,k,s) * rx(l,s) + yy(L,e,l,s) * rx(k,s) + yy(L,e,k,s) * sum(yy(L,e,l,t) * ((gX(L,s,t) + gX(L,t,s)) / 2) for t in range(nx)) for s in range(nx)) if k <= l else 0
    return show(sum(2 * (gm(k,l) - dl(k,l) * (1 - exp(zd(L,e,k)))) ** 2 / (exp(zd(L,e,k)) * exp(zd(L,e,l))) for l in range(nz(L,e,2)) for k in range(l + 1)))
def big(z: Nat) -> Real:
    @table(par(7),4,7,7)
    def iA0(n: Nat, j: Nat, k: Nat, l: Nat) -> Real:
        return AO(z, bk(0,n), bk(1,n), bk(2,n), bk(3,n), 4 * bk(4,n) + j, 7 * bk(5,n) + k, 7 * bk(6,n) + l)
    @table(par(7),4,7,7)
    def iA1(n: Nat, j: Nat, k: Nat, x: Nat) -> Real:
        o = bid(bk(0,n),bk(1,n),bk(2,n),bk(3,n),bk(4,n),bk(5,n),0)
        u = 2 * x + bk(6,n)
        return sum(cas(u,l) * iA0(o + l // 7, j, k, l % 7) for l in range(per(bk(3,n))))
    @table(par(7),4,7,7)
    def iA2(n: Nat, j: Nat, w: Nat, x: Nat) -> Real:
        o = bid(bk(0,n),bk(1,n),bk(2,n),bk(3,n),bk(4,n),0,bk(6,n))
        u = 2 * w + bk(5,n)
        h = hv(bk(3,n))
        return sum(cas(u,k) * iA1(o + k // 7 * h, j, k % 7, x) for k in range(per(bk(2,n))))
    def iA3(n: Nat, j: Nat, v: Nat, w: Nat, x: Nat) -> Real:
        return cs0(v) * (iA2(n,j,w // 2,neg(x) // 2) + iA2(n,j,neg(w) // 2,x // 2)) - sn0(v) * (iA2(n,j,w // 2,x // 2) - iA2(n,j,neg(w) // 2,neg(x) // 2))
    def iB0(u: Nat, v: Nat, w: Nat, x: Nat, a: Nat, b: Nat, c: Nat, d: Nat) -> Real:
        return real(7 * (3 - hv(c)) * (3 - hv(d))) * sum(jw(b,j) * iA3(bid(a,b,c,d,j // 4,w % 2,x % 2), j % 4, v * j % 14, w, x) for j in range(4 * hv(b)))
    def iB1(u: Nat, v: Nat, w: Nat, x: Nat, a: Nat, b: Nat, c: Nat, d: Nat) -> Real:
        return iB0(u,v,w,x,a,b,c,d) if a <= c else iB0(w,x,u,v,c,d,a,b)
    def iB2(u: Nat, v: Nat, w: Nat, x: Nat, a: Nat, b: Nat, c: Nat, d: Nat) -> Real:
        return iB1(u,v,w,x,a,b,c,d) if c <= d else iB1(u,v,x,w,a,b,d,c)
    def iB3(u: Nat, v: Nat, w: Nat, x: Nat, a: Nat, b: Nat, c: Nat, d: Nat) -> Real:
        return iB2(u,v,w,x,a,b,c,d) if a <= b else iB2(v,u,w,x,b,a,c,d)
    @table(par(8),mm,mm,mm,mm)
    def iT0(n: Nat, a: Nat, b: Nat, c: Nat, d: Nat) -> Real:
        return iB3(ck(0,n),ck(1,n),ck(2,n),ck(3,n), mm * ck(4,n) + a, mm * ck(5,n) + b, mm * ck(6,n) + c, mm * ck(7,n) + d)
    def iU1(o: Nat, u: Nat, h: Nat, p: Nat, a: Nat, b: Nat, c: Nat) -> Real:
        return sum(CO(z,u,mm * h + i,p) * iT0(o,a,b,c,i) for i in range(mm))
    @table(par(8),mm,mm,mm,mm)
    def iT1(n: Nat, a: Nat, b: Nat, c: Nat, d: Nat) -> Real:
        return sum(iU1(cid(ck(0,n),ck(1,n),ck(2,n),ck(3,n),ck(4,n),ck(5,n),ck(6,n),h), ck(3,n), h, mm * ck(7,n) + d, a,b,c) for h in range(hu(ck(3,n))))
    def iU2(o: Nat, u: Nat, h: Nat, p: Nat, a: Nat, b: Nat, d: Nat) -> Real:
        return sum(CO(z,u,mm * h + i,p) * iT1(o,a,b,i,d) for i in range(mm))
    @table(par(8),mm,mm,mm,mm)
    def iT2(n: Nat, a: Nat, b: Nat, c: Nat, d: Nat) -> Real:
        return sum(iU2(cid(ck(0,n),ck(1,n),ck(2,n),ck(3,n),ck(4,n),ck(5,n),h,ck(7,n)), ck(2,n), h, mm * ck(6,n) + c, a,b,d) for h in range(hu(ck(2,n))))
    def iU3(o: Nat, u: Nat, h: Nat, p: Nat, a: Nat, c: Nat, d: Nat) -> Real:
        return sum(CO(z,u,mm * h + i,p) * iT2(o,a,i,c,d) for i in range(mm))
    @table(par(8),mm,mm,mm,mm)
    def iT3(n: Nat, c: Nat, d: Nat, a: Nat, b: Nat) -> Real:
        return sum(iU3(cid(ck(0,n),ck(1,n),ck(2,n),ck(3,n),ck(4,n),h,ck(6,n),ck(7,n)), ck(1,n), h, mm * ck(5,n) + b, a,c,d) for h in range(hu(ck(1,n))))
    def iU4(o: Nat, u: Nat, h: Nat, p: Nat, b: Nat, c: Nat, d: Nat) -> Real:
        return sum(CO(z,u,mm * h + i,p) * iT3(o,c,d,i,b) for i in range(mm))
    @table(par(8),mm,mm,mm,mm)
    def iT4(n: Nat, c: Nat, d: Nat, a: Nat, b: Nat) -> Real:
        return sum(iU4(cid(ck(0,n),ck(1,n),ck(2,n),ck(3,n),h,ck(5,n),ck(6,n),ck(7,n)), ck(0,n), h, mm * ck(4,n) + a, b,c,d) for h in range(hu(ck(0,n))))
    def iJ0(u: Nat, v: Nat, w: Nat, x: Nat, a: Nat, b: Nat, c: Nat, d: Nat) -> Real:
        return slow(z,u,v,w,x,a,b,c,d) if fl(4,u,v,w,x) == 0 else iT4(cid(u,v,w,x,2 - hv(a),2 - hv(b),2 - hv(c),2 - hv(d)), c - mm * (2 - hv(c)), d - mm * (2 - hv(d)), a - mm * (2 - hv(a)), b - mm * (2 - hv(b)))
    def iJ1(u: Nat, v: Nat, w: Nat, x: Nat, a: Nat, b: Nat, c: Nat, d: Nat) -> Real:
        return iJ0(u,v,w,x,a,b,c,d) if fl(0,u,v,w,x) == 0 else iJ0(neg(u),neg(v),neg(w),neg(x),a,b,c,d)
    def iJ2(u: Nat, v: Nat, w: Nat, x: Nat, a: Nat, b: Nat, c: Nat, d: Nat) -> Real:
        return iJ1(u,v,w,x,a,b,c,d) if fl(1,u,v,w,x) == 0 else iJ1(w,x,u,v,c,d,a,b)
    def iJ3(u: Nat, v: Nat, w: Nat, x: Nat, a: Nat, b: Nat, c: Nat, d: Nat) -> Real:
        return iJ2(u,v,w,x,a,b,c,d) if fl(2,u,v,w,x) == 0 else iJ2(u,v,x,w,a,b,d,c)
    def iJ4(u: Nat, v: Nat, w: Nat, x: Nat, a: Nat, b: Nat, c: Nat, d: Nat) -> Real:
        return iJ3(u,v,w,x,a,b,c,d) if fl(3,u,v,w,x) == 0 else iJ3(v,u,w,x,b,a,c,d)
    def iVI(p: Nat, q: Nat, r: Nat, s: Nat) -> Real:
        return iJ4(neg(mu(z,p)),mu(z,r),neg(mu(z,q)),mu(z,s),loc(z,p),loc(z,r),loc(z,q),loc(z,s))
    def iKU(p: Nat, q: Nat, r: Nat, s: Nat) -> Real:
        return iVI(p,q,r,s) + (hU(p,r) * dl(q,s) + dl(p,r) * hU(q,s)) / 4 + (enn - rpar(2)) / 10 * (dl(p,r) * dl(q,s)) if p == r or q == s else iVI(p,q,r,s)
    def iUL(L: Nat) -> Real:
        @table(npr(3,L), npr(3,L))
        def kt(i: Nat, j: Nat) -> Real:
            return iKU(pp(0,L,i),pq(0,L,i),pp(0,L,j),pq(0,L,j)) if j <= i else 0
        def qd(t: Nat, a: Nat, b: Nat, c: Nat, n: Nat) -> Real:
            @table(n)
            def x(i: Nat) -> Real:
                return psl(0,t,a,b,c,pp(0,L,i),pq(0,L,i))
            return sum(0 if x(i) == 0 else x(i) * (kt(i,i) * x(i) + 2 * sum(kt(i,j) * x(j) for j in range(i))) for i in range(n))
        @table(MM, 3, MM)
        def part(b: Nat, t: Nat, a: Nat) -> Real:
            return sum(qd(t,a,b,c,ln(0,Bd(0),a,b,c)) if LL(0,a,b,c) == L else 0 for c in range(b))
        return sum(ml(t) * sum(part(b,t,a) for a in range(MM) for b in range(MM)) for t in range(3))
    def iRL(L: Nat, e: Nat) -> Real:
        @table(nh(L), nh(L))
        def rt(i: Nat, j: Nat) -> Real:
            return (iVI(hp(L,i),hq(L,i),hp(L,j),hq(L,j)) + sig(e) * iVI(hp(L,i),hq(L,i),hq(L,j),hp(L,j))) / 2
        @table(nz(L,e,2), nh(L))
        def zt(k: Nat, i: Nat) -> Real:
            return zw(L,e,k,i)
        @table(nh(L), nz(L,e,2))
        def rz(i: Nat, l: Nat) -> Real:
            return sum(rt(i,j) * zt(l,j) for j in range(zlen(L,e,l))) if i < zlen(L,e,l) else 0
        @table(nz(L,e,2), nx)
        def rx(l: Nat, s: Nat) -> Real:
            return sum(gT(1,s,hp(L,j),hq(L,j)) * zt(l,j) for j in range(zlen(L,e,l)))
        @table(nz(L,e,2), nz(L,e,2))
        def gm(k: Nat, l: Nat) -> Real:
            return sum(rz(i,l) * zt(k,i) for i in range(zlen(L,e,k))) + sum(yy(L,e,k,s) * rx(l,s) + yy(L,e,l,s) * rx(k,s) + yy(L,e,k,s) * sum(yy(L,e,l,t) * ((gX(L,s,t) + gX(L,t,s)) / 2) for t in range(nx)) for s in range(nx)) if k <= l else 0
        return show(sum(2 * (gm(k,l) - dl(k,l) * (1 - exp(zd(L,e,k)))) ** 2 / (exp(zd(L,e,k)) * exp(zd(L,e,l))) for l in range(nz(L,e,2)) for k in range(l + 1)))
    return sum(iUL(2 * i + j) for i in range(7) for j in range(2)) if z == 0 else sum(real(0) if iRL(2 * i + j, e) <= 1 else real(1) for i in range(4) for j in range(2) for e in range(2))
assert show(big(0)) < 0  # up
assert big(1) < 1  # gram

# ---- The one-electron inequality. First the singularities, and a product majorant of the potential.
ZZ = 1 + rpar(4)
th0 = rpar(6)
rb = rpar(7)
W0 = rpar(8)
k0 = rpar(9)
cu = rpar(10)
hh = rpar(11)
nc = 12 * par(9)
Lh = nc * hh / 2
assert 0 < rpar(4) and 0 < rpar(5) and 0 < th0 and 0 < rb and ZZ / rb <= W0 and 0 <= cu and 0 < hh and 0 <= rpar(12) and 0 <= rpar(13) and 0 <= rpar(14) and 0 < rpar(15)  # pos
assert cc + th0 + rpar(5) + rpar(12) + 24 * cu * hh ** 2 <= 1 and k0 + 3 * rpar(13) + rpar(14) + rpar(15) <= kap  # share
assert all(2 * ZZ * ((real(i) + 1) / 1000) / rb + ZZ ** 2 * (1 - (i / 1000) ** 2) ** 2 / (2 * th0) <= W0 for i in range(1000))  # well
assert all(A == B or (2 * rb) ** 2 <= d2(nu(A,0) - nu(B,0), nu(A,1) - nu(B,1), nu(A,2) - nu(B,2)) for A in range(7) for B in range(7))  # sep
def uu(d: Nat, i: Nat) -> Real: ...
def um(l: Nat, d: Nat, i: Nat) -> Real: ...
def edge(i: Nat) -> Real:
    return i * hh - Lh
def cw(l: Nat) -> Nat:
    return 12 if l == 0 else 3
@table(2,3,nc,7)
def dd(l: Nat, d: Nat, i: Nat, A: Nat) -> Real:
    return max(0, max(edge(cw(l) * i) - nu(A,d), nu(A,d) - edge(cw(l) * (i + 1)))) ** 2
def Wf(r: Real) -> Real:
    return W0 if r < rb else ZZ / r
def slack(l: Nat, i: Nat, j: Nat, k: Nat) -> Real:
    return k0 + cu * (um(l,0,i) * um(l,0,j) * um(l,1,k)) - sum(Wf(sqrt(dd(l,0,i,A) + dd(l,1,j,A) + dd(l,2,k,A))) for A in range(7))
assert all(0 <= um(l,d,i // cw(l)) and um(l,d,i // cw(l)) <= uu(d,i) and uu(d,i) <= 1 for l in range(2) for d in range(2) for i in range(nc))  # um
assert all(0 <= slack(0,i,j,k) or all(0 <= slack(1,4 * i + a,4 * j + b,4 * k + c) for a in range(4) for b in range(4) for c in range(4)) for i in range(par(9)) for j in range(par(9)) for k in range(par(9)))  # grid
assert all(sum(Wf(Lh - sig(e) * nu(A,d)) for A in range(7)) <= k0 for d in range(3) for e in range(2))  # far
def nr(d: Nat) -> Nat: ...
def EE(d: Nat, i: Nat, a: Nat) -> Real: ...
def FT0(t: Nat, d: Nat, a: Nat, b: Nat) -> Real: ...
def FT(t: Nat, d: Nat, a: Nat, b: Nat) -> Real:
    return FT0(t,d,min(a,b),max(a,b))
@table(2,2,nc,nr(0))
def FE(t: Nat, d: Nat, j: Nat, a: Nat) -> Real:
    return sum(FT(t,d,a,b) * EE(d,j,b) for b in range(nr(d)))
@table(2,2,nc,nc)
def EFE(t: Nat, d: Nat, i: Nat, j: Nat) -> Real:
    return sum(EE(d,i,a) * FE(t,d,j,a) for a in range(nr(d)))
def lap(i: Nat, j: Nat) -> Real:
    return sum((dl(k + 1,i) - dl(k,i)) * (dl(k + 1,j) - dl(k,j)) for k in range(nc - 1)) if i <= j + 1 and j <= i + 1 else 0
assert all(psd(nr(d), lambda a, b: FT(t,d,a,b)) for t in range(2) for d in range(2))  # d1
assert all(psd(nc, lambda i, j: rpar(12) / (2 * hh ** 2) * lap(i,j) + rpar(13) * dl(i,j) - EFE(1,d,i,j) - cu * (dl(i,j) * uu(d,i) - EFE(0,d,i,j))) for d in range(2))  # d2
assert all(psd(nc, lambda i, j: dl(i,j) * uu(d,i) - EFE(0,d,i,j)) for d in range(2))  # d3
assert all(psd(nc, lambda i, j: dl(i,j) - sum(EE(d,i,a) * EE(d,j,a) for a in range(nr(d)))) for d in range(2))  # d4
nt = nr(1) * (nr(0) * nr(0))
nw = par(10)
def ta(n: Nat) -> Nat:
    return n % (nr(0) * nr(0)) % nr(0)
def tb(n: Nat) -> Nat:
    return n % (nr(0) * nr(0)) // nr(0)
def tc(n: Nat) -> Nat:
    return n // (nr(0) * nr(0))
def Wd(n: Nat, s: Nat) -> Nat: ...
WO = 1048576
@table(nt,nw)
def Wn(n: Nat, s: Nat) -> Nat:
    return min(2 * WO, Wd(n,s))
@table(nw,nt)
def WW(s: Nat, n: Nat) -> Real:
    return (real(Wn(n,s)) - WO) / 65536
def opr(O: Nat, x: Nat, y: Nat) -> Nat:
    return x * y + O * (2 * O - x) + O * (2 * O - y)
def DT(a: Nat, b: Nat, c: Nat, p: Nat, q: Nat, r: Nat) -> Real:
    return cu * (FT(0,0,a,p) * FT(0,0,b,q) * FT(0,1,c,r)) - FT(1,0,a,p) * dl(b,q) * dl(c,r) - dl(a,p) * FT(1,0,b,q) * dl(c,r) - dl(a,p) * dl(b,q) * FT(1,1,c,r) - rpar(14) * (dl(a,p) * dl(b,q) * dl(c,r))
assert psd(nt, lambda i, j: (real(sum(opr(WO,Wn(i,s),Wn(j,s)) for s in range(nw))) - real(3 * WO * WO * nw)) / 4294967296 - DT(ta(i),tb(i),tc(i),ta(j),tb(j),tc(j)))  # ten
# A large basis, even (e = 0) or odd (e = 1) in z, which starts with the orbitals' own Gaussians.
def NB(e: Nat) -> Nat: ...
def NK(e: Nat) -> Nat: ...
def bd(e: Nat, a: Nat, d: Nat) -> Real: ...
assert all(7 * nor(e) <= NK(e) and NK(e) <= NB(e) for e in range(2))  # nb
@table(2,NB(0))
def bex(e: Nat, a: Nat) -> Real:
    return ex(1,a // 7) if a < 7 * nor(e) else exp(bd(e,a,3))
@table(2,NB(0),3)
def bc(e: Nat, a: Nat, d: Nat) -> Real:
    return ctr(1,a // 7,a % 7,d) if a < 7 * nor(e) else bd(e,a,d)
def ob2(t: Nat, e: Nat, a: Nat, b: Nat, z: Real) -> Real:
    return ob(t,bex(e,a),bc(e,a,0), bc(e,a,1), bc(e,a,2),bex(e,b),bc(e,b,0),bc(e,b,1),z)
@table(11,2,NB(0),NB(0))
def BM0(t: Nat, e: Nat, a: Nat, b: Nat) -> Real:
    return 2 * ((1 + sig(e)) * ob2(t,e,a,b,bc(e,b,2)) if bc(e,a,2) == 0 or bc(e,b,2) == 0 else ob2(t,e,a,b,bc(e,b,2)) + sig(e) * ob2(t,e,a,b,-bc(e,b,2))) if a <= b and b < NB(e) else 0
@table(11,2,NB(0),NB(0))
def BM(t: Nat, e: Nat, a: Nat, b: Nat) -> Real:
    return BM0(t,e,min(a,b),max(a,b))
def cel(a: Real, c: Real, i: Nat) -> Real:
    return sqrt(pi / a) / 2 * (erf(sqrt(a) * (edge(i + 1) - c)) - erf(sqrt(a) * (edge(i) - c))) / sqrt(hh)
@table(2,NK(0),3,nc)
def ce(e: Nat, a: Nat, d: Nat, i: Nat) -> Real:
    return cel(bex(e,a),bc(e,a,d),i) + (sig(e) * cel(bex(e,a),-bc(e,a,d),i) if d == 2 else 0)
@table(2,NK(0),3,nr(0))
def oe(e: Nat, a: Nat, d: Nat, r: Nat) -> Real:
    return sum(EE(d // 2,i,r) * ce(e,a,d,i) for i in range(nc))
@table(2,NK(0),nt)
def ot(e: Nat, a: Nat, n: Nat) -> Real:
    return oe(e,a,0,ta(n)) * oe(e,a,1,tb(n)) * oe(e,a,2,tc(n))
def wm(s: Nat, e: Nat, a: Nat) -> Real: ...
@table(nw,2,NK(0))
def wo(s: Nat, e: Nat, a: Nat) -> Real:
    return sum(BM(0,e,a,b) * wm(s,e,b) for b in range(NK(e))) - 2 * sum(WW(s,n) * ot(e,a,n) for n in range(nt)) if a < NK(e) else 0
assert psd(nw, lambda s, t: rpar(15) * dl(s,t) - sum(WW(s,n) * WW(t,n) for n in range(nt)) - sum(wm(s,e,a) * wo(t,e,a) for e in range(2) for a in range(NK(e))))  # cover
# Trial solutions, and their residuals.
def gd(e: Nat, i: Nat, a: Nat) -> Real: ...
def fd(e: Nat, i: Nat, a: Nat) -> Real: ...
def md(e: Nat, i: Nat, a: Nat) -> Real: ...
def bn(e: Nat, a: Nat) -> Real: ...
def rot(a: Nat, j: Nat) -> Nat:
    return a // 7 * 7 + (a + 6 * j) % 7
@table(2,MM,NB(0))
def co(e: Nat, p: Nat, a: Nat) -> Real:
    return Cp(1,a // 7,p) * cas(mu(1,p),a % 7) if mu(1,p) % 2 == e and a < 7 * nor(e) else 0
@table(2,NK(0),NB(0))
def vg(e: Nat, i: Nat, a: Nat) -> Real:
    return gd(e,i // 7,rot(a,i)) * bn(e,a)
@table(2,NK(0),NB(0))
def Sg(e: Nat, i: Nat, a: Nat) -> Real:
    return sum(BM(0,e,a,b) * vg(e,i,b) for b in range(NB(e))) if i < NK(e) and a < NB(e) else 0
@table(2,NK(0),MM)
def Yo(e: Nat, i: Nat, p: Nat) -> Real:
    return sum(co(e,p,a) * Sg(e,i,a) for a in range(NB(e)))
@table(2,NK(0),NB(0))
def vq(e: Nat, i: Nat, a: Nat) -> Real:
    return vg(e,i,a) - sum(Yo(e,i,p) * co(e,p,a) for p in range(MM))
def vf(A: Nat, e: Nat, i: Nat, a: Nat) -> Real:
    return fd(e,rot(i,A),rot(a,A)) * bn(e,a) / 524288
def vs(e: Nat, i: Nat, a: Nat) -> Real:
    return sum(vf(A,e,i,a) for A in range(7))
def vu(e: Nat, i: Nat, a: Nat) -> Real:
    return vg(e,i,a) - cc * vq(e,i,a)
def vr(e: Nat, i: Nat, a: Nat) -> Real:
    return kap * vg(e,i,a) - vs(e,i,a) - (md(e,i // 7,rot(a,i)) * bn(e,a) if a < NK(e) else 0)
@table(14,2,NK(0),NB(0))
def vl(k: Nat, e: Nat, i: Nat, a: Nat) -> Real:
    return vf(k,e,i,a) if k < 7 else vq(e,i,a) if k == 7 else vu(e,i,a) if k < 10 else vr(e,i,a) if k == 10 else vg(e,i,a)
@table(14,2,NK(0),NB(0))
def vv(k: Nat, e: Nat, i: Nat, a: Nat) -> Real:
    return vr(e,i,a) if k == 9 else kap * vg(e,i,a) + 2 / rpar(4) * vs(e,i,a) if k == 13 else vl(k,e,i,a)
def vt(k: Nat) -> Nat:
    return 4 + k if k < 7 else 1 if k < 9 else 0 if k == 9 else 3 if k == 10 else 1 if k == 11 else 2 if k == 12 else 0
def vc(k: Nat) -> Real:
    return -(1 / rpar(4)) if k < 7 else -cc if k == 7 else -(1 / rpar(5)) if k == 8 else -(2 / rpar(5)) if k == 9 else -(1 / rpar(5) / (2 * pi)) if k == 10 else -(1 + 1 / rpar(4)) if k == 12 else 1
def Bv(k: Nat, e: Nat, i: Nat, a: Nat) -> Real:
    t = vt(k)
    return sum(BM(t,e,a,b) * vv(k,e,i,b) for b in range(NB(e))) if i < NK(e) and a < NB(e) else 0
@table(14,2,NB(0),NK(0))
def Bw(k: Nat, e: Nat, a: Nat, i: Nat) -> Real:
    t = vt(k)
    return Bv(k,e,i,a) if k == 9 or k == 13 else BM(t,e,a,a) * vl(k,e,i,a) + 2 * sum(BM(t,e,a,b) * vl(k,e,i,b) for b in range(a)) if i < NK(e) and a < NB(e) else 0
@table(14,2,NK(0),NB(0))
def Bx(k: Nat, e: Nat, i: Nat, a: Nat) -> Real:
    return Bw(k,e,a,i)
def hn(p: Nat, q: Nat) -> Nat: ...
def pf(k: Nat, p: Nat) -> Real: ...
HB = 562949953421312
e0 = rpar(16)
@table(MM,MM)
def ht(p: Nat, q: Nat) -> Real:
    return 4 * (real(hn(p,q)) - HB) / 17592186044416 - 2 * e0 * dl(p,q)
def pff(k: Nat, p: Nat) -> Real:
    return pf(k,p) if mu(1,p) % 2 == 0 else 0
assert all(pff(k,bar(p)) == sig(k // 2) * pff(k,p) for k in range(3) for p in range(MM))  # pf
@table(MM,MM)
def hf(p: Nat, q: Nat) -> Real:
    return ht(p,q) - sum(pff(k,p) * pff(k,q) for k in range(3))
assert all(hn(p,q) <= 2 * HB and hn(p,q) == hn(q,p) and hn(bar(p),bar(q)) == hn(p,q) and (mu(1,p) == mu(1,q) or hn(p,q) == HB) for p in range(MM) for q in range(MM))  # hn
@table(2,NK(0),MM)
def hY(e: Nat, j: Nat, p: Nat) -> Real:
    return sum(hf(p,q) * Yo(e,j,q) for q in range(MM))
assert all(psd(NK(e), lambda a, i: sum(Sg(e,a,b) * Sg(e,i,b) for b in range(NK(e))) - 0.0000000000000000001 * dl(a,i)) for e in range(2))  # inv
assert all(psd(NK(e), lambda i, j: sum(vc(k) * sum(vl(k,e,i,a) * Bx(k,e,j,a) for a in range(NB(e))) for k in range(14)) - sum(Yo(e,i,p) * hY(e,j,p) for p in range(MM))) for e in range(2))  # one

# ---- The finite Hamiltonian, in integers
XB = 70368744177664
def Xs(L: Nat, e: Nat, i: Nat, j: Nat, lo: Nat, n: Nat) -> Nat:
    return XB + sum(opr(ZO,Zn(L,e,i,lo + k),Zn(L,e,j,lo + k)) for k in range(n)) - 3 * ZO * ZO * n
@table(3,8,2,par(5),par(5))
def Xh(g: Nat, L: Nat, e: Nat, i: Nat, j: Nat) -> Nat:
    return XB if j < i else Xs(L,e,i,j,0,nz(L,e,g)) if j < zl(L) else Xs(L,e,i,j,nz(L,e,0),nz(L,e,g) - nz(L,e,0))
assert all(0 < Xh(g,L,e,i,j) and Xh(g,L,e,i,j) <= 2 * XB for g in range(3) for L in range(8) for e in range(2) for i in range(nh(L)) for j in range(nh(L)))  # xh
def hx(p: Nat, q: Nat) -> Nat:
    return hix(2,min(p,q),max(p,q))
def XN0(g: Nat, L: Nat, p: Nat, q: Nat, r: Nat, s: Nat) -> Nat:
    i = hx(p,q)
    j = hx(r,s)
    x = Xh(g,L,1,min(i,j),max(i,j))
    return Xh(g,L,0,min(i,j),max(i,j)) + (XB if p == q or r == s else x if p < q and r < s or q < p and s < r else 2 * XB - x)
def XN(g: Nat, L: Nat, p: Nat, q: Nat, r: Nat, s: Nat) -> Nat:
    return XN0(g,L,p,q,r,s) if L < 8 else XN0(g,14 - L,bar(p),bar(q),bar(r),bar(s))
assert all(XN0(g,7 * l,pp(1,7 * l,i),pq(1,7 * l,i),pp(1,7 * l,j),pq(1,7 * l,j)) == XN0(g,7 * l,bar(pp(1,7 * l,i)),bar(pq(1,7 * l,i)),bar(pp(1,7 * l,j)),bar(pq(1,7 * l,j))) for g in range(3) for l in range(2) for i in range(npr(1,7 * l)) for j in range(npr(1,7 * l)))  # xbar

# ---- A sum of squares, which bounds it below by a diagonal operator
def Yd(t: Nat, p: Nat, q: Nat, k: Nat) -> Real: ...
def Yg(t: Nat, p: Nat, q: Nat, k: Nat) -> Real:
    return 0 if 5 <= p and 5 <= q else Yd(t,p,q,k)
def Yc(k: Nat) -> Real: ...
def ya(p: Nat, q: Nat) -> Real: ...
def tn(p: Nat) -> Nat: ...
ns = par(11)
e1 = rpar(17)
eps = par(12) / 8589934592
def GA(t: Nat, p: Nat, q: Nat, r: Nat, s: Nat) -> Real:
    return 0 if 5 <= p and 5 <= r or 5 <= q and 5 <= s else sum(Yg(t,r,p,k) * Yg(t,q,s,k) + Yg(t,p,r,k) * Yg(t,s,q,k) for k in range(ns))
@table(Ma,Ma)
def G1(p: Nat, q: Nat) -> Real:
    return sum(2 * Yc(k) * Yg(0,p,q,k) + sum(Yg(0,r,p,k) * Yg(0,r,q,k) + 3 * (Yg(1,r,p,k) * Yg(1,r,q,k)) for r in range(Ma)) for k in range(ns)) if mu(1,p) == mu(1,q) else 0
def PK(L: Nat, p: Nat, q: Nat, r: Nat, s: Nat) -> Real:
    return (real(XN(0,L,p,q,r,s)) - 2 * real(XB)) / 17592186044416 - (GA(0,p,q,r,s) - GA(1,p,q,r,s) - 2 * GA(1,p,q,s,r)) + (ya(p,r) * dl(q,s) + dl(p,r) * ya(q,s)) / 4 + e1 * (dl(p,r) * dl(q,s))
assert all(mu(1,p) == mu(1,q) or ya(p,q) == 0 for p in range(Ma) for q in range(Ma))  # ya
assert psd(MM, lambda p, q: ht(p,q) - dl(p,q) * (real(tn(p)) - tn(MM)) / 1024 - (G1(p,q) + ya(p,q) if p < Ma and q < Ma else 0))  # s1
assert psd(Ma, lambda p, q: ya(p,q) / 4 + e1 * dl(p,q))  # s2
assert all(psd(npr(2,L), lambda i, j: PK(L,pp(2,L,i),pq(2,L,i),pp(2,L,j),pq(2,L,j))) for L in range(14))  # s3
assert 0 <= e1 and 0 <= 10 * (e0 - eps - e1) - sum(Yc(k) ** 2 for k in range(ns)) + (real(par(13)) - 5 * real(tn(MM))) / 1024 and all(npr(1,L) <= par(12) for L in range(14))  # s4
assert 10 * (e0 + eps) <= enn - rpar(3) - 5 * kap - 2 * sum(pff(k,p) ** 2 for k in range(3) for p in range(MM))  # low
assert all(tn(bar(p)) == tn(p) for p in range(MM))  # tb
assert all(hq(L,i) < Ma for L in range(8) for i in range(zl(L))) and all(bar(p) < Ma for p in range(Ma))  # zl
def tm(p: Nat) -> Nat:
    return tn(p) if p < 3 else tn(MM)
assert all(tm(p) <= tn(p) for p in range(MM)) and all(a == b and a < 3 or a == c and a < 3 or b == c and b < 3 or d == e and d < 3 or par(13) < tm(a) + tm(b) + tm(c) + tm(d) + tm(e) or a < 3 and b < 3 and c < 3 and d + e < 3 for a in range(4) for b in range(4) for c in range(4) for d in range(4) for e in range(4))  # tn
assert mu(1,0) == 0 and mu(1,1) == 2 and mu(1,2) == 12 and bar(0) == 0 and bar(1) == 2 and bar(2) == 1 and psi(1,0,1,2,0,1) != 0  # ref

# ---- The residual of the trial function
KO = 618475290624
def KF(g: Nat, L: Nat, p: Nat, q: Nat, r: Nat, s: Nat) -> Nat:
    return (XN(g,L,p,q,r,s) + (hn(p,r) if q == s else HB) + (hn(q,s) if p == r else HB)) // 2048
def kl(L: Nat) -> Nat: ...
assert all(ln(1,Bd(1),a,b,c) <= kl(LL(1,a,b,c)) for a in range(MM) for b in range(MM) for c in range(MM))  # kl
@table(28,par(12),par(12))
def KN(x: Nat, i: Nat, j: Nat) -> Nat:
    return KF(x // 14 + 1,x % 14,pp(1,x % 14,i),pq(1,x % 14,i),pp(1,x % 14,j),pq(1,x % 14,j)) if j < kl(x % 14) else 0
@table(MM * MM * MM + 1)
def cum(x: Nat) -> Nat:
    return 0 if x == 0 else cum(x - 1) + ln(1,Bd(1),(x - 1) // MM // MM,(x - 1) // MM % MM,(x - 1) % MM)
def find(k: Nat, x: Nat, y: Nat) -> Nat:
    return x if k == 0 else find(k - 1, x + 2 ** (k - 1) if cum(min(MM * MM * MM, x + 2 ** (k - 1))) <= y else x, y)
def inv(a: Nat, b: Nat) -> Nat:
    return 1 if b < a else 0
def psn(a: Nat, b: Nat, c: Nat, d: Nat, e: Nat) -> Nat:
    return rws(1,a,b,c,d,e) if (inv(a,b) + inv(a,c) + inv(b,c) + inv(d,e)) % 2 == 0 else 2 * PO - rws(1,a,b,c,d,e)
@table(3,cum(MM * MM * MM))
def PS(t: Nat, y: Nat) -> Nat:
    x = find(25,0,y)
    a = x // MM // MM
    b = x // MM % MM
    c = x % MM
    p = pp(1,LL(1,a,b,c),y - cum(x))
    q = pq(1,LL(1,a,b,c),y - cum(x))
    return psn(p,q,a,b,c) if t == 0 else psn(p,b,c,q,a) if t == 1 else psn(a,b,c,p,q)
def off(a: Nat, b: Nat, c: Nat) -> Nat:
    return cum((a * MM + b) * MM + c)
assert all(real(PS(t,off(a,b,c) + j)) - PO == psl(1,t,a,b,c,pp(1,LL(1,a,b,c),j),pq(1,LL(1,a,b,c),j)) for t in range(3) for a in range(MM) for b in range(MM) for c in range(MM) for j in range(ln(1,Bd(1),a,b,c)))  # ps
def op2(x: Nat, y: Nat) -> Nat:
    return x * (y - 8388608) + (1236950581248 - x) * (8388608 - y)
def kx(a: Nat, b: Nat, c: Nat) -> Nat:
    return (14 if a < Mc and b < Mc and c < Mc else 0) + LL(1,a,b,c)
def YN(t: Nat, x: Nat, o: Nat, n: Nat, i: Nat) -> Nat:
    return sum(op2(KN(x,i,j), PS(t,o + j)) for j in range(n))
@table(3,MM,MM,MM)
def SA(t: Nat, a: Nat, b: Nat, c: Nat) -> Nat:
    return sum(op2(KO, PS(t,off(a,b,c) + j)) for j in range(ln(1,Bd(1),a,b,c)))
def YR(t: Nat, a: Nat, b: Nat, c: Nat, p: Nat, q: Nat) -> Real:
    return real(YN(t,kx(a,b,c),off(a,b,c),ln(1,Bd(1),a,b,c),pix(1,p,q))) - SA(t,a,b,c)
def res(a: Nat, b: Nat, c: Nat, d: Nat, e: Nat) -> Real:
    return (YR(0,c,d,e,a,b) - YR(0,b,d,e,a,c) + YR(0,a,d,e,b,c) + YR(1,e,b,c,a,d) - YR(1,e,a,c,b,d) + YR(1,e,a,b,c,d) - YR(1,d,b,c,a,e) + YR(1,d,a,c,b,e) - YR(1,d,a,b,c,e) + YR(2,a,b,c,d,e)) / 8589934592
def Dn(s: Nat) -> Nat:
    return s - par(13) if par(13) < s else 1000000
def ins(a: Nat, b: Nat, c: Nat, d: Nat, e: Nat) -> Real:
    r = res(a,b,c,d,e)
    return psi(1,a,b,c,d,e) * r - r ** 2 / (Dn(tn(a) + tn(b) + tn(c) + tn(d) + tn(e)) / 1024)
@table(MM,MM)
def in2(a: Nat, b: Nat) -> Real:
    return sum(ins(a,b,c,pp(1,LL(1,a,b,c),j),pq(1,LL(1,a,b,c),j)) if pq(1,LL(1,a,b,c),j) < pp(1,LL(1,a,b,c),j) else 0 for c in range(b) for j in range(ln(1,Bd(2),a,b,c))) if b < a else 0
@table(14,par(12))
def tp(L: Nat, i: Nat) -> Nat:
    return tn(pp(1,L,i)) + tn(pq(1,L,i))
def sqd(x: Nat, y: Nat, d: Nat) -> Nat:
    r = ((x - y) + (y - x)) // 262144 + 1
    return r * r // d + 1
def out1(t: Nat, a: Nat, b: Nat, c: Nat) -> Nat:
    x = kx(a,b,c)
    L = LL(1,a,b,c)
    o = off(a,b,c)
    n = ln(1,Bd(1),a,b,c)
    k = ln(1,Bd(2),a,b,c)
    s = SA(t,a,b,c)
    w = tn(a) + tn(b) + tn(c)
    return 0 if s == 0 else sum(sqd(YN(t,x,o,n,k + i), s, Dn(w + tp(L,k + i))) if t == 1 or pq(1,L,k + i) < pp(1,L,k + i) else 0 for i in range(npr(1,L) - k))
def ow(t: Nat, a: Nat, b: Nat) -> Nat:
    return 2 if t == 0 else 1 if t == 1 else 6 if b < a else 0
@table(MM,3,MM)
def out2(b: Nat, t: Nat, a: Nat) -> Real:
    return 0 if ow(t,a,b) == 0 else ow(t,a,b) * sum(real(out1(t,a,b,c)) for c in range(b))
assert show(20 * sum(ml(t) * sum(out2(b,t,a) for a in range(MM) for b in range(MM)) for t in range(3)) / 1048576) <= show(12 * sum(in2(a,b) for a in range(MM) for b in range(a)))  # temple
```

The certificate's arrays, by value or by size: sha: 3 × 26 × 3; C0: 2 × 8 × 26 × 26; mu: 2 × 273; loc: 2 × 273; wt: 2 × 273; bar: 273; Bd = [47, 45, 59]; npr: 4 × 14; pp: 3 × 14 × 5915; pq: 3 × 14 × 5915; pix: 3 × 273 × 273; plen: 2 × 14 × 100; hix: 3 × 273 × 273; doff: 2 × 273 × 273 × 273; kl = [5915, 592, 5915, 586, 5915, 720, 5915, 724, 5915, 720, 5915, 724, 5915, 722]; code: 913182; nh = [2977, 2366, 2977, 2366, 2977, 2366, 2977, 2366]; hp: 8 × 2977; hq: 8 × 2977; nz: 8 × 2 × 3; zl = [392, 320, 387, 319, 385, 320, 387, 322]; zoff: 8 × 2 × 410; zy: 8 × 410 × 4; zd: 8 × 2 × 410; zhi: 2643847; zlo: 2643847; bid0: 26 × 26 × 26 × 26; bk: 7 × 169897; cid0: 14 × 14 × 14 × 14; fl: 5 × 14 × 14 × 14 × 14; ck: 8 × 1336; uu: 2 × 1224; um: 2 × 2 × 408; nr = [19, 11]; EE: 2 × 1224 × 19; FT0: 2 × 2 × 19 × 19; Wd: 3971 × 243; NB = [924, 434]; NK = [357, 182]; bd: 2 × 924 × 4; wm: 243 × 2 × 357; gd: 2 × 51 × 924; fd: 2 × 357 × 924; md: 2 × 51 × 357; bn: 2 × 924; pf: 3 × 273; hn: 273 × 273; tn: 274; Yd: 2 × 99 × 99 × 28; Yc: 28; ya: 99 × 99; par = [13, 273, 99, 20, 4, 2977, 410, 169897, 1336, 102, 243, 28, 5915, 696]; rpar: 18.

The calls to `show` printed:

```text
[-236147572.6045545325764152 +/- 5.49e-3]
[0.5100239824407074431455686 +/- 9.74e-4]
[0.4766915434976816811901994 +/- 5.35e-10]
[0.3691220849965214540327501 +/- 2.02e-12]
[0.3719593677160036391339807 +/- 1.58e-12]
[0.5648250163921442238597674 +/- 1.69e-4]
[0.5513253270356980084862714 +/- 7.24e-10]
[0.3593617233592143430056212 +/- 1.26e-12]
[0.3831433847373096883112104 +/- 1.18e-12]
[0.5514009076018338730641886 +/- 2.11e-4]
[0.5364436300160173924859306 +/- 1.43e-10]
[0.3651985263274216373666249 +/- 1.43e-12]
[0.3740790373815186705926573 +/- 1.17e-12]
[0.5463899324045803554795560 +/- 1.57e-4]
[0.5322076906989465671072696 +/- 1.12e-10]
[0.3415285217111217758148771 +/- 1.04e-12]
[0.3573230416708619356038724 +/- 8.07e-13]
[89358126119.35752868652344 +/- 2.50e-15]
[95593338133.60687046279325 +/- 1.75e-14]
```

## Proof

Comments that start with `-->` or `/->` are Lean's own output: what is new in the first goal and its hypotheses before the next tactic, apart from very long entries. In them, … is a subterm that hasn't changed since that goal or hypothesis was last shown.

```lean
/- Bounds for H₇²⁺.
Upper: a configuration-interaction state. Lower: a finite-rank minorant of the Hamiltonian (one-electron part from a
Goerisch-type inequality, repulsion from a Bazley projection with geminals), bounded by a sum of squares and a Temple-type estimate. -/
set_option linter.all false
section PartFx
namespace H7
structure Fx : Prop where
  gs_ : (∀ «z» : ℕ, «z» < (2 : ℕ) → (∀ «u» : ℕ, «u» < (8 : ℕ) → (∀ «i» : ℕ, «i» < (Numerics.«nor» «u») → ((0 : ℝ) < (Numerics.«GSs» «i» «z» «u» «i» «i»)))))
  mu_ : (∀ «z» : ℕ, «z» < (2 : ℕ) → (∀ «p» : ℕ, «p» < Numerics.«MM» → (((Numerics.«mu» «z» «p») < (14 : ℕ)) ∧ … (the rest restates the numerics in Lean)
lemma fx (h : Facts) : Fx := by
  obtain ⟨hgs, hmu, hbar, hends, hsize, hpl1, hpl2, hhl1, hhl2, hlen, hbd, hnz, hbid, hcid, hup, hgram, hpos, hshare, hwell, hsep, hum, hgrid, hfar, hd1, hd2, hd3, hd4, hten, hnb, hcover, hpf, hhn, hinv, hone, hxh, hxbar, hya, hs1, hs2, hs3, hs4, hlow, htb, hzl, htn, href, hkl, hps, htemple, -⟩ := h
  --> hgs : ∀ z < 2, ∀ u < 8, ∀ i < Numerics.nor u, 0 < Numerics.GSs i z u i i
  --> hmu : ∀ z < 2, ∀ p < Numerics.MM, Numerics.mu z p < 14 ∧ Numerics.loc z p < Numerics.nor (Numerics.mu z p) ∧ ∀ q < Numerics.MM, p = q ∨ Numerics.mu z p ≠ Numerics.mu z q ∨ Numerics.loc z p ≠ Numerics.loc z q
  --> hbar : ∀ p < Numerics.MM, Numerics.bar p < Numerics.MM ∧ Numerics.bar (Numerics.bar p) = p ∧ Numerics.mu 1 (Numerics.bar p) = Numerics.neg (Numerics.mu 1 p) ∧ Numerics.loc 1 (Numerics.bar p) = Numerics.loc 1 p ∧ (p < Numerics.Mc ∧ Numerics.bar p < Numerics.Mc ∨ Numerics.Mc ≤ p ∧ Numerics.Mc ≤ Numerics.bar p)
  --> hends : -2.79748 ≤ Numerics.rpar 3 ∧ Numerics.rpar 2 ≤ -2.790758
  --> hsize : 0 < Numerics.mm ∧ 3 ≤ Numerics.MM ∧ Numerics.Ma ≤ Numerics.MM ∧ Numerics.Mc ≤ Numerics.MM ∧ 0 < Numerics.cc
  --> hpl1 : ∀ z < 3, ∀ L < 14, ∀ i < Numerics.npr z L, Numerics.pp z L i < Numerics.Mz z ∧ Numerics.pq z L i < Numerics.Mz z ∧ Numerics.lab (min z 1) (Numerics.pp z L i) (Numerics.pq z L i) = L ∧ Numerics.pix z (Numerics.pp z L i) (Numerics.pq z L i) = i
  --> hpl2 : ∀ z < 3, ∀ p < Numerics.Mz z, ∀ q < Numerics.Mz z, Numerics.pix z p q < Numerics.npr z (Numerics.lab (min z 1) p q) ∧ Numerics.pp z (Numerics.lab (min z 1) p q) (Numerics.pix z p q) = p ∧ Numerics.pq z (Numerics.lab (min z 1) p q) (Numerics.pix z p q) = q
  --> hhl1 : ∀ L < 8, ∀ i < Numerics.nh L, Numerics.hp L i ≤ Numerics.hq L i ∧ Numerics.hq L i < Numerics.MM ∧ Numerics.lab 1 (Numerics.hp L i) (Numerics.hq L i) = L ∧ Numerics.hix 2 (Numerics.hp L i) (Numerics.hq L i) = i
  --> hhl2 : ∀ q < Numerics.MM, ∀ p < q + 1, 8 ≤ Numerics.lab 1 p q ∨ Numerics.hix 2 p q < Numerics.nh (Numerics.lab 1 p q) ∧ Numerics.hp (Numerics.lab 1 p q) (Numerics.hix 2 p q) = p ∧ Numerics.hq (Numerics.lab 1 p q) (Numerics.hix 2 p q) = q
  --> hlen : ∀ z < 2, ∀ L < 14, ∀ w < 100, Numerics.plen z L w ≤ Numerics.npr z L ∧ ∀ i < Numerics.npr z L, i < Numerics.plen z L w ∧ Numerics.wt z (Numerics.pp z L i) + Numerics.wt z (Numerics.pq z L i) < w ∨ Numerics.plen z L w ≤ i ∧ w ≤ Numerics.wt z (Numerics.pp z L i) + Numerics.wt z (Numerics.pq z L i)
  --> hbd : Numerics.Bd 0 < 100 ∧ Numerics.Bd 1 ≤ Numerics.Bd 2 ∧ Numerics.Bd 2 < 100
  --> hnz : ∀ L < 8, ∀ e < 2, Numerics.zl L ≤ Numerics.nh L ∧ Numerics.nz L e 0 ≤ Numerics.nz L e 1 ∧ Numerics.nz L e 1 ≤ Numerics.nz L e 2
  --> hup : Numerics.big 0 < 0;  hgram : Numerics.big 1 < 1
  --> hpos : 0 < Numerics.rpar 4 ∧ 0 < Numerics.rpar 5 ∧ 0 < Numerics.th0 ∧ 0 < Numerics.rb ∧ Numerics.ZZ / Numerics.rb ≤ Numerics.W0 ∧ 0 ≤ Numerics.cu ∧ 0 < Numerics.hh ∧ 0 ≤ Numerics.rpar 12 ∧ 0 ≤ Numerics.rpar 13 ∧ 0 ≤ Numerics.rpar 14 ∧ 0 < Numerics.rpar 15
  --> hshare : Numerics.cc + Numerics.th0 + Numerics.rpar 5 + Numerics.rpar 12 + 24 * Numerics.cu * Numerics.hh ^ 2 ≤ 1 ∧ Numerics.k0 + 3 * Numerics.rpar 13 + Numerics.rpar 14 + Numerics.rpar 15 ≤ Numerics.kap
  --> hwell : ∀ i < 1000, 2 * Numerics.ZZ * ((↑i + 1) / 1000) / Numerics.rb + Numerics.ZZ ^ 2 * (1 - (↑i / 1000) ^ 2) ^ 2 / (2 * Numerics.th0) ≤ Numerics.W0
  --> hsep : ∀ A < 7, ∀ B < 7, A = B ∨ (2 * Numerics.rb) ^ 2 ≤ Numerics.d2 (Numerics.nu A 0 - Numerics.nu B 0) (Numerics.nu A 1 - Numerics.nu B 1) (Numerics.nu A 2 - Numerics.nu B 2)
  --> hum : ∀ l < 2, ∀ d < 2, ∀ i < Numerics.nc, 0 ≤ Numerics.um l d (i / Numerics.cw l) ∧ Numerics.um l d (i / Numerics.cw l) ≤ Numerics.uu d i ∧ Numerics.uu d i ≤ 1
  --> hgrid : ∀ i < Numerics.par 9, ∀ j < Numerics.par 9, ∀ k < Numerics.par 9, 0 ≤ Numerics.slack 0 i j k ∨ ∀ a < 4, ∀ b < 4, ∀ c < 4, 0 ≤ Numerics.slack 1 (4 * i + a) (4 * j + b) (4 * k + c)
  --> hfar : ∀ d < 3, ∀ e < 2, ∑ A ∈ Finset.range 7, Numerics.Wf (Numerics.Lh - Numerics.sig e * Numerics.nu A d) ≤ Numerics.k0
  --> hd1 : ∀ t < 2, ∀ d < 2, Numerics.psd (Numerics.nr d) fun a b => Numerics.FT t d a b
  --> hd2 : ∀ d < 2, Numerics.psd Numerics.nc fun i j => Numerics.rpar 12 / (2 * Numerics.hh ^ 2) * Numerics.lap i j + Numerics.rpar 13 * Numerics.dl i j - Numerics.EFE 1 d i j - Numerics.cu * (Numerics.dl i j * Numerics.uu d i - Numerics.EFE 0 d i j)
  --> hd3 : ∀ d < 2, Numerics.psd Numerics.nc fun i j => Numerics.dl i j * Numerics.uu d i - Numerics.EFE 0 d i j
  --> hd4 : ∀ d < 2, Numerics.psd Numerics.nc fun i j => Numerics.dl i j - ∑ a ∈ Finset.range (Numerics.nr d), Numerics.EE d i a * Numerics.EE d j a
  --> hten : Numerics.psd Numerics.nt fun i j => (↑(∑ s ∈ Finset.range Numerics.nw, Numerics.opr Numerics.WO (Numerics.Wn i s) (Numerics.Wn j s)) - ↑(3 * Numerics.WO * Numerics.WO * Numerics.nw)) / 4294967296 - Numerics.DT (Numerics.ta i) (Numerics.tb i) (Numerics.tc i) (Numerics.ta j) (Numerics.tb j) (Numerics.tc j)
  --> hnb : ∀ e < 2, 7 * Numerics.nor e ≤ Numerics.NK e ∧ Numerics.NK e ≤ Numerics.NB e
  --> hcover : Numerics.psd Numerics.nw fun s t => Numerics.rpar 15 * Numerics.dl s t - ∑ n ∈ Finset.range Numerics.nt, Numerics.WW s n * Numerics.WW t n - ∑ e ∈ Finset.range 2, ∑ a ∈ Finset.range (Numerics.NK e), Numerics.wm s e a * Numerics.wo t e a
  --> hpf : ∀ k < 3, ∀ p < Numerics.MM, Numerics.pff k (Numerics.bar p) = Numerics.sig (k / 2) * Numerics.pff k p
  --> hhn : ∀ p < Numerics.MM, ∀ q < Numerics.MM, Numerics.hn p q ≤ 2 * Numerics.HB ∧ Numerics.hn p q = Numerics.hn q p ∧ Numerics.hn (Numerics.bar p) (Numerics.bar q) = Numerics.hn p q ∧ (Numerics.mu 1 p = Numerics.mu 1 q ∨ Numerics.hn p q = Numerics.HB)
  --> hinv : ∀ e < 2, Numerics.psd (Numerics.NK e) fun a i => ∑ b ∈ Finset.range (Numerics.NK e), Numerics.Sg e a b * Numerics.Sg e i b - 1e-19 * Numerics.dl a i
  --> hone : ∀ e < 2, Numerics.psd (Numerics.NK e) fun i j => ∑ k ∈ Finset.range 14, Numerics.vc k * ∑ a ∈ Finset.range (Numerics.NB e), Numerics.vl k e i a * Numerics.Bx k e j a - ∑ p ∈ Finset.range Numerics.MM, Numerics.Yo e i p * Numerics.hY e j p
  --> hxh : ∀ g < 3, ∀ L < 8, ∀ e < 2, ∀ i < Numerics.nh L, ∀ j < Numerics.nh L, 0 < Numerics.Xh g L e i j ∧ Numerics.Xh g L e i j ≤ 2 * Numerics.XB
  --> hxbar : ∀ g < 3, ∀ l < 2, ∀ i < Numerics.npr 1 (7 * l), ∀ j < Numerics.npr 1 (7 * l), Numerics.XN0 g (7 * l) (Numerics.pp 1 (7 * l) i) (Numerics.pq 1 (7 * l) i) (Numerics.pp 1 (7 * l) j) (Numerics.pq 1 (7 * l) j) = Numerics.XN0 g (7 * l) (Numerics.bar (Numerics.pp 1 (7 * l) i)) (Numerics.bar (Numerics.pq 1 (7 * l) i)) (Numerics.bar (Numerics.pp 1 (7 * l) j)) (Numerics.bar (Numerics.pq 1 (7 * l) j))
  --> hya : ∀ p < Numerics.Ma, ∀ q < Numerics.Ma, Numerics.mu 1 p = Numerics.mu 1 q ∨ Numerics.ya p q = 0
  --> hs1 : Numerics.psd Numerics.MM fun p q => Numerics.ht p q - Numerics.dl p q * (↑(Numerics.tn p) - ↑(Numerics.tn Numerics.MM)) / 1024 - if p < Numerics.Ma ∧ q < Numerics.Ma then Numerics.G1 p q + Numerics.ya p q else 0
  --> hs2 : Numerics.psd Numerics.Ma fun p q => Numerics.ya p q / 4 + Numerics.e1 * Numerics.dl p q
  --> hs3 : ∀ L < 14, Numerics.psd (Numerics.npr 2 L) fun i j => Numerics.PK L (Numerics.pp 2 L i) (Numerics.pq 2 L i) (Numerics.pp 2 L j) (Numerics.pq 2 L j)
  --> hs4 : 0 ≤ Numerics.e1 ∧ 0 ≤ 10 * (Numerics.e0 - Numerics.eps - Numerics.e1) - ∑ k ∈ Finset.range Numerics.ns, Numerics.Yc k ^ 2 + (↑(Numerics.par 13) - 5 * ↑(Numerics.tn Numerics.MM)) / 1024 ∧ ∀ L < 14, Numerics.npr 1 L ≤ Numerics.par 12
  --> hlow : 10 * (Numerics.e0 + Numerics.eps) ≤ Numerics.enn - Numerics.rpar 3 - 5 * Numerics.kap - 2 * ∑ k ∈ Finset.range 3, ∑ p ∈ Finset.range Numerics.MM, Numerics.pff k p ^ 2
  --> htb : ∀ p < Numerics.MM, Numerics.tn (Numerics.bar p) = Numerics.tn p
  --> hzl : (∀ L < 8, ∀ i < Numerics.zl L, Numerics.hq L i < Numerics.Ma) ∧ ∀ p < Numerics.Ma, Numerics.bar p < Numerics.Ma
  --> htn : (∀ p < Numerics.MM, Numerics.tm p ≤ Numerics.tn p) ∧ ∀ a < 4, ∀ b < 4, ∀ c < 4, ∀ d < 4, ∀ e < 4, a = b ∧ a < 3 ∨ a = c ∧ a < 3 ∨ b = c ∧ b < 3 ∨ d = e ∧ d < 3 ∨ Numerics.par 13 < Numerics.tm a + Numerics.tm b + Numerics.tm c + Numerics.tm d + Numerics.tm e ∨ a < 3 ∧ b < 3 ∧ c < 3 ∧ d + e < 3
  --> href : Numerics.mu 1 0 = 0 ∧ Numerics.mu 1 1 = 2 ∧ Numerics.mu 1 2 = 12 ∧ Numerics.bar 0 = 0 ∧ Numerics.bar 1 = 2 ∧ Numerics.bar 2 = 1 ∧ Numerics.psi 1 0 1 2 0 1 ≠ 0
  --> hkl : ∀ a < Numerics.MM, ∀ b < Numerics.MM, ∀ c < Numerics.MM, Numerics.ln 1 (Numerics.Bd 1) a b c ≤ Numerics.kl (Numerics.LL 1 a b c)
  --> hps : ∀ t < 3, ∀ a < Numerics.MM, ∀ b < Numerics.MM, ∀ c < Numerics.MM, ∀ j < Numerics.ln 1 (Numerics.Bd 1) a b c, ↑(Numerics.PS t (Numerics.off a b c + j)) - ↑Numerics.PO = Numerics.psl 1 t a b c (Numerics.pp 1 (Numerics.LL 1 a b c) j) (Numerics.pq 1 (Numerics.LL 1 a b c) j)
  --> htemple : (20 * ∑ t ∈ Finset.range 3, Numerics.ml t * ∑ a ∈ Finset.range Numerics.MM, ∑ b ∈ Finset.range Numerics.MM, Numerics.out2 b t a) / 1048576 ≤ 12 * ∑ a ∈ Finset.range Numerics.MM, ∑ b ∈ Finset.range a, Numerics.in2 a b
  exact ⟨hgs, hmu, hbar, hends, hsize, hpl1, hpl2, hhl1, hhl2, hlen, hbd, hnz, hbid, hcid, hup, hgram, hpos, hshare, hwell, hsep, hum, hgrid, hfar, hd1, hd2, hd3, hd4, hten, hnb, hcover, hpf, hhn, hinv, hone, hxh, hxbar, hya, hs1, hs2, hs3, hs4, hlow, htb, hzl, htn, href, hkl, hps, htemple⟩
open Numerics Finset in
lemma big_eq (z : ℕ) : big z = if z = 0 then ∑ i ∈ range 7, ∑ j ∈ range 2, UL z (2 * i + j) else ∑ i ∈ range 4, ∑ j ∈ range 2, ∑ e ∈ range 2, if RL z (2 * i + j) e ≤ 1 then (0 : ℝ) else 1 := by
  unfold big
  extract_lets -merge +onlyGivenNames f
  --> f : ℕ → ℕ → ℕ → ℕ → ℝ  ⊢ (long)
  have e : f = Numerics.A0 z := by unfold Numerics.A0; /-> ⊢ f = fun n j k l => AO z (bk 0 n) (bk 1 n) (bk 2 n) (bk 3 n) (4 * bk 4 n + j) (7 * bk 5 n + k) (7 * bk 6 n + l) -/ rfl
  clear_value f; subst e
  extract_lets -merge +onlyGivenNames f
  have e : f = Numerics.A1 z := by unfold Numerics.A1; /-> ⊢ f = fun n j k x => have o := bid (bk 0 n) (bk 1 n) (bk 2 n) (bk 3 n) (bk 4 n) (bk 5 n) 0; have u := 2 * x + bk 6 n; ∑ l ∈ range (per (bk 3 n)), cas u l * A0 z (o + l / 7) j k (l % 7) -/ rfl
  clear_value f; subst e
  extract_lets -merge +onlyGivenNames f
  have e : f = Numerics.A2 z := by unfold Numerics.A2; /-> ⊢ f = fun n j w x => have o := bid (bk 0 n) (bk 1 n) (bk 2 n) (bk 3 n) (bk 4 n) 0 (bk 6 n); have u := 2 * w + bk 5 n; have h := hv (bk 3 n); ∑ k ∈ range (per (bk 2 n)), cas u k * A1 z (o + k / 7 * h) j (k % 7) x -/ rfl
  clear_value f; subst e
  extract_lets -merge +onlyGivenNames f
  --> f : ℕ → ℕ → ℕ → ℕ → ℕ → ℝ  ⊢ (long)
  have e : f = Numerics.A3 z := by unfold Numerics.A3; /-> ⊢ f = fun n j v w x => cs0 v * (A2 z n j (w / 2) (neg x / 2) + A2 z n j (neg w / 2) (x / 2)) - sn0 v * (A2 z n j (w / 2) (x / 2) - A2 z n j (neg w / 2) (neg x / 2)) -/ rfl
  clear_value f; subst e
  extract_lets -merge +onlyGivenNames f
  --> f : ℕ → ℕ → ℕ → ℕ → ℕ → ℕ → ℕ → ℕ → ℝ  ⊢ (long)
  have e : f = Numerics.B0 z := by unfold Numerics.B0; /-> ⊢ f = fun u v w x a b c d => ↑(7 * (3 - hv c) * (3 - hv d)) * ∑ j ∈ range (4 * hv b), ↑(jw b j) * A3 z (bid a b c d (j / 4) (w % 2) (x % 2)) (j % 4) (v * j % 14) w x -/ rfl
  clear_value f; subst e
  extract_lets -merge +onlyGivenNames f
  have e : f = Numerics.B1 z := by unfold Numerics.B1; /-> ⊢ f = fun u v w x a b c d => if a ≤ c then B0 z u v w x a b c d else B0 z w x u v c d a b -/ rfl
  clear_value f; subst e
  extract_lets -merge +onlyGivenNames f
  have e : f = Numerics.B2 z := by unfold Numerics.B2; /-> ⊢ f = fun u v w x a b c d => if c ≤ d then B1 z u v w x a b c d else B1 z u v x w a b d c -/ rfl
  clear_value f; subst e
  extract_lets -merge +onlyGivenNames f
  have e : f = Numerics.B3 z := by unfold Numerics.B3; /-> ⊢ f = fun u v w x a b c d => if a ≤ b then B2 z u v w x a b c d else B2 z v u w x b a c d -/ rfl
  clear_value f; subst e
  extract_lets -merge +onlyGivenNames f
  --> f : ℕ → ℕ → ℕ → ℕ → ℕ → ℝ  ⊢ (long)
  have e : f = Numerics.T0 z := by unfold Numerics.T0; /-> ⊢ f = fun n a b c d => B3 z (ck 0 n) (ck 1 n) (ck 2 n) (ck 3 n) (mm * ck 4 n + a) (mm * ck 5 n + b) (mm * ck 6 n + c) (mm * ck 7 n + d) -/ rfl
  clear_value f; subst e
  extract_lets -merge +onlyGivenNames f
  --> f : ℕ → ℕ → ℕ → ℕ → ℕ → ℕ → ℕ → ℝ  ⊢ (long)
  have e : f = Numerics.U1 z := by unfold Numerics.U1; /-> ⊢ f = fun o u h p a b c => ∑ i ∈ range mm, CO z u (mm * h + i) p * T0 z o a b c i -/ rfl
  clear_value f; subst e
  extract_lets -merge +onlyGivenNames f
  --> f : ℕ → ℕ → ℕ → ℕ → ℕ → ℝ  ⊢ (long)
  have e : f = Numerics.T1 z := by unfold Numerics.T1; /-> ⊢ f = fun n a b c d => ∑ h ∈ range (hu (ck 3 n)), U1 z (cid (ck 0 n) (ck 1 n) (ck 2 n) (ck 3 n) (ck 4 n) (ck 5 n) (ck 6 n) h) (ck 3 n) h (mm * ck 7 n + d) a b c -/ rfl
  clear_value f; subst e
  extract_lets -merge +onlyGivenNames f
  --> f : ℕ → ℕ → ℕ → ℕ → ℕ → ℕ → ℕ → ℝ  ⊢ (long)
  have e : f = Numerics.U2 z := by unfold Numerics.U2; /-> ⊢ f = fun o u h p a b d => ∑ i ∈ range mm, CO z u (mm * h + i) p * T1 z o a b i d -/ rfl
  clear_value f; subst e
  extract_lets -merge +onlyGivenNames f
  --> f : ℕ → ℕ → ℕ → ℕ → ℕ → ℝ  ⊢ (long)
  have e : f = Numerics.T2 z := by unfold Numerics.T2; /-> ⊢ f = fun n a b c d => ∑ h ∈ range (hu (ck 2 n)), U2 z (cid (ck 0 n) (ck 1 n) (ck 2 n) (ck 3 n) (ck 4 n) (ck 5 n) h (ck 7 n)) (ck 2 n) h (mm * ck 6 n + c) a b d -/ rfl
  clear_value f; subst e
  extract_lets -merge +onlyGivenNames f
  --> f : ℕ → ℕ → ℕ → ℕ → ℕ → ℕ → ℕ → ℝ  ⊢ (long)
  have e : f = Numerics.U3 z := by unfold Numerics.U3; /-> ⊢ f = fun o u h p a c d => ∑ i ∈ range mm, CO z u (mm * h + i) p * T2 z o a i c d -/ rfl
  clear_value f; subst e
  extract_lets -merge +onlyGivenNames f
  --> f : ℕ → ℕ → ℕ → ℕ → ℕ → ℝ  ⊢ (long)
  have e : f = Numerics.T3 z := by unfold Numerics.T3; /-> ⊢ f = fun n c d a b => ∑ h ∈ range (hu (ck 1 n)), U3 z (cid (ck 0 n) (ck 1 n) (ck 2 n) (ck 3 n) (ck 4 n) h (ck 6 n) (ck 7 n)) (ck 1 n) h (mm * ck 5 n + b) a c d -/ rfl
  clear_value f; subst e
  extract_lets -merge +onlyGivenNames f
  --> f : ℕ → ℕ → ℕ → ℕ → ℕ → ℕ → ℕ → ℝ  ⊢ (long)
  have e : f = Numerics.U4 z := by unfold Numerics.U4; /-> ⊢ f = fun o u h p b c d => ∑ i ∈ range mm, CO z u (mm * h + i) p * T3 z o c d i b -/ rfl
  clear_value f; subst e
  extract_lets -merge +onlyGivenNames f
  --> f : ℕ → ℕ → ℕ → ℕ → ℕ → ℝ  ⊢ (long)
  have e : f = Numerics.T4 z := by unfold Numerics.T4; /-> ⊢ f = fun n c d a b => ∑ h ∈ range (hu (ck 0 n)), U4 z (cid (ck 0 n) (ck 1 n) (ck 2 n) (ck 3 n) h (ck 5 n) (ck 6 n) (ck 7 n)) (ck 0 n) h (mm * ck 4 n + a) b c d -/ rfl
  clear_value f; subst e
  extract_lets -merge +onlyGivenNames f
  --> f : ℕ → ℕ → ℕ → ℕ → ℕ → ℕ → ℕ → ℕ → ℝ  ⊢ (long)
  have e : f = Numerics.J0 z := by unfold Numerics.J0; /-> ⊢ f = fun u v w x a b c d => if fl 4 u v w x = 0 then slow z u v w x a b c d else T4 z (cid u v w x (2 - hv a) (2 - hv b) (2 - hv c) (2 - hv d)) (c - mm * (2 - hv c)) (d - mm * (2 - hv d)) (a - mm * (2 - hv a)) (b - mm * (2 - hv b)) -/ rfl
  clear_value f; subst e
  extract_lets -merge +onlyGivenNames f
  have e : f = Numerics.J1 z := by unfold Numerics.J1; /-> ⊢ f = fun u v w x a b c d => if fl 0 u v w x = 0 then J0 z u v w x a b c d else J0 z (neg u) (neg v) (neg w) (neg x) a b c d -/ rfl
  clear_value f; subst e
  extract_lets -merge +onlyGivenNames f
  have e : f = Numerics.J2 z := by unfold Numerics.J2; /-> ⊢ f = fun u v w x a b c d => if fl 1 u v w x = 0 then J1 z u v w x a b c d else J1 z w x u v c d a b -/ rfl
  clear_value f; subst e
  extract_lets -merge +onlyGivenNames f
  have e : f = Numerics.J3 z := by unfold Numerics.J3; /-> ⊢ f = fun u v w x a b c d => if fl 2 u v w x = 0 then J2 z u v w x a b c d else J2 z u v x w a b d c -/ rfl
  clear_value f; subst e
  extract_lets -merge +onlyGivenNames f
  have e : f = Numerics.J4 z := by unfold Numerics.J4; /-> ⊢ f = fun u v w x a b c d => if fl 3 u v w x = 0 then J3 z u v w x a b c d else J3 z v u w x b a c d -/ rfl
  clear_value f; subst e
  extract_lets -merge +onlyGivenNames f
  --> f : ℕ → ℕ → ℕ → ℕ → ℝ  ⊢ (long)
  have e : f = Numerics.VI z := by unfold Numerics.VI; /-> ⊢ f = fun p q r s => J4 z (neg (mu z p)) (mu z r) (neg (mu z q)) (mu z s) (loc z p) (loc z r) (loc z q) (loc z s) -/ rfl
  clear_value f; subst e
  extract_lets -merge +onlyGivenNames f
  have e : f = Numerics.KU z := by unfold Numerics.KU; /-> ⊢ f = fun p q r s => if p = r ∨ q = s then VI z p q r s + (hU p r * dl q s + dl p r * hU q s) / 4 + (enn - rpar 2) / 10 * (dl p r * dl q s) else VI z p q r s -/ rfl
  clear_value f; subst e
  extract_lets -merge +onlyGivenNames f
  --> f : ℕ → ℝ  ⊢ (long)
  have e : f = Numerics.UL z := by unfold Numerics.UL; rfl
  clear_value f; subst e
  extract_lets -merge +onlyGivenNames f
  --> f : ℕ → ℕ → ℝ
  --> ⊢ (if z = 0 then … else ∑ i ∈ range 4, ∑ j ∈ range 2, ∑ e ∈ range 2, if f (2 * i + j) e ≤ 1 then 0 else 1) = if z = 0 then ∑ i ∈ range 7, ∑ j ∈ range 2, UL z (2 * i + j) else …
  have e : f = Numerics.RL z := by unfold Numerics.RL; rfl
  clear_value f; subst e
  --> ⊢ (if z = 0 then … else …) = if z = 0 then ∑ i ∈ range 7, ∑ j ∈ range 2, UL z (2 * i + j) else ∑ i ∈ range 4, ∑ j ∈ range 2, ∑ e ∈ range 2, if RL z (2 * i + j) e ≤ 1 then 0 else 1
  rfl
end H7
end PartFx

section PartT0
open Finset ComplexConjugate
noncomputable section
namespace H7
abbrev Ten (R : Type) := ℕ → ℕ → ℕ → ℕ → ℕ → R
structure Anti {R : Type} [Neg R] (u : Ten R) : Prop where
  s1 : ∀ a b c d e, u b a c d e = -u a b c d e
  s2 : ∀ a b c d e, u a c b d e = -u a b c d e
  s3 : ∀ a b c d e, u a b c e d = -u a b c d e
/-- The three kinds of electron pair, with the three spectators first. -/
def sl {R : Type} (u : Ten R) (t : ℕ) : Ten R := fun a b c p q =>
  if t = 0 then u p q a b c else if t = 1 then u p b c q a else u a b c p q
def ml (t : ℕ) : ℝ := if t = 0 then 3 else if t = 1 then 6 else 1
def dl (p q : ℕ) : ℝ := if p = q then 1 else 0
def SP (N : ℕ) (f : ℕ → ℕ → ℕ → ℕ → ℝ) : ℝ :=
  ∑ t ∈ range 3, ml t * ∑ a ∈ range N, ∑ b ∈ range N, ∑ c ∈ range N, f t a b c
def qC (N : ℕ) (K : ℕ → ℕ → ℕ → ℕ → ℂ) (d : ℕ → ℕ → ℂ) : ℂ :=
  ∑ p ∈ range N, ∑ q ∈ range N, ∑ r ∈ range N, ∑ s ∈ range N, conj (d p q) * d r s * K p q r s
def qR (N : ℕ) (K : ℕ → ℕ → ℕ → ℕ → ℝ) (d e : ℕ → ℕ → ℝ) : ℝ :=
  ∑ p ∈ range N, ∑ q ∈ range N, d p q * ∑ r ∈ range N, ∑ s ∈ range N, K p q r s * e r s
def HH (N : ℕ) (K : ℕ → ℕ → ℕ → ℕ → ℕ → ℕ → ℕ → ℝ) (u v : Ten ℝ) : ℝ :=
  SP N fun t a b c => qR N (K a b c) (sl u t a b c) (sl v t a b c)
end H7
end
end PartT0

section PartT00
open Finset
namespace H7
open Lean Elab Tactic in
elab "is_sum" : tactic => do
  let t := (← instantiateMVars (← getMainTarget)).cleanupAnnotations
  let some (_, a, b) := t.eq? | throwError "not an equation"
  unless a.headBeta.isAppOf ``Finset.sum && b.headBeta.isAppOf ``Finset.sum do throwError "not sums"
macro "sc" : tactic => `(tactic| repeat (is_sum; refine Finset.sum_congr rfl fun _ _ => ?_))
macro "sr" : tactic => `(tactic| (all_goals (sc; ring1)))
lemma sum_cut {R} [AddCommMonoid R] {M N : ℕ} (h : M ≤ N) {f : ℕ → R} (z : ∀ i, M ≤ i → f i = 0) : ∑ i ∈ range N, f i = ∑ i ∈ range M, f i :=
  (sum_subset (range_mono h) fun i _ hi => z i (by simpa using hi)).symm
lemma sum_lt {R} [AddCommMonoid R] {M N : ℕ} (h : M ≤ N) (f : ℕ → R) : ∑ i ∈ range N, (if i < M then f i else 0) = ∑ i ∈ range M, f i := by
  rw [sum_cut h fun i hi => if_neg (by omega)]; exact sum_congr rfl fun i hi => if_pos (mem_range.1 hi)

end H7
end PartT00

section PartT1
open Finset
noncomputable section
namespace H7

def S5 (N : ℕ) (f : Ten ℝ) : ℝ := ∑ a ∈ range N, ∑ b ∈ range N, ∑ c ∈ range N, ∑ d ∈ range N, ∑ e ∈ range N, f a b c d e
variable {N M : ℕ}
lemma w1 (f : Ten ℝ) : S5 N f = S5 N fun a b c d e => f b a c d e := sum_comm
lemma w2 (f : Ten ℝ) : S5 N f = S5 N fun a b c d e => f a c b d e := sum_congr rfl fun _ _ => sum_comm
lemma w3 (f : Ten ℝ) : S5 N f = S5 N fun a b c d e => f a b d c e := sum_congr rfl fun _ _ => sum_congr rfl fun _ _ => sum_comm
lemma w4 (f : Ten ℝ) : S5 N f = S5 N fun a b c d e => f a b c e d :=
  sum_congr rfl fun _ _ => sum_congr rfl fun _ _ => sum_congr rfl fun _ _ => sum_comm
lemma wbd (f : Ten ℝ) : S5 N f = S5 N fun a b c d e => f a d c b e := by rw [w2, w3, w2]
lemma wad (f : Ten ℝ) : S5 N f = S5 N fun a b c d e => f d b c a e := by rw [w1, wbd, w1]
lemma wae (f : Ten ℝ) : S5 N f = S5 N fun a b c d e => f e b c d a := by rw [w4, wad, w4]
lemma S5_add (f g : Ten ℝ) : S5 N f + S5 N g = S5 N fun a b c d e => f a b c d e + g a b c d e := by simp only [S5, sum_add_distrib]
lemma S5_sub (f g : Ten ℝ) : S5 N f - S5 N g = S5 N fun a b c d e => f a b c d e - g a b c d e := by simp only [S5, sum_sub_distrib]
lemma S5_mul (k : ℝ) (f : Ten ℝ) : k * S5 N f = S5 N fun a b c d e => k * f a b c d e := by simp only [S5, mul_sum]
lemma S5_le {f g : Ten ℝ} (h : ∀ a < N, ∀ b < N, ∀ c < N, ∀ d < N, ∀ e < N, f a b c d e ≤ g a b c d e) : S5 N f ≤ S5 N g := by
  unfold S5; gcongr; /-> a : ℕ;  a✝⁴ : a ∈ range N;  b : ℕ;  a✝³ : b ∈ range N;  c : ℕ;  a✝² : c ∈ range N;  d : ℕ;  a✝¹ : d ∈ range N;  e : ℕ;  a✝ : e ∈ range N  ⊢ f a b c d e ≤ g a b c d e -/ apply h <;> exact mem_range.1 ‹_›
lemma S5_pos {f : Ten ℝ} (h : ∀ a b c d e, 0 ≤ f a b c d e) : 0 ≤ S5 N f :=
  le_trans (by simp [S5]) (S5_le (f := fun _ _ _ _ _ => 0) fun _ _ _ _ _ _ _ _ _ _ => h ..)
lemma S5_eq {f g : Ten ℝ} (h : ∀ a b c d e, f a b c d e = g a b c d e) : S5 N f = S5 N g := by simp only [S5, h]
def sy6 (f : Ten ℝ) : Ten ℝ := fun a b c d e => f a b c d e + f b a c d e + f a c b d e + f c a b d e + f b c a d e + f c b a d e
def sy (f : Ten ℝ) : Ten ℝ := fun a b c d e => sy6 f a b c d e + sy6 f a b c e d
lemma S5_sy (f : Ten ℝ) : S5 N f = S5 N (sy f) / 12 := by
  unfold sy; rw [← S5_add, ← w4 (sy6 f)]; unfold sy6; simp only [← S5_add]
  --> ⊢ S5 N f = ((((((S5 N f + S5 N fun a b => f b a) + S5 N fun a b c => f a c b) + S5 N fun a b c => f c a b) + S5 N fun a b c => f b c a) + S5 N fun a b c => f c b a) + (((((S5 N f + S5 N fun a b => f b a) + S5 N fun a b c => f a c b) + S5 N fun a b c => f c a b) + S5 N fun a b c => f b c a) + S5 N fun a b c => f c b a)) / 12
  have a := w1 (N := N) f
  --> a : S5 N f = S5 N fun a b c d e => f b a c d e
  have b := w2 (N := N) f
  --> b : S5 N f = S5 N fun a b c d e => f a c b d e
  have c := a.trans (w2 _)
  --> c : S5 N f = S5 N fun a b c d e => f c a b d e
  have d := b.trans (w1 _)
  --> d : S5 N f = S5 N fun a b c d e => f b c a d e
  have e := c.trans (w1 _)
  --> e : S5 N f = S5 N fun a b c d e => f c b a d e
  rw [← a, ← b, ← c, ← d, ← e]; /-> ⊢ S5 N f = (S5 N f + S5 N f + S5 N f + S5 N f + S5 N f + S5 N f + (S5 N f + S5 N f + S5 N f + S5 N f + S5 N f + S5 N f)) / 12 -/ ring

lemma S5_eq' {f g : Ten ℝ} (h : ∀ a b c d e, sy f a b c d e = sy g a b c d e) : S5 N f = S5 N g := by rw [S5_sy f, S5_sy g, S5_eq h]
lemma SP_add (f g) : SP N f + SP N g = SP N fun t a b c => f t a b c + g t a b c := by simp only [SP, sum_add_distrib, mul_add]
lemma SP_mul (k : ℝ) (f) : k * SP N f = SP N fun t a b c => k * f t a b c := by simp only [SP, mul_sum, mul_left_comm]
lemma SP_le {f g} (h : ∀ t < 3, ∀ a < N, ∀ b < N, ∀ c < N, f t a b c ≤ g t a b c) : SP N f ≤ SP N g := by
  unfold SP; gcongr
  --> t : ℕ;  a✝ : t ∈ range 3  ⊢ 0 ≤ ml t
  · unfold ml; /-> ⊢ 0 ≤ if t = 0 then 3 else if t = 1 then 6 else 1 -/ split_ifs <;> norm_num
  --> t : ℕ;  a✝³ : t ∈ range 3;  a : ℕ;  a✝² : a ∈ range N;  b : ℕ;  a✝¹ : b ∈ range N;  c : ℕ
  --> a✝ : c ∈ range N  ⊢ f t a b c ≤ g t a b c
  apply h <;> exact mem_range.1 ‹_›
lemma SP_eq {f g} (h : ∀ t < 3, ∀ a < N, ∀ b < N, ∀ c < N, f t a b c = g t a b c) : SP N f = SP N g :=
  le_antisymm (SP_le (by grind)) (SP_le (by grind))
lemma SP_S5 (F : ℕ → Ten ℝ) : SP N (fun t a b c => ∑ p ∈ range N, ∑ q ∈ range N, F t a b c p q) =
    S5 N fun a b c d e => 3 * F 0 c d e a b + 6 * F 1 e b c a d + F 2 a b c d e := by
  have h0 : S5 N (F 0) = S5 N fun a b c d e => F 0 c d e a b := by rw [w3, w2, w1, w4, w3, w2]
  have h1 : S5 N (F 1) = S5 N fun a b c d e => F 1 e b c a d := by rw [wad, w4]
  simp only [← S5_add, ← S5_mul, ← h0, ← h1]
  --> ⊢ … = 3 * S5 N (F 0) + 6 * S5 N (F 1) + S5 N (F 2)
  simp [SP, S5, sum_range_succ, ml]

lemma sos0 {u x y : Ten ℝ} (hu : Anti u) (x2 : ∀ b c a d e, x a c b d e = -x a b c d e) (x3 : ∀ d e a b c, x a b c e d = -x a b c d e)
    (y1 : ∀ a b c d e, y b a c d e = -y a b c d e) (y2 : ∀ b c a d e, y a c b d e = -y a b c d e) (k s : ℝ) :
    0 ≤ S5 N fun a b c d e => 3 * x a b c d e ^ 2 - 6 * x a b c d e * x b a c d e + s ^ 2 * (2 * y a b c d e ^ 2 - 2 * y a b c d e * y a b c e d) +
      12 * s * x a b c d e * y a b c d e + 2 * k * u a b c d e * (3 * x a b c d e + 2 * s * y a b c d e) + k ^ 2 * u a b c d e ^ 2 := by
  rw [S5_sy]; refine div_nonneg (S5_pos fun a b c d e => ?_) (by simp)
  --> a b c d e : ℕ  ⊢ 0 ≤ sy (fun a b c d e => …) a b c d e
  simp only [sy, sy6, hu.s1 a b, hu.s1 a c, hu.s1 b c, hu.s2 _ a b, hu.s2 _ a c, hu.s2 _ b c, hu.s3 _ _ _ d e,
    x2 a b, x2 a c, x2 b c, x3 d e, y1 a b, y1 a c, y1 b c, y2 a b, y2 a c, y2 b c]
  linarith [sq_nonneg (x a b c d e - x b a c d e + x c a b d e + s * (y a b c d e - y a b c e d) + k * u a b c d e)]
lemma sosx {x : Ten ℝ} (x3 : ∀ d e a b c, x a b c e d = -x a b c d e) :
    0 ≤ S5 N fun a b c d e => x a b c d e ^ 2 - 2 * x a b c d e * x d b c a e := by
  have : ∀ f, 0 ≤ S5 N (fun a b c d e => f a b c d e + f d b c a e + f e b c d a) → 0 ≤ S5 N f := fun f h => by
    --> f : Ten ℝ;  h : 0 ≤ S5 N fun a b c d e => f a b c d e + f d b c a e + f e b c d a  ⊢ 0 ≤ S5 N f
    rw [← S5_add, ← S5_add, ← wad f, ← wae f] at h; /-> h : 0 ≤ S5 N f + S5 N f + S5 N f -/ linarith
  have k : ∀ f, 0 ≤ S5 N (fun a b c d e => f a b c d e + f a b c e d) → 0 ≤ S5 N f := fun f h => by
    --> f : Ten ℝ;  h : 0 ≤ S5 N fun a b c d e => f a b c d e + f a b c e d  ⊢ 0 ≤ S5 N f
    rw [← S5_add, ← w4 f] at h; /-> h : 0 ≤ S5 N f + S5 N f -/ linarith
  refine k _ (this _ (S5_pos fun a b c d e => ?_))
  --> a b c d e : ℕ
  --> ⊢ 0 ≤ … + (x a b c e d ^ 2 - 2 * x a b c e d * x e b c a d) + (x d b c a e ^ 2 - 2 * x d b c a e * x a b c d e + (x d b c e a ^ 2 - 2 * x d b c e a * x e b c d a)) + (x e b c d a ^ 2 - 2 * x e b c d a * x d b c e a + (x e b c a d ^ 2 - 2 * x e b c a d * x a b c e d))
  simp only [x3 d e, x3 a d, x3 a e]
  --> ⊢ 0 ≤ … + ((-x a b c d e) ^ 2 - 2 * -x a b c d e * x e b c a d) + (… + ((-x d b c a e) ^ 2 - 2 * -x d b c a e * -x e b c a d)) + ((-x e b c a d) ^ 2 - 2 * -x e b c a d * -x d b c a e + (x e b c a d ^ 2 - 2 * x e b c a d * -x a b c d e))
  linarith [sq_nonneg (x a b c d e - x d b c a e + x e b c a d)]
lemma sosy {y : Ten ℝ} (y1 : ∀ a b c d e, y b a c d e = -y a b c d e) (y2 : ∀ b c a d e, y a c b d e = -y a b c d e) :
    0 ≤ S5 N fun a b c d e => y a b c d e ^ 2 - 3 * y a b c d e * y d b c a e := by
  have : ∀ f, 0 ≤ S5 N (fun a b c d e => sy6 f a b c d e + sy6 f d b c a e + sy6 f a d c b e + sy6 f a b d c e) → 0 ≤ S5 N f := fun f h => by
    --> f : Ten ℝ
    --> h : 0 ≤ S5 N fun a b c d e => sy6 f a b c d e + sy6 f d b c a e + sy6 f a d c b e + sy6 f a b d c e
    --> ⊢ 0 ≤ S5 N f
    rw [← S5_add, ← S5_add, ← S5_add, ← wad (sy6 f), ← wbd (sy6 f), ← w3 (sy6 f)] at h
    --> h : 0 ≤ S5 N (sy6 f) + S5 N (sy6 f) + S5 N (sy6 f) + S5 N (sy6 f)
    rw [S5_sy]; unfold sy; rw [← S5_add, ← w4 (sy6 f)]; /-> ⊢ 0 ≤ (S5 N (sy6 f) + S5 N (sy6 f)) / 12 -/ linarith
  refine this _ (S5_pos fun a b c d e => ?_)
  --> a b c d e : ℕ
  --> ⊢ 0 ≤ sy6 (fun a b c d e => …) a b c d e + sy6 (fun a b c d e => y a b c d e ^ 2 - 3 * y a b c d e * y d b c a e) d b c a e + sy6 (fun a b c d e => y a b c d e ^ 2 - 3 * y a b c d e * y d b c a e) a d c b e + sy6 (fun a b c d e => y a b c d e ^ 2 - 3 * y a b c d e * y d b c a e) a b d c e
  simp only [sy6, y1 a b, y1 a c, y1 b c, y2 a b, y2 a c, y2 b c, y1 a d, y1 b d, y1 c d, y2 a d, y2 b d, y2 c d]
  linarith [sq_nonneg (y a b c d e - y a b d c e + y a c d b e - y b c d a e)]

def nrm (N : ℕ) (d : ℕ → ℕ → ℝ) : ℝ := ∑ p ∈ range N, ∑ q ∈ range N, d p q ^ 2
def q1 (M : ℕ) (h : ℕ → ℕ → ℝ) (v : ℕ → ℝ) : ℝ := ∑ p ∈ range M, ∑ r ∈ range M, v p * h p r * v r
def one (N M : ℕ) (h d : ℕ → ℕ → ℝ) : ℝ := ∑ q ∈ range N, (q1 M h (d · q) + q1 M h (d q))
def Lin (N M : ℕ) (K : ℕ → ℕ → ℕ → ℕ → ℝ) (h : ℕ → ℕ → ℝ) (k : ℝ) (d : ℕ → ℕ → ℝ) : ℝ := qR M K d d + one N M h d / 4 + k * nrm N d
def LS (N M : ℕ) (K : ℕ → ℕ → ℕ → ℕ → ℝ) (h : ℕ → ℕ → ℝ) (k : ℝ) (u : Ten ℝ) : ℝ := SP N fun t a b c => Lin N M K h k (sl u t a b c)
variable {K K' : ℕ → ℕ → ℕ → ℕ → ℝ} {h h' : ℕ → ℕ → ℝ} {k k' : ℝ} {u : Ten ℝ}
lemma LS_add : LS N M K h k u + LS N M K' h' k' u = LS N M (fun p q r s => K p q r s + K' p q r s) (fun p q => h p q + h' p q) (k + k') u := by
  simp only [LS, SP_add]; refine SP_eq fun _ _ _ _ _ _ _ _ => ?_
  --> x✝⁶ : x✝⁷ < 3;  x✝⁴ : x✝⁵ < N;  x✝² : x✝³ < N;  x✝ : x✝¹ < N
  --> ⊢ Lin N M K h k (sl u x✝⁷ x✝⁵ x✝³ x✝¹) + Lin N M K' h' k' (sl u x✝⁷ x✝⁵ x✝³ x✝¹) = Lin N M … (fun p q => h p q + h' p q) (k + k') (sl u x✝⁷ x✝⁵ x✝³ x✝¹)
  simp only [Lin, qR, one, q1, mul_add, add_mul, sum_add_distrib]; ring
lemma LS_mul (c : ℝ) : c * LS N M K h k u = LS N M (fun p q r s => c * K p q r s) (fun p q => c * h p q) (c * k) u := by
  simp only [LS, SP_mul]; refine SP_eq fun _ _ _ _ _ _ _ _ => ?_
  --> x✝⁶ : x✝⁷ < 3;  x✝⁴ : x✝⁵ < N;  x✝² : x✝³ < N;  x✝ : x✝¹ < N
  --> ⊢ c * Lin N M K h k (sl u x✝⁷ x✝⁵ x✝³ x✝¹) = Lin N M (fun p q r s => c * K p q r s) (fun p q => c * h p q) (c * k) (sl u x✝⁷ x✝⁵ x✝³ x✝¹)
  simp only [Lin, qR, one, q1, mul_assoc, ← mul_sum, mul_left_comm _ c, ← mul_add]; ring
lemma LS_zero : LS N M (fun _ _ _ _ => 0) (fun _ _ => 0) 0 u = 0 := by simp [LS, Lin, qR, one, q1, SP]
lemma LS_sum (n) (K : ℕ → _) (h : ℕ → _) (k : ℕ → _) : ∑ i ∈ range n, LS N M (K i) (h i) (k i) u =
    LS N M (fun p q r s => ∑ i ∈ range n, K i p q r s) (fun p q => ∑ i ∈ range n, h i p q) (∑ i ∈ range n, k i) u := by
  induction n with
  --> ⊢ ∑ i ∈ range 0, LS N M (K i) (h i) (k i) u = LS N M (fun p q r s => ∑ i ∈ range 0, K i p q r s) (fun p q => ∑ i ∈ range 0, h i p q) (∑ i ∈ range 0, k i) u
  | zero => simp [LS_zero]
  --> ih : ∑ i ∈ range n, LS N M (K i) (h i) (k i) u = LS N M (fun p q r s => ∑ i ∈ range n, K i p q r s) (fun p q => ∑ i ∈ range n, h i p q) (∑ i ∈ range n, k i) u
  --> ⊢ ∑ i ∈ range (n + 1), LS N M (K i) (h i) (k i) u = LS N M (fun p q r s => ∑ i ∈ range (n + 1), K i p q r s) (fun p q => ∑ i ∈ range (n + 1), h i p q) (∑ i ∈ range (n + 1), k i) u
  | succ n ih => simp only [sum_range_succ, ih, LS_add]
lemma qR_congr (e : ∀ p < M, ∀ q < M, ∀ r < M, ∀ s < M, K p q r s = K' p q r s) (d d') : qR M K d d' = qR M K' d d' := by
  simp only [qR, mul_sum]; sc; /-> x✝⁶ : x✝⁷ ∈ range M;  x✝⁴ : x✝⁵ ∈ range M;  x✝² : x✝³ ∈ range M;  x✝ : x✝¹ ∈ range M  ⊢ d x✝⁷ x✝⁵ * (K x✝⁷ x✝⁵ x✝³ x✝¹ * d' x✝³ x✝¹) = d x✝⁷ x✝⁵ * (K' x✝⁷ x✝⁵ x✝³ x✝¹ * d' x✝³ x✝¹) -/ rw [e] <;> exact mem_range.1 ‹_›
lemma q1_congr (e : ∀ p < M, ∀ q < M, h p q = h' p q) (v) : q1 M h v = q1 M h' v := by
  simp only [q1]; sc; rw [e] <;> exact mem_range.1 ‹_›
lemma LS_congr (e : ∀ p < M, ∀ q < M, ∀ r < M, ∀ s < M, K p q r s = K' p q r s) (f : ∀ p < M, ∀ q < M, h p q = h' p q) (g : k = k') :
    LS N M K h k u = LS N M K' h' k' u := by simp only [LS, Lin, one, qR_congr e, q1_congr f, g]
lemma LS_cut {L} (le : L ≤ M) : LS N L K h k u = LS N M (fun p q r s => if p < L ∧ q < L ∧ r < L ∧ s < L then K p q r s else 0)
    (fun p q => if p < L ∧ q < L then h p q else 0) k u := by
  simp only [LS, Lin, one, qR, q1, ite_and, ite_mul, mul_ite, zero_mul, mul_zero, sum_ite_irrel, sum_const_zero, sum_lt le]

def GK (A : ℕ → ℕ → ℝ) (p q r s : ℕ) : ℝ := A r p * A q s + A p r * A s q
def AA (N : ℕ) (A : ℕ → ℕ → ℝ) (p q : ℕ) : ℝ := ∑ r ∈ range N, A r p * A r q
def act (N : ℕ) (A : ℕ → ℕ → ℝ) (v : ℕ → ℝ) (p : ℕ) : ℝ := ∑ r ∈ range N, A p r * v r
lemma qR_sw (K d e) : qR N (fun p q r s => K p q s r) d e = qR N K d fun r s => e s r :=
  sum_congr rfl fun _ _ => sum_congr rfl fun _ _ => congrArg _ sum_comm
lemma qR_tr (K d e) : qR N (fun p q r s => K r s p q) d e = qR N K e d := by
  simp only [qR, ← sum_product']; simp only [mul_sum]; rw [sum_comm]; sc; /-> x✝³ : ℕ × ℕ;  x✝² : x✝³ ∈ range N ×ˢ range N;  x✝¹ : ℕ × ℕ;  x✝ : x✝¹ ∈ range N ×ˢ range N  ⊢ d x✝¹.1 x✝¹.2 * (K x✝³.1 x✝³.2 x✝¹.1 x✝¹.2 * e x✝³.1 x✝³.2) = e x✝³.1 x✝³.2 * (K x✝³.1 x✝³.2 x✝¹.1 x✝¹.2 * d x✝¹.1 x✝¹.2) -/ ring
lemma qR_lin (a b : ℝ) (K K' d e) : qR N (fun p q r s => a * K p q r s + b * K' p q r s) d e = a * qR N K d e + b * qR N K' d e := by
  simp only [qR, mul_sum, ← sum_add_distrib]; sc; /-> x✝⁶ : x✝⁷ ∈ range N;  x✝⁴ : x✝⁵ ∈ range N;  x✝² : x✝³ ∈ range N;  x✝ : x✝¹ ∈ range N  ⊢ d x✝⁷ x✝⁵ * ((a * K x✝⁷ x✝⁵ x✝³ x✝¹ + b * K' x✝⁷ x✝⁵ x✝³ x✝¹) * e x✝³ x✝¹) = a * (d x✝⁷ x✝⁵ * (K x✝⁷ x✝⁵ x✝³ x✝¹ * e x✝³ x✝¹)) + b * (d x✝⁷ x✝⁵ * (K' x✝⁷ x✝⁵ x✝³ x✝¹ * e x✝³ x✝¹)) -/ ring
lemma qR_add (K K' d e) : qR N (fun p q r s => K p q r s + K' p q r s) d e = qR N K d e + qR N K' d e := by
  simpa using qR_lin (N := N) 1 1 K K' d e
lemma qR_GK (A d e) : qR N (GK A) d e = ∑ p ∈ range N, ∑ q ∈ range N, (act N A (d · q) p * act N A (e p) q + act N A (e · q) p * act N A (d p) q) := by
  have : ∀ d e, qR N (fun p q r s => A r p * A q s) d e = ∑ p ∈ range N, ∑ q ∈ range N, act N A (d · q) p * act N A (e p) q := fun d e => by
    --> ⊢ qR N (fun p q r s => A r p * A q s) d e = ∑ p ∈ range N, ∑ q ∈ range N, …
    rw [qR, sum_comm, eq_comm, sum_comm]; refine sum_congr rfl fun q _ => ?_
    --> q : ℕ;  x✝ : q ∈ range N
    --> ⊢ ∑ x ∈ range N, act N A (fun x => d x q) x * act N A (e x) q = ∑ x ∈ range N, d x q * ∑ r ∈ range N, ∑ s ∈ range N, A r x * A q s * e r s
    simp only [act, sum_mul_sum]; rw [sum_comm]; simp only [mul_sum]; sc; /-> x✝⁴ : x✝⁵ ∈ range N;  x✝² : x✝³ ∈ range N;  x✝ : x✝¹ ∈ range N  ⊢ A x✝³ x✝⁵ * d x✝⁵ q * (A q x✝¹ * e x✝³ x✝¹) = d x✝⁵ q * (A x✝³ x✝⁵ * A q x✝¹ * e x✝³ x✝¹) -/ ring
  simp only [sum_add_distrib, ← this]
  --> ⊢ qR N (GK A) d e = qR N (fun p q r s => A r p * A q s) d e + qR N (fun p q r s => A r p * A q s) e d
  rw [← qR_tr _ d e, ← qR_add]; /-> ⊢ qR N (GK A) d e = qR N (fun p q r s => A r p * A q s + A p r * A s q) d e -/ rfl
lemma Lin_sos (A) (α β γ δ k : ℝ) (d) : Lin N N (fun p q r s => α * GK A p q r s + β * GK A p q s r) (fun p q => γ * AA N A p q + δ * A p q) k d =
    ∑ p ∈ range N, ∑ q ∈ range N, (2 * α * act N A (d · q) p * act N A (d p) q + β * (act N A (d · q) p * act N A (d · p) q + act N A (d q) p * act N A (d p) q) +
      (γ * (act N A (d · q) p ^ 2 + act N A (d p) q ^ 2) + δ * d p q * (act N A (d · q) p + act N A (d p) q)) / 4 + k * d p q ^ 2) := by
  have : ∀ v, q1 N (fun p q => γ * AA N A p q + δ * A p q) v = ∑ p ∈ range N, (γ * act N A v p ^ 2 + δ * v p * act N A v p) := fun v => by
    --> v : ℕ → ℝ
    --> ⊢ q1 N (fun p q => γ * AA N A p q + δ * A p q) v = ∑ p ∈ range N, (γ * act N A v p ^ 2 + δ * v p * act N A v p)
    simp only [q1, mul_add, add_mul, sum_add_distrib, act, AA, sq, mul_sum, sum_mul]; congr 1
    --> ⊢ ∑ x ∈ range N, ∑ x_1 ∈ range N, ∑ i ∈ range N, v x * (γ * (A i x * A i x_1)) * v x_1 = ∑ x ∈ range N, ∑ x_1 ∈ range N, ∑ i ∈ range N, γ * (A x i * v i * (A x x_1 * v x_1))
    · rw [sum_comm_cycle]; sc; /-> x✝⁴ : x✝⁵ ∈ range N;  x✝² : x✝³ ∈ range N;  x✝ : x✝¹ ∈ range N  ⊢ v x✝³ * (γ * (A x✝⁵ x✝³ * A x✝⁵ x✝¹)) * v x✝¹ = γ * (A x✝⁵ x✝¹ * v x✝¹ * (A x✝⁵ x✝³ * v x✝³)) -/ ring
    --> ⊢ ∑ x ∈ range N, ∑ x_1 ∈ range N, v x * (δ * A x x_1) * v x_1 = ∑ x ∈ range N, ∑ i ∈ range N, δ * v x * (A x i * v i)
    · sc; /-> x✝² : x✝³ ∈ range N;  x✝ : x✝¹ ∈ range N  ⊢ v x✝³ * (δ * A x✝³ x✝¹) * v x✝¹ = δ * v x✝³ * (A x✝³ x✝¹ * v x✝¹) -/ ring
  rw [Lin, qR_lin, qR_sw (GK A), qR_GK, qR_GK, one, sum_add_distrib]
  --> ⊢ α * ∑ p ∈ range N, ∑ q ∈ range N, (act N A (fun x => d x q) p * act N A (d p) q + act N A (fun x => d x q) p * act N A (d p) q) + β * ∑ p ∈ range N, ∑ q ∈ range N, (act N A (fun x => d x q) p * act N A (fun s => d s p) q + act N A (fun x => d q x) p * act N A (d p) q) + ((∑ x ∈ range N, q1 N … fun x_1 => d x_1 x) + ∑ x ∈ range N, q1 N (fun p q => γ * AA N A p q + δ * A p q) (d x)) / 4 + k * nrm N d = …
  simp only [this]
  --> ⊢ … + (∑ x ∈ range N, ∑ p ∈ range N, (γ * act N A (fun x_1 => d x_1 x) p ^ 2 + δ * d p x * act N A (fun x_1 => d x_1 x) p) + ∑ x ∈ range N, ∑ p ∈ range N, (γ * act N A (d x) p ^ 2 + δ * d x p * act N A (d x) p)) / 4 + k * nrm N d = …
  rw [sum_comm (f := fun q p => γ * act N A (d · q) p ^ 2 + _)]
  --> ⊢ … + (∑ y ∈ range N, ∑ x ∈ range N, (γ * act N A (fun x_1 => d x_1 x) y ^ 2 + δ * d y x * act N A (fun x_1 => d x_1 x) y) + …) / 4 + k * nrm N d = …
  simp only [nrm, mul_sum, ← sum_add_distrib, sum_div]; sc; /-> x✝² : x✝³ ∈ range N;  x✝ : x✝¹ ∈ range N  ⊢ (long) -/ ring
lemma sosN (hu : Anti u) (A) (k : ℝ) {α β : ℝ} (ha : 0 ≤ α) (hb : 0 ≤ β) :
    0 ≤ LS N N (fun p q r s => (α - β) * GK A p q r s + -2 * β * GK A p q s r) (fun p q => (α + 3 * β) * AA N A p q + 2 * α * k * A p q) (α * k ^ 2 / 10) u := by
  obtain ⟨x, hx⟩ : ∃ x : Ten ℝ, ∀ a b c d e, act N A (u · b c d e) a = x a b c d e := ⟨_, fun _ _ _ _ _ => rfl⟩
  obtain ⟨y, hy⟩ : ∃ y : Ten ℝ, ∀ a b c d e, act N A (u a b c · e) d = y a b c d e := ⟨_, fun _ _ _ _ _ => rfl⟩
  have ng : ∀ {v w : ℕ → ℝ} {p}, (∀ r, v r = -w r) → act N A v p = -act N A w p := fun h => by simp [act, h]
  have x2 : ∀ b c a d e, x a c b d e = -x a b c d e := by intros; simp only [← hx]; /-> ⊢ act N A (fun x => u x c✝ b✝ d✝ e✝) a✝ = -act N A (fun x => u x b✝ c✝ d✝ e✝) a✝ -/ exact ng fun _ => hu.s2 ..
  have x3 : ∀ d e a b c, x a b c e d = -x a b c d e := by intros; simp only [← hx]; /-> ⊢ act N A (fun x => u x b✝ c✝ e✝ d✝) a✝ = -act N A (fun x => u x b✝ c✝ d✝ e✝) a✝ -/ exact ng fun _ => hu.s3 ..
  have y1 : ∀ a b c d e, y b a c d e = -y a b c d e := by intros; simp only [← hy]; /-> ⊢ act N A (fun x => u b✝ a✝ c✝ x e✝) d✝ = -act N A (fun x => u a✝ b✝ c✝ x e✝) d✝ -/ exact ng fun _ => hu.s1 ..
  have y2 : ∀ b c a d e, y a c b d e = -y a b c d e := by intros; simp only [← hy]; /-> ⊢ act N A (fun x => u a✝ c✝ b✝ x e✝) d✝ = -act N A (fun x => u a✝ b✝ c✝ x e✝) d✝ -/ exact ng fun _ => hu.s2 ..
  have hx' : ∀ a b c d e, act N A (u a · c d e) b = -x b a c d e := by intros; simp only [← hx]; /-> ⊢ act N A (fun x => u a✝ x c✝ d✝ e✝) b✝ = -act N A (fun x => u x a✝ c✝ d✝ e✝) b✝ -/ exact ng fun _ => hu.s1 ..
  have hy' : ∀ a b c d e, act N A (u a b c d ·) e = -y a b c e d := by intros; simp only [← hy]; /-> ⊢ act N A (fun x => u a✝ b✝ c✝ d✝ x) e✝ = -act N A (fun x => u a✝ b✝ c✝ x d✝) e✝ -/ exact ng fun _ => hu.s3 ..
  refine (add_nonneg (mul_nonneg ha (sos0 (N := N) hu x2 x3 y1 y2 k 1)) (mul_nonneg hb (add_nonneg (sos0 (N := N) hu x2 x3 y1 y2 0 (-1))
    (add_nonneg (mul_nonneg (a := 6) (by simp) (sosx (N := N) x3)) (mul_nonneg (a := 4) (by simp) (sosy (N := N) y1 y2)))))).trans_eq ?_
  simp only [LS, Lin_sos, SP_S5, S5_mul, S5_add]
  refine S5_eq' fun a b c d e => ?_
  --> a b c d e : ℕ  ⊢ (long)
  unfold sl
  simp only [if_true, one_ne_zero, if_false, OfNat.ofNat_ne_zero, OfNat.ofNat_ne_one, hx, hy, hx', hy']
  simp only [sy, sy6, hu.s1 a b, hu.s1 a c, hu.s1 b c, hu.s2 _ a b, hu.s2 _ a c, hu.s2 _ b c, hu.s3 _ _ _ d e,
    x2 a b, x2 a c, x2 b c, x3 d e, y1 a b, y1 a c, y1 b c, y2 a b, y2 a c, y2 b c]
  ring
lemma sos (le : M ≤ N) (hu : Anti u) (A) (k : ℝ) {α β : ℝ} (ha : 0 ≤ α) (hb : 0 ≤ β) :
    0 ≤ LS N M (fun p q r s => (α - β) * GK A p q r s + -2 * β * GK A p q s r) (fun p q => (α + 3 * β) * AA M A p q + 2 * α * k * A p q) (α * k ^ 2 / 10) u := by
  rw [LS_cut le]
  --> ⊢ 0 ≤ LS N N (fun p q r s => if p < M ∧ q < M ∧ r < M ∧ s < M then … else 0) (fun p q => if p < M ∧ q < M then … else 0) (α * k ^ 2 / 10) u
  refine (sosN hu (fun p q => if p < M ∧ q < M then A p q else 0) k ha hb).trans_eq (LS_congr (fun p _ q _ r _ s _ => ?_) (fun p _ q _ => ?_) rfl)
  --> p : ℕ;  x✝³ : p < N;  q : ℕ;  x✝² : q < N;  r : ℕ;  x✝¹ : r < N;  s : ℕ;  x✝ : s < N
  --> ⊢ (α - β) * GK (fun p q => if p < M ∧ q < M then A p q else 0) p q r s + -2 * β * GK (fun p q => if p < M ∧ q < M then A p q else 0) p q s r = …
  · by_cases a : p < M <;> by_cases b : q < M <;> by_cases c : r < M <;> by_cases d : s < M <;> simp [GK, a, b, c, d]
  --> p : ℕ;  x✝¹ : p < N;  q : ℕ;  x✝ : q < N
  --> ⊢ ((α + 3 * β) * AA N (fun p q => if p < M ∧ q < M then A p q else 0) p q + 2 * α * k * if p < M ∧ q < M then A p q else 0) = …
  · by_cases a : p < M <;> by_cases b : q < M <;> simp +contextual [AA, a, b, sum_lt le]
lemma pauli (le : M ≤ N) (hu : Anti u) (f : ℕ → ℝ) :
    0 ≤ LS N M (fun _ _ _ _ => 0) (fun p q => -(f p * f q)) ((∑ p ∈ range M, f p ^ 2) / 5) u := by
  have e : ∀ p q, AA M (fun p q => f p * f q) p q = (∑ p ∈ range M, f p ^ 2) * (f p * f q) := fun p q => by rw [AA, sum_mul]; sc; /-> p q : ℕ;  x✝ : x✝¹ ∈ range M  ⊢ f x✝¹ * f p * (f x✝¹ * f q) = f x✝¹ ^ 2 * (f p * f q) -/ ring
  obtain z | z := (sum_nonneg fun p (_ : p ∈ range M) => sq_nonneg (f p)).eq_or_lt'
  --> z : ∑ i ∈ range M, f i ^ 2 = 0
  · refine (LS_zero (N := N) (M := M) (u := u)).ge.trans_eq (LS_congr (by simp) (fun p hp q _ => ?_) (by simp [z]))
    --> p : ℕ;  hp : p < M;  q : ℕ;  x✝ : q < M  ⊢ 0 = -(f p * f q)
    simp [sq_eq_zero_iff.1 ((sum_eq_zero_iff_of_nonneg fun p _ => sq_nonneg (f p)).1 z p (mem_range.2 hp))]
  --> z : 0 < ∑ i ∈ range M, f i ^ 2
  generalize ∑ p ∈ range M, f p ^ 2 = F at *
  --> F : ℝ;  e : ∀ (p q : ℕ), AA M (fun p q => f p * f q) p q = F * (f p * f q);  z : 0 < F
  --> ⊢ 0 ≤ LS N M (fun x x_1 x_2 x_3 => 0) (fun p q => -(f p * f q)) (F / 5) u
  refine (sos le hu (fun p q => f p * f q) (-2 * F) (α := 1 / (2 * F)) (β := 1 / (6 * F)) (by positivity) (by positivity)).trans_eq (LS_congr ?_ ?_ ?_)
  --> ⊢ ∀ p < M, ∀ q < M, ∀ r < M, ∀ s < M, (1 / (2 * F) - 1 / (6 * F)) * GK (fun p q => f p * f q) p q r s + -2 * (1 / (6 * F)) * GK (fun p q => f p * f q) p q s r = 0
  all_goals intros; (try simp only [GK, e]); field_simp; ring

lemma dl_sum {p} (hp : p ∈ range M) (f : ℕ → ℝ) : ∑ q ∈ range M, dl p q * f q = f p := by simp only [dl, ite_mul, zero_mul, one_mul, sum_ite_eq, if_pos hp]
lemma Lin_self (d) : Lin M M K h k d = qR M (fun p q r s => K p q r s + (h p r * dl q s + dl p r * h q s) / 4 + k * (dl p r * dl q s)) d d := by
  rw [qR_add, qR_add, Lin]; congr 1; congr 1
  --> ⊢ one M M h d / 4 = qR M (fun p q r s => (h p r * dl q s + dl p r * h q s) / 4) d d
  · rw [one, sum_add_distrib]; unfold q1; rw [sum_comm]
    --> ⊢ (∑ y ∈ range M, ∑ x ∈ range M, ∑ r ∈ range M, (fun x_1 => d x_1 x) y * h y r * (fun x_1 => d x_1 x) r + ∑ x ∈ range M, ∑ p ∈ range M, ∑ r ∈ range M, d x p * h p r * d x r) / 4 = …
    simp only [← sum_add_distrib, sum_div, qR]
    --> ⊢ ∑ x ∈ range M, ∑ x_1 ∈ range M, ∑ i ∈ range M, (d x x_1 * h x i * d i x_1 + d x x_1 * h x_1 i * d x i) / 4 = ∑ x ∈ range M, ∑ x_1 ∈ range M, d x x_1 * ∑ x_2 ∈ range M, ∑ x_3 ∈ range M, (h x x_2 * dl x_1 x_3 + dl x x_2 * h x_1 x_3) / 4 * d x_2 x_3
    refine sum_congr rfl fun p hp => sum_congr rfl fun q hq => ?_
    --> p : ℕ;  hp : p ∈ range M;  q : ℕ;  hq : q ∈ range M
    --> ⊢ ∑ i ∈ range M, (d p q * h p i * d i q + d p q * h q i * d p i) / 4 = d p q * ∑ x ∈ range M, ∑ x_1 ∈ range M, (h p x * dl q x_1 + dl p x * h q x_1) / 4 * d x x_1
    simp only [show ∀ r s, (h p r * dl q s + dl p r * h q s) / 4 * d r s = dl q s * (h p r * d r s / 4) + dl p r * (h q s * d r s / 4) by intros; /-> ⊢ (h p r✝ * dl q s✝ + dl p r✝ * h q s✝) / 4 * d r✝ s✝ = dl q s✝ * (h p r✝ * d r✝ s✝ / 4) + dl p r✝ * (h q s✝ * d r✝ s✝ / 4) -/ ring,
      sum_add_distrib, ← mul_sum, dl_sum hp, dl_sum hq]
    --> ⊢ … = d p q * (∑ x ∈ range M, h p x * d x q / 4 + ∑ i ∈ range M, h q i * d p i / 4)
    simp only [← sum_add_distrib, mul_sum]; sc; /-> x✝ : x✝¹ ∈ range M  ⊢ (d p q * h p x✝¹ * d x✝¹ q + d p q * h q x✝¹ * d p x✝¹) / 4 = d p q * (h p x✝¹ * d x✝¹ q / 4 + h q x✝¹ * d p x✝¹ / 4) -/ ring
  --> ⊢ k * nrm M d = qR M (fun p q r s => k * (dl p r * dl q s)) d d
  · simp only [nrm, mul_sum, qR]
    --> ⊢ ∑ x ∈ range M, ∑ i ∈ range M, k * d x i ^ 2 = ∑ x ∈ range M, ∑ x_1 ∈ range M, ∑ x_2 ∈ range M, ∑ i ∈ range M, d x x_1 * (k * (dl x x_2 * dl x_1 i) * d x_2 i)
    refine sum_congr rfl fun p hp => sum_congr rfl fun q hq => ?_
    --> p : ℕ;  hp : p ∈ range M;  q : ℕ;  hq : q ∈ range M
    --> ⊢ k * d p q ^ 2 = ∑ x ∈ range M, ∑ i ∈ range M, d p q * (k * (dl p x * dl q i) * d x i)
    simp only [mul_assoc, ← mul_sum, dl_sum hp, dl_sum hq]; /-> ⊢ k * d p q ^ 2 = d p q * (k * d p q) -/ ring
lemma q1_add (v) : q1 M (fun p q => h p q + h' p q) v = q1 M h v + q1 M h' v := by simp only [q1, mul_add, add_mul, sum_add_distrib]
lemma q1_diag (w v : ℕ → ℝ) : q1 M (fun p q => w p * dl p q) v = ∑ p ∈ range M, w p * v p ^ 2 :=
  sum_congr rfl fun p hp => by simp only [mul_assoc, ← mul_sum, dl_sum hp]; ring
def Rest (N M : ℕ) (h : ℕ → ℕ → ℝ) (k : ℝ) (d : ℕ → ℕ → ℝ) : ℝ :=
  ∑ q ∈ Ico M N, (q1 M (fun p q => h p q / 4 + k * dl p q) (d · q) + q1 M (fun p q => h p q / 4 + k * dl p q) (d q) + ∑ p ∈ Ico M N, k * d q p ^ 2)
lemma Lin_rest (le : M ≤ N) (d) : Lin N M K h k d = Lin M M K h k d + Rest N M h k d := by
  have : ∀ v, q1 M (fun p q => h p q / 4) v = q1 M h v / 4 := fun v => by simp only [q1, sum_div]; sc; /-> v : ℕ → ℝ;  x✝² : x✝³ ∈ range M;  x✝ : x✝¹ ∈ range M  ⊢ v x✝³ * (h x✝³ x✝¹ / 4) * v x✝¹ = v x✝³ * h x✝³ x✝¹ * v x✝¹ / 4 -/ ring
  simp only [Lin, Rest, q1_add, this, q1_diag (fun _ => k), one, nrm, ← sum_range_add_sum_Ico _ le, sum_add_distrib, ← sum_div, ← mul_sum]
  rw [sum_comm (s := range M) (t := Ico M N)]; ring
lemma LS_pos (le : M ≤ N) (a : ∀ d, 0 ≤ Lin M M K h k d) (b : ∀ v, 0 ≤ q1 M (fun p q => h p q / 4 + k * dl p q) v) (c : 0 ≤ k) : 0 ≤ LS N M K h k u :=
  le_trans (by simp [SP]) (SP_le (f := fun _ _ _ _ => 0) fun _ _ _ _ _ _ _ _ => by
    --> ⊢ 0 ≤ Lin N M K h k (sl u x✝⁷ x✝⁵ x✝³ x✝¹)
    rw [Lin_rest le]; /-> ⊢ 0 ≤ Lin M M K h k (sl u x✝⁷ x✝⁵ x✝³ x✝¹) + Rest N M h k (sl u x✝⁷ x✝⁵ x✝³ x✝¹) -/ exact add_nonneg (a _) (sum_nonneg fun _ _ => add_nonneg (add_nonneg (b _) (b _)) (by positivity)))
lemma LS_diag (le : M ≤ N) (hu : Anti u) (w : ℕ → ℝ) (z : ∀ p, M ≤ p → w p = 0) : LS N M (fun _ _ _ _ => 0) (fun p q => w p * dl p q) k u =
    S5 N fun a b c d e => (w a + w b + w c + w d + w e + 10 * k) * u a b c d e ^ 2 := by
  have : ∀ d, Lin N M (fun _ _ _ _ => 0) (fun p q => w p * dl p q) k d = ∑ p ∈ range N, ∑ q ∈ range N, ((w p + w q) / 4 + k) * d p q ^ 2 := fun d => by
    --> d : ℕ → ℕ → ℝ
    --> ⊢ Lin N M (fun x x_1 x_2 x_3 => 0) (fun p q => w p * dl p q) k d = ∑ p ∈ range N, ∑ q ∈ range N, ((w p + w q) / 4 + k) * d p q ^ 2
    have e : ∀ v : ℕ → ℝ, ∑ p ∈ range M, w p * v p = ∑ p ∈ range N, w p * v p := fun v => (sum_cut le fun i hi => by simp [z i hi]).symm
    simp only [Lin, qR, zero_mul, mul_zero, sum_const_zero, zero_add, one, q1_diag, e, sum_add_distrib, nrm]
    --> ⊢ (∑ x ∈ range N, ∑ p ∈ range N, w p * d p x ^ 2 + ∑ x ∈ range N, ∑ p ∈ range N, w p * d x p ^ 2) / 4 + k * ∑ p ∈ range N, ∑ q ∈ range N, d p q ^ 2 = …
    rw [sum_comm]; simp only [mul_sum, ← sum_add_distrib, sum_div]; sc; /-> x✝² : x✝³ ∈ range N;  x✝ : x✝¹ ∈ range N  ⊢ (w x✝³ * d x✝³ x✝¹ ^ 2 + w x✝¹ * d x✝³ x✝¹ ^ 2) / 4 + k * d x✝³ x✝¹ ^ 2 = ((w x✝³ + w x✝¹) / 4 + k) * d x✝³ x✝¹ ^ 2 -/ ring
  --> this : ∀ (d : ℕ → ℕ → ℝ), Lin N M (fun x x_1 x_2 x_3 => 0) (fun p q => w p * dl p q) k d = ∑ p ∈ range N, ∑ q ∈ range N, ((w p + w q) / 4 + k) * d p q ^ 2
  simp only [LS, this, SP_S5]
  --> ⊢ (S5 N fun a b c d e => 3 * (((w a + w b) / 4 + k) * sl u 0 c d e a b ^ 2) + 6 * (((w a + w d) / 4 + k) * sl u 1 e b c a d ^ 2) + ((w d + w e) / 4 + k) * sl u 2 a b c d e ^ 2) = …
  refine S5_eq' fun a b c d e => ?_
  --> a b c d e : ℕ  ⊢ sy (fun a b c d e => …) a b c d e = sy (fun a b c d e => …) a b c d e
  simp only [sl, if_true, one_ne_zero, if_false, OfNat.ofNat_ne_zero, OfNat.ofNat_ne_one,
    sy, sy6, hu.s1 a b, hu.s1 a c, hu.s1 b c, hu.s2 _ a b, hu.s2 _ a c, hu.s2 _ b c, hu.s3 _ _ _ d e]
  ring

/-- An electron's spare kinetic energy is shared among its partners of opposite spin. -/
lemma share {u : Ten ℂ} (hu : Anti u) (A : (ℕ → ℂ) → ℝ) (pos : ∀ v, 0 ≤ A v) (ev : ∀ v w, (∀ r, v r = -w r) → A v = A w) (C : ℕ) (n : 0 < N) :
    SP N (fun t a b c => if t = 1 ∧ a < C ∧ b < C ∧ c < C then ∑ q ∈ range N, (if q < C then 1 / 3 else 1) * (A (sl u t a b c · q) + A (sl u t a b c q)) else 0) ≤
    SP N fun t a b c => ∑ q ∈ range N, (A (sl u t a b c · q) + A (sl u t a b c q)) / 4 := by
  obtain ⟨x, hx⟩ : ∃ x : ℕ → ℕ → ℕ → ℕ → ℝ, ∀ b c d e, A (u · b c d e) / N = x b c d e := ⟨_, fun _ _ _ _ => rfl⟩
  obtain ⟨y, hy⟩ : ∃ y : ℕ → ℕ → ℕ → ℕ → ℝ, ∀ a b c e, A (u a b c · e) / N = y a b c e := ⟨_, fun _ _ _ _ => rfl⟩
  have ng : ∀ {v w : ℕ → ℂ}, (∀ r, v r = -w r) → A v / N = A w / N := fun h => by rw [ev _ _ h]
  have x2 : ∀ b c d e, x c b d e = x b c d e := by intros; simp only [← hx]; /-> ⊢ (A fun x => u x c✝ b✝ d✝ e✝) / ↑N = (A fun x => u x b✝ c✝ d✝ e✝) / ↑N -/ exact ng fun _ => hu.s2 ..
  have x3 : ∀ d e b c, x b c e d = x b c d e := by intros; simp only [← hx]; /-> ⊢ (A fun x => u x b✝ c✝ e✝ d✝) / ↑N = (A fun x => u x b✝ c✝ d✝ e✝) / ↑N -/ exact ng fun _ => hu.s3 ..
  have y1 : ∀ a b c e, y b a c e = y a b c e := by intros; simp only [← hy]; /-> ⊢ (A fun x => u b✝ a✝ c✝ x e✝) / ↑N = (A fun x => u a✝ b✝ c✝ x e✝) / ↑N -/ exact ng fun _ => hu.s1 ..
  have y2 : ∀ b c a e, y a c b e = y a b c e := by intros; simp only [← hy]; /-> ⊢ (A fun x => u a✝ c✝ b✝ x e✝) / ↑N = (A fun x => u a✝ b✝ c✝ x e✝) / ↑N -/ exact ng fun _ => hu.s2 ..
  have hx' : ∀ a c d e, A (u a · c d e) / N = x a c d e := by intros; simp only [← hx]; /-> ⊢ (A fun x => u a✝ x c✝ d✝ e✝) / ↑N = (A fun x => u x a✝ c✝ d✝ e✝) / ↑N -/ exact ng fun _ => hu.s1 ..
  have hy' : ∀ a b c d, A (u a b c d ·) / N = y a b c d := by intros; simp only [← hy]; /-> ⊢ (A fun x => u a✝ b✝ c✝ d✝ x) / ↑N = (A fun x => u a✝ b✝ c✝ x d✝) / ↑N -/ exact ng fun _ => hu.s3 ..
  have xp : ∀ a b c d, 0 ≤ x a b c d := by intros; rw [← hx]; /-> ⊢ 0 ≤ (A fun x => u x a✝ b✝ c✝ d✝) / ↑N -/ exact div_nonneg (pos _) (by simp)
  have yp : ∀ a b c d, 0 ≤ y a b c d := by intros; rw [← hy]; /-> ⊢ 0 ≤ (A fun x => u a✝ b✝ c✝ x d✝) / ↑N -/ exact div_nonneg (pos _) (by simp)
  let i (a : ℕ) : ℝ := if a < C then 1 else 0
  let w (a : ℕ) : ℝ := if a < C then 1 / 3 else 1
  have k1 : ∀ b c d e, 0 ≤ (1 - i b * i c * (i e * w d + i d * w e)) * x b c d e := fun _ _ _ _ => mul_nonneg (by simp only [i, w]; split_ifs <;> norm_num) (xp ..)
  have k2 : ∀ a b c e, 0 ≤ (1 - i e * (w a * i b * i c + i a * w b * i c + i a * i b * w c)) * y a b c e := fun _ _ _ _ =>
    mul_nonneg (by simp only [i, w]; split_ifs <;> norm_num) (yp ..)
  let W (t a b c q : ℕ) := 1 / 4 - (if t = 1 then 1 else 0) * i a * i b * i c * w q
  have : 0 ≤ SP N fun t a b c => ∑ p ∈ range N, ∑ q ∈ range N, (W t a b c q * (A (sl u t a b c · q) / N) + W t a b c p * (A (sl u t a b c p) / N)) := by
    rw [SP_S5, S5_sy]; refine div_nonneg (S5_pos fun a b c d e => ?_) (by simp)
    --> a b c d e : ℕ
    --> ⊢ 0 ≤ sy (fun a b c d e => 3 * (W 0 c d e b * ((A fun x => sl u 0 c d e x b) / ↑N) + W 0 c d e a * (A (sl u 0 c d e a) / ↑N)) + 6 * (W 1 e b c d * ((A fun x => sl u 1 e b c x d) / ↑N) + W 1 e b c a * (A (sl u 1 e b c a) / ↑N)) + (W 2 a b c e * ((A fun x => sl u 2 a b c x e) / ↑N) + W 2 a b c d * (A (sl u 2 a b c d) / ↑N))) a b c d e
    unfold sl
    simp only [W, if_true, one_ne_zero, zero_ne_one, if_false, OfNat.ofNat_ne_zero, OfNat.ofNat_ne_one, hx, hy, hx', hy']
    --> ⊢ 0 ≤ sy (fun a b c d e => 3 * ((1 / 4 - 0 * i c * i d * i e * w b) * x b c d e + (1 / 4 - 0 * i c * i d * i e * w a) * x a c d e) + 6 * ((1 / 4 - 1 * i e * i b * i c * w d) * x b c d e + (1 / 4 - 1 * i e * i b * i c * w a) * y a b c e) + ((1 / 4 - 0 * i a * i b * i c * w e) * y a b c e + (1 / 4 - 0 * i a * i b * i c * w d) * y a b c d)) a b c d e
    simp only [sy, sy6, x2 a b, x2 a c, x2 b c, x3 d e, y1 a b, y1 a c, y1 b c, y2 a b, y2 a c, y2 b c]
    linarith [k1 b c d e, k1 a c d e, k1 a b d e, k2 a b c e, k2 a b c d]
  refine (le_add_of_nonneg_right this).trans_eq ?_
  --> ⊢ (… + SP N fun t a b c => ∑ p ∈ range N, ∑ q ∈ range N, (W t a b c q * ((A fun x => sl u t a b c x q) / ↑N) + W t a b c p * (A (sl u t a b c p) / ↑N))) = …
  rw [SP_add]; refine SP_eq fun t _ a _ b _ c _ => ?_
  --> t : ℕ;  x✝³ : t < 3;  a : ℕ;  x✝² : a < N;  b : ℕ;  x✝¹ : b < N;  c : ℕ;  x✝ : c < N
  --> ⊢ (if t = 1 ∧ a < C ∧ b < C ∧ c < C then … else 0) + … = …
  have n : (N : ℝ) ≠ 0 := by positivity
  simp only [sum_add_distrib, sum_const, card_range, nsmul_eq_mul, mul_sum, W]
  --> ⊢ … + (∑ i_1 ∈ range N, ↑N * ((1 / 4 - (if t = 1 then 1 else 0) * i a * i b * i c * w i_1) * ((A fun x => sl u t a b c x i_1) / ↑N)) + ∑ x ∈ range N, ↑N * ((1 / 4 - (if t = 1 then 1 else 0) * i a * i b * i c * w x) * (A (sl u t a b c x) / ↑N))) = …
  rw [show (if t = 1 then 1 else 0) * i a * i b * i c = if t = 1 ∧ a < C ∧ b < C ∧ c < C then 1 else 0 by
    simp only [i, ite_zero_mul_ite_zero, and_assoc, mul_one]]
  --> ⊢ … + (∑ i ∈ range N, ↑N * ((1 / 4 - (if t = 1 ∧ a < C ∧ b < C ∧ c < C then 1 else 0) * w i) * ((A fun x => sl u t a b c x i) / ↑N)) + ∑ x ∈ range N, ↑N * ((1 / 4 - (if t = 1 ∧ a < C ∧ b < C ∧ c < C then 1 else 0) * w x) * (A (sl u t a b c x) / ↑N))) = …
  split_ifs <;> simp only [zero_add, ← sum_add_distrib, w] <;> sc <;> field_simp <;> ring

end H7
end
end PartT1

section PartT2
open Finset
noncomputable section
namespace H7
variable {N M : ℕ}

lemma half {R} [CommRing R] (f : ℕ → ℕ → R) (h : ∀ a < N, ∀ b < N, f a b = f b a) :
    ∑ a ∈ range N, ∑ b ∈ range N, f a b = ∑ a ∈ range N, (f a a + 2 * ∑ b ∈ range a, f a b) := by
  induction N with
  --> h : ∀ a < 0, ∀ b < 0, f a b = f b a
  --> ⊢ ∑ a ∈ range 0, ∑ b ∈ range 0, f a b = ∑ a ∈ range 0, (f a a + 2 * ∑ b ∈ range a, f a b)
  | zero => simp
  | succ n ih =>
    --> n : ℕ
    --> ih : (∀ a < n, ∀ b < n, f a b = f b a) → ∑ a ∈ range n, ∑ b ∈ range n, f a b = ∑ a ∈ range n, (f a a + 2 * ∑ b ∈ range a, f a b)
    --> h : ∀ a < n + 1, ∀ b < n + 1, f a b = f b a
    --> ⊢ ∑ a ∈ range (n + 1), ∑ b ∈ range (n + 1), f a b = ∑ a ∈ range (n + 1), (f a a + 2 * ∑ b ∈ range a, f a b)
    rw [sum_range_succ, sum_range_succ (fun a => f a a + _), ← ih (by grind)]
    --> ⊢ ∑ x ∈ range n, ∑ b ∈ range (n + 1), f x b + ∑ b ∈ range (n + 1), f n b = ∑ a ∈ range n, ∑ b ∈ range n, f a b + (f n n + 2 * ∑ b ∈ range n, f n b)
    simp only [sum_range_succ, sum_add_distrib]
    --> ⊢ ∑ x ∈ range n, ∑ b ∈ range n, f x b + ∑ x ∈ range n, f x n + (∑ b ∈ range n, f n b + f n n) = ∑ x ∈ range n, ∑ b ∈ range n, f x b + (f n n + 2 * ∑ b ∈ range n, f n b)
    rw [sum_congr rfl fun a (ha : a ∈ range n) => h a (by grind) n (by omega)]; /-> ⊢ ∑ x ∈ range n, ∑ b ∈ range n, f x b + (range n).sum (f n) + (∑ b ∈ range n, f n b + f n n) = … -/ ring
lemma half0 (f : ℕ → ℕ → ℝ) (h : ∀ a b, f a b = f b a) (z : ∀ a, f a a = 0) :
    ∑ a ∈ range N, ∑ b ∈ range N, f a b = 2 * ∑ a ∈ range N, ∑ b ∈ range a, f a b := by
  rw [half f fun a _ b _ => h a b]; simp [z, mul_sum]
lemma sixth (f : ℕ → ℕ → ℕ → ℝ) (h : ∀ a b c, f a b c = f b a c) (k : ∀ a b c, f a b c = f a c b) (z : ∀ a b, f a b b = 0) :
    ∑ a ∈ range N, ∑ b ∈ range N, ∑ c ∈ range N, f a b c = 6 * ∑ a ∈ range N, ∑ b ∈ range a, ∑ c ∈ range b, f a b c := …  -- left out, as it's proved elsewhere
lemma S5_ord (f : Ten ℝ) (h1 : ∀ a b c d e, f b a c d e = f a b c d e) (h2 : ∀ a b c d e, f a c b d e = f a b c d e)
    (h3 : ∀ a b c d e, f a b c e d = f a b c d e) (z2 : ∀ a b d e, f a b b d e = 0) (z3 : ∀ a b c d, f a b c d d = 0) :
    S5 N f = 12 * ∑ a ∈ range N, ∑ b ∈ range a, ∑ c ∈ range b, ∑ d ∈ range N, ∑ e ∈ range N, if e < d then f a b c d e else 0 := by
  rw [S5, sixth _ (by intros; sc; exact h1 ..) (by intros; sc; exact h2 ..) (by simp [z2])]
  --> ⊢ 6 * ∑ a ∈ range N, ∑ b ∈ range a, ∑ c ∈ range b, ∑ d ∈ range N, ∑ e ∈ range N, f a b c d e = …
  simp only [fun a b c => half0 (N := N) (f a b c) (fun _ _ => h3 ..) (z3 a b c), ← mul_sum]
  --> ⊢ 6 * (2 * ∑ i ∈ range N, ∑ i_1 ∈ range i, ∑ i_2 ∈ range i_1, ∑ a ∈ range N, ∑ b ∈ range a, f i i_1 i_2 a b) = …
  rw [← mul_assoc]; refine congrArg₂ _ (by norm_num) ?_
  --> ⊢ ∑ i ∈ range N, ∑ i_1 ∈ range i, ∑ i_2 ∈ range i_1, ∑ a ∈ range N, ∑ b ∈ range a, f i i_1 i_2 a b = ∑ a ∈ range N, ∑ b ∈ range a, ∑ c ∈ range b, ∑ d ∈ range N, ∑ e ∈ range N, if e < d then f a b c d e else 0
  iterate 4 refine sum_congr rfl fun _ h => ?_
  --> h✝² : x✝³ ∈ range N;  h✝¹ : x✝² ∈ range x✝³;  h✝ : x✝¹ ∈ range x✝²;  h : x✝ ∈ range N
  --> ⊢ ∑ b ∈ range x✝, f x✝³ x✝² x✝¹ x✝ b = ∑ e ∈ range N, if e < x✝ then f x✝³ x✝² x✝¹ x✝ e else 0
  exact (sum_lt (mem_range.1 h).le _).symm

abbrev K7 := ℕ → ℕ → ℕ → ℕ → ℕ → ℕ → ℕ → ℝ
def YY (M : ℕ) (K : K7) (ψ : Ten ℝ) (t : ℕ) : Ten ℝ := fun a b c p q => ∑ r ∈ range M, ∑ s ∈ range M, K a b c p q r s * sl ψ t a b c r s
def rh (Y : ℕ → Ten ℝ) : Ten ℝ := fun a b c d e => 3 * Y 0 c d e a b + 6 * Y 1 e b c a d + Y 2 a b c d e
def rr (Y : ℕ → Ten ℝ) : Ten ℝ := fun a b c d e => Y 0 c d e a b - Y 0 b d e a c + Y 0 a d e b c + Y 1 e b c a d - Y 1 e a c b d + Y 1 e a b c d
  - Y 1 d b c a e + Y 1 d a c b e - Y 1 d a b c e + Y 2 a b c d e
lemma HH_rh (K u ψ) : HH M K u ψ = S5 M fun a b c d e => u a b c d e * rh (YY M K ψ) a b c d e := by
  refine (SP_S5 fun t a b c p q => sl u t a b c p q * YY M K ψ t a b c p q).trans (S5_eq fun a b c d e => ?_)
  --> a b c d e : ℕ
  --> ⊢ 3 * (sl u 0 c d e a b * YY M K ψ 0 c d e a b) + 6 * (sl u 1 e b c a d * YY M K ψ 1 e b c a d) + sl u 2 a b c d e * YY M K ψ 2 a b c d e = …
  simp [sl, rh]; /-> ⊢ 3 * (u a b c d e * YY M K ψ 0 c d e a b) + 6 * (u a b c d e * YY M K ψ 1 e b c a d) + u a b c d e * YY M K ψ 2 a b c d e = u a b c d e * (3 * YY M K ψ 0 c d e a b + 6 * YY M K ψ 1 e b c a d + YY M K ψ 2 a b c d e) -/ ring
lemma rh_rr {u : Ten ℝ} (hu : Anti u) (Y) : (S5 M fun a b c d e => u a b c d e * rh Y a b c d e) = S5 M fun a b c d e => u a b c d e * rr Y a b c d e := by
  refine S5_eq' fun a b c d e => ?_
  --> a b c d e : ℕ
  --> ⊢ sy (fun a b c d e => u a b c d e * rh Y a b c d e) a b c d e = sy (fun a b c d e => u a b c d e * rr Y a b c d e) a b c d e
  simp only [rh, rr, sy, sy6, hu.s1 a b, hu.s1 a c, hu.s1 b c, hu.s2 _ a b, hu.s2 _ a c, hu.s2 _ b c, hu.s3 _ _ _ d e]; ring
structure KS (K : K7) : Prop where
  k1 : ∀ a b c, K b a c = K a b c
  k2 : ∀ a b c, K a c b = K a b c
  k3 : ∀ a b c p q r s, K a b c q p s r = K a b c p q r s
variable {K : K7} {ψ : Ten ℝ}
lemma YY_bc (hK : KS K) (h : Anti ψ) (t a b c p q) : YY M K ψ t a c b p q = -YY M K ψ t a b c p q := by
  simp only [YY, hK.k2 a b c, ← sum_neg_distrib, ← mul_neg]; sc
  --> x✝² : x✝³ ∈ range M;  x✝ : x✝¹ ∈ range M
  --> ⊢ K a b c p q x✝³ x✝¹ * sl ψ t a c b x✝³ x✝¹ = K a b c p q x✝³ x✝¹ * -sl ψ t a b c x✝³ x✝¹
  refine congrArg _ ?_; unfold sl; split_ifs
  --> h✝ : t = 0  ⊢ ψ x✝³ x✝¹ a c b = -ψ x✝³ x✝¹ a b c
  exacts [h.s3 .., h.s2 .., h.s2 ..]
lemma rr_anti (hK : KS K) (h : Anti ψ) : Anti (rr (YY M K ψ)) := by
  have e := YY_bc (M := M) hK h
  --> e : ∀ (t a b c p q : ℕ), YY M K ψ t a c b p q = -YY M K ψ t a b c p q
  have e0 : ∀ a b c p q, YY M K ψ 0 a b c q p = -YY M K ψ 0 a b c p q := fun a b c p q => by
    --> a b c p q : ℕ  ⊢ YY M K ψ 0 a b c q p = -YY M K ψ 0 a b c p q
    simp only [YY, ← sum_neg_distrib, ← mul_neg]; rw [sum_comm]; sc; /-> x✝² : x✝³ ∈ range M;  x✝ : x✝¹ ∈ range M  ⊢ K a b c q p x✝¹ x✝³ * sl ψ 0 a b c x✝¹ x✝³ = K a b c p q x✝³ x✝¹ * -sl ψ 0 a b c x✝³ x✝¹ -/ exact congrArg₂ _ (hK.k3 ..) (h.s1 ..)
  have e2 : ∀ a b c p q, YY M K ψ 2 a b c q p = -YY M K ψ 2 a b c p q := fun a b c p q => by
    --> a b c p q : ℕ  ⊢ YY M K ψ 2 a b c q p = -YY M K ψ 2 a b c p q
    simp only [YY, ← sum_neg_distrib, ← mul_neg]; rw [sum_comm]; sc; /-> x✝² : x✝³ ∈ range M;  x✝ : x✝¹ ∈ range M  ⊢ K a b c q p x✝¹ x✝³ * sl ψ 2 a b c x✝¹ x✝³ = K a b c p q x✝³ x✝¹ * -sl ψ 2 a b c x✝³ x✝¹ -/ exact congrArg₂ _ (hK.k3 ..) (h.s3 ..)
  have e3 : ∀ a b c p q, YY M K ψ 2 b a c p q = -YY M K ψ 2 a b c p q := fun a b c p q => by
    --> a b c p q : ℕ  ⊢ YY M K ψ 2 b a c p q = -YY M K ψ 2 a b c p q
    simp only [YY, hK.k1 a b c, ← sum_neg_distrib, ← mul_neg]; sc; /-> x✝² : x✝³ ∈ range M;  x✝ : x✝¹ ∈ range M  ⊢ K a b c p q x✝³ x✝¹ * sl ψ 2 b a c x✝³ x✝¹ = K a b c p q x✝³ x✝¹ * -sl ψ 2 a b c x✝³ x✝¹ -/ exact congrArg _ (h.s1 ..)
  generalize YY M K ψ = Y at *
  --> Y : ℕ → Ten ℝ;  e : ∀ (t a b c p q : ℕ), Y t a c b p q = -Y t a b c p q
  --> e0 : ∀ (a b c p q : ℕ), Y 0 a b c q p = -Y 0 a b c p q
  --> e2 : ∀ (a b c p q : ℕ), Y 2 a b c q p = -Y 2 a b c p q
  --> e3 : ∀ (a b c p q : ℕ), Y 2 b a c p q = -Y 2 a b c p q  ⊢ Anti (rr Y)
  refine ⟨fun a b c d f => ?_, fun a b c d f => ?_, fun a b c d f => ?_⟩
  --> a b c d f : ℕ  ⊢ rr Y b a c d f = -rr Y a b c d f
  · simp only [rr, e _ _ a b, e0 _ _ _ a b, e3 a b]; /-> ⊢ -Y 0 c d f a b - Y 0 a d f b c + Y 0 b d f a c + Y 1 f a c b d - Y 1 f b c a d + -Y 1 f a b c d - Y 1 d a c b f + Y 1 d b c a f - -Y 1 d a b c f + -Y 2 a b c d f = -(Y 0 c d f a b - Y 0 b d f a c + Y 0 a d f b c + Y 1 f b c a d - Y 1 f a c b d + Y 1 f a b c d - Y 1 d b c a f + Y 1 d a c b f - Y 1 d a b c f + Y 2 a b c d f) -/ ring
  --> a b c d f : ℕ  ⊢ rr Y a c b d f = -rr Y a b c d f
  · simp only [rr, e _ _ b c, e0 _ _ _ b c]; /-> ⊢ Y 0 b d f a c - Y 0 c d f a b + -Y 0 a d f b c + -Y 1 f b c a d - Y 1 f a b c d + Y 1 f a c b d - -Y 1 d b c a f + Y 1 d a b c f - Y 1 d a c b f + -Y 2 a b c d f = -(Y 0 c d f a b - Y 0 b d f a c + Y 0 a d f b c + Y 1 f b c a d - Y 1 f a c b d + Y 1 f a b c d - Y 1 d b c a f + Y 1 d a c b f - Y 1 d a b c f + Y 2 a b c d f) -/ ring
  --> a b c d f : ℕ  ⊢ rr Y a b c f d = -rr Y a b c d f
  · simp only [rr, e _ _ d f, e2 _ _ _ d f]; /-> ⊢ -Y 0 c d f a b - -Y 0 b d f a c + -Y 0 a d f b c + Y 1 d b c a f - Y 1 d a c b f + Y 1 d a b c f - Y 1 f b c a d + Y 1 f a c b d - Y 1 f a b c d + -Y 2 a b c d f = -(Y 0 c d f a b - Y 0 b d f a c + Y 0 a d f b c + Y 1 f b c a d - Y 1 f a c b d + Y 1 f a b c d - Y 1 d b c a f + Y 1 d a c b f - Y 1 d a b c f + Y 2 a b c d f) -/ ring
def s5 (w : ℕ → ℕ) : Ten ℕ := fun a b c d e => w a + w b + w c + w d + w e
lemma s5_1 (w a b c d e) : s5 w b a c d e = s5 w a b c d e := by unfold s5; /-> ⊢ w b + w a + w c + w d + w e = w a + w b + w c + w d + w e -/ omega
lemma s5_2 (w a b c d e) : s5 w a c b d e = s5 w a b c d e := by unfold s5; /-> ⊢ w a + w c + w b + w d + w e = w a + w b + w c + w d + w e -/ omega
lemma s5_3 (w a b c d e) : s5 w a b c e d = s5 w a b c d e := by unfold s5; /-> ⊢ w a + w b + w c + w e + w d = w a + w b + w c + w d + w e -/ omega

/-- The Temple-type estimate in one symmetry sector. -/
lemma sector (hK : KS K) (h : Anti ψ) (m w θ : ℕ → ℕ) (B : ℕ) (D : ℕ → ℝ) (hD : ∀ n, 0 < D n)
    (sp : ∀ a b c d e, ψ a b c d e ≠ 0 → s5 m a b c d e % 14 = 2 ∧ s5 w a b c d e < B)
    (sY : ∀ t a b c d e, s5 m a b c d e % 14 ≠ 2 → YY M K ψ t a b c d e = 0)
    (num : 20 * ∑ t ∈ range 3, ml t * ∑ a ∈ range M, ∑ b ∈ range M, ∑ c ∈ range b, ∑ d ∈ range M, ∑ e ∈ range M,
        (if s5 m a b c d e % 14 = 2 ∧ ¬s5 w a b c d e < B then YY M K ψ t a b c d e ^ 2 / D (s5 θ a b c d e) else 0) ≤
      12 * ∑ a ∈ range M, ∑ b ∈ range a, ∑ c ∈ range b, ∑ d ∈ range M, ∑ e ∈ range M, if s5 m a b c d e % 14 = 2 ∧ s5 w a b c d e < B then
        (if e < d then ψ a b c d e * rr (YY M K ψ) a b c d e - rr (YY M K ψ) a b c d e ^ 2 / D (s5 θ a b c d e) else 0) else 0)
    {u : Ten ℝ} (hu : Anti u) (x : ℝ) :
    0 ≤ x ^ 2 * HH M K ψ ψ + 2 * x * HH M K u ψ + S5 M fun a b c d e => if s5 m a b c d e % 14 = 2 then D (s5 θ a b c d e) * u a b c d e ^ 2 else 0 := by
  have hr := rr_anti (M := M) hK h
  --> hr : Anti (rr (YY M K ψ))
  have hY := YY_bc (M := M) hK h
  --> hY : ∀ (t a b c p q : ℕ), YY M K ψ t a c b p q = -YY M K ψ t a b c p q
  rw [HH_rh, HH_rh, rh_rr h]
  --> ⊢ 0 ≤ ((x ^ 2 * S5 M fun a b c d e => ψ a b c d e * rr (YY M K ψ) a b c d e) + 2 * x * S5 M fun a b c d e => u a b c d e * rh (YY M K ψ) a b c d e) + …
  generalize YY M K ψ = Y at *
  --> Y : ℕ → Ten ℝ;  sY : ∀ (t a b c d e : ℕ), s5 m a b c d e % 14 ≠ 2 → Y t a b c d e = 0
  --> num : (20 * ∑ t ∈ range 3, ml t * ∑ a ∈ range M, ∑ b ∈ range M, ∑ c ∈ range b, ∑ d ∈ range M, ∑ e ∈ range M, if … then Y t a b c d e ^ 2 / D (s5 θ a b c d e) else 0) ≤ 12 * ∑ a ∈ range M, ∑ b ∈ range a, ∑ c ∈ range b, ∑ d ∈ range M, ∑ e ∈ range M, if … then if e < d then ψ a b c d e * rr Y a b c d e - rr Y a b c d e ^ 2 / D (s5 θ a b c d e) else 0 else 0
  --> hr : Anti (rr Y);  hY : ∀ (t a b c p q : ℕ), Y t a c b p q = -Y t a b c p q
  --> ⊢ 0 ≤ ((x ^ 2 * S5 M fun a b c d e => ψ a b c d e * rr Y a b c d e) + 2 * x * S5 M fun a b c d e => u a b c d e * rh Y a b c d e) + …
  have e1 := S5_ord (N := M) (fun a b c d e => if s5 m a b c d e % 14 = 2 ∧ s5 w a b c d e < B then ψ a b c d e * rr Y a b c d e - rr Y a b c d e ^ 2 / D (s5 θ a b c d e) else 0)
    (fun a b c d e => by simp [s5_1 _ a b, h.s1 a b, hr.s1 a b]) (fun a b c d e => by simp [s5_2 _ a b c, h.s2 a b c, hr.s2 a b c])
    (fun a b c d e => by simp [s5_3 _ a b c d e, h.s3 a b c d e, hr.s3 a b c d e])
    (fun a b d e => by simp [self_eq_neg.1 (hr.s2 a b b d e)]) (fun a b c d => by simp [self_eq_neg.1 (hr.s3 a b c d d)])
  --> e1 : (S5 M fun a b c d e => if s5 m a b c d e % 14 = 2 ∧ s5 w a b c d e < B then ψ a b c d e * rr Y a b c d e - rr Y a b c d e ^ 2 / D (s5 θ a b c d e) else 0) = 12 * ∑ a ∈ range M, ∑ b ∈ range a, ∑ c ∈ range b, ∑ d ∈ range M, ∑ e ∈ range M, if e < d then if s5 m a b c d e % 14 = 2 ∧ s5 w a b c d e < B then ψ a b c d e * rr Y a b c d e - rr Y a b c d e ^ 2 / D (s5 θ a b c d e) else 0 else 0
  let O : ℕ → Ten ℝ := fun t a b c d e => if s5 m a b c d e % 14 = 2 ∧ ¬s5 w a b c d e < B then Y t a b c d e ^ 2 / D (s5 θ a b c d e) else 0
  have e2 := SP_S5 (N := M) O
  --> e2 : (SP M fun t a b c => ∑ p ∈ range M, ∑ q ∈ range M, O t a b c p q) = S5 M fun a b c d e => 3 * O 0 c d e a b + 6 * O 1 e b c a d + O 2 a b c d e
  have e3 := fun t a => half0 (N := M) (fun b c => ∑ d ∈ range M, ∑ e ∈ range M, O t a b c d e)
    (fun b c => by simp [O, s5_2 _ a b c, hY t a b c]) (fun b => by simp [O, fun d e => self_eq_neg.1 (hY t a b b d e)])
  --> e3 : ∀ (t a : ℕ), ∑ a_1 ∈ range M, ∑ b ∈ range M, ∑ d ∈ range M, ∑ e ∈ range M, O t a a_1 b d e = 2 * ∑ a_1 ∈ range M, ∑ b ∈ range a_1, ∑ d ∈ range M, ∑ e ∈ range M, O t a a_1 b d e
  simp only [SP, e3, mul_left_comm _ (2 : ℝ), ← mul_sum] at e2
  --> e2 : 2 * ∑ i ∈ range 3, ml i * ∑ i_1 ∈ range M, ∑ a ∈ range M, ∑ b ∈ range a, ∑ d ∈ range M, ∑ e ∈ range M, O i i_1 a b d e = …
  have e4 := rh_rr (M := M) (u := fun a b c d e => (if s5 w a b c d e < B then 1 else 0) * u a b c d e)
    ⟨fun a b c d e => by rw [s5_1, hu.s1, mul_neg], fun a b c d e => by rw [s5_2, hu.s2, mul_neg], fun a b c d e => by rw [s5_3, hu.s3, mul_neg]⟩ Y
  --> e4 : (S5 M fun a b c d e => (if s5 w a b c d e < B then 1 else 0) * u a b c d e * rh Y a b c d e) = S5 M fun a b c d e => (if s5 w a b c d e < B then 1 else 0) * u a b c d e * rr Y a b c d e
  have sw : ∀ (d e : ℕ) (P : Prop) [Decidable P] (x : ℝ), (if e < d then if P then x else 0 else 0) = if P then if e < d then x else 0 else 0 := by
    intros; /-> P✝ : Prop  ⊢ (if e✝ < d✝ then if P✝ then x✝ else 0 else 0) = if P✝ then if e✝ < d✝ then x✝ else 0 else 0 -/ split_ifs <;> rfl
  simp only [sw _ _ (_ ∧ _)] at e1
  --> e1 : … = 12 * ∑ x ∈ range M, ∑ x_1 ∈ range x, ∑ x_2 ∈ range x_1, ∑ x_3 ∈ range M, ∑ x_4 ∈ range M, if s5 m x x_1 x_2 x_3 x_4 % 14 = 2 ∧ s5 w x x_1 x_2 x_3 x_4 < B then if x_4 < x_3 then ψ x x_1 x_2 x_3 x_4 * rr Y x x_1 x_2 x_3 x_4 - rr Y x x_1 x_2 x_3 x_4 ^ 2 / D (s5 θ x x_1 x_2 x_3 x_4) else 0 else 0
  rw [← e1, show (20 : ℝ) = 10 * 2 by norm_num, mul_assoc] at num
  --> num : 10 * (2 * …) ≤ S5 M fun a b c d e => if … then … else 0
  simp only [O] at e2
  rw [e2] at num
  --> num : (10 * S5 M fun a b c d e => ((3 * if s5 m c d e a b % 14 = 2 ∧ ¬s5 w c d e a b < B then Y 0 c d e a b ^ 2 / D (s5 θ c d e a b) else 0) + 6 * if s5 m e b c a d % 14 = 2 ∧ ¬s5 w e b c a d < B then Y 1 e b c a d ^ 2 / D (s5 θ e b c a d) else 0) + if … then Y 2 a b c d e ^ 2 / D (s5 θ a b c d e) else 0) ≤ …
  have key : ∀ {a b c d z : ℝ}, a ≤ b → c = d → x ^ 2 * (b - a) + 2 * x * (c - d) ≤ z → 0 ≤ z := by
    rintro a b c d z h rfl k; /-> a b c z : ℝ;  h : a ≤ b;  k : x ^ 2 * (b - a) + 2 * x * (c - c) ≤ z -/ linarith [mul_nonneg (sq_nonneg x) (sub_nonneg.2 h)]
  refine key num e4 ?_
  simp only [S5_mul, S5_sub, S5_add]
  refine S5_le fun a _ b _ c _ d _ e _ => ?_
  --> a : ℕ;  x✝⁴ : a < M;  b : ℕ;  x✝³ : b < M;  c : ℕ;  x✝² : c < M;  d : ℕ;  x✝¹ : d < M;  e : ℕ
  --> x✝ : e < M  ⊢ (long)
  have p0 : ∀ w, s5 w c d e a b = s5 w a b c d e := fun w => by unfold s5; omega
  have p1 : ∀ w, s5 w e b c a d = s5 w a b c d e := fun w => by unfold s5; omega
  simp only [p0, p1]
  have hd := hD (s5 θ a b c d e)
  --> hd : 0 < D (s5 θ a b c d e)  ⊢ (long)
  generalize D (s5 θ a b c d e) = δ at hd
  --> δ : ℝ;  hd : 0 < δ  ⊢ (long)
  clear e1 e2 e3 e4 num key sw
  have am : ∀ y, 0 ≤ δ * u a b c d e ^ 2 + 2 * x * u a b c d e * y + x ^ 2 * (y ^ 2 / δ) := fun y =>
    (div_nonneg (sq_nonneg (δ * u a b c d e + x * y)) hd.le).trans_eq (by field_simp; /-> y : ℝ  ⊢ (δ * u a b c d e + x * y) ^ 2 = δ * u a b c d e * (δ * u a b c d e + x * y * 2) + x ^ 2 * y ^ 2 -/ ring)
  by_cases l : s5 m a b c d e % 14 = 2
  --> l : s5 m a b c d e % 14 = 2  ⊢ (long)
  · by_cases i : s5 w a b c d e < B <;> simp only [l, i, and_true, and_false, not_true, not_false_iff, if_true, if_false]
    --> i : s5 w a b c d e < B
    --> ⊢ x ^ 2 * (ψ a b c d e * rr Y a b c d e - rr Y a b c d e ^ 2 / δ - 10 * (3 * 0 + 6 * 0 + 0)) + 2 * x * (1 * u a b c d e * rh Y a b c d e - 1 * u a b c d e * rr Y a b c d e) ≤ x ^ 2 * (ψ a b c d e * rr Y a b c d e) + 2 * x * (u a b c d e * rh Y a b c d e) + δ * u a b c d e ^ 2
    · linarith [am (rr Y a b c d e)]
    --> i : ¬s5 w a b c d e < B
    --> ⊢ x ^ 2 * (0 - 10 * (3 * (Y 0 c d e a b ^ 2 / δ) + 6 * (Y 1 e b c a d ^ 2 / δ) + Y 2 a b c d e ^ 2 / δ)) + 2 * x * (0 * u a b c d e * rh Y a b c d e - 0 * u a b c d e * rr Y a b c d e) ≤ x ^ 2 * (ψ a b c d e * rr Y a b c d e) + 2 * x * (u a b c d e * rh Y a b c d e) + δ * u a b c d e ^ 2
    · rw [show ψ a b c d e = 0 from not_not.1 fun n => i (sp _ _ _ _ _ n).2, rh]
      --> ⊢ … + 2 * x * (0 * u a b c d e * (3 * Y 0 c d e a b + 6 * Y 1 e b c a d + Y 2 a b c d e) - 0 * u a b c d e * rr Y a b c d e) ≤ x ^ 2 * (0 * rr Y a b c d e) + 2 * x * (u a b c d e * (3 * Y 0 c d e a b + 6 * Y 1 e b c a d + Y 2 a b c d e)) + δ * u a b c d e ^ 2
      linear_combination (3 * am (10 * Y 0 c d e a b) + 6 * am (10 * Y 1 e b c a d) + am (10 * Y 2 a b c d e)) / 10
  --> l : ¬s5 m a b c d e % 14 = 2  ⊢ (long)
  · have : rr Y a b c d e = 0 := by unfold rr; repeat rw [sY _ _ _ _ _ _ (by unfold s5 at l ⊢; omega)]
                                    --> ⊢ 0 - 0 + 0 + 0 - 0 + 0 - 0 + 0 - 0 + 0 = 0
                                    simp
    simp [l, this, rh, sY _ a b c d e l, sY _ c d e a b (by rwa [p0]), sY _ e b c a d (by rwa [p1])]

lemma HH_lin (x y : ℝ) (u v w z : Ten ℝ) :
    HH M K (fun a b c d e => x * u a b c d e + y * v a b c d e + w a b c d e) z = x * HH M K u z + y * HH M K v z + HH M K w z := by
  simp only [HH_rh, S5_mul, S5_add]; /-> ⊢ (S5 M fun a b c d e => (x * u a b c d e + y * v a b c d e + w a b c d e) * rh (YY M K z) a b c d e) = S5 M fun a b c d e => x * (u a b c d e * rh (YY M K z) a b c d e) + y * (v a b c d e * rh (YY M K z) a b c d e) + w a b c d e * rh (YY M K z) a b c d e -/ exact S5_eq fun _ _ _ _ _ => by ring
lemma HH_symm (h : ∀ a b c, ∀ p < M, ∀ q < M, ∀ r < M, ∀ s < M, K a b c r s p q = K a b c p q r s) (u v) : HH M K u v = HH M K v u :=
  SP_eq fun _ _ a _ b _ c _ => by rw [← qR_tr, qR_congr (h a b c)]
def mirr (σ : ℕ → ℕ) (u : Ten ℝ) : Ten ℝ := fun a b c d e => u (σ a) (σ b) (σ c) (σ d) (σ e)
def Invo (M : ℕ) (σ : ℕ → ℕ) : Prop := ∀ p < M, σ p < M ∧ σ (σ p) = p
lemma Invo.sum {σ} (h : Invo M σ) {R} [AddCommMonoid R] {f g : ℕ → R} (e : ∀ p < M, f (σ p) = g p) : ∑ p ∈ range M, f p = ∑ p ∈ range M, g p := by
  symm; /-> ⊢ ∑ p ∈ range M, g p = ∑ p ∈ range M, f p -/ refine sum_nbij' σ σ ?_ ?_ ?_ ?_ ?_ <;> intro p hp <;> rw [mem_range] at hp <;> simp [h p hp, e p hp]
lemma HH_mirr {σ} (h : Invo M σ) (k : ∀ a < M, ∀ b < M, ∀ c < M, ∀ p < M, ∀ q < M, ∀ r < M, ∀ s < M,
    K (σ a) (σ b) (σ c) (σ p) (σ q) (σ r) (σ s) = K a b c p q r s) (u v) : HH M K u (mirr σ v) = HH M K (mirr σ u) v := by
  unfold HH SP qR
  refine sum_congr rfl fun t _ => congrArg _ (h.sum fun a ha => h.sum fun b hb => h.sum fun c hc => h.sum fun p hp => h.sum fun q hq =>
    congrArg₂ _ rfl (h.sum fun r hr => h.sum fun s hs => ?_))
  --> t : ℕ;  x✝ : t ∈ range 3;  a : ℕ;  ha : a < M;  b : ℕ;  hb : b < M;  c : ℕ;  hc : c < M;  p : ℕ
  --> hp : p < M;  q : ℕ;  hq : q < M;  r : ℕ;  hr : r < M;  s : ℕ;  hs : s < M
  --> ⊢ K (σ a) (σ b) (σ c) (σ p) (σ q) (σ r) (σ s) * sl (mirr σ v) t (σ a) (σ b) (σ c) (σ r) (σ s) = K a b c p q r s * sl v t a b c r s
  simp only [sl, mirr, k a ha b hb c hc p hp q hq r hr s hs, h a ha, h b hb, h c hc, h r hr, h s hs]

def Tot (N M : ℕ) (K : K7) (h : ℕ → ℕ → ℝ) (k : ℝ) (u : Ten ℝ) : ℝ :=
  SP N fun t a b c => qR M (K a b c) (sl u t a b c) (sl u t a b c) + Rest N M h k (sl u t a b c)
lemma Tot_eq (le : M ≤ N) (h k) {u v : Ten ℝ} (e : ∀ a b c d e, ¬(a < M ∧ b < M ∧ c < M ∧ d < M ∧ e < M) → u a b c d e = v a b c d e) :
    Tot N M K h k u + HH M K v v = Tot N M K h k v + HH M K u u := by
  have c : ∀ f, SP M f = SP N fun t a b c => if a < M ∧ b < M ∧ c < M then f t a b c else 0 := fun f => by
    --> f : ℕ → ℕ → ℕ → ℕ → ℝ  ⊢ SP M f = SP N fun t a b c => if a < M ∧ b < M ∧ c < M then f t a b c else 0
    simp only [SP, ite_and, sum_ite_irrel, sum_const_zero, sum_lt le]
  have e' : ∀ t a b c p q, ¬(a < M ∧ b < M ∧ c < M ∧ p < M ∧ q < M) → sl u t a b c p q = sl v t a b c p q := fun t a b c p q n => by
    --> t a b c p q : ℕ;  n : ¬(a < M ∧ b < M ∧ c < M ∧ p < M ∧ q < M)  ⊢ sl u t a b c p q = sl v t a b c p q
    unfold sl; /-> ⊢ (if t = 0 then u p q a b c else if t = 1 then u p b c q a else u a b c p q) = if t = 0 then v p q a b c else if t = 1 then v p b c q a else v a b c p q -/ split_ifs <;> exact e _ _ _ _ _ (by omega)
  rw [Tot, Tot, HH, HH, c, c, SP_add, SP_add]
  --> ⊢ (SP N fun t a b c => qR M (K a b c) (sl u t a b c) (sl u t a b c) + Rest N M h k (sl u t a b c) + if a < M ∧ b < M ∧ c < M then qR M (K a b c) (sl v t a b c) (sl v t a b c) else 0) = SP N fun t a b c => qR M (K a b c) (sl v t a b c) (sl v t a b c) + Rest N M h k (sl v t a b c) + if a < M ∧ b < M ∧ c < M then qR M (K a b c) (sl u t a b c) (sl u t a b c) else 0
  refine SP_eq fun t _ a _ b _ c _ => ?_
  --> t : ℕ;  x✝³ : t < 3;  a : ℕ;  x✝² : a < N;  b : ℕ;  x✝¹ : b < N;  c : ℕ;  x✝ : c < N
  --> ⊢ (qR M (K a b c) (sl u t a b c) (sl u t a b c) + Rest N M h k (sl u t a b c) + if a < M ∧ b < M ∧ c < M then qR M (K a b c) (sl v t a b c) (sl v t a b c) else 0) = qR M (K a b c) (sl v t a b c) (sl v t a b c) + Rest N M h k (sl v t a b c) + if a < M ∧ b < M ∧ c < M then qR M (K a b c) (sl u t a b c) (sl u t a b c) else 0
  split_ifs with i
  --> i : a < M ∧ b < M ∧ c < M
  --> ⊢ qR M (K a b c) (sl u t a b c) (sl u t a b c) + Rest N M h k (sl u t a b c) + qR M (K a b c) (sl v t a b c) (sl v t a b c) = qR M (K a b c) (sl v t a b c) (sl v t a b c) + Rest N M h k (sl v t a b c) + qR M (K a b c) (sl u t a b c) (sl u t a b c)
  · have : Rest N M h k (sl u t a b c) = Rest N M h k (sl v t a b c) := sum_congr rfl fun q hq => by
      --> q : ℕ;  hq : q ∈ Ico M N
      --> ⊢ (q1 M (fun p q => h p q / 4 + k * dl p q) fun x => sl u t a b c x q) + q1 M (fun p q => h p q / 4 + k * dl p q) (sl u t a b c q) + ∑ p ∈ Ico M N, k * sl u t a b c q p ^ 2 = (q1 M (fun p q => h p q / 4 + k * dl p q) fun x => sl v t a b c x q) + q1 M (fun p q => h p q / 4 + k * dl p q) (sl v t a b c q) + ∑ p ∈ Ico M N, k * sl v t a b c q p ^ 2
      rw [mem_Ico] at hq
      --> hq : M ≤ q ∧ q < N
      rw [show sl u t a b c q = sl v t a b c q from funext fun p => e' _ _ _ _ _ _ (by omega)]
      --> ⊢ … + … + … = (q1 M (fun p q => h p q / 4 + k * dl p q) fun x => sl v t a b c x q) + q1 M (fun p q => h p q / 4 + k * dl p q) (sl v t a b c q) + ∑ p ∈ Ico M N, k * sl v t a b c q p ^ 2
      simp only [fun p => e' t a b c p q (by omega)]
    rw [this]; /-> ⊢ … + Rest N M h k (sl v t a b c) + … = … -/ ring
  --> i : ¬(a < M ∧ b < M ∧ c < M)
  --> ⊢ qR M (K a b c) (sl u t a b c) (sl u t a b c) + Rest N M h k (sl u t a b c) + 0 = qR M (K a b c) (sl v t a b c) (sl v t a b c) + Rest N M h k (sl v t a b c) + 0
  · rw [show sl u t a b c = sl v t a b c from funext₂ fun p q => e' _ _ _ _ _ _ (by omega)]

end H7
end
end PartT2

section PartO0
open Finset
noncomputable section
namespace H7
section
variable {ι κ : Type} {s : Finset ι} {t : Finset κ} {A A' : ι → ι → ℝ} {B : κ → κ → ℝ}
def qf (s : Finset ι) (A : ι → ι → ℝ) (v : ι → ℝ) : ℝ := ∑ i ∈ s, ∑ j ∈ s, v i * A i j * v j
def P0 (s : Finset ι) (A : ι → ι → ℝ) : Prop := ∀ v, 0 ≤ qf s A v
def P1 (s : Finset ι) (A : ι → ι → ℝ) : Prop := P0 s A ∧ ∀ i j, A j i = A i j
lemma qf_add (v) : qf s (fun i j => A i j + A' i j) v = qf s A v + qf s A' v := by simp only [qf, mul_add, add_mul, sum_add_distrib]
lemma qf_mul (c : ℝ) (v) : qf s (fun i j => c * A i j) v = c * qf s A v := by simp only [qf, mul_sum]; sr
lemma qf_congr (h : ∀ i ∈ s, ∀ j ∈ s, A i j = A' i j) (v) : qf s A v = qf s A' v := sum_congr rfl fun i a => sum_congr rfl fun j b => by rw [h i a j b]
lemma qf_gram (t : Finset κ) (g : κ → ι → ℝ) (v) : qf s (fun i j => ∑ k ∈ t, g k i * g k j) v = ∑ k ∈ t, (∑ i ∈ s, g k i * v i) ^ 2 := by
  simp only [sq, sum_mul_sum]; simp only [qf, mul_sum, sum_mul]; rw [sum_comm_cycle]; /-> ⊢ ∑ z ∈ t, ∑ x ∈ s, ∑ y ∈ s, v x * (g z x * g z y) * v y = ∑ x ∈ t, ∑ i ∈ s, ∑ j ∈ s, g x i * v i * (g x j * v j) -/ sr
lemma qf_conj (E : ι → κ → ℝ) (v) : qf s (fun i j => ∑ a ∈ t, ∑ b ∈ t, E i a * B a b * E j b) v = qf t B fun a => ∑ i ∈ s, E i a * v i := by
  unfold qf; conv_rhs => simp only [sum_mul]
  --> ⊢ ∑ i ∈ s, ∑ j ∈ s, v i * … i j * v j = ∑ x ∈ t, ∑ x_1 ∈ t, ∑ i ∈ s, E i x * v i * B x x_1 * ∑ i ∈ s, E i x_1 * v i
  simp only [mul_sum, sum_mul, sum_comm (s := s) (t := t)]; /-> ⊢ ∑ x ∈ t, ∑ y ∈ t, ∑ x_1 ∈ s, ∑ x_2 ∈ s, v x_1 * (E x_1 x * B x y * E x_2 y) * v x_2 = ∑ x ∈ t, ∑ x_1 ∈ t, ∑ x_2 ∈ s, ∑ i ∈ s, E x_2 x * v x_2 * B x x_1 * (E i x_1 * v i) -/ sr
lemma P0.add (a : P0 s A) (b : P0 s A') : P0 s fun i j => A i j + A' i j := fun v => by rw [qf_add]; exact add_nonneg (a v) (b v)
lemma P0.mul (a : P0 s A) {c : ℝ} (h : 0 ≤ c) : P0 s fun i j => c * A i j := fun v => by rw [qf_mul]; exact mul_nonneg h (a v)
lemma P1.add (a : P1 s A) (b : P1 s A') : P1 s fun i j => A i j + A' i j := ⟨a.1.add b.1, fun i j => by simp only [a.2 i j, b.2 i j]⟩
lemma P1.kron (a : P1 s A) (b : P1 t B) : P1 (s ×ˢ t) fun i j => A i.1 j.1 * B i.2 j.2 := by
  have k : ∀ {ι : Type} {s : Finset ι} {A}, P1 s A → Matrix.PosSemidef (Matrix.of fun i j : s => A i j) := fun {ι s A} h => by
    --> s✝ : Finset ι✝;  A✝ : ι✝ → ι✝ → ℝ;  a : P1 s✝ A✝;  h : P1 s A
    --> ⊢ (Matrix.of fun i j => A ↑i ↑j).PosSemidef
    classical
    refine .of_dotProduct_mulVec_nonneg (by ext i j; exact h.2 _ _) fun x => (h.1 fun i => if m : i ∈ s then x ⟨i, m⟩ else 0).trans_eq ?_
    --> x : ↥s → ℝ
    --> ⊢ (qf s A fun i => if m : i ∈ s then x ⟨i, m⟩ else 0) = star x ⬝ᵥ (Matrix.of fun i j => A ↑i ↑j).mulVec x
    simp only [qf, ← sum_coe_sort s]; /-> ⊢ (∑ i, ∑ i_1, (if m : ↑i ∈ s then x ⟨↑i, m⟩ else 0) * A ↑i ↑i_1 * if m : ↑i_1 ∈ s then x ⟨↑i_1, m⟩ else 0) = … -/ simp [dotProduct, Matrix.mulVec, mul_sum, mul_assoc]
  refine ⟨fun v => (((k a).kronecker (k b)).dotProduct_mulVec_nonneg fun i => v (i.1, i.2)).trans_eq ?_, fun i j => by simp only [a.2 i.1 j.1, b.2 i.2 j.2]⟩
  --> v : ι × κ → ℝ
  --> ⊢ ((star fun i => v (↑i.1, ↑i.2)) ⬝ᵥ (Matrix.kroneckerMap (fun x1 x2 => x1 * x2) (Matrix.of fun i j => A ↑i ↑j) (Matrix.of fun i j => B ↑i ↑j)).mulVec fun i => v (↑i.1, ↑i.2)) = qf (s ×ˢ t) (fun i j => A i.1 j.1 * B i.2 j.2) v
  simp only [qf, sum_product]; simp only [← sum_coe_sort s, ← sum_coe_sort t]
  --> ⊢ … = ∑ i, ∑ i_1, ∑ i_2, ∑ i_3, v (↑i, ↑i_1) * (A ↑i ↑i_2 * B ↑i_1 ↑i_3) * v (↑i_2, ↑i_3)
  simp [dotProduct, Matrix.mulVec, mul_sum, mul_assoc, Fintype.sum_prod_type]
end
abbrev J3' := ℕ × ℕ × ℕ
def bx (a b c : ℕ) : Finset J3' := range a ×ˢ range b ×ˢ range c
def k3 (A B C : ℕ → ℕ → ℝ) (i j : J3') : ℝ := A i.1 j.1 * (B i.2.1 j.2.1 * C i.2.2 j.2.2)
lemma P3 {n A B C} (a : P1 (range n) A) (b : P1 (range n) B) (c : P1 (range n) C) : P0 (bx n n n) (k3 A B C) := (a.kron (b.kron c)).1
lemma bx_sum (a b c) (f g h : ℕ → ℝ) : (∑ i ∈ range a, f i) * ((∑ i ∈ range b, g i) * ∑ i ∈ range c, h i) = ∑ i ∈ bx a b c, f i.1 * (g i.2.1 * h i.2.2) := by
  simp only [bx, sum_product, ← mul_sum, ← sum_mul]
lemma P1_diag {n} {w : ℕ → ℝ} (h : ∀ i < n, 0 ≤ w i) : P1 (range n) fun i j => dl i j * w i :=
  ⟨fun v => sum_nonneg fun i a => sum_nonneg fun j _ => by
    --> ⊢ 0 ≤ v i * (fun i j => dl i j * w i) i j * v j
    by_cases e : i = j <;> simp [dl, e]
    --> e : i = j  ⊢ 0 ≤ v j * w j * v j
    subst e; nlinarith [mul_nonneg (h i (mem_range.1 a)) (sq_nonneg (v i))], fun i j => by by_cases e : i = j <;> simp [dl, e, eq_comm (a := j)]⟩
lemma k3_dl (i j) : k3 dl dl dl i j = if i = j then 1 else 0 := by simp only [k3, dl, Prod.ext_iff, ite_zero_mul_ite_zero, mul_one]
lemma qf_diag (s) (w v : J3' → ℝ) : qf s (fun i j => k3 dl dl dl i j * w i) v = ∑ i ∈ s, w i * v i ^ 2 := sum_congr rfl fun i h => by simp [k3_dl, h]; /-> ⊢ v i * w i * v i = w i * v i ^ 2 -/ ring
def lp' (n i j : ℕ) : ℝ := ∑ k ∈ range (n - 1), (dl (k + 1) i - dl k i) * (dl (k + 1) j - dl k j)
def bxk (n : ℕ) : Fin 3 → Finset J3' := ![bx (n - 1) n n, bx n (n - 1) n, bx n n (n - 1)]
lemma qf_lap (n) (v) (k : Fin 3) : qf (bx n n n) (![k3 (lp' n) dl dl, k3 dl (lp' n) dl, k3 dl dl (lp' n)] k) v =
    ∑ c ∈ bxk n k, (v (c + ![(1, 0, 0), (0, 1, 0), (0, 0, 1)] k) - v c) ^ 2 := by
  refine ((qf_congr (fun i hi j _ => ?_) v).trans (qf_gram (bxk n k) (fun c i => k3 dl dl dl (c + ![(1, 0, 0), (0, 1, 0), (0, 0, 1)] k) i - k3 dl dl dl c i) v)).trans
    (sum_congr rfl fun c hc => ?_)
  --> i : J3';  hi : i ∈ bx n n n;  j : J3';  x✝ : j ∈ bx n n n
  --> ⊢ … k i j = ∑ k_1 ∈ bxk n k, (k3 dl dl dl (k_1 + …) i - k3 dl dl dl k_1 i) * (k3 dl dl dl (k_1 + ![(1, 0, 0), (0, 1, 0), (0, 0, 1)] k) j - k3 dl dl dl k_1 j)
  · have e : ∀ i < n, ∀ j, dl i j = ∑ k ∈ range n, dl k i * dl k j := fun i h j => by
      --> hi : i✝ ∈ bx n n n;  x✝ : j✝ ∈ bx n n n;  i : ℕ;  h : i < n;  j : ℕ
      --> ⊢ dl i j = ∑ k ∈ range n, dl k i * dl k j
      rw [sum_eq_single_of_mem i (mem_range.2 h) fun k _ e => by simp [dl, e]]; /-> ⊢ dl i j = dl i i * dl i j -/ simp [dl]
    simp only [bx, mem_product, mem_range] at hi
    --> hi : i.1 < n ∧ i.2.1 < n ∧ i.2.2 < n
    fin_cases k <;> simp only [bxk, Fin.zero_eta, Fin.mk_one, Fin.reduceFinMk, Matrix.cons_val] <;>
      (conv_lhs => simp only [k3, lp', e _ hi.1, e _ hi.2.1, e _ hi.2.2, bx_sum]) <;> sc <;> simp only [k3, Prod.fst_add, Prod.snd_add, add_zero] <;> ring
  --> c : J3';  hc : c ∈ bxk n k
  --> ⊢ (∑ i ∈ bx n n n, (k3 dl dl dl … i - k3 dl dl dl c i) * v i) ^ 2 = (v (c + ![(1, 0, 0), (0, 1, 0), (0, 0, 1)] k) - v c) ^ 2
  · have : c ∈ bx n n n ∧ c + ![(1, 0, 0), (0, 1, 0), (0, 0, 1)] k ∈ bx n n n := by fin_cases k <;> simp [bxk, bx] at hc ⊢ <;> omega
    simp only [k3_dl, sub_mul, sum_sub_distrib, ite_mul, one_mul, zero_mul, sum_ite_eq, this, if_true]
end H7
end
end PartO0

section PartA1
open MeasureTheory Real
noncomputable section
namespace H7

def gs (a : ℝ) (A x : Space) : ℝ := exp (-(a * ‖x - A‖ ^ 2))
def vol (a : ℝ) : ℝ := π / a * √(π / a)
def mid (a : ℝ) (A : Space) (b : ℝ) (B : Space) : Space := (a + b)⁻¹ • (a • A + b • B)
def kk (a : ℝ) (A : Space) (b : ℝ) (B : Space) : ℝ := exp (-(a * b / (a + b) * ‖A - B‖ ^ 2))

lemma nsq (x : Space) : ‖x‖ ^ 2 = x 0 ^ 2 + x 1 ^ 2 + x 2 ^ 2 := by
  simp [EuclideanSpace.norm_sq_eq, Fin.sum_univ_three]

lemma gs_pos (a A x) : 0 < gs a A x := exp_pos _
lemma vol_pos {a} (h : 0 < a) : 0 < vol a := by unfold vol; positivity
@[fun_prop] lemma gs_cont (a A) : Continuous (gs a A) := by unfold gs; fun_prop

lemma gs_mul {a b : ℝ} (h : 0 < a + b) (A B x : Space) :
    gs a A x * gs b B x = kk a A b B * gs (a + b) (mid a A b B) x := by
  simp only [gs, kk, ← exp_add, nsq, mid]
  congr 1
  simp
  field_simp
  ring

def g1 (a : ℝ) (n : ℕ) (t : ℝ) : ℝ := t ^ n * exp (-a * t ^ 2)
lemma g1_int {a} (h : 0 < a) (n) : Integrable (g1 a n) := by
  have := integrable_rpow_mul_exp_neg_mul_sq h (s := n) (by linarith [n.cast_nonneg (α := ℝ)])
  simp only [rpow_natCast] at this; exact this
lemma g1_0 (a) : ∫ t, g1 a 0 t = √(π / a) := by
  simp only [g1, pow_zero, one_mul, integral_gaussian]
lemma g1_1 (a) : ∫ t, g1 a 1 t = 0 := by
  have := integral_neg_eq_self (g1 a 1) volume
  --> this : ∫ (x : ℝ), g1 a 1 (-x) = ∫ (x : ℝ), g1 a 1 x
  simp only [show ∀ t, g1 a 1 (-t) = - g1 a 1 t by simp [g1], integral_neg] at this
  --> this : -∫ (a_1 : ℝ), g1 a 1 a_1 = ∫ (a_1 : ℝ), g1 a 1 a_1
  linarith
lemma g1_2 {a} (h : 0 < a) : ∫ t, g1 a 2 t = √(π / a) / (2 * a) := by
  have := integral_eq_zero_of_hasDerivAt_of_integrable (f := g1 a 1)
    (f' := fun t => g1 a 0 t - 2 * a * g1 a 2 t) (fun t => by
      --> t : ℝ  ⊢ HasDerivAt (g1 a 1) (g1 a 0 t - 2 * a * g1 a 2 t) t
      refine ((hasDerivAt_pow 1 t).fun_mul ((hasDerivAt_pow 2 t).const_mul (-a)).exp).congr_deriv ?_
      --> ⊢ ↑1 * t ^ (1 - 1) * rexp (-a * t ^ 2) + t ^ 1 * (rexp (-a * t ^ 2) * (-a * (↑2 * t ^ (2 - 1)))) = g1 a 0 t - 2 * a * g1 a 2 t
      simp [g1]; ring) ((g1_int h 0).sub ((g1_int h 2).const_mul _)) (g1_int h 1)
  --> this : ∫ (x : ℝ), g1 a 0 x - 2 * a * g1 a 2 x = 0
  rw [integral_sub (g1_int h 0) ((g1_int h 2).const_mul _), integral_const_mul, g1_0] at this
  --> this : √(π / a) - 2 * a * ∫ (a_1 : ℝ), g1 a 2 a_1 = 0
  field_simp; /-> ⊢ (∫ (t : ℝ), g1 a 2 t) * a * 2 = √(π / a) -/ linarith

/-- `f` is integrable with integral `v`. -/
def HI {X} [MeasureSpace X] (f : X → ℝ) (v : ℝ) : Prop := Integrable f ∧ ∫ x, f x = v
section
variable {X} [MeasureSpace X] {f g : X → ℝ} {u v : ℝ}
lemma HI.add (h : HI f u) (k : HI g v) : HI (fun x => f x + g x) (u + v) :=
  ⟨h.1.add k.1, by rw [integral_add h.1 k.1, h.2, k.2]⟩
lemma HI.mul (h : HI f u) (c) : HI (fun x => c * f x) (c * u) :=
  ⟨h.1.const_mul c, by rw [integral_const_mul, h.2]⟩
lemma HI.congr (h : HI f u) (e : ∀ x, g x = f x) (e' : v = u) : HI g v := by
  rwa [funext e, e']
end
lemma HI.shift {f : Space → ℝ} {u} (h : HI f u) (A) : HI (fun x => f (x - A)) u :=
  ⟨h.1.comp_sub_right A, by rw [integral_sub_right_eq_self, h.2]⟩

lemma mom {a} (h : 0 < a) (i j k : ℕ) : HI (fun x : Space => x 0 ^ i * x 1 ^ j * x 2 ^ k * gs a 0 x)
    ((∫ t, g1 a i t) * (∫ t, g1 a j t) * ∫ t, g1 a k t) := by
  have mp := PiLp.volume_preserving_toLp (Fin 3)
  --> mp : MeasurePreserving (WithLp.toLp 2) volume volume
  have em := (MeasurableEquiv.toLp 2 (Fin 3 → ℝ)).measurableEmbedding
  --> em : MeasurableEmbedding ⇑(MeasurableEquiv.toLp 2 (Fin 3 → ℝ))
  have : HI (fun x : Space => ∏ d, g1 a (![i, j, k] d) (x d)) (∏ d, ∫ t, g1 a (![i, j, k] d) t) := by
    constructor
    --> ⊢ Integrable (fun x => ∏ d, g1 a (![i, j, k] d) (x.ofLp d)) volume
    · rw [← mp.integrable_comp_emb em]
      --> ⊢ Integrable ((fun x => ∏ d, g1 a (![i, j, k] d) (x.ofLp d)) ∘ WithLp.toLp 2) volume
      exact Integrable.fintype_prod (fun d => g1_int h _)
    --> ⊢ ∫ (x : Space), (fun x => ∏ d, g1 a (![i, j, k] d) (x.ofLp d)) x = ∏ d, ∫ (t : ℝ), g1 a (![i, j, k] d) t
    · rw [← mp.integral_comp em]
      --> ⊢ ∫ (x : Fin 3 → ℝ), ∏ d, g1 a (![i, j, k] d) ((WithLp.toLp 2 x).ofLp d) ∂volume = …
      exact integral_fintype_prod_volume_eq_prod (fun d => g1 a (![i, j, k] d))
  refine this.congr (fun x => ?_) (by simp [Fin.prod_univ_three])
  --> x : Space
  --> ⊢ x.ofLp 0 ^ i * x.ofLp 1 ^ j * x.ofLp 2 ^ k * gs a 0 x = ∏ d, g1 a (![i, j, k] d) (x.ofLp d)
  simp [Fin.prod_univ_three, gs, nsq, g1, mul_add, exp_add]; /-> ⊢ … * (rexp (-(a * x.ofLp 2 ^ 2)) * (rexp (-(a * x.ofLp 1 ^ 2)) * rexp (-(a * x.ofLp 0 ^ 2)))) = x.ofLp 0 ^ i * rexp (-(a * x.ofLp 0 ^ 2)) * (x.ofLp 1 ^ j * rexp (-(a * x.ofLp 1 ^ 2))) * (x.ofLp 2 ^ k * rexp (-(a * x.ofLp 2 ^ 2))) -/ ring

lemma gs_HI {a} (h : 0 < a) (A) : HI (gs a A) (vol a) :=
  ((mom h 0 0 0).shift A).congr (by simp [gs]) (by rw [g1_0, mul_self_sqrt (by positivity)]; rfl)

lemma gs_quad {a} (h : 0 < a) (P A B : Space) :
    HI (fun x => gs a P x * ∑ d, (x d - A d) * (x d - B d))
      (vol a * (3 / (2 * a) + ∑ d, (P d - A d) * (P d - B d))) := by
  refine (((((mom h 2 0 0).add (mom h 0 2 0)).add (mom h 0 0 2)).add
    (((((mom h 1 0 0).mul (2 * P 0 - A 0 - B 0)).add ((mom h 0 1 0).mul (2 * P 1 - A 1 - B 1))).add
    ((mom h 0 0 1).mul (2 * P 2 - A 2 - B 2))).add
    ((mom h 0 0 0).mul (∑ d, (P d - A d) * (P d - B d))))).shift P).congr (fun x => ?_) ?_
  --> x : Space  ⊢ (long)
  · simp [gs, Fin.sum_univ_three]; ring
  · rw [g1_0, g1_1, g1_2 h, show vol a = √(π / a) * √(π / a) * √(π / a) by
      rw [mul_self_sqrt (by positivity)]; rfl]
    ring

def F0 (x : ℝ) : ℝ := ∫ t in (0 : ℝ)..1, exp (-x * t ^ 2)
def PV (s d : ℝ) : ℝ := 2 / √(π * s) * F0 (d / s)
def PR (s d : ℝ) : ℝ := ((s + 2 * d) * F0 (d / s) + s * exp (-(d / s))) / √(π * s)

def Sm (K : Space → ℝ) (Φ : ℝ → ℝ → ℝ) : Prop := Measurable K ∧ (∀ x, 0 ≤ K x) ∧
  ∀ a, 0 < a → ∀ A, HI (fun x => gs a A x * K x) (vol a * Φ (1 / a) (‖A‖ ^ 2))

lemma tonelli {X Y} [MeasurableSpace X] [MeasurableSpace Y] {μ : Measure X} {ν : Measure Y}
    [SFinite μ] [SFinite ν] {f : X × Y → ℝ} {g : X → ℝ} (hm : Measurable f)
    (h : ∀ᵐ x ∂μ, (∀ y, 0 ≤ f (x, y)) ∧ Integrable (fun y => f (x, y)) ν ∧ ∫ y, f (x, y) ∂ν = g x)
    (hg : Integrable g μ) : Integrable f (μ.prod ν) ∧ ∫ z, f z ∂μ.prod ν = ∫ x, g x ∂μ := by
  have : Integrable f (μ.prod ν) := by
    rw [integrable_prod_iff hm.aestronglyMeasurable]
    --> ⊢ (∀ᵐ (x : X) ∂μ, Integrable (fun y => f (x, y)) ν) ∧ Integrable (fun x => ∫ (y : Y), ‖f (x, y)‖ ∂ν) μ
    refine ⟨h.mono fun x hx => hx.2.1, hg.congr (h.mono fun x hx => ?_)⟩
    --> x : X
    --> hx : (∀ (y : Y), 0 ≤ f (x, y)) ∧ Integrable (fun y => f (x, y)) ν ∧ ∫ (y : Y), f (x, y) ∂ν = g x
    --> ⊢ g x = (fun x => ∫ (y : Y), ‖f (x, y)‖ ∂ν) x
    simp only [norm_of_nonneg (hx.1 _), hx.2.2]
  exact ⟨this, by rw [integral_prod _ this]; /-> ⊢ ∫ (x : X), ∫ (y : Y), f (x, y) ∂ν ∂μ = ∫ (x : X), g x ∂μ -/ exact integral_congr_ae (h.mono fun x hx => hx.2.2)⟩

lemma inv_rep {a r : ℝ} (ha : 0 < a) (hr : 0 < r) :
    ∫ u in Set.Ioo (0 : ℝ) 1, 1 / √(1 - u ^ 2) ^ 3 * exp (-(a * u ^ 2 / (1 - u ^ 2) * r ^ 2))
      = √(π / a) / 2 / r := by
  have hp : ∀ u ∈ Set.Ioo (0 : ℝ) 1, 0 < 1 - u ^ 2 := fun u hu => by nlinarith [hu.1, hu.2]
  have im : (fun u => u / √(1 - u ^ 2)) '' Set.Ioo 0 1 = Set.Ioi 0 := by
    ext t; constructor
    --> t : ℝ  ⊢ t ∈ (fun u => u / √(1 - u ^ 2)) '' Set.Ioo 0 1 → t ∈ Set.Ioi 0
    · rintro ⟨u, hu, rfl⟩; /-> u : ℝ;  hu : u ∈ Set.Ioo 0 1  ⊢ (fun u => u / √(1 - u ^ 2)) u ∈ Set.Ioi 0 -/ exact div_pos hu.1 (sqrt_pos.2 (hp u hu))
    --> t : ℝ  ⊢ t ∈ Set.Ioi 0 → t ∈ (fun u => u / √(1 - u ^ 2)) '' Set.Ioo 0 1
    · intro ht
      --> ht : t ∈ Set.Ioi 0
      refine ⟨sin (arctan t), ⟨sin_arctan_pos.2 ht, ?_⟩, ?_⟩
      --> ⊢ sin (arctan t) < 1
      · nlinarith [sin_sq_add_cos_sq (arctan t), cos_arctan_pos t]
      --> ⊢ (fun u => u / √(1 - u ^ 2)) (sin (arctan t)) = t
      · simp only [← cos_sq', sqrt_sq (cos_arctan_pos t).le, ← tan_eq_sin_div_cos, tan_arctan]
  have := integral_image_eq_integral_abs_deriv_smul (f := fun u => u / √(1 - u ^ 2))
    (f' := fun u => 1 / √(1 - u ^ 2) ^ 3) (s := Set.Ioo 0 1) measurableSet_Ioo (fun u hu => by
      --> u : ℝ;  hu : u ∈ Set.Ioo 0 1
      --> ⊢ HasDerivWithinAt (fun u => u / √(1 - u ^ 2)) (1 / √(1 - u ^ 2) ^ 3) (Set.Ioo 0 1) u
      have h := hp u hu
      --> h : 0 < 1 - u ^ 2
      have h2 := sqrt_pos.2 h
      --> h2 : 0 < √(1 - u ^ 2)
      refine (((hasDerivAt_id' u).fun_div (((hasDerivAt_pow 2 u).const_sub 1).sqrt h.ne') h2.ne').congr_deriv ?_).hasDerivWithinAt
      --> ⊢ (1 * √(1 - u ^ 2) - u * (-(↑2 * u ^ (2 - 1)) / (2 * √(1 - u ^ 2)))) / √(1 - u ^ 2) ^ 2 = 1 / √(1 - u ^ 2) ^ 3
      field_simp; rw [sq_sqrt h.le]; norm_num; /-> ⊢ (1 - u ^ 2) * 2 + u * 2 * u = 2 -/ ring)
    (StrictMonoOn.injOn fun u hu v hv h => by
      --> u : ℝ;  hu : u ∈ Set.Ioo 0 1;  v : ℝ;  hv : v ∈ Set.Ioo 0 1;  h : u < v
      --> ⊢ u / √(1 - u ^ 2) < v / √(1 - v ^ 2)
      have := sqrt_pos.2 (hp v hv)
      --> this : 0 < √(1 - v ^ 2)
      exact div_lt_div₀ h (sqrt_le_sqrt (by nlinarith [hu.1])) hv.1.le this) (fun t => exp (-(a * r ^ 2) * t ^ 2))
  --> this : ∫ (x : ℝ) in (fun u => u / √(1 - u ^ 2)) '' Set.Ioo 0 1, rexp (-(a * r ^ 2) * x ^ 2) = ∫ (x : ℝ) in Set.Ioo 0 1, |1 / √(1 - x ^ 2) ^ 3| • rexp (-(a * r ^ 2) * (x / √(1 - x ^ 2)) ^ 2)
  rw [im, integral_gaussian_Ioi, ← div_div, sqrt_div' _ (sq_nonneg r), sqrt_sq hr.le, div_right_comm] at this
  --> this : √(π / a) / 2 / r = …
  rw [this]
  --> ⊢ … = ∫ (x : ℝ) in Set.Ioo 0 1, |1 / √(1 - x ^ 2) ^ 3| • rexp (-(a * r ^ 2) * (x / √(1 - x ^ 2)) ^ 2)
  refine setIntegral_congr_fun measurableSet_Ioo fun u hu => ?_
  --> u : ℝ;  hu : u ∈ Set.Ioo 0 1
  --> ⊢ … = |1 / √(1 - u ^ 2) ^ 3| • rexp (-(a * r ^ 2) * (u / √(1 - u ^ 2)) ^ 2)
  simp only [smul_eq_mul]
  --> ⊢ … = |1 / √(1 - u ^ 2) ^ 3| * …
  rw [abs_of_nonneg (by positivity), div_pow, sq_sqrt (hp u hu).le]; congr 2; /-> ⊢ -(a * u ^ 2 / (1 - u ^ 2) * r ^ 2) = -(a * r ^ 2) * (u ^ 2 / (1 - u ^ 2)) -/ ring

lemma coul {a} (ha : 0 < a) (A : Space) (w : Space → ℝ) (hw : Measurable w) (h0 : ∀ x, 0 ≤ w x)
    (m : ℝ → ℝ) (hm : Continuous m)
    (h : ∀ v, 0 < v → HI (fun x => gs (a / v) (v • A) x * w x) (vol (a / v) * m v)) :
    HI (fun x => gs a A x * (w x / ‖x‖))
      (vol a * (2 / √(π / a) * ∫ u in (0 : ℝ)..1, exp (-(‖A‖ ^ 2 * a) * u ^ 2) * m (1 - u ^ 2))) := by
  obtain ⟨h1, h2⟩ := tonelli (μ := volume.restrict (Set.Ioo (0 : ℝ) 1)) (ν := volume)
    (f := fun z : ℝ × Space => (gs a A z.2 * w z.2) * (1 / √(1 - z.1 ^ 2) ^ 3 * exp (-(a * z.1 ^ 2 / (1 - z.1 ^ 2) * ‖z.2‖ ^ 2))))
    (g := fun u => vol a * (exp (-(‖A‖ ^ 2 * a) * u ^ 2) * m (1 - u ^ 2))) (by fun_prop) (by
      filter_upwards [ae_restrict_mem measurableSet_Ioo] with u hu
      --> u : ℝ;  hu : u ∈ Set.Ioo 0 1
      --> ⊢ (∀ (y : Space), 0 ≤ gs a A y * w y * (1 / √(1 - u ^ 2) ^ 3 * rexp (-(a * u ^ 2 / (1 - u ^ 2) * ‖y‖ ^ 2)))) ∧ Integrable (fun y => gs a A y * w y * (1 / √(1 - u ^ 2) ^ 3 * rexp (-(a * u ^ 2 / (1 - u ^ 2) * ‖y‖ ^ 2)))) volume ∧ ∫ (y : Space), gs a A y * w y * (1 / √(1 - u ^ 2) ^ 3 * rexp (-(a * u ^ 2 / (1 - u ^ 2) * ‖y‖ ^ 2))) = vol a * (rexp (-(‖A‖ ^ 2 * a) * u ^ 2) * m (1 - u ^ 2))
      have hp : 0 < 1 - u ^ 2 := by nlinarith [hu.1, hu.2]
      refine ⟨fun y => by have := h0 y; have := gs_pos a A y; positivity, ?_⟩
      --> ⊢ Integrable (fun y => gs a A y * w y * (1 / √(1 - u ^ 2) ^ 3 * rexp (-(a * u ^ 2 / (1 - u ^ 2) * ‖y‖ ^ 2)))) volume ∧ ∫ (y : Space), gs a A y * w y * (1 / √(1 - u ^ 2) ^ 3 * rexp (-(a * u ^ 2 / (1 - u ^ 2) * ‖y‖ ^ 2))) = vol a * (rexp (-(‖A‖ ^ 2 * a) * u ^ 2) * m (1 - u ^ 2))
      refine ((h _ hp).mul (1 / √(1 - u ^ 2) ^ 3 * exp (-(‖A‖ ^ 2 * a) * u ^ 2))).congr (fun x => ?_) ?_
      --> x : Space
      --> ⊢ gs a A x * w x * (1 / √(1 - u ^ 2) ^ 3 * rexp (-(a * u ^ 2 / (1 - u ^ 2) * ‖x‖ ^ 2))) = 1 / √(1 - u ^ 2) ^ 3 * rexp (-(‖A‖ ^ 2 * a) * u ^ 2) * (gs (a / (1 - u ^ 2)) ((1 - u ^ 2) • A) x * w x)
      · have : gs a A x * exp (-(a * u ^ 2 / (1 - u ^ 2) * ‖x‖ ^ 2)) =
            exp (-(‖A‖ ^ 2 * a) * u ^ 2) * gs (a / (1 - u ^ 2)) ((1 - u ^ 2) • A) x := by
          simp only [gs, ← exp_add, nsq]; congr 1; simp; field_simp; /-> ⊢ -(((x.ofLp 0 - A.ofLp 0) ^ 2 + (x.ofLp 1 - A.ofLp 1) ^ 2 + (x.ofLp 2 - A.ofLp 2) ^ 2) * (1 - u ^ 2)) + -(u ^ 2 * (x.ofLp 0 ^ 2 + x.ofLp 1 ^ 2 + x.ofLp 2 ^ 2)) = -(u ^ 2 * (1 - u ^ 2) * (A.ofLp 0 ^ 2 + A.ofLp 1 ^ 2 + A.ofLp 2 ^ 2)) + -((x.ofLp 0 - A.ofLp 0 * (1 - u ^ 2)) ^ 2 + (x.ofLp 1 - A.ofLp 1 * (1 - u ^ 2)) ^ 2 + (x.ofLp 2 - A.ofLp 2 * (1 - u ^ 2)) ^ 2) -/ ring
        linear_combination (w x / √(1 - u ^ 2) ^ 3) * this
      --> ⊢ … = 1 / √(1 - u ^ 2) ^ 3 * rexp (-(‖A‖ ^ 2 * a) * u ^ 2) * (vol (a / (1 - u ^ 2)) * m (1 - u ^ 2))
      · have : vol (a / (1 - u ^ 2)) = vol a * √(1 - u ^ 2) ^ 3 := by
          rw [vol, vol, ← div_mul, sqrt_mul' _ hp.le, pow_succ _ 2, sq_sqrt hp.le]; /-> ⊢ π / a * (1 - u ^ 2) * (√(π / a) * √(1 - u ^ 2)) = π / a * √(π / a) * ((1 - u ^ 2) * √(1 - u ^ 2)) -/ ring
        rw [this]; have := sqrt_pos.2 hp; /-> this : 0 < √(1 - u ^ 2)  ⊢ … = … * (vol a * √(1 - u ^ 2) ^ 3 * m (1 - u ^ 2)) -/ field_simp)
    ((Continuous.integrableOn_Icc (by fun_prop)).mono_set Set.Ioo_subset_Icc_self)
  --> h1 : Integrable (fun z => gs a A z.2 * w z.2 * (1 / √(1 - z.1 ^ 2) ^ 3 * rexp (-(a * z.1 ^ 2 / (1 - z.1 ^ 2) * ‖z.2‖ ^ 2)))) ((volume.restrict (Set.Ioo 0 1)).prod volume)
  --> h2 : ∫ (z : ℝ × Space), gs a A z.2 * w z.2 * (1 / √(1 - z.1 ^ 2) ^ 3 * rexp (-(a * z.1 ^ 2 / (1 - z.1 ^ 2) * ‖z.2‖ ^ 2))) ∂(volume.restrict (Set.Ioo 0 1)).prod volume = ∫ (x : ℝ) in Set.Ioo 0 1, vol a * (rexp (-(‖A‖ ^ 2 * a) * x ^ 2) * m (1 - x ^ 2))
  have h3 := h1.integral_prod_right
  --> h3 : Integrable (fun y => ∫ (x : ℝ) in Set.Ioo 0 1, gs a A (x, y).2 * w (x, y).2 * (1 / √(1 - (x, y).1 ^ 2) ^ 3 * rexp (-(a * (x, y).1 ^ 2 / (1 - (x, y).1 ^ 2) * ‖(x, y).2‖ ^ 2)))) volume
  rw [integral_prod_symm _ h1] at h2
  --> h2 : ∫ (y : Space), ∫ (x : ℝ) in Set.Ioo 0 1, gs a A (x, y).2 * w (x, y).2 * (1 / √(1 - (x, y).1 ^ 2) ^ 3 * rexp (-(a * (x, y).1 ^ 2 / (1 - (x, y).1 ^ 2) * ‖(x, y).2‖ ^ 2))) = …
  simp only [integral_const_mul] at h2 h3
  --> h2 : ∫ (y : Space), gs a A y * w y * ∫ (a_1 : ℝ) in Set.Ioo 0 1, 1 / √(1 - a_1 ^ 2) ^ 3 * rexp (-(a * a_1 ^ 2 / (1 - a_1 ^ 2) * ‖y‖ ^ 2)) = vol a * ∫ (a_1 : ℝ) in Set.Ioo 0 1, rexp (-(‖A‖ ^ 2 * a) * a_1 ^ 2) * m (1 - a_1 ^ 2)
  --> h3 : Integrable (fun y => gs a A y * w y * ∫ (a_1 : ℝ) in Set.Ioo 0 1, 1 / √(1 - a_1 ^ 2) ^ 3 * rexp (-(a * a_1 ^ 2 / (1 - a_1 ^ 2) * ‖y‖ ^ 2))) volume
  have h4 := HI.mul ⟨h3, h2⟩ (2 / √(π / a))
  --> h4 : HI (fun x => 2 / √(π / a) * (gs a A x * w x * ∫ (a_1 : ℝ) in Set.Ioo 0 1, 1 / √(1 - a_1 ^ 2) ^ 3 * rexp (-(a * a_1 ^ 2 / (1 - a_1 ^ 2) * ‖x‖ ^ 2)))) (2 / √(π / a) * (vol a * ∫ (a_1 : ℝ) in Set.Ioo 0 1, rexp (-(‖A‖ ^ 2 * a) * a_1 ^ 2) * m (1 - a_1 ^ 2)))
  have e : (fun x => 2 / √(π / a) * (gs a A x * w x * ∫ u in Set.Ioo (0 : ℝ) 1,
      1 / √(1 - u ^ 2) ^ 3 * exp (-(a * u ^ 2 / (1 - u ^ 2) * ‖x‖ ^ 2)))) =ᵐ[volume] fun x => gs a A x * (w x / ‖x‖) := by
    filter_upwards [Measure.ae_ne volume 0] with x hx
    --> x : Space;  hx : x ≠ 0  ⊢ … = gs a A x * (w x / ‖x‖)
    rw [inv_rep ha (norm_pos_iff.2 hx)]; /-> ⊢ 2 / √(π / a) * (gs a A x * w x * (√(π / a) / 2 / ‖x‖)) = gs a A x * (w x / ‖x‖) -/ field_simp
  refine ⟨h4.1.congr e, ?_⟩
  --> ⊢ ∫ (x : Space), (fun x => gs a A x * (w x / ‖x‖)) x = vol a * …
  rw [← integral_congr_ae e, h4.2, intervalIntegral.integral_of_le zero_le_one, integral_Ioc_eq_integral_Ioo]; /-> ⊢ 2 / √(π / a) * (vol a * ∫ (a_1 : ℝ) in Set.Ioo 0 1, rexp (-(‖A‖ ^ 2 * a) * a_1 ^ 2) * m (1 - a_1 ^ 2)) = vol a * (2 / √(π / a) * ∫ (t : ℝ) in Set.Ioo 0 1, rexp (-(‖A‖ ^ 2 * a) * t ^ 2) * m (1 - t ^ 2) ∂volume) -/ ring

lemma smS : Sm (fun _ => 1) (fun _ _ => 1) :=
  ⟨by fun_prop, by simp, fun a h A => by simpa using gs_HI h A⟩
lemma smV : Sm (fun x => 1 / ‖x‖) PV :=
  ⟨by fun_prop, fun x => by positivity, fun a h A => (coul h A (fun _ => 1) (by fun_prop) (by simp) (fun _ => 1) (by fun_prop)
    (fun v hv => by simpa using gs_HI (div_pos h hv) _)).congr (fun _ => rfl) (by simp [PV, F0, div_eq_mul_inv])⟩
lemma smR : Sm (fun x => ‖x‖) PR := by
  refine ⟨by fun_prop, fun x => by positivity, fun a h A => (coul h A (fun x => ‖x‖ ^ 2) (by fun_prop) (by simp)
    (fun v => 3 * v / (2 * a) + v ^ 2 * ‖A‖ ^ 2) (by fun_prop) (fun v hv => ?_)).congr (fun x => ?_) ?_⟩
  --> a : ℝ;  h : 0 < a;  A : Space;  v : ℝ;  hv : 0 < v
  --> ⊢ HI (fun x => gs (a / v) (v • A) x * ‖x‖ ^ 2) (vol (a / v) * (3 * v / (2 * a) + v ^ 2 * ‖A‖ ^ 2))
  · refine (gs_quad (div_pos h hv) (v • A) 0 0).congr (fun x => ?_) ?_
    --> x : Space
    --> ⊢ gs (a / v) (v • A) x * ‖x‖ ^ 2 = gs (a / v) (v • A) x * ∑ d, (x.ofLp d - WithLp.ofLp 0 d) * (x.ofLp d - WithLp.ofLp 0 d)
    · rw [nsq]; /-> ⊢ gs (a / v) (v • A) x * (x.ofLp 0 ^ 2 + x.ofLp 1 ^ 2 + x.ofLp 2 ^ 2) = … -/ simp [Fin.sum_univ_three, sq]
    --> ⊢ vol (a / v) * (3 * v / (2 * a) + v ^ 2 * ‖A‖ ^ 2) = vol (a / v) * (3 / (2 * (a / v)) + ∑ d, ((v • A).ofLp d - WithLp.ofLp 0 d) * ((v • A).ofLp d - WithLp.ofLp 0 d))
    · congr 1; rw [nsq]; simp [Fin.sum_univ_three]; /-> ⊢ 3 * v / (2 * a) + v ^ 2 * (A.ofLp 0 ^ 2 + A.ofLp 1 ^ 2 + A.ofLp 2 ^ 2) = 3 / (2 * (a / v)) + (v * A.ofLp 0 * (v * A.ofLp 0) + v * A.ofLp 1 * (v * A.ofLp 1) + v * A.ofLp 2 * (v * A.ofLp 2)) -/ field_simp
  --> a : ℝ;  h : 0 < a;  A x : Space  ⊢ gs a A x * (fun x => ‖x‖) x = gs a A x * (‖x‖ ^ 2 / ‖x‖)
  · simp [sq]
  --> a : ℝ;  h : 0 < a;  A : Space
  --> ⊢ vol a * PR (1 / a) (‖A‖ ^ 2) = vol a * (2 / √(π / a) * ∫ (u : ℝ) in 0..1, rexp (-(‖A‖ ^ 2 * a) * u ^ 2) * (3 * (1 - u ^ 2) / (2 * a) + (1 - u ^ 2) ^ 2 * ‖A‖ ^ 2))
  · congr 1
    --> ⊢ PR (1 / a) (‖A‖ ^ 2) = 2 / √(π / a) * …
    generalize ‖A‖ ^ 2 = d
    --> d : ℝ
    --> ⊢ PR (1 / a) d = 2 / √(π / a) * ∫ (u : ℝ) in 0..1, rexp (-(d * a) * u ^ 2) * (3 * (1 - u ^ 2) / (2 * a) + (1 - u ^ 2) ^ 2 * d)
    have := intervalIntegral.integral_eq_sub_of_hasDerivAt (a := 0) (b := 1)
      (f := fun u => (2 * u - u ^ 3) / (2 * a) * exp (-(d * a) * u ^ 2))
      (f' := fun u => exp (-(d * a) * u ^ 2) * (3 * (1 - u ^ 2) / (2 * a) + (1 - u ^ 2) ^ 2 * d) - (1 / (2 * a) + d) * exp (-(d * a) * u ^ 2))
      (fun u _ => by
        --> u : ℝ;  x✝ : u ∈ Set.uIcc 0 1
        --> ⊢ HasDerivAt (fun u => (2 * u - u ^ 3) / (2 * a) * rexp (-(d * a) * u ^ 2)) (… - (1 / (2 * a) + d) * rexp (-(d * a) * u ^ 2)) u
        refine (((((hasDerivAt_id' u).const_mul 2).fun_sub (hasDerivAt_pow 3 u)).div_const (2 * a)).fun_mul
          ((hasDerivAt_pow 2 u).const_mul _).exp).congr_deriv ?_
        --> ⊢ (2 * 1 - ↑3 * u ^ (3 - 1)) / (2 * a) * rexp (-(d * a) * u ^ 2) + (2 * u - u ^ 3) / (2 * a) * (rexp (-(d * a) * u ^ 2) * (-(d * a) * (↑2 * u ^ (2 - 1)))) = … - …
        norm_num; field_simp; ring) (Continuous.intervalIntegrable (by fun_prop) _ _)
    --> this : ∫ (y : ℝ) in 0..1, rexp (-(d * a) * y ^ 2) * (3 * (1 - y ^ 2) / (2 * a) + (1 - y ^ 2) ^ 2 * d) - (1 / (2 * a) + d) * rexp (-(d * a) * y ^ 2) = (2 * 1 - 1 ^ 3) / (2 * a) * rexp (-(d * a) * 1 ^ 2) - (2 * 0 - 0 ^ 3) / (2 * a) * rexp (-(d * a) * 0 ^ 2)
    rw [intervalIntegral.integral_sub (Continuous.intervalIntegrable (by fun_prop) _ _)
      (Continuous.intervalIntegrable (by fun_prop) _ _), intervalIntegral.integral_const_mul, sub_eq_iff_eq_add] at this
    --> this : ∫ (x : ℝ) in 0..1, rexp (-(d * a) * x ^ 2) * (3 * (1 - x ^ 2) / (2 * a) + (1 - x ^ 2) ^ 2 * d) = … + (1 / (2 * a) + d) * ∫ (x : ℝ) in 0..1, rexp (-(d * a) * x ^ 2)
    rw [this, PR, F0, mul_one_div, div_div_eq_mul_div, div_one]
    --> ⊢ (((1 / a + 2 * d) * ∫ (t : ℝ) in 0..1, rexp (-(d * a) * t ^ 2)) + 1 / a * rexp (-(d * a))) / √(π / a) = 2 / √(π / a) * ((2 * 1 - 1 ^ 3) / (2 * a) * rexp (-(d * a) * 1 ^ 2) - (2 * 0 - 0 ^ 3) / (2 * a) * rexp (-(d * a) * 0 ^ 2) + (1 / (2 * a) + d) * ∫ (x : ℝ) in 0..1, rexp (-(d * a) * x ^ 2))
    simp only [one_pow, mul_one]; /-> ⊢ … = 2 / √(π / a) * ((2 - 1) / (2 * a) * rexp (-(d * a)) - … + …) -/ ring

variable {K : Space → ℝ} {Φ : ℝ → ℝ → ℝ} {a b g : ℝ}

lemma Sm.one (h : Sm K Φ) (ha : 0 < a) (A C : Space) :
    HI (fun x => gs a A x * K (x - C)) (vol a * Φ (1 / a) (‖A - C‖ ^ 2)) :=
  ((h.2.2 a ha (A - C)).shift C).congr (by simp [gs]) rfl

lemma Sm.pair (h : Sm K Φ) (hab : 0 < a + b) (A B C : Space) :
    HI (fun x => gs a A x * gs b B x * K (x - C))
      (kk a A b B * (vol (a + b) * Φ (1 / (a + b)) (‖mid a A b B - C‖ ^ 2))) :=
  ((h.one hab _ C).mul _).congr (fun x => by rw [gs_mul hab, mul_assoc]) rfl

lemma vol_mul {c d} (ha : 0 < a) (hc : 0 < c) (h : a * b = c * d) : vol a * vol b = vol c * vol d := by
  have : ∀ a b, 0 < a → vol a * vol b = π * π / (a * b) * √(π * π / (a * b)) := fun a b ha => by
    rw [mul_div_mul_comm, sqrt_mul (by positivity), vol, vol]; ring
  rw [this a b ha, this c d hc, h]

lemma Sm.gem (h : Sm K Φ) (ha : 0 < a) (hb : 0 < b) (hg : 0 ≤ g) (A B : Space) :
    HI (fun z : Space × Space => gs a A z.1 * gs b B z.2 * gs g z.2 z.1 * K (z.1 - z.2))
      (vol (a + b) * (kk (a * b / (a + b)) (A - B) g 0 * (vol (a * b / (a + b) + g) *
        Φ (1 / (a * b / (a + b) + g)) (‖mid (a * b / (a + b)) (A - B) g 0‖ ^ 2)))) := by
  have h1 := (h.pair (a := a * b / (a + b)) (b := g) (by positivity) (A - B) 0 0).mul (vol (a + b))
  --> h1 : HI (fun x => vol (a + b) * (gs (a * b / (a + b)) (A - B) x * gs g 0 x * K (x - 0))) (vol (a + b) * (kk (a * b / (a + b)) (A - B) g 0 * (vol (a * b / (a + b) + g) * Φ (1 / (a * b / (a + b) + g)) (‖mid (a * b / (a + b)) (A - B) g 0 - 0‖ ^ 2))))
  simp only [sub_zero] at h1
  --> h1 : HI (fun x => vol (a + b) * (… * K x)) (vol (a + b) * (kk (a * b / (a + b)) (A - B) g 0 * (vol (a * b / (a + b) + g) * Φ (1 / (a * b / (a + b) + g)) (‖mid (a * b / (a + b)) (A - B) g 0‖ ^ 2))))
  have hm := h.1
  --> hm : Measurable K
  obtain ⟨h2, h3⟩ := tonelli (μ := volume) (ν := volume)
    (f := fun z : Space × Space => gs a A (z.1 + z.2) * gs b B z.2 * gs g 0 z.1 * K z.1) (by fun_prop)
    (Filter.Eventually.of_forall fun u => ⟨fun y => by have := h.2.1 u; unfold gs; /-> u y : Space;  this : 0 ≤ K u  ⊢ 0 ≤ rexp (-(a * ‖(u, y).1 + (u, y).2 - A‖ ^ 2)) * rexp (-(b * ‖(u, y).2 - B‖ ^ 2)) * rexp (-(g * ‖(u, y).1 - 0‖ ^ 2)) * K (u, y).1 -/ positivity,
      ((smS.pair (add_pos ha hb) (A - u) B 0).mul (gs g 0 u * K u)).congr
        (fun y => by simp only [gs, show u + y - A = y - (A - u) by abel]; /-> u y : Space  ⊢ rexp (-(a * ‖y - (A - u)‖ ^ 2)) * rexp (-(b * ‖y - B‖ ^ 2)) * rexp (-(g * ‖u - 0‖ ^ 2)) * K u = rexp (-(g * ‖u - 0‖ ^ 2)) * K u * (rexp (-(a * ‖y - (A - u)‖ ^ 2)) * rexp (-(b * ‖y - B‖ ^ 2)) * 1) -/ ring)
        (by simp only [gs, kk, show A - u - B = -(u - (A - B)) by abel, norm_neg]; ring)⟩) h1.1
  --> h2 : Integrable (fun z => gs a A (z.1 + z.2) * gs b B z.2 * gs g 0 z.1 * K z.1) (volume.prod volume)
  --> h3 : ∫ (z : Space × Space), gs a A (z.1 + z.2) * gs b B z.2 * gs g 0 z.1 * K z.1 ∂volume.prod volume = ∫ (x : Space), vol (a + b) * (gs (a * b / (a + b)) (A - B) x * gs g 0 x * K x)
  have mp := measurePreserving_sub_prod (volume : Measure Space) volume
  --> mp : MeasurePreserving (fun z => (z.1 - z.2, z.2)) (volume.prod volume) (volume.prod volume)
  have h4 := mp.integrable_comp_of_integrable h2
  --> h4 : Integrable ((fun z => gs a A (z.1 + z.2) * gs b B z.2 * gs g 0 z.1 * K z.1) ∘ fun z => (z.1 - z.2, z.2)) (volume.prod volume)
  rw [h1.2, ← mp.map_eq, integral_map mp.measurable.aemeasurable (by rw [mp.map_eq]; exact h2.1)] at h3
  --> h3 : ∫ (x : Space × Space), gs a A ((x.1 - x.2, x.2).1 + (x.1 - x.2, x.2).2) * gs b B (x.1 - x.2, x.2).2 * gs g 0 (x.1 - x.2, x.2).1 * K (x.1 - x.2, x.2).1 ∂volume.prod volume = vol (a + b) * (kk (a * b / (a + b)) (A - B) g 0 * (vol (a * b / (a + b) + g) * Φ (1 / (a * b / (a + b) + g)) (‖mid (a * b / (a + b)) (A - B) g 0‖ ^ 2)))
  exact HI.congr ⟨h4, h3⟩ (by simp [gs]) rfl

lemma Sm.two (h : Sm K Φ) (ha : 0 < a) (hb : 0 < b) (A B : Space) :
    HI (fun z : Space × Space => gs a A z.1 * gs b B z.2 * K (z.1 - z.2))
      (vol a * vol b * Φ (1 / a + 1 / b) (‖A - B‖ ^ 2)) := by
  refine (h.gem ha hb le_rfl A B).congr (by simp [gs]) ?_
  --> ⊢ vol a * vol b * Φ (1 / a + 1 / b) (‖A - B‖ ^ 2) = vol (a + b) * (kk (a * b / (a + b)) (A - B) 0 0 * (vol (a * b / (a + b) + 0) * Φ (1 / (a * b / (a + b) + 0)) (‖mid (a * b / (a + b)) (A - B) 0 0‖ ^ 2)))
  have h0 : a * b / (a + b) ≠ 0 := by positivity
  rw [vol_mul (d := a * b / (a + b)) ha (add_pos ha hb) (by field_simp),
    show 1 / a + 1 / b = 1 / (a * b / (a + b)) by field_simp; /-> ⊢ b + a = a + b -/ ring]
  --> ⊢ vol (a + b) * vol (a * b / (a + b)) * Φ (1 / (a * b / (a + b))) (‖A - B‖ ^ 2) = …
  generalize a * b / (a + b) = m at *
  --> m : ℝ;  h0 : m ≠ 0
  --> ⊢ vol (a + b) * vol m * Φ (1 / m) (‖A - B‖ ^ 2) = vol (a + b) * (kk m (A - B) 0 0 * (vol (m + 0) * Φ (1 / (m + 0)) (‖mid m (A - B) 0 0‖ ^ 2)))
  simp [kk, mid, h0, mul_assoc]

lemma PV_semi {s} (hs : 0 < s) (ha : 0 < a) (l : ℝ) (A D : Space) :
    HI (fun y => gs a A y * PV s (‖l • y + D‖ ^ 2)) (vol a * PV (s + l ^ 2 / a) (‖l • A + D‖ ^ 2)) := by
  by_cases hl : l = 0
  --> hl : l = 0
  · subst hl; /-> ⊢ HI (fun y => gs a A y * PV s (‖0 • y + D‖ ^ 2)) (vol a * PV (s + 0 ^ 2 / a) (‖0 • A + D‖ ^ 2)) -/ exact ((gs_HI ha A).mul (PV s (‖D‖ ^ 2))).congr (by simp [mul_comm]) (by simp [mul_comm])
  --> hl : ¬l = 0
  have hb : 0 < l ^ 2 / s := by positivity
  have sc : ∀ t y, PV t (‖l • y + D‖ ^ 2) = |l|⁻¹ * PV (t / l ^ 2) (‖-l⁻¹ • D - y‖ ^ 2) := fun t y => by
    --> t : ℝ;  y : Space  ⊢ PV t (‖l • y + D‖ ^ 2) = |l|⁻¹ * PV (t / l ^ 2) (‖-l⁻¹ • D - y‖ ^ 2)
    have : l • y + D = -l • (-l⁻¹ • D - y) := by simp [smul_sub, hl]; /-> ⊢ l • y + D = D + l • y -/ abel
    rw [this, norm_smul, mul_pow, norm_eq_abs, sq_abs, neg_sq, PV, PV, ← mul_div_assoc π, sqrt_div' _ (sq_nonneg l),
      sqrt_sq_eq_abs, div_div_eq_mul_div, div_div_eq_mul_div, mul_comm (l ^ 2)]
    --> ⊢ 2 / √(π * t) * F0 (‖-l⁻¹ • D - y‖ ^ 2 * l ^ 2 / t) = |l|⁻¹ * (2 * |l| / √(π * t) * F0 (‖-l⁻¹ • D - y‖ ^ 2 * l ^ 2 / t))
    field_simp
  obtain ⟨h1, h2⟩ := smV.two hb ha (-l⁻¹ • D) A
  --> h1 : Integrable (fun z => gs (l ^ 2 / s) (-l⁻¹ • D) z.1 * gs a A z.2 * (1 / ‖z.1 - z.2‖)) volume
  --> h2 : ∫ (x : Space × Space), (fun z => gs (l ^ 2 / s) (-l⁻¹ • D) z.1 * gs a A z.2 * (1 / ‖z.1 - z.2‖)) x = vol (l ^ 2 / s) * vol a * PV (1 / (l ^ 2 / s) + 1 / a) (‖-l⁻¹ • D - A‖ ^ 2)
  have h3 := h1.integral_prod_right
  --> h3 : Integrable (fun y => ∫ (x : Space), gs (l ^ 2 / s) (-l⁻¹ • D) (x, y).1 * gs a A (x, y).2 * (1 / ‖(x, y).1 - (x, y).2‖)) volume
  rw [Measure.volume_eq_prod, integral_prod_symm _ h1] at h2
  --> h2 : ∫ (y : Space) (x : Space), gs (l ^ 2 / s) (-l⁻¹ • D) (x, y).1 * gs a A (x, y).2 * (1 / ‖(x, y).1 - (x, y).2‖) = …
  simp only [mul_right_comm _ (gs a A _), integral_mul_const, (smV.one hb _ _).2, one_div_div] at h2 h3
  --> h2 : ∫ (y : Space), vol (l ^ 2 / s) * PV (s / l ^ 2) (‖-l⁻¹ • D - y‖ ^ 2) * gs a A y = vol (l ^ 2 / s) * vol a * PV (s / l ^ 2 + 1 / a) (‖-l⁻¹ • D - A‖ ^ 2)
  --> h3 : Integrable (fun y => vol (l ^ 2 / s) * PV (s / l ^ 2) (‖-l⁻¹ • D - y‖ ^ 2) * gs a A y) volume
  have := vol_pos hb
  --> this : 0 < vol (l ^ 2 / s)
  refine (HI.mul ⟨h3, h2⟩ (|l|⁻¹ / vol (l ^ 2 / s))).congr (fun y => ?_) ?_
  --> y : Space
  --> ⊢ gs a A y * PV s (‖l • y + D‖ ^ 2) = |l|⁻¹ / vol (l ^ 2 / s) * (vol (l ^ 2 / s) * PV (s / l ^ 2) (‖-l⁻¹ • D - y‖ ^ 2) * gs a A y)
  · rw [sc]; /-> ⊢ gs a A y * (|l|⁻¹ * PV (s / l ^ 2) (‖-l⁻¹ • D - y‖ ^ 2)) = … -/ field_simp
  --> ⊢ vol a * … = |l|⁻¹ / vol (l ^ 2 / s) * (vol (l ^ 2 / s) * vol a * PV (s / l ^ 2 + 1 / a) (‖-l⁻¹ • D - A‖ ^ 2))
  · rw [sc, show (s + l ^ 2 / a) / l ^ 2 = s / l ^ 2 + 1 / a by field_simp]; /-> ⊢ vol a * (|l|⁻¹ * …) = |l|⁻¹ / vol (l ^ 2 / s) * (vol (l ^ 2 / s) * vol a * PV (s / l ^ 2 + 1 / a) (‖-l⁻¹ • D - A‖ ^ 2)) -/ field_simp

end H7
end
end PartA1

section PartA2
open MeasureTheory Real ComplexConjugate
noncomputable section
namespace H7

abbrev Form (E : Type) [AddCommGroup E] [Module ℂ E] := E →ₗ⋆[ℂ] E →ₗ[ℂ] ℂ
section
variable {E : Type} [AddCommGroup E] [Module ℂ E]
def Herm (B : Form E) : Prop := ∀ f g, conj (B f g) = B g f
lemma Herm.re {B : Form E} (h : Herm B) (f g) : (B f g).re = (B g f).re := by rw [← h f g]; /-> ⊢ ((B f) g).re = ((starRingEnd ℂ) ((B f) g)).re -/ rfl
lemma form_sum {ι κ} (B : Form E) (s : Finset ι) (t : Finset κ) (c : ι → ℂ) (d : κ → ℂ) (f : ι → E) (g : κ → E) :
    B (∑ i ∈ s, c i • f i) (∑ j ∈ t, d j • g j) = ∑ i ∈ s, ∑ j ∈ t, conj (c i) * d j * B (f i) (g j) := by
  rw [Finset.sum_comm]
  --> ⊢ … = ∑ y ∈ t, ∑ x ∈ s, (starRingEnd ℂ) (c x) * d y * (B (f x)) (g y)
  simp [Finset.mul_sum, mul_assoc, mul_left_comm]
lemma form_suml {ι} (B : Form E) (s : Finset ι) (c : ι → ℂ) (f : ι → E) (g : E) :
    B (∑ i ∈ s, c i • f i) g = ∑ i ∈ s, conj (c i) * B (f i) g := by simp
lemma form_sumr {ι} (B : Form E) (s : Finset ι) (c : ι → ℂ) (f : ι → E) (g : E) :
    B g (∑ i ∈ s, c i • f i) = ∑ i ∈ s, c i * B g (f i) := by simp
def pull {F : Type} [AddCommGroup F] [Module ℂ F] (B : Form F) (L : E →ₗ[ℂ] F) : Form E := (B.comp L).compl₂ L
end

class Gauge (X : Type) [TopologicalSpace X] where
  q : X → ℝ
  nn : ∀ x, 0 ≤ q x
  ct : Continuous q
instance : Gauge Space := ⟨fun x => ‖x‖ ^ 2, fun _ => by positivity, by fun_prop⟩
instance {X Y : Type} [TopologicalSpace X] [TopologicalSpace Y] [Gauge X] [Gauge Y] : Gauge (X × Y) :=
  ⟨fun z => Gauge.q z.1 + Gauge.q z.2, fun _ => add_nonneg (Gauge.nn _) (Gauge.nn _), Gauge.ct.fst'.add Gauge.ct.snd'⟩

section
variable {X : Type} [TopologicalSpace X] [Gauge X]
def env (e : ℝ) (x : X) : ℝ := exp (-(e * Gauge.q x))
lemma env_pos (e) (x : X) : 0 < env e x := exp_pos _
lemma env_mono {e d} (h : e ≤ d) (x : X) : env d x ≤ env e x := by
  have := Gauge.nn x; unfold env; /-> this : 0 ≤ Gauge.q x  ⊢ rexp (-(d * Gauge.q x)) ≤ rexp (-(e * Gauge.q x)) -/ gcongr
lemma env_le {e} (h : 0 < e) (x : X) : env e x ≤ 1 := (env_mono h.le x).trans (by simp [env])
lemma env_prod {Y : Type} [TopologicalSpace Y] [Gauge Y] (e) (z : X × Y) : env e z = env e z.1 * env e z.2 := by
  simp only [env, ← exp_add, Gauge.q]; congr 1; /-> ⊢ -(e * (Gauge.q z.1 + Gauge.q z.2)) = -(e * Gauge.q z.1) + -(e * Gauge.q z.2) -/ ring
lemma env_gs (e) (x : Space) : env e x = gs e 0 x := by simp [env, gs, Gauge.q]
def GBd (f : X → ℂ) : Prop := Continuous f ∧ ∃ C ≥ 0, ∃ e > 0, ∀ x, ‖f x‖ ≤ C * env e x
section
variable {f g : X → ℂ}
lemma GBd.both (hf : GBd f) (hg : GBd g) : ∃ C ≥ 0, ∃ e > 0, (∀ x, ‖f x‖ ≤ C * env e x) ∧ ∀ x, ‖g x‖ ≤ C * env e x := by
  obtain ⟨-, C, hC, e, he, h⟩ := hf
  --> C : ℝ;  hC : C ≥ 0;  e : ℝ;  he : e > 0;  h : ∀ (x : X), ‖f x‖ ≤ C * env e x
  obtain ⟨-, D, hD, d, hd, k⟩ := hg
  --> D : ℝ;  hD : D ≥ 0;  d : ℝ;  hd : d > 0;  k : ∀ (x : X), ‖g x‖ ≤ D * env d x
  exact ⟨C + D, by positivity, min e d, by positivity,
    fun x => (h x).trans (mul_le_mul (by linarith) (env_mono (by simp) x) (env_pos _ _).le (by positivity)),
    fun x => (k x).trans (mul_le_mul (by linarith) (env_mono (by simp) x) (env_pos _ _).le (by positivity))⟩
lemma GBd.bdd (hf : GBd f) : ∃ C ≥ 0, ∀ x, ‖f x‖ ≤ C := by
  obtain ⟨-, C, hC, e, he, h⟩ := hf
  --> C : ℝ;  hC : C ≥ 0;  e : ℝ;  he : e > 0;  h : ∀ (x : X), ‖f x‖ ≤ C * env e x
  exact ⟨C, hC, fun x => (h x).trans (mul_le_of_le_one_right hC (env_le he x))⟩
lemma GBd.bmul (hg : GBd g) (hf : Continuous f) (hb : ∃ C ≥ 0, ∀ x, ‖f x‖ ≤ C) : GBd fun x => f x * g x := by
  obtain ⟨C, hC, h⟩ := hb
  --> C : ℝ;  hC : C ≥ 0;  h : ∀ (x : X), ‖f x‖ ≤ C
  obtain ⟨c, D, hD, d, hd, k⟩ := hg
  --> c : Continuous g;  D : ℝ;  hD : D ≥ 0;  d : ℝ;  hd : d > 0;  k : ∀ (x : X), ‖g x‖ ≤ D * env d x
  exact ⟨hf.mul c, C * D, by positivity, d, hd, fun x => by
    --> x : X  ⊢ ‖(fun x => f x * g x) x‖ ≤ C * D * env d x
    rw [norm_mul, mul_assoc]; /-> ⊢ ‖f x‖ * ‖g x‖ ≤ C * (D * env d x) -/ exact mul_le_mul (h x) (k x) (norm_nonneg _) hC⟩
lemma GBd.cj (hf : GBd f) : GBd fun x => conj (f x) := ⟨Complex.continuous_conj.comp hf.1, by simpa using hf.2⟩
lemma GBd.mul (hf : GBd f) (hg : GBd g) : GBd fun x => f x * g x := hg.bmul hf.1 hf.bdd
lemma GBd.smul (hf : GBd f) (c : ℂ) : GBd fun x => c * f x := hf.bmul continuous_const ⟨‖c‖, by simp, by simp⟩
lemma GBd.add (hf : GBd f) (hg : GBd g) : GBd fun x => f x + g x := by
  obtain ⟨C, hC, e, he, h, k⟩ := hf.both hg
  --> C : ℝ;  hC : C ≥ 0;  e : ℝ;  he : e > 0;  h : ∀ (x : X), ‖f x‖ ≤ C * env e x
  --> k : ∀ (x : X), ‖g x‖ ≤ C * env e x
  exact ⟨hf.1.add hg.1, C + C, by positivity, e, he, fun x => by linarith [norm_add_le (f x) (g x), h x, k x]⟩
lemma GBd.zero : GBd fun _ : X => 0 := ⟨continuous_const, 0, le_rfl, 1, one_pos, by simp⟩
end
variable (X) in
def GBs : Submodule ℂ (X → ℂ) where
  carrier := {f | GBd f}
  add_mem' := GBd.add
  zero_mem' := GBd.zero
  smul_mem' c _ h := GBd.smul h c
variable (X) in
def GB : Type := GBs X
instance : AddCommGroup (GB X) := inferInstanceAs (AddCommGroup (GBs X))
instance : Module ℂ (GB X) := inferInstanceAs (Module ℂ (GBs X))
def GB.f (f : GB X) : X → ℂ := f.1
lemma GB.p (f : GB X) : GBd f.f := f.2
@[fun_prop] lemma GB.ct (f : GB X) : Continuous f.f := f.p.1
@[ext] lemma GB.ext {f g : GB X} (h : ∀ x, f.f x = g.f x) : f = g := Subtype.ext (funext h)
@[simp] lemma GB.add_f (f g : GB X) (x) : (f + g).f x = f.f x + g.f x := rfl
@[simp] lemma GB.zero_f (x) : (0 : GB X).f x = 0 := rfl
@[simp] lemma GB.smul_f (c : ℂ) (f : GB X) (x) : (c • f).f x = c * f.f x := rfl
@[simp] lemma GB.sum_f {ι} (s : Finset ι) (f : ι → GB X) (x) : (∑ i ∈ s, f i).f x = ∑ i ∈ s, (f i).f x :=
  map_sum (⟨⟨fun f : GB X => f.f x, rfl⟩, fun _ _ => rfl⟩ : GB X →+ ℂ) _ _

variable [MeasureSpace X] [OpensMeasurableSpace X]
def Temp (K : X → ℝ) : Prop := ∀ e > 0, Integrable fun x => env e x * K x
lemma Temp.int {K : X → ℝ} (hK : Temp K) (hf : GBd f) : Integrable fun x => f x * K x := by
  obtain ⟨c, C, hC, e, he, h⟩ := hf
  --> c : Continuous f;  C : ℝ;  hC : C ≥ 0;  e : ℝ;  he : e > 0;  h : ∀ (x : X), ‖f x‖ ≤ C * env e x
  have h0 : ∀ x : X, (env e x : ℂ) ≠ 0 := fun x => by exact_mod_cast (env_pos e x).ne'
  have := Gauge.ct (X := X)
  --> this : Continuous Gauge.q
  refine ((hK e he).ofReal.bdd_mul (f := fun x => f x / env e x) (c := C)
    (c.div (by unfold env; fun_prop) h0).aestronglyMeasurable (.of_forall fun x => ?_)).congr (.of_forall fun x => ?_)
  --> x : X  ⊢ ‖f x / ↑(env e x)‖ ≤ C
  · rw [norm_div, Complex.norm_real, norm_of_nonneg (env_pos e x).le, div_le_iff₀ (env_pos e x)]; /-> ⊢ ‖f x‖ ≤ C * env e x -/ exact h x
  --> x : X  ⊢ (fun x => f x / ↑(env e x) * ↑(env e x * K x)) x = (fun x => f x * ↑(K x)) x
  · have := h0 x; simp; /-> this : ↑(env e x) ≠ 0  ⊢ f x / ↑(env e x) * (↑(env e x) * ↑(K x)) = f x * ↑(K x) -/ field_simp

def mkF {Y} [MeasureSpace Y] (l r : Y → X) (K : Y → ℝ)
    (h : ∀ f g : GB X, Integrable fun y => conj (f.f (l y)) * g.f (r y) * K y) : Form (GB X) :=
  LinearMap.mk₂'ₛₗ _ _ (fun f g => ∫ y, conj (f.f (l y)) * g.f (r y) * K y)
    (fun f f' g => by rw [← integral_add (h _ _) (h _ _)]; /-> ⊢ ∫ (y : Y), (starRingEnd ℂ) ((f + f').f (l y)) * g.f (r y) * ↑(K y) = ∫ (a : Y), (starRingEnd ℂ) (f.f (l a)) * g.f (r a) * ↑(K a) + (starRingEnd ℂ) (f'.f (l a)) * g.f (r a) * ↑(K a) -/ simp [add_mul])
    (fun c f g => by rw [← integral_smul]; /-> ⊢ ∫ (y : Y), (starRingEnd ℂ) ((c • f).f (l y)) * g.f (r y) * ↑(K y) = ∫ (a : Y), (starRingEnd ℂ) c • ((starRingEnd ℂ) (f.f (l a)) * g.f (r a) * ↑(K a)) -/ simp [mul_assoc])
    (fun f g g' => by rw [← integral_add (h _ _) (h _ _)]; /-> ⊢ ∫ (y : Y), (starRingEnd ℂ) (f.f (l y)) * (g + g').f (r y) * ↑(K y) = ∫ (a : Y), (starRingEnd ℂ) (f.f (l a)) * g.f (r a) * ↑(K a) + (starRingEnd ℂ) (f.f (l a)) * g'.f (r a) * ↑(K a) -/ simp [add_mul, mul_add])
    (fun c f g => by rw [← integral_smul]; /-> ⊢ ∫ (y : Y), (starRingEnd ℂ) (f.f (l y)) * (c • g).f (r y) * ↑(K y) = ∫ (a : Y), (RingHom.id ℂ) c • ((starRingEnd ℂ) (f.f (l a)) * g.f (r a) * ↑(K a)) -/ simp [mul_assoc, mul_left_comm])
lemma Temp.int2 {K : X → ℝ} (h : Temp K) (f g : GB X) : Integrable fun x => conj (f.f x) * g.f x * K x :=
  h.int (f.p.cj.mul g.p)
def wf {K : X → ℝ} (h : Temp K) : Form (GB X) := mkF id id K h.int2
lemma wf_eq {K : X → ℝ} (h : Temp K) (f g) : wf h f g = ∫ x, conj (f.f x) * g.f x * K x := rfl
lemma wf_herm {K : X → ℝ} (h : Temp K) : Herm (wf h) := fun f g => by
  --> ⊢ (starRingEnd ℂ) (((wf h) f) g) = ((wf h) g) f
  simp only [wf_eq, ← integral_conj]; /-> ⊢ ∫ (x : X), (starRingEnd ℂ) ((starRingEnd ℂ) (f.f x) * g.f x * ↑(K x)) = ∫ (x : X), (starRingEnd ℂ) (g.f x) * f.f x * ↑(K x) -/ simp [mul_comm]
lemma wf_re {K : X → ℝ} (h : Temp K) (f g : GB X) : HI (fun x => (conj (f.f x) * g.f x).re * K x) (wf h f g).re :=
  HI.congr ⟨(h.int2 f g).re, integral_re (h.int2 f g)⟩ (by simp) rfl
lemma wf_real {K : X → ℝ} (h : Temp K) {f g : GB X} {F v} (k : HI F v)
    (e : ∀ x, conj (f.f x) * g.f x * K x = (F x : ℝ)) : wf h f g = v := by
  simp only [wf_eq, e, integral_complex_ofReal, k.2]
lemma HI.le {Y} [MeasureSpace Y] {f g : Y → ℝ} {u v} (h : HI f u) (k : HI g v) (e : ∀ᵐ x, f x ≤ g x) : u ≤ v := by
  rw [← h.2, ← k.2]; exact integral_mono_ae h.1 k.1 e
lemma HI.sum {Y ι} [MeasureSpace Y] {f : ι → Y → ℝ} {u : ι → ℝ} (s : Finset ι) (h : ∀ i, HI (f i) (u i)) :
    HI (fun x => ∑ i ∈ s, f i x) (∑ i ∈ s, u i) :=
  ⟨integrable_finsetSum _ fun i _ => (h i).1, by rw [integral_finsetSum _ fun i _ => (h i).1]; simp only [(h _).2]⟩
lemma wf_pos {K : X → ℝ} (h : Temp K) (p : ∀ x, 0 ≤ K x) (f) : 0 ≤ (wf h f f).re := by
  rw [← (wf_re h f f).2]
  --> ⊢ 0 ≤ ∫ (x : X), (fun x => ((starRingEnd ℂ) (f.f x) * f.f x).re * K x) x
  exact integral_nonneg fun x => mul_nonneg (by simp; nlinarith) (p x)
lemma bazley {K : X → ℝ} (h : Temp K) (k : Temp fun x => 1 / K x) (o : Temp fun _ : X => 1) (p : ∀ᵐ x, 0 < K x) (f g) :
    2 * (wf o f g).re ≤ (wf h f f).re + (wf k g g).re := by
  refine ((wf_re o f g).mul 2).le ((wf_re h f f).add (wf_re k g g)) (p.mono fun x hx => ?_)
  --> x : X;  hx : 0 < K x
  --> ⊢ 2 * (((starRingEnd ℂ) (f.f x) * g.f x).re * 1) ≤ ((starRingEnd ℂ) (f.f x) * f.f x).re * K x + ((starRingEnd ℂ) (g.f x) * g.f x).re * (1 / K x)
  simp; field_simp
  --> ⊢ 2 * ((f.f x).re * (g.f x).re + (f.f x).im * (g.f x).im) * K x ≤ ((f.f x).re ^ 2 + (f.f x).im ^ 2) * K x ^ 2 + ((g.f x).re ^ 2 + (g.f x).im ^ 2)
  nlinarith [sq_nonneg ((f.f x).re * K x - (g.f x).re), sq_nonneg ((f.f x).im * K x - (g.f x).im)]
end

variable {K : Space → ℝ} {Φ : ℝ → ℝ → ℝ}
lemma Sm.t1 (h : Sm K Φ) (C : Space) : Temp fun x => K (x - C) := fun e he => by
  --> ⊢ Integrable (fun x => env e x * (fun x => K (x - C)) x) volume
  simpa only [env_gs] using (h.one he 0 C).1
lemma Sm.t2 (h : Sm K Φ) : Temp fun z : Space × Space => K (z.1 - z.2) := fun e he => by
  --> ⊢ Integrable (fun x => env e x * (fun z => K (z.1 - z.2)) x) volume
  simpa only [env_prod, env_gs] using (h.two he he 0 0).1
lemma tS : Temp fun _ : Space => 1 := smS.t1 0

def ek (k : Fin 3) : Space := EuclideanSpace.single k 1
def N1 : Submodule ℂ (Space → ℂ) where
  carrier := {f | ContDiff ℝ (⊤ : ℕ∞) f ∧ GBd f ∧ ∀ v, GBd fun x => fderiv ℝ f x v}
  add_mem' {f g} h k := ⟨h.1.add k.1, h.2.1.add k.2.1, fun v => by
    --> ⊢ GBd fun x => (fderiv ℝ (f + g) x) v
    simp only [fderiv_add (h.1.differentiable (by simp) _) (k.1.differentiable (by simp) _)]
    --> ⊢ GBd fun x => (fderiv ℝ f x + fderiv ℝ g x) v
    exact (h.2.2 v).add (k.2.2 v)⟩
  zero_mem' := ⟨contDiff_const, GBd.zero, fun v => by simpa using GBd.zero⟩
  smul_mem' c f h := ⟨h.1.const_smul c, h.2.1.smul c, fun v => by
    --> ⊢ GBd fun x => (fderiv ℝ (c • f) x) v
    simp only [fderiv_const_smul (h.1.differentiable (by simp) _)]
    --> ⊢ GBd fun x => (c • fderiv ℝ f x) v
    exact (h.2.2 v).smul c⟩
def E1 : Type := N1
instance : AddCommGroup E1 := inferInstanceAs (AddCommGroup N1)
instance : Module ℂ E1 := inferInstanceAs (Module ℂ N1)
def E1.f (f : E1) : Space → ℂ := f.1
lemma E1.sm (f : E1) : ContDiff ℝ (⊤ : ℕ∞) f.f := f.2.1
lemma E1.p (f : E1) : GBd f.f := f.2.2.1
lemma E1.dp (f : E1) (v) : GBd fun x => fderiv ℝ f.f x v := f.2.2.2 v
lemma E1.df (f : E1) : Differentiable ℝ f.f := f.sm.differentiable (by simp)
@[fun_prop] lemma E1.ct (f : E1) : Continuous f.f := f.p.1
@[ext] lemma E1.ext {f g : E1} (h : ∀ x, f.f x = g.f x) : f = g := Subtype.ext (funext h)
@[simp] lemma E1.add_f (f g : E1) (x) : (f + g).f x = f.f x + g.f x := rfl
@[simp] lemma E1.sub_f (f g : E1) (x) : (f - g).f x = f.f x - g.f x := rfl
@[simp] lemma E1.zero_f (x) : (0 : E1).f x = 0 := rfl
@[simp] lemma E1.smul_f (c : ℂ) (f : E1) (x) : (c • f).f x = c * f.f x := rfl
@[simp] lemma E1.sum_f {ι} (s : Finset ι) (f : ι → E1) (x) : (∑ i ∈ s, f i).f x = ∑ i ∈ s, (f i).f x :=
  map_sum (⟨⟨fun f : E1 => f.f x, rfl⟩, fun _ _ => rfl⟩ : E1 →+ ℂ) _ _
def inc : E1 →ₗ[ℂ] GB Space := ⟨⟨fun f => ⟨f.f, f.p⟩, fun _ _ => rfl⟩, fun _ _ => rfl⟩
def der (v : Space) : E1 →ₗ[ℂ] GB Space where
  toFun f := ⟨_, f.dp v⟩
  map_add' f g := GB.ext fun x => congrArg (· v) (fderiv_add (f.df x) (g.df x))
  map_smul' c f := GB.ext fun x => congrArg (· v) (fderiv_const_smul (f.df x) c)
@[simp] lemma inc_f (f : E1) : (inc f).f = f.f := rfl
lemma der_f (f : E1) (v x) : (der v f).f x = fderiv ℝ f.f x v := rfl

def SS : Form E1 := pull (wf tS) inc
def K1 (h : Sm K Φ) (C : Space) : Form E1 := pull (wf (h.t1 C)) inc
def TT : Form E1 := (1 / 2 : ℂ) • ∑ k, pull (wf tS) (der (ek k))
lemma SS_eq (f g : E1) : SS f g = ∫ x, conj (f.f x) * g.f x := (wf_eq tS _ _).trans (by simp)
lemma TT_eq (f g : E1) : TT f g = 1 / 2 * ∑ k, wf tS (der (ek k) f) (der (ek k) g) := by simp [TT, pull]
lemma SS_herm : Herm SS := fun _ _ => wf_herm tS _ _
lemma K1_herm (h : Sm K Φ) (C) : Herm (K1 h C) := fun _ _ => wf_herm (h.t1 C) _ _
lemma TT_herm : Herm TT := fun f g => by simp [TT_eq, wf_herm tS _ _, map_ofNat]
lemma TT_re (f g : E1) : (TT f g).re = 1 / 2 * ∑ k, (wf tS (der (ek k) f) (der (ek k) g)).re := by simp [TT_eq]
lemma TT_pos (f) : 0 ≤ (TT f f).re := by
  rw [TT_re]; /-> ⊢ 0 ≤ 1 / 2 * ∑ k, (((wf tS) ((der (ek k)) f)) ((der (ek k)) f)).re -/ exact mul_nonneg (by simp) (Finset.sum_nonneg fun k _ => wf_pos tS (by simp) _)
lemma SS_pos (f) : 0 ≤ (SS f f).re := wf_pos tS (by simp) _
lemma SS_def {f} (h : (SS f f).re = 0) : f = 0 := by
  have k := wf_re tS (inc f) (inc f)
  --> k : HI (fun x => ((starRingEnd ℂ) ((inc f).f x) * (inc f).f x).re * 1) (((wf tS) (inc f)) (inc f)).re
  have := (integral_eq_zero_iff_of_nonneg (fun x => by simp; nlinarith) k.1).1 (k.2.trans h)
  --> this : (fun x => ((starRingEnd ℂ) ((inc f).f x) * (inc f).f x).re * 1) =ᵐ[volume] 0
  have := (Continuous.ae_eq_iff_eq volume (by fun_prop) continuous_zero).1 this
  --> this : (fun x => ((starRingEnd ℂ) ((inc f).f x) * (inc f).f x).re * 1) = 0
  ext x
  --> x : Space  ⊢ f.f x = E1.f 0 x
  have := congrFun this x
  --> this : ((starRingEnd ℂ) ((inc f).f x) * (inc f).f x).re * 1 = 0 x
  simp at this
  --> this : (f.f x).re * (f.f x).re + (f.f x).im * (f.f x).im = 0
  exact Complex.normSq_eq_zero.1 this
lemma baz1 (C f g) : 2 * (SS f g).re ≤ (K1 smR C f f).re + (K1 smV C g g).re :=
  bazley (smR.t1 C) (smV.t1 C) tS ((Measure.ae_ne volume C).mono fun x h => by simpa [sub_eq_zero]) _ _

lemma gs_fd (a A x v) : fderiv ℝ (fun x => (gs a A x : ℂ)) x v = (-2 * a * inner ℝ (x - A) v * gs a A x : ℝ) := by
  have := Complex.ofRealCLM.hasFDerivAt.comp x ((((hasFDerivAt_id x).sub_const A).norm_sq.const_mul a).fun_neg.exp)
  --> this : HasFDerivAt (⇑Complex.ofRealCLM ∘ fun x => rexp (-(a * ‖id x - A‖ ^ 2))) (Complex.ofRealCLM ∘SL (rexp (-(a * ‖id x - A‖ ^ 2)) • -(a • 2 • (innerSL ℝ) (id x - A) ∘SL ContinuousLinearMap.id ℝ Space))) x
  rw [HasFDerivAt.fderiv (f := fun x => (gs a A x : ℂ)) this]
  --> ⊢ (Complex.ofRealCLM ∘SL (rexp (-(a * ‖id x - A‖ ^ 2)) • -(a • 2 • (innerSL ℝ) (id x - A) ∘SL ContinuousLinearMap.id ℝ Space))) v = …
  simp [gs, inner_sub_left]; /-> ⊢ Complex.exp (-(↑a * ↑‖x - A‖ ^ 2)) * (↑a * (2 * (↑(inner ℝ x v) - ↑(inner ℝ A v)))) = 2 * ↑a * (↑(inner ℝ x v) - ↑(inner ℝ A v)) * Complex.exp (-(↑a * ↑‖x - A‖ ^ 2)) -/ ring
lemma gs_gb {a} (h : 0 < a) (A) : GBd fun x => (gs a A x : ℂ) := by
  refine ⟨by fun_prop, exp (a * ‖A‖ ^ 2), by positivity, a / 2, by positivity, fun x => ?_⟩
  --> x : Space  ⊢ ‖(fun x => ↑(gs a A x)) x‖ ≤ rexp (a * ‖A‖ ^ 2) * env (a / 2) x
  rw [Complex.norm_real, norm_of_nonneg (gs_pos ..).le, env_gs, gs, gs, ← exp_add, exp_le_exp]
  --> ⊢ -(a * ‖x - A‖ ^ 2) ≤ a * ‖A‖ ^ 2 + -(a / 2 * ‖x - 0‖ ^ 2)
  have := mul_nonneg h.le (sq_nonneg ‖x - A - A‖)
  --> this : 0 ≤ a * ‖x - A - A‖ ^ 2
  simp only [nsq] at *; simp at *; /-> this : 0 ≤ a * ((x.ofLp 0 - A.ofLp 0 - A.ofLp 0) ^ 2 + (x.ofLp 1 - A.ofLp 1 - A.ofLp 1) ^ 2 + (x.ofLp 2 - A.ofLp 2 - A.ofLp 2) ^ 2)  ⊢ a / 2 * (x.ofLp 0 ^ 2 + x.ofLp 1 ^ 2 + x.ofLp 2 ^ 2) ≤ a * ((x.ofLp 0 - A.ofLp 0) ^ 2 + (x.ofLp 1 - A.ofLp 1) ^ 2 + (x.ofLp 2 - A.ofLp 2) ^ 2) + a * (A.ofLp 0 ^ 2 + A.ofLp 1 ^ 2 + A.ofLp 2 ^ 2) -/ nlinarith
lemma gs_mem {a} (h : 0 < a) (A) : (fun x => (gs a A x : ℂ)) ∈ N1 := by
  refine ⟨Complex.ofRealCLM.contDiff.comp (contDiff_const.mul ((contDiff_id.sub contDiff_const).norm_sq ℝ)).neg.exp,
    gs_gb h A, fun v => ?_⟩
  --> v : Space  ⊢ GBd fun x => (fderiv ℝ (fun x => ↑(gs a A x)) x) v
  have := ((gs_gb (half_pos h) A).bmul (f := fun x => (inner ℝ (x - A) v * gs (a / 2) A x : ℝ)) (by fun_prop)
    ⟨(1 + 2 / a) * ‖v‖, by positivity, fun x => ?_⟩).smul (-2 * a)
  --> this : GBd fun x => -2 * ↑a * (↑(inner ℝ (x - A) v * gs (a / 2) A x) * ↑(gs (a / 2) A x))
  · convert this using 2 with x
    --> x : Space
    --> ⊢ (fderiv ℝ (fun x => ↑(gs a A x)) x) v = -2 * ↑a * (↑(inner ℝ (x - A) v * gs (a / 2) A x) * ↑(gs (a / 2) A x))
    rw [gs_fd, show gs a A x = gs (a / 2) A x * gs (a / 2) A x by simp only [gs, ← exp_add]; congr 1; /-> ⊢ -(a * ‖x - A‖ ^ 2) = -(a / 2 * ‖x - A‖ ^ 2) + -(a / 2 * ‖x - A‖ ^ 2) -/ ring]
    --> ⊢ ↑(-2 * a * inner ℝ (x - A) v * (gs (a / 2) A x * gs (a / 2) A x)) = …
    push_cast; /-> ⊢ -2 * ↑a * ↑(inner ℝ (x - A) v) * (↑(gs (a / 2) A x) * ↑(gs (a / 2) A x)) = -2 * ↑a * (↑(inner ℝ (x - A) v) * ↑(gs (a / 2) A x) * ↑(gs (a / 2) A x)) -/ ring
  --> x : Space  ⊢ ‖↑(inner ℝ (x - A) v * gs (a / 2) A x)‖ ≤ (1 + 2 / a) * ‖v‖
  rw [Complex.norm_real, norm_mul, norm_of_nonneg (gs_pos ..).le, gs, exp_neg, mul_inv_le_iff₀ (exp_pos _), mul_right_comm]
  --> ⊢ ‖inner ℝ (x - A) v‖ ≤ (1 + 2 / a) * rexp (a / 2 * ‖x - A‖ ^ 2) * ‖v‖
  refine (norm_inner_le_norm _ _).trans ?_
  --> ⊢ ‖x - A‖ * ‖v‖ ≤ (1 + 2 / a) * rexp (a / 2 * ‖x - A‖ ^ 2) * ‖v‖
  gcongr
  --> ⊢ ‖x - A‖ ≤ (1 + 2 / a) * rexp (a / 2 * ‖x - A‖ ^ 2)
  refine le_trans ?_ (mul_le_mul_of_nonneg_left (add_one_le_exp _) (by positivity))
  --> ⊢ ‖x - A‖ ≤ (1 + 2 / a) * (a / 2 * ‖x - A‖ ^ 2 + 1)
  field_simp
  --> ⊢ ‖x - A‖ * 2 * a ≤ (a + 2) * (‖x - A‖ ^ 2 * a + 2)
  nlinarith [sq_nonneg (a * ‖x - A‖ - 1), mul_nonneg h.le (sq_nonneg ‖x - A‖)]
def gau (a : ℝ) (A : Space) : E1 := if h : 0 < a then ⟨_, gs_mem h A⟩ else 0
variable {a b : ℝ}
lemma gau_f (h : 0 < a) (A) : (gau a A).f = fun x => (gs a A x : ℂ) := congrArg E1.f (dif_pos h)

lemma K1_gau (h : Sm K Φ) (ha : 0 < a) (hb : 0 < b) (A B C) : K1 h C (gau a A) (gau b B) =
    (kk a A b B * (vol (a + b) * Φ (1 / (a + b)) (‖mid a A b B - C‖ ^ 2)) : ℝ) :=
  wf_real (h.t1 C) (h.pair (add_pos ha hb) A B C) (by simp [gau_f, ha, hb])
lemma SS_gau (ha : 0 < a) (hb : 0 < b) (A B) : SS (gau a A) (gau b B) = (kk a A b B * vol (a + b) : ℝ) :=
  (K1_gau smS ha hb A B 0).trans (by simp)
lemma TT_int (f g : E1) : TT f g = 1 / 2 * ∫ x, ∑ k, conj (fderiv ℝ f.f x (ek k)) * fderiv ℝ g.f x (ek k) := by
  simp only [TT_eq, wf_eq]
  --> ⊢ 1 / 2 * ∑ k, ∫ (x : Space), (starRingEnd ℂ) (((der (ek k)) f).f x) * ((der (ek k)) g).f x * ↑1 = …
  rw [← integral_finsetSum _ fun k _ => tS.int2 _ _]; /-> ⊢ 1 / 2 * ∫ (a : Space), ∑ i, (starRingEnd ℂ) (((der (ek i)) f).f a) * ((der (ek i)) g).f a * ↑1 = … -/ simp [der_f]
@[simp] lemma inner_ek (x : Space) (k) : inner ℝ x (ek k) = x k := by simp [ek, EuclideanSpace.inner_single_right]
lemma TT_gau (ha : 0 < a) (hb : 0 < b) (A B) : TT (gau a A) (gau b B) =
    (kk a A b B * vol (a + b) * (a * b / (a + b) * (3 - 2 * (a * b / (a + b)) * ‖A - B‖ ^ 2)) : ℝ) := by
  have := ((gs_quad (add_pos ha hb) (mid a A b B) A B).mul (kk a A b B)).mul (4 * a * b)
  --> this : HI (fun x => 4 * a * b * (kk a A b B * (gs (a + b) (mid a A b B) x * ∑ d, (x.ofLp d - A.ofLp d) * (x.ofLp d - B.ofLp d)))) (4 * a * b * (kk a A b B * (vol (a + b) * (3 / (2 * (a + b)) + ∑ d, ((mid a A b B).ofLp d - A.ofLp d) * ((mid a A b B).ofLp d - B.ofLp d)))))
  simp only [← mul_assoc (kk a A b B), ← gs_mul (add_pos ha hb)] at this
  --> this : HI (fun x => 4 * a * b * (gs a A x * gs b B x * ∑ x_1, (x.ofLp x_1 - A.ofLp x_1) * (x.ofLp x_1 - B.ofLp x_1))) (4 * a * b * (kk a A b B * vol (a + b) * (3 / (2 * (a + b)) + ∑ x, ((mid a A b B).ofLp x - A.ofLp x) * ((mid a A b B).ofLp x - B.ofLp x))))
  rw [TT_int, integral_congr_ae (g := fun x => ((4 * a * b * (gs a A x * gs b B x * ∑ d, (x d - A d) * (x d - B d)) : ℝ) : ℂ))
    (.of_forall fun x => by simp [gau_f, ha, hb, gs_fd, Fin.sum_univ_three, map_ofNat]; ring), integral_complex_ofReal, this.2,
    show (1 / 2 : ℂ) = (1 / 2 : ℝ) by simp, ← Complex.ofReal_mul]
  --> ⊢ ↑(1 / 2 * (4 * a * b * (kk a A b B * vol (a + b) * (3 / (2 * (a + b)) + ∑ x, ((mid a A b B).ofLp x - A.ofLp x) * ((mid a A b B).ofLp x - B.ofLp x))))) = …
  congr 1
  --> ⊢ 1 / 2 * … = kk a A b B * vol (a + b) * …
  rw [nsq]; simp [mid, Fin.sum_univ_three]; field_simp; ring

abbrev E2 := GB (Space × Space)
lemma GBd.tp {f g : Space → ℂ} (hf : GBd f) (hg : GBd g) : GBd fun z : Space × Space => f z.1 * g z.2 := by
  obtain ⟨C, hC, e, he, h, k⟩ := hf.both hg
  --> C : ℝ;  hC : C ≥ 0;  e : ℝ;  he : e > 0;  h : ∀ (x : Space), ‖f x‖ ≤ C * env e x
  --> k : ∀ (x : Space), ‖g x‖ ≤ C * env e x
  refine ⟨hf.1.fst'.mul hg.1.snd', C * C, by positivity, e, he, fun z => ?_⟩
  --> z : Space × Space  ⊢ ‖(fun z => f z.1 * g z.2) z‖ ≤ C * C * env e z
  rw [env_prod, mul_mul_mul_comm]; /-> ⊢ ‖(fun z => f z.1 * g z.2) z‖ ≤ C * env e z.1 * (C * env e z.2) -/ exact norm_mul_le_of_le (h _) (k _)
def tp : E1 →ₗ[ℂ] E1 →ₗ[ℂ] E2 := LinearMap.mk₂ ℂ (fun f g => ⟨_, f.p.tp g.p⟩)
  (fun _ _ _ => GB.ext fun _ => add_mul _ _ _) (fun _ _ _ => GB.ext fun _ => mul_assoc _ _ _)
  (fun _ _ _ => GB.ext fun _ => mul_add _ _ _) (fun _ _ _ => GB.ext fun _ => mul_left_comm _ _ _)
@[simp] lemma tp_f (f g z) : (tp f g).f z = f.f z.1 * g.f z.2 := rfl
def K2 (h : Sm K Φ) : Form E2 := wf h.t2
lemma K2_eq (h : Sm K Φ) (f g) : K2 h f g = ∫ z, conj (f.f z) * g.f z * K (z.1 - z.2) := rfl
lemma K2_herm (h : Sm K Φ) : Herm (K2 h) := wf_herm _
lemma S2_tp (f g f' g') : K2 smS (tp f g) (tp f' g') = SS f f' * SS g g' := by
  rw [K2_eq, SS_eq, SS_eq, ← integral_prod_mul]
  --> ⊢ ∫ (z : Space × Space), (starRingEnd ℂ) (GB.f ((tp f) g) z) * GB.f ((tp f') g') z * ↑1 = ∫ (z : Space × Space), (starRingEnd ℂ) (f.f z.1) * f'.f z.1 * ((starRingEnd ℂ) (g.f z.2) * g'.f z.2) ∂volume.prod volume
  exact integral_congr_ae (.of_forall fun z => by simp; /-> z : Space × Space  ⊢ (starRingEnd ℂ) (f.f z.1) * (starRingEnd ℂ) (g.f z.2) * (f'.f z.1 * g'.f z.2) = … -/ ring)
lemma baz2 (f g) : 2 * (K2 smS f g).re ≤ (K2 smR f f).re + (K2 smV g g).re :=
  bazley smR.t2 smV.t2 smS.t2 ((Measure.ae_prod_iff_ae_ae (measurableSet_lt (by fun_prop) (by fun_prop))).2
    (.of_forall fun x => (Measure.ae_ne volume x).mono fun y h => by simpa [sub_eq_zero] using h.symm)) _ _

/-- The Coulomb form, which is `2π` times the inverse of the kinetic energy. -/
def CC : Form E1 := pull (mkF Prod.fst Prod.snd (fun z : Space × Space => 1 / ‖z.1 - z.2‖)
  fun f g => smV.t2.int (f.p.cj.tp g.p)) inc
lemma CC_eq (f g) : CC f g = ∫ z : Space × Space, conj (f.f z.1) * g.f z.2 * (1 / ‖z.1 - z.2‖ : ℝ) := rfl
lemma CC_gau (ha : 0 < a) (hb : 0 < b) (A B) : CC (gau a A) (gau b B) = (vol a * vol b * PV (1 / a + 1 / b) (‖A - B‖ ^ 2) : ℝ) := by
  rw [← (smV.two ha hb A B).2, CC_eq, ← integral_complex_ofReal]; /-> ⊢ ∫ (z : Space × Space), (starRingEnd ℂ) ((gau a A).f z.1) * (gau b B).f z.2 * ↑(1 / ‖z.1 - z.2‖) = ∫ (x : Space × Space), ↑(gs a A x.1 * gs b B x.2 * (1 / ‖x.1 - x.2‖)) -/ simp [gau_f, ha, hb]
lemma CC_herm : Herm CC := fun f g => by
  --> ⊢ (starRingEnd ℂ) ((CC f) g) = (CC g) f
  rw [CC_eq, CC_eq, ← integral_conj, Measure.volume_eq_prod, ← integral_prod_swap]; /-> ⊢ ∫ (z : Space × Space), (starRingEnd ℂ) ((starRingEnd ℂ) (f.f z.swap.1) * g.f z.swap.2 * ↑(1 / ‖z.swap.1 - z.swap.2‖)) ∂volume.prod volume = ∫ (z : Space × Space), (starRingEnd ℂ) (g.f z.1) * f.f z.2 * ↑(1 / ‖z.1 - z.2‖) ∂volume.prod volume -/ simp [norm_sub_rev, mul_comm]

end H7
end
end PartA2

section PartA3
open MeasureTheory Real ComplexConjugate Filter Topology
noncomputable section
namespace H7

lemma hilb : ∃ (H : Type) (_ : NormedAddCommGroup H) (_ : InnerProductSpace ℂ H) (_ : CompleteSpace H) (J : E1 → H),
    ∀ f g, inner ℂ (J f) (J g) = TT f g := by
  let c : PreInnerProductSpace.Core ℂ E1 :=
    { inner := fun f g => TT f g, conj_inner_symm := fun f g => TT_herm g f, re_inner_nonneg := TT_pos,
      add_left := by simp, smul_left := by simp }
  letI : SeminormedAddCommGroup E1 := InnerProductSpace.Core.toSeminormedAddCommGroup (c := c)
  letI : InnerProductSpace ℂ E1 := InnerProductSpace.ofCore c
  exact ⟨UniformSpace.Completion E1, inferInstance, inferInstance, inferInstance, fun f => f,
    fun f g => UniformSpace.Completion.inner_coe f g⟩

def ng (A : Space) (s : ℝ) : E1 := (((s ^ 3)⁻¹ : ℝ) : ℂ) • gau (1 / s ^ 2) A
lemma scale (F : Space → ℂ) {s : ℝ} (hs : 0 < s) (A) : (((s ^ 3)⁻¹ : ℝ) : ℂ) * ∫ x, F x = ∫ z, F (A + s • z) := by
  rw [Measure.integral_comp_smul_of_nonneg volume (fun z => F (A + z)) s (hR := hs.le), integral_add_left_eq_self]; /-> ⊢ ↑(s ^ 3)⁻¹ * ∫ (x : Space), F x = (s ^ Module.finrank ℝ Space)⁻¹ • ∫ (x : Space), F x -/ simp
lemma gs_scale {s : ℝ} (hs : 0 < s) (A z) : gs (1 / s ^ 2) A (A + s • z) = gs 1 0 z := by
  simp [gs, norm_smul, mul_pow, hs.ne']
lemma clm_ek (L : Space →L[ℝ] ℂ) (z : Space) : L z = ∑ k, (z k : ℂ) * L (ek k) := by
  have : z = ∑ k, z k • ek k := by ext i; /-> i : Fin 3  ⊢ z.ofLp i = (∑ k, z.ofLp k • ek k).ofLp i -/ fin_cases i <;> simp [ek, Fin.sum_univ_three]
  conv_lhs => rw [this]
  --> ⊢ L (∑ k, z.ofLp k • ek k) = ∑ k, ↑(z.ofLp k) * L (ek k)
  simp
lemma SS_ng {s : ℝ} (hs : 0 < s) (A) (f : E1) : SS (ng A s) f = ∫ z, gs 1 0 z * f.f (A + s • z) := by
  rw [ng, LinearMap.map_smulₛₗ₂, Complex.conj_ofReal, smul_eq_mul, SS_eq, scale _ hs A, gau_f (by positivity)]
  --> ⊢ ∫ (z : Space), (starRingEnd ℂ) ((fun x => ↑(gs (1 / s ^ 2) A x)) (A + s • z)) * f.f (A + s • z) = …
  simp only [gs_scale hs, Complex.conj_ofReal]
lemma TT_ng {s : ℝ} (hs : 0 < s) (A) (f : E1) : -(s * TT (ng A s) f) = ∫ z, gs 1 0 z * fderiv ℝ f.f (A + s • z) z := by
  rw [ng, LinearMap.map_smulₛₗ₂, Complex.conj_ofReal, smul_eq_mul, TT_int, mul_left_comm _ (1 / 2 : ℂ), scale _ hs A,
    gau_f (by positivity), ← integral_const_mul, ← integral_const_mul, ← integral_neg]
  --> ⊢ ∫ (a : Space), -(↑s * (1 / 2 * ∑ k, (starRingEnd ℂ) ((fderiv ℝ (fun x => ↑(gs (1 / s ^ 2) A x)) (A + s • a)) (ek k)) * (fderiv ℝ f.f (A + s • a)) (ek k))) = …
  congr 1; ext z
  --> z : Space
  --> ⊢ -(↑s * (1 / 2 * ∑ k, (starRingEnd ℂ) ((fderiv ℝ (fun x => ↑(gs (1 / s ^ 2) A x)) (A + s • z)) (ek k)) * (fderiv ℝ f.f (A + s • z)) (ek k))) = …
  have : (s : ℂ) ≠ 0 := by exact_mod_cast hs.ne'
  rw [clm_ek _ z]
  --> ⊢ … = ↑(gs 1 0 z) * ∑ k, ↑(z.ofLp k) * (fderiv ℝ f.f (A + s • z)) (ek k)
  simp only [gs_fd, gs_scale hs, Complex.conj_ofReal]
  --> ⊢ -(↑s * (1 / 2 * ∑ x, ↑(-2 * (1 / s ^ 2) * inner ℝ (A + s • z - A) (ek x) * gs 1 0 z) * (fderiv ℝ f.f (A + s • z)) (ek x))) = ↑(gs 1 0 z) * ∑ x, ↑(z.ofLp x) * (fderiv ℝ f.f (A + s • z)) (ek x)
  simp [Fin.sum_univ_three]; field_simp; /-> ⊢ -(↑(gs 1 0 z) * (-(↑(z.ofLp 2) * (fderiv ℝ f.f (A + s • z)) (ek 2)) + (-(↑(z.ofLp 1) * (fderiv ℝ f.f (A + s • z)) (ek 1)) + -(↑(z.ofLp 0) * (fderiv ℝ f.f (A + s • z)) (ek 0))))) = ↑(gs 1 0 z) * (↑(z.ofLp 0) * (fderiv ℝ f.f (A + s • z)) (ek 0) + ↑(z.ofLp 1) * (fderiv ℝ f.f (A + s • z)) (ek 1) + ↑(z.ofLp 2) * (fderiv ℝ f.f (A + s • z)) (ek 2)) -/ ring
lemma ng_der {s : ℝ} (hs : 0 < s) (A) (f : E1) : HasDerivAt (fun s => SS (ng A s) f) (-(s * TT (ng A s) f)) s := by
  choose C hC h using fun k => (f.dp (ek k)).bdd
  --> C : Fin 3 → ℝ;  hC : ∀ (k : Fin 3), C k ≥ 0
  --> h : ∀ (k : Fin 3) (x : Space), ‖(fderiv ℝ f.f x) (ek k)‖ ≤ C k
  have hc := f.sm.continuous_fderiv (by simp)
  --> hc : Continuous (fderiv ℝ f.f)
  obtain ⟨D, -, hD⟩ := f.p.bdd
  --> D : ℝ;  hD : ∀ (x : Space), ‖f.f x‖ ≤ D
  have hi : ∀ k, Integrable fun z : Space => z k * gs 1 0 z := fun k => by
    --> k : Fin 3  ⊢ Integrable (fun z => z.ofLp k * gs 1 0 z) volume
    fin_cases k
    --> ⊢ Integrable (fun z => z.ofLp ((fun i => i) ⟨0, ⋯⟩) * gs 1 0 z) volume
    · simpa using (mom one_pos 1 0 0).1
    --> ⊢ Integrable (fun z => z.ofLp ((fun i => i) ⟨1, ⋯⟩) * gs 1 0 z) volume
    · simpa using (mom one_pos 0 1 0).1
    --> ⊢ Integrable (fun z => z.ofLp ((fun i => i) ⟨2, ⋯⟩) * gs 1 0 z) volume
    · simpa using (mom one_pos 0 0 1).1
  rw [TT_ng hs]
  --> ⊢ HasDerivAt (fun s => (SS (ng A s)) f) (∫ (z : Space), ↑(gs 1 0 z) * (fderiv ℝ f.f (A + s • z)) z) s
  refine HasDerivAt.congr_of_eventuallyEq ?_ ((lt_mem_nhds hs).mono fun t ht => SS_ng ht A f)
  --> ⊢ HasDerivAt (fun t => ∫ (z : Space), ↑(gs 1 0 z) * f.f (A + t • z)) … s
  refine (hasDerivAt_integral_of_dominated_loc_of_deriv_le (F := fun (s : ℝ) z => gs 1 0 z * f.f (A + s • z))
    (F' := fun s z => gs 1 0 z * fderiv ℝ f.f (A + s • z) z) (bound := fun z : Space => ∑ k, ‖z k * gs 1 0 z‖ * C k)
    univ_mem (.of_forall fun t => Continuous.aestronglyMeasurable (by fun_prop))
    ((gs_HI one_pos 0).1.ofReal.mul_bdd (Continuous.aestronglyMeasurable (by fun_prop)) (.of_forall fun z => hD _))
    (Continuous.aestronglyMeasurable (by fun_prop)) (.of_forall fun z t _ => ?_)
    (integrable_finsetSum _ fun k _ => (hi k).norm.mul_const _) (.of_forall fun z t _ => ?_)).2
  --> z : Space;  t : ℝ;  x✝ : t ∈ Set.univ
  --> ⊢ ‖↑(gs 1 0 z) * (fderiv ℝ f.f (A + t • z)) z‖ ≤ ∑ k, ‖z.ofLp k * gs 1 0 z‖ * C k
  · rw [clm_ek _ z, Finset.mul_sum]
    --> ⊢ ‖∑ i, ↑(gs 1 0 z) * (↑(z.ofLp i) * (fderiv ℝ f.f (A + t • z)) (ek i))‖ ≤ ∑ k, ‖z.ofLp k * gs 1 0 z‖ * C k
    refine norm_sum_le_of_le _ fun k _ => ?_
    --> k : Fin 3;  x✝ : k ∈ Finset.univ
    --> ⊢ ‖↑(gs 1 0 z) * (↑(z.ofLp k) * (fderiv ℝ f.f (A + t • z)) (ek k))‖ ≤ ‖z.ofLp k * gs 1 0 z‖ * C k
    rw [← mul_assoc]; /-> ⊢ ‖↑(gs 1 0 z) * ↑(z.ofLp k) * (fderiv ℝ f.f (A + t • z)) (ek k)‖ ≤ ‖z.ofLp k * gs 1 0 z‖ * C k -/ exact norm_mul_le_of_le (by simp [mul_comm]) (h k _)
  --> z : Space;  t : ℝ;  x✝ : t ∈ Set.univ
  --> ⊢ HasDerivAt (fun x => ↑(gs 1 0 z) * f.f (A + x • z)) (↑(gs 1 0 z) * (fderiv ℝ f.f (A + t • z)) z) t
  · exact ((f.df _).hasFDerivAt.comp_hasDerivAt t
      ((((hasDerivAt_id' t).smul_const z).const_add A).congr_deriv (one_smul _ _))).const_mul _
lemma ng_lim (A) (f : E1) : Tendsto (fun s => SS (ng A s) f) atTop (𝓝 0) := by
  refine squeeze_zero_norm' (a := fun s : ℝ => (s ^ 3)⁻¹ * ∫ x, ‖f.f x‖) ((eventually_gt_atTop 0).mono fun s hs => ?_)
    (by simpa using (tendsto_inv_atTop_zero.comp (tendsto_pow_atTop (α := ℝ) three_ne_zero)).mul_const (∫ x, ‖f.f x‖))
  --> s : ℝ;  hs : 0 < s  ⊢ ‖(SS (ng A s)) f‖ ≤ (s ^ 3)⁻¹ * ∫ (x : Space), ‖f.f x‖
  rw [ng, LinearMap.map_smulₛₗ₂, SS_eq, gau_f (by positivity)]
  --> ⊢ ‖(starRingEnd ℂ) ↑(s ^ 3)⁻¹ • ∫ (x : Space), (starRingEnd ℂ) ((fun x => ↑(gs (1 / s ^ 2) A x)) x) * f.f x‖ ≤ (s ^ 3)⁻¹ * ∫ (x : Space), ‖f.f x‖
  refine norm_mul_le_of_le (by simp [abs_of_pos hs]) (norm_integral_le_of_norm_le (by simpa using (tS.int f.p).norm) (.of_forall fun x => ?_))
  --> x : Space  ⊢ ‖(starRingEnd ℂ) ((fun x => ↑(gs (1 / s ^ 2) A x)) x) * f.f x‖ ≤ ‖f.f x‖
  simp only [Complex.conj_ofReal, norm_mul, Complex.norm_real, norm_of_nonneg (gs_pos ..).le]
  --> ⊢ gs (1 / s ^ 2) A x * ‖f.f x‖ ≤ ‖f.f x‖
  exact mul_le_of_le_one_left (norm_nonneg _) (exp_le_one_iff.2 (neg_nonpos.2 (by positivity)))

lemma vol_sq {s : ℝ} (hs : 0 < s) : vol (1 / s ^ 2) = √π ^ 3 * s ^ 3 := by
  rw [vol, div_div_eq_mul_div, div_one, sqrt_mul pi_pos.le, sqrt_sq hs.le, pow_succ (√π), sq_sqrt pi_pos.le]; /-> ⊢ π * s ^ 2 * (√π * s) = π * √π * s ^ 3 -/ ring
lemma ng_form (B : Form E1) (A A' s t) : B (ng A s) (ng A' t) = (((s ^ 3)⁻¹ * (t ^ 3)⁻¹ : ℝ) : ℂ) * B (gau (1 / s ^ 2) A) (gau (1 / t ^ 2) A') := by
  simp [ng]; /-> ⊢ (↑t ^ 3)⁻¹ * ((↑s ^ 3)⁻¹ * (B (gau (s ^ 2)⁻¹ A)) (gau (t ^ 2)⁻¹ A')) = (↑s ^ 3)⁻¹ * (↑t ^ 3)⁻¹ * (B (gau (s ^ 2)⁻¹ A)) (gau (t ^ 2)⁻¹ A') -/ ring
lemma ng_aux {s t : ℝ} (hs : 0 < s) (ht : 0 < t) : 1 / s ^ 2 * (1 / t ^ 2) / (1 / s ^ 2 + 1 / t ^ 2) = 1 / (s ^ 2 + t ^ 2) ∧
    vol (1 / s ^ 2 + 1 / t ^ 2) = √π ^ 3 * (s * t / √(s ^ 2 + t ^ 2)) ^ 3 := by
  refine ⟨by field_simp; ring, ?_⟩
  --> ⊢ vol (1 / s ^ 2 + 1 / t ^ 2) = √π ^ 3 * (s * t / √(s ^ 2 + t ^ 2)) ^ 3
  rw [← vol_sq (by positivity), div_pow, sq_sqrt (by positivity)]; congr 1; field_simp; /-> ⊢ t ^ 2 + s ^ 2 = s ^ 2 + t ^ 2 -/ ring
def sg0 (r d : ℝ) : ℝ := √π ^ 3 / √r ^ 3 * exp (-(1 / r * d))
lemma ng_SS {s t : ℝ} (hs : 0 < s) (ht : 0 < t) (A B) : SS (ng A s) (ng B t) = sg0 (s ^ 2 + t ^ 2) (‖A - B‖ ^ 2) := by
  rw [ng_form, SS_gau (by positivity) (by positivity), ← Complex.ofReal_mul, kk, (ng_aux hs ht).1, (ng_aux hs ht).2, sg0]
  --> ⊢ ↑((s ^ 3)⁻¹ * (t ^ 3)⁻¹ * (rexp (-(1 / (s ^ 2 + t ^ 2) * ‖A - B‖ ^ 2)) * (√π ^ 3 * (s * t / √(s ^ 2 + t ^ 2)) ^ 3))) = ↑(√π ^ 3 / √(s ^ 2 + t ^ 2) ^ 3 * rexp (-(1 / (s ^ 2 + t ^ 2) * ‖A - B‖ ^ 2)))
  congr 1; /-> ⊢ (s ^ 3)⁻¹ * (t ^ 3)⁻¹ * … = √π ^ 3 / √(s ^ 2 + t ^ 2) ^ 3 * … -/ field_simp
lemma ng_TT {s t : ℝ} (hs : 0 < s) (ht : 0 < t) (A) : TT (ng A s) (ng A t) = (3 * √π ^ 3 / √(s ^ 2 + t ^ 2) ^ 5 : ℝ) := by
  rw [ng_form, TT_gau (by positivity) (by positivity), ← Complex.ofReal_mul, kk, (ng_aux hs ht).1, (ng_aux hs ht).2,
    pow_add _ 3 2, sq_sqrt (by positivity)]
  --> ⊢ ↑((s ^ 3)⁻¹ * (t ^ 3)⁻¹ * (rexp (-(1 / (s ^ 2 + t ^ 2) * ‖A - A‖ ^ 2)) * (√π ^ 3 * (s * t / √(s ^ 2 + t ^ 2)) ^ 3) * (1 / (s ^ 2 + t ^ 2) * (3 - 2 * (1 / (s ^ 2 + t ^ 2)) * ‖A - A‖ ^ 2)))) = ↑(3 * √π ^ 3 / (√(s ^ 2 + t ^ 2) ^ 3 * (s ^ 2 + t ^ 2)))
  congr 1; simp; /-> ⊢ (s ^ 3)⁻¹ * (t ^ 3)⁻¹ * (√π ^ 3 * (s * t / √(s ^ 2 + t ^ 2)) ^ 3 * ((s ^ 2 + t ^ 2)⁻¹ * 3)) = 3 * √π ^ 3 / … -/ field_simp
lemma PV_int {r : ℝ} (hr : 0 < r) (d) : PV r d = 2 / √π * ∫ t in (0 : ℝ)..(√r)⁻¹, exp (-d * t ^ 2) := by
  have := intervalIntegral.mul_integral_comp_mul_left (a := 0) (b := 1) (f := fun t => exp (-d * t ^ 2)) (c := (√r)⁻¹)
  --> this : (√r)⁻¹ * ∫ (x : ℝ) in 0..1, rexp (-d * ((√r)⁻¹ * x) ^ 2) = ∫ (x : ℝ) in (√r)⁻¹ * 0..(√r)⁻¹ * 1, rexp (-d * x ^ 2)
  rw [mul_zero, mul_one] at this
  --> this : (√r)⁻¹ * ∫ (x : ℝ) in 0..1, rexp (-d * ((√r)⁻¹ * x) ^ 2) = ∫ (x : ℝ) in 0..(√r)⁻¹, rexp (-d * x ^ 2)
  rw [← this, PV, F0, sqrt_mul pi_pos.le, ← mul_assoc]
  --> ⊢ 2 / (√π * √r) * ∫ (t : ℝ) in 0..1, rexp (-(d / r) * t ^ 2) = 2 / √π * (√r)⁻¹ * ∫ (x : ℝ) in 0..1, rexp (-d * ((√r)⁻¹ * x) ^ 2)
  congr 1; /-> ⊢ 2 / (√π * √r) = 2 / √π * (√r)⁻¹ -/ · ring
  --> ⊢ ∫ (t : ℝ) in 0..1, rexp (-(d / r) * t ^ 2) = ∫ (x : ℝ) in 0..1, rexp (-d * ((√r)⁻¹ * x) ^ 2)
  congr 1; ext t; rw [mul_pow, inv_pow, sq_sqrt hr.le]; congr 1; /-> t : ℝ  ⊢ -(d / r) * t ^ 2 = -d * (r⁻¹ * t ^ 2) -/ ring

def GS : Submodule ℂ E1 := Submodule.span ℂ {f | ∃ A, ∃ s > 0, f = ng A s}
lemma gau_GS (a A) : gau a A ∈ GS := by
  by_cases h : 0 < a
  --> h : 0 < a
  · have : ng A (√a)⁻¹ ∈ GS := Submodule.subset_span ⟨A, _, by positivity, rfl⟩
    rwa [ng, GS.smul_mem_iff (Complex.ofReal_ne_zero.2 (by positivity)), inv_pow, sq_sqrt h.le, one_div, inv_inv] at this
  --> h : ¬0 < a
  · rw [show gau a A = 0 from dif_neg h]; /-> ⊢ 0 ∈ GS -/ exact GS.zero_mem

theorem green {f : E1} (hf : f ∈ GS) (g : E1) : 2 * (SS f g).re ≤ (TT g g).re + (CC f f).re / (2 * π) := by
  obtain ⟨H, _, _, _, J, hJ⟩ := hilb
  --> H : Type;  w✝² : NormedAddCommGroup H;  w✝¹ : InnerProductSpace ℂ H;  w✝ : CompleteSpace H
  --> J : E1 → H;  hJ : ∀ (f g : E1), inner ℂ (J f) (J g) = (TT f) g
  have hi : ∀ A, ∀ s > 0, IntegrableOn (fun t : ℝ => (t : ℂ) • J (ng A t)) (Set.Ioi s) := fun A s hs => by
    --> A : Space;  s : ℝ;  hs : s > 0  ⊢ IntegrableOn (fun t => ↑t • J (ng A t)) (Set.Ioi s) volume
    have n2 : ∀ f, ‖J f‖ ^ 2 = (TT f f).re := fun f => by rw [← hJ]; /-> hf : f✝ ∈ GS  ⊢ ‖J f‖ ^ 2 = (inner ℂ (J f) (J f)).re -/ exact norm_sq_eq_re_inner (𝕜 := ℂ) _
    have hc : ∀ t > 0, ContinuousAt (fun t => J (ng A t)) t := fun t ht => by
      --> t : ℝ;  ht : t > 0  ⊢ ContinuousAt (fun t => J (ng A t)) t
      rw [ContinuousAt, tendsto_iff_norm_sub_tendsto_zero]
      --> ⊢ Tendsto (fun e => ‖J (ng A e) - J (ng A t)‖) (𝓝 t) (𝓝 0)
      have : ContinuousAt (fun u => √(3 * √π ^ 3 / √(u ^ 2 + u ^ 2) ^ 5 - 2 * (3 * √π ^ 3 / √(u ^ 2 + t ^ 2) ^ 5) + 3 * √π ^ 3 / √(t ^ 2 + t ^ 2) ^ 5)) t := by
        fun_prop (disch := positivity)
      rw [ContinuousAt, show ∀ x : ℝ, x - 2 * x + x = 0 from fun x => by ring, sqrt_zero] at this
      --> this : Tendsto … (𝓝 t) (𝓝 0)
      refine this.congr' ((lt_mem_nhds ht).mono fun u hu => ?_)
      --> u : ℝ;  hu : 0 < u
      --> ⊢ √(3 * √π ^ 3 / √(u ^ 2 + u ^ 2) ^ 5 - 2 * (3 * √π ^ 3 / √(u ^ 2 + t ^ 2) ^ 5) + 3 * √π ^ 3 / √(t ^ 2 + t ^ 2) ^ 5) = … u
      beta_reduce
      --> ⊢ … = ‖J (ng A u) - J (ng A t)‖
      rw [← sqrt_sq (norm_nonneg (J _ - _)), norm_sub_sq (𝕜 := ℂ), n2, n2, hJ, ng_TT hu hu, ng_TT hu ht, ng_TT ht ht]; /-> ⊢ … = √((↑(3 * √π ^ 3 / √(u ^ 2 + u ^ 2) ^ 5)).re - 2 * RCLike.re ↑(3 * √π ^ 3 / √(u ^ 2 + t ^ 2) ^ 5) + (↑(3 * √π ^ 3 / √(t ^ 2 + t ^ 2) ^ 5)).re) -/ rfl
    refine Integrable.mono' ((integrableOn_Ioi_rpow_of_lt (a := -3 / 2) (by norm_num) hs).const_mul √(3 * √π ^ 3))
      (ContinuousOn.aestronglyMeasurable (fun t ht => (Complex.continuous_ofReal.continuousAt.smul (hc t (hs.trans ht))).continuousWithinAt) measurableSet_Ioi) ?_
    --> ⊢ ∀ᵐ (a : ℝ) ∂volume.restrict (Set.Ioi s), ‖↑a • J (ng A a)‖ ≤ √(3 * √π ^ 3) * a ^ (-3 / 2)
    filter_upwards [ae_restrict_mem measurableSet_Ioi] with t ht
    --> t : ℝ;  ht : t ∈ Set.Ioi s  ⊢ ‖↑t • J (ng A t)‖ ≤ √(3 * √π ^ 3) * t ^ (-3 / 2)
    have ht : 0 < t := hs.trans ht
    rw [← sq_le_sq₀ (norm_nonneg _) (by positivity), norm_smul, mul_pow, mul_pow, n2, ng_TT ht ht, Complex.ofReal_re,
      sq_sqrt (by positivity), ← rpow_mul_natCast ht.le, show (-3 / 2 * (2 : ℕ) : ℝ) = -(3 : ℕ) by norm_num, rpow_neg ht.le, rpow_natCast,
      Complex.norm_real, norm_of_nonneg ht.le]
    --> ⊢ t ^ 2 * (3 * √π ^ 3 / √(t ^ 2 + t ^ 2) ^ 5) ≤ 3 * √π ^ 3 * (t ^ 3)⁻¹
    calc _ ≤ t ^ 2 * (3 * √π ^ 3 / t ^ 5) := by gcongr; /-> ⊢ t ≤ √(t ^ 2 + t ^ 2) -/ exact le_sqrt_of_sq_le (by nlinarith)
      _ = _ := by field_simp
  let F A (s : ℝ) := ∫ t in Set.Ioi s, (t : ℂ) • J (ng A t)
  have h1 : ∀ A, ∀ s > 0, ∀ g, inner ℂ (F A s) (J g) = SS (ng A s) g := fun A s hs g => by
    --> A : Space;  s : ℝ;  hs : s > 0  ⊢ inner ℂ (F A s) (J g) = (SS (ng A s)) g
    rw [← inner_conj_symm, ← integral_inner (hi A s hs), ← integral_conj]
    --> ⊢ ∫ (x : ℝ) in Set.Ioi s, (starRingEnd ℂ) (inner ℂ (J g) (↑x • J (ng A x))) ∂volume = (SS (ng A s)) g
    simp only [inner_conj_symm]
    --> ⊢ ∫ (x : ℝ) in Set.Ioi s, inner ℂ (↑x • J (ng A x)) (J g) ∂volume = (SS (ng A s)) g
    rw [integral_Ioi_of_hasDerivAt_of_tendsto' (f := fun t => -SS (ng A t) g) (fun t ht => ?_) ((hi A s hs).inner_const _) (ng_lim A g).neg]
    --> ⊢ -0 - -(SS (ng A s)) g = (SS (ng A s)) g
    · simp
    --> t : ℝ;  ht : t ∈ Set.Ici s
    --> ⊢ HasDerivAt (fun t => -(SS (ng A t)) g) (inner ℂ (↑t • J (ng A t)) (J g)) t
    · exact (ng_der (hs.trans_le ht) A g).fun_neg.congr_deriv (by rw [inner_smul_left]; /-> ⊢ - -(↑t * (TT (ng A t)) g) = (starRingEnd ℂ) ↑t * inner ℂ (J (ng A t)) (J g) -/ simp [hJ])
  have h2 : ∀ A B, ∀ s > 0, ∀ t > 0, CC (ng A s) (ng B t) = (2 * π : ℝ) * inner ℂ (F A s) (F B t) := fun A B s hs t ht => by
    --> A B : Space;  s : ℝ;  hs : s > 0;  t : ℝ;  ht : t > 0
    --> ⊢ (CC (ng A s)) (ng B t) = ↑(2 * π) * inner ℂ (F A s) (F B t)
    have hd := fun x => (Continuous.integral_hasStrictDerivAt (f := fun t => exp (-‖A - B‖ ^ 2 * t ^ 2)) (by fun_prop) 0 x).hasDerivAt
    --> hd : ∀ (x : ℝ), HasDerivAt (fun u => ∫ (x : ℝ) in 0..u, rexp (-‖A - B‖ ^ 2 * x ^ 2)) (rexp (-‖A - B‖ ^ 2 * x ^ 2)) x
    have hl : Tendsto (fun u : ℝ => (√(s ^ 2 + u ^ 2))⁻¹) atTop (𝓝 0) :=
      (tendsto_sqrt_atTop.comp (tendsto_atTop_add_const_left _ _ (tendsto_pow_atTop two_ne_zero))).inv_tendsto_atTop
    rw [← integral_inner (hi B t ht), integral_Ioi_of_hasDerivAt_of_tendsto' (fun u hu => ?_) ((hi B t ht).const_inner (𝕜 := ℂ) (F A s))
      (((hd 0).continuousAt.tendsto.comp hl).const_mul (-√π ^ 3)).ofReal]
    --> ⊢ (CC (ng A s)) (ng B t) = ↑(2 * π) * (↑(-√π ^ 3 * ∫ (x : ℝ) in 0..0, rexp (-‖A - B‖ ^ 2 * x ^ 2)) - ↑(-√π ^ 3 * ((fun u => ∫ (x : ℝ) in 0..u, rexp (-‖A - B‖ ^ 2 * x ^ 2)) ∘ fun u => (√(s ^ 2 + u ^ 2))⁻¹) t))
    · rw [ng_form, CC_gau (by positivity) (by positivity), vol_sq hs, vol_sq ht, one_div_one_div, one_div_one_div, PV_int (by positivity)]
      --> ⊢ ↑((s ^ 3)⁻¹ * (t ^ 3)⁻¹) * ↑(√π ^ 3 * s ^ 3 * (√π ^ 3 * t ^ 3) * (2 / √π * ∫ (t : ℝ) in 0..(√(s ^ 2 + t ^ 2))⁻¹, rexp (-‖A - B‖ ^ 2 * t ^ 2))) = …
      simp only [Function.comp, intervalIntegral.integral_same]
      --> ⊢ … = ↑(2 * π) * (↑(-√π ^ 3 * 0) - ↑(-√π ^ 3 * ∫ (t : ℝ) in 0..(√(s ^ 2 + t ^ 2))⁻¹, rexp (-‖A - B‖ ^ 2 * t ^ 2)))
      generalize (∫ t in (0 : ℝ)..(√(s ^ 2 + t ^ 2))⁻¹, exp (-‖A - B‖ ^ 2 * t ^ 2)) = X
      --> X : ℝ
      --> ⊢ ↑((s ^ 3)⁻¹ * (t ^ 3)⁻¹) * ↑(√π ^ 3 * s ^ 3 * (√π ^ 3 * t ^ 3) * (2 / √π * X)) = ↑(2 * π) * (↑(-√π ^ 3 * 0) - ↑(-√π ^ 3 * X))
      norm_cast; field_simp; rw [sq_sqrt pi_pos.le]; /-> ⊢ π * X = π * (-0 - -X) -/ ring
    --> u : ℝ;  hu : u ∈ Set.Ici t
    --> ⊢ HasDerivAt (fun x => ↑(-√π ^ 3 * ((fun u => ∫ (x : ℝ) in 0..u, rexp (-‖A - B‖ ^ 2 * x ^ 2)) ∘ fun u => (√(s ^ 2 + u ^ 2))⁻¹) x)) (inner ℂ (F A s) (↑u • J (ng B u))) u
    · have hu : 0 < u := ht.trans_le hu
      refine (((hd _).comp u ((((hasDerivAt_pow 2 u).const_add (s ^ 2)).sqrt (by positivity)).fun_inv (by positivity))).const_mul (-√π ^ 3)).ofReal_comp.congr_deriv ?_
      --> ⊢ ↑(-√π ^ 3 * (rexp (-‖A - B‖ ^ 2 * (√(s ^ 2 + u ^ 2))⁻¹ ^ 2) * (-(↑2 * u ^ (2 - 1) / (2 * √(s ^ 2 + u ^ 2))) / √(s ^ 2 + u ^ 2) ^ 2))) = inner ℂ (F A s) (↑u • J (ng B u))
      rw [inner_smul_right, h1 A s hs, ng_SS hs hu, sg0, ← Complex.ofReal_mul, show -‖A - B‖ ^ 2 * (√(s ^ 2 + u ^ 2))⁻¹ ^ 2 = -(1 / (s ^ 2 + u ^ 2) * ‖A - B‖ ^ 2) by
        rw [inv_pow, sq_sqrt (by positivity)]; /-> ⊢ -‖A - B‖ ^ 2 * (s ^ 2 + u ^ 2)⁻¹ = -(1 / (s ^ 2 + u ^ 2) * ‖A - B‖ ^ 2) -/ ring]
      --> ⊢ ↑(-√π ^ 3 * (rexp (-(1 / (s ^ 2 + u ^ 2) * ‖A - B‖ ^ 2)) * …)) = ↑(u * (√π ^ 3 / √(s ^ 2 + u ^ 2) ^ 3 * rexp (-(1 / (s ^ 2 + u ^ 2) * ‖A - B‖ ^ 2))))
      congr 1; generalize exp _ = X; norm_num; /-> X : ℝ  ⊢ -(√π ^ 3 * (X * (-(2 * u / (2 * √(s ^ 2 + u ^ 2))) / √(s ^ 2 + u ^ 2) ^ 2))) = u * (√π ^ 3 / √(s ^ 2 + u ^ 2) ^ 3 * X) -/ field_simp
  obtain ⟨n, c, v, rfl⟩ := Submodule.mem_span_set'.1 hf
  --> n : ℕ;  c : Fin n → ℂ;  v : Fin n → ↑{f | ∃ A, ∃ s > 0, f = ng A s};  hf : ∑ i, c i • ↑(v i) ∈ GS
  --> ⊢ 2 * ((SS (∑ i, c i • ↑(v i))) g).re ≤ ((TT g) g).re + ((CC (∑ i, c i • ↑(v i))) (∑ i, c i • ↑(v i))).re / (2 * π)
  choose A s hs hv using fun i => (v i).2
  --> A : Fin n → Space;  s : Fin n → ℝ;  hs : ∀ (i : Fin n), s i > 0
  --> hv : ∀ (i : Fin n), ↑(v i) = ng (A i) (s i)
  simp only [hv]
  --> ⊢ 2 * ((SS (∑ x, c x • ng (A x) (s x))) g).re ≤ ((TT g) g).re + ((CC (∑ x, c x • ng (A x) (s x))) (∑ x, c x • ng (A x) (s x))).re / (2 * π)
  let G := ∑ i, c i • F (A i) (s i)
  have e1 : SS (∑ i, c i • ng (A i) (s i)) g = inner ℂ G (J g) := by
    simp only [G, form_suml, sum_inner, inner_smul_left, h1 _ _ (hs _)]
  have e2 : CC (∑ i, c i • ng (A i) (s i)) (∑ i, c i • ng (A i) (s i)) = (2 * π : ℝ) * inner ℂ G G := by
    rw [form_sum, sum_inner]
    --> ⊢ ∑ i, ∑ j, (starRingEnd ℂ) (c i) * c j * (CC (ng (A i) (s i))) (ng (A j) (s j)) = ↑(2 * π) * ∑ i, inner ℂ (c i • F (A i) (s i)) G
    simp only [G, inner_sum, inner_smul_left, inner_smul_right, h2 _ _ _ (hs _) _ (hs _), Finset.mul_sum]
    --> ⊢ ∑ x, ∑ x_1, (starRingEnd ℂ) (c x) * c x_1 * (↑(2 * π) * inner ℂ (F (A x) (s x)) (F (A x_1) (s x_1))) = ∑ x, ∑ i, ↑(2 * π) * (c i * ((starRingEnd ℂ) (c x) * inner ℂ (F (A x) (s x)) (F (A i) (s i))))
    congr! 2; /-> x✝¹ : Fin n;  a✝¹ : x✝¹ ∈ Finset.univ;  x✝ : Fin n;  a✝ : x✝ ∈ Finset.univ  ⊢ (starRingEnd ℂ) (c x✝¹) * c x✝ * (↑(2 * π) * inner ℂ (F (A x✝¹) (s x✝¹)) (F (A x✝) (s x✝))) = ↑(2 * π) * (c x✝ * ((starRingEnd ℂ) (c x✝¹) * inner ℂ (F (A x✝¹) (s x✝¹)) (F (A x✝) (s x✝)))) -/ ring
  rw [e1, e2, ← hJ, Complex.re_ofReal_mul, mul_div_cancel_left₀ _ (by positivity)]
  --> ⊢ 2 * (inner ℂ G (J g)).re ≤ (inner ℂ (J g) (J g)).re + (inner ℂ G G).re
  have := sq_nonneg ‖G - J g‖
  --> this : 0 ≤ ‖G - J g‖ ^ 2
  rw [norm_sub_sq (𝕜 := ℂ), norm_sq_eq_re_inner (𝕜 := ℂ), norm_sq_eq_re_inner (𝕜 := ℂ)] at this
  --> this : 0 ≤ RCLike.re (inner ℂ G G) - 2 * RCLike.re (inner ℂ G (J g)) + RCLike.re (inner ℂ (J g) (J g))
  simp only [RCLike.re_to_complex] at this; /-> this : 0 ≤ (inner ℂ G G).re - 2 * (inner ℂ G (J g)).re + (inner ℂ (J g) (J g)).re -/ linarith

end H7
end
end PartA3

section PartA4
open MeasureTheory Real ComplexConjugate Filter Topology
noncomputable section
namespace H7

abbrev X5 := Fin 5 → Space
def HC {X} [MeasureSpace X] (f : X → ℂ) (v : ℂ) : Prop := Integrable f ∧ ∫ x, f x = v
section
variable {X Y : Type} [MeasureSpace X] [MeasureSpace Y] {f g : X → ℂ} {u v : ℂ}
lemma HC.add (h : HC f u) (k : HC g v) : HC (fun x => f x + g x) (u + v) :=
  ⟨h.1.add k.1, by rw [integral_add h.1 k.1, h.2, k.2]⟩
lemma HC.mul (h : HC f u) (c) : HC (fun x => c * f x) (c * u) := ⟨h.1.const_mul c, by rw [integral_const_mul, h.2]⟩
lemma HC.congr (h : HC f u) (e : ∀ x, g x = f x) (e' : v = u) : HC g v := by rwa [funext e, e']
lemma HC.sum {ι} {f : ι → X → ℂ} {u : ι → ℂ} (s : Finset ι) (h : ∀ i, HC (f i) (u i)) :
    HC (fun x => ∑ i ∈ s, f i x) (∑ i ∈ s, u i) :=
  ⟨integrable_finsetSum _ fun i _ => (h i).1, by rw [integral_finsetSum _ fun i _ => (h i).1]; /-> ⊢ ∑ i ∈ s, ∫ (a : X), f i a = ∑ i ∈ s, u i -/ simp only [(h _).2]⟩
lemma HC.prod [SFinite (volume : Measure X)] [SFinite (volume : Measure Y)] {g : Y → ℂ} (h : HC f u) (k : HC g v) :
    HC (fun z : X × Y => f z.1 * g z.2) (u * v) := ⟨h.1.mul_prod k.1, by rw [← h.2, ← k.2]; /-> ⊢ ∫ (x : X × Y), (fun z => f z.1 * g z.2) x = (∫ (x : X), f x) * ∫ (x : Y), g x -/ exact integral_prod_mul _ _⟩
lemma HC.comp (h : HC f u) {m : Y → X} (mp : MeasurePreserving m) : HC (fun y => f (m y)) u :=
  ⟨mp.integrable_comp_of_integrable h.1, by
    rw [← integral_map mp.measurable.aemeasurable (by rw [mp.map_eq]; exact h.1.1), mp.map_eq, h.2]⟩
end
lemma mp_perm (σ : Equiv.Perm (Fin 5)) : MeasurePreserving fun x : X5 => x ∘ σ :=
  (volume_measurePreserving_piCongrLeft (fun _ : Fin 5 => Space) σ).symm
lemma HC.five {F : Space × Space → ℂ} {u} (h : HC F u) {g : Fin 3 → Space → ℂ} {v : Fin 3 → ℂ} (k : ∀ i, HC (g i) (v i)) :
    HC (fun x : X5 => F (x 0, x 1) * (g 0 (x 2) * g 1 (x 3) * g 2 (x 4))) (u * (v 0 * v 1 * v 2)) := by
  have h3 : HC (fun x : Fin 3 → Space => ∏ i, g i (x i)) (∏ i, v i) :=
    ⟨Integrable.fintype_prod fun i => (k i).1, by rw [integral_fintype_prod_volume_eq_prod]; /-> ⊢ ∏ i, ∫ (x : Space), g i x = ∏ i, v i -/ simp only [(k _).2]⟩
  simp only [Fin.prod_univ_three] at h3
  --> h3 : HC (fun x => g 0 (x 0) * g 1 (x 1) * g 2 (x 2)) (v 0 * v 1 * v 2)
  have m1 : MeasurePreserving fun z : Space × Space × (Fin 3 → Space) => ((z.1, z.2.1), z.2.2) :=
    (measurePreserving_prodAssoc volume volume volume).symm
  have m2 : ∀ n, MeasurePreserving fun x : Fin (n + 1) → Space => (x 0, fun i : Fin n => x i.succ) := fun n =>
    volume_preserving_piFinSuccAbove (fun _ : Fin (n + 1) => Space) 0
  have m3 : MeasurePreserving fun z : Space × (Fin 4 → Space) => (z.1, z.2 0, fun i : Fin 3 => z.2 i.succ) :=
    (MeasurePreserving.id volume).prod (m2 3)
  have := (((h.prod h3).comp m1).comp m3).comp (m2 4)
  exact this.congr (fun x => by simp) rfl

def nuc (A : ℕ) : Space := if A = 0 then !₂[2.074, 0, 0] else if A = 1 then !₂[1.293, 1.622, 0] else if A = 2 then !₂[-0.462, 2.022, 0]
  else if A = 3 then !₂[-1.869, 0.9, 0] else if A = 4 then !₂[-1.869, -0.9, 0] else if A = 5 then !₂[-0.462, -2.022, 0] else !₂[1.293, -1.622, 0]
def vn (x : Space) : ℝ := ∑ A ∈ Finset.range 7, 1 / ‖x - nuc A‖
def VV : Form E1 := ∑ A ∈ Finset.range 7, K1 smV (nuc A)
lemma coulomb_eq (x : X5) : coulomb nuclei x = ∑ i, ((∑ j, if j < i then 1 / ‖x j - x i‖ else 0) - vn (x i)) := by
  refine Finset.sum_congr rfl fun i _ => ?_
  --> i : Fin 5;  x✝ : i ∈ Finset.univ
  --> ⊢ ∑ j < i, 1 / ‖x i - x j‖ - (List.map (fun n => n.1 / ‖x i - n.2‖) nuclei).sum = … - vn (x i)
  congr 1
  --> ⊢ ∑ j < i, 1 / ‖x i - x j‖ = ∑ j, if j < i then 1 / ‖x j - x i‖ else 0
  · rw [← Finset.sum_filter]; /-> ⊢ ∑ j < i, 1 / ‖x i - x j‖ = ∑ a with a < i, 1 / ‖x a - x i‖ -/ exact Finset.sum_congr (by ext; simp) fun j _ => by rw [norm_sub_rev]
  --> ⊢ (List.map (fun n => n.1 / ‖x i - n.2‖) nuclei).sum = vn (x i)
  · simp [vn, nuc, nuclei, Finset.sum_range_succ]; ring

def Kp (k E : ℝ) (p q r s : E1) : ℂ := K2 smV (tp p q) (tp r s) +
  ((k * TT p r - VV p r) * SS q s + SS p r * (k * TT q s - VV q s)) / 4 + E / 10 * (SS p r * SS q s)
def d0 (f g : E1) (x : Space) : ℂ := conj (f.f x) * g.f x
def dT (f g : E1) (x : Space) : ℂ := 1 / 2 * ∑ k, conj (fderiv ℝ f.f x (ek k)) * fderiv ℝ g.f x (ek k)
lemma d0_HC (f g) : HC (d0 f g) (SS f g) := HC.congr ⟨tS.int2 (inc f) (inc g), rfl⟩ (by simp [d0]) rfl
lemma dH_HC (k : ℝ) (f g) : HC (fun x => k * dT f g x - d0 f g x * vn x) (k * TT f g - VV f g) := by
  have h1 := HC.sum Finset.univ fun k : Fin 3 => ⟨tS.int2 (der (ek k) f) (der (ek k) g), (wf_eq tS _ _).symm⟩
  --> h1 : HC (fun x => ∑ i, (starRingEnd ℂ) (((der (ek i)) f).f x) * ((der (ek i)) g).f x * ↑1) (∑ i, ((wf tS) ((der (ek i)) f)) ((der (ek i)) g))
  have h2 := HC.sum (u := fun A => K1 smV (nuc A) f g) (Finset.range 7) fun A => ⟨(smV.t1 (nuc A)).int2 (inc f) (inc g), rfl⟩
  --> h2 : HC (fun x => ∑ i ∈ Finset.range 7, (starRingEnd ℂ) ((inc f).f x) * (inc g).f x * ↑(1 / ‖x - nuc i‖)) (∑ i ∈ Finset.range 7, ((K1 smV (nuc i)) f) g)
  refine (((h1.mul (1 / 2)).mul k).add (h2.mul (-1))).congr (fun x => ?_) ?_
  --> x : Space
  --> ⊢ ↑k * dT f g x - d0 f g x * ↑(vn x) = ↑k * (1 / 2 * ∑ i, (starRingEnd ℂ) (((der (ek i)) f).f x) * ((der (ek i)) g).f x * ↑1) + -1 * ∑ i ∈ Finset.range 7, (starRingEnd ℂ) ((inc f).f x) * (inc g).f x * ↑(1 / ‖x - nuc i‖)
  · simp [dT, d0, vn, der_f, ← Finset.mul_sum, ← sub_eq_add_neg]
  --> ⊢ ↑k * (TT f) g - (VV f) g = ↑k * (1 / 2 * ∑ i, ((wf tS) ((der (ek i)) f)) ((der (ek i)) g)) + -1 * ∑ i ∈ Finset.range 7, ((K1 smV (nuc i)) f) g
  · simp [TT_eq, VV, ← sub_eq_add_neg]
def dP (k E : ℝ) (p q r s : E1) (z : Space × Space) : ℂ := d0 p r z.1 * d0 q s z.2 * (1 / ‖z.1 - z.2‖ : ℝ) +
  ((k * dT p r z.1 - d0 p r z.1 * vn z.1) * d0 q s z.2 + d0 p r z.1 * (k * dT q s z.2 - d0 q s z.2 * vn z.2)) / 4
    + E / 10 * (d0 p r z.1 * d0 q s z.2)
lemma dP_HC (k E p q r s) : HC (dP k E p q r s) (Kp k E p q r s) := by
  refine ((HC.add ⟨smV.t2.int2 (tp p q) (tp r s), (K2_eq smV _ _).symm⟩ ((((dH_HC k p r).prod (d0_HC q s)).add
    ((d0_HC p r).prod (dH_HC k q s))).mul (1 / 4))).add (((d0_HC p r).prod (d0_HC q s)).mul (E / 10))).congr (fun z => ?_) ?_
  --> z : Space × Space
  --> ⊢ dP k E p q r s z = (starRingEnd ℂ) (GB.f ((tp p) q) z) * GB.f ((tp r) s) z * ↑(1 / ‖z.1 - z.2‖) + 1 / 4 * ((↑k * dT p r z.1 - d0 p r z.1 * ↑(vn z.1)) * d0 q s z.2 + d0 p r z.1 * (↑k * dT q s z.2 - d0 q s z.2 * ↑(vn z.2))) + ↑E / 10 * (d0 p r z.1 * d0 q s z.2)
  · simp only [dP, d0, tp_f, map_mul]; ring
  --> ⊢ Kp k E p q r s = ((K2 smV) ((tp p) q)) ((tp r) s) + 1 / 4 * ((↑k * (TT p) r - (VV p) r) * (SS q) s + (SS p) r * (↑k * (TT q) s - (VV q) s)) + ↑E / 10 * ((SS p) r * (SS q) s)
  · simp only [Kp]; /-> ⊢ ((K2 smV) ((tp p) q)) ((tp r) s) + … / 4 + ↑E / 10 * ((SS p) r * (SS q) s) = ((K2 smV) ((tp p) q)) ((tp r) s) + 1 / 4 * ((↑k * (TT p) r - (VV p) r) * (SS q) s + (SS p) r * (↑k * (TT q) s - (VV q) s)) + ↑E / 10 * ((SS p) r * (SS q) s) -/ ring

def dir (i : Fin 5) (k : Fin 3) : X5 := Pi.single i (ek k)
def DD (k E : ℝ) (f g : X5 → ℂ) (x : X5) : ℂ :=
  k * ∑ i, 1 / 2 * ∑ l, conj (fderiv ℝ f x (dir i l)) * fderiv ℝ g x (dir i l) + conj (f x) * g x * (coulomb nuclei x + E : ℝ)
def pd (f : Fin 5 → E1) (x : X5) : ℂ := ∏ i, (f i).f (x i)
lemma pd_sm (f) : ContDiff ℝ (⊤ : ℕ∞) (pd f) := contDiff_prod fun i _ => (f i).sm.comp (contDiff_apply _ _ i)
lemma pd_der (f x i l) : fderiv ℝ (pd f) x (dir i l) = fderiv ℝ (f i).f (x i) (ek l) * ∏ j, if j = i then 1 else (f j).f (x j) := by
  have := HasFDerivAt.finsetProd (u := Finset.univ) (x := x) fun i _ =>
    ((f i).df (x i)).hasFDerivAt.comp x (hasFDerivAt_apply (𝕜 := ℝ) i x)
  --> this : HasFDerivAt (fun x => ∏ i, ((f i).f ∘ fun f => f i) x) (∑ i, (∏ j ∈ Finset.univ.erase i, ((f j).f ∘ fun f => f j) x) • fderiv ℝ (f i).f (x i) ∘SL ContinuousLinearMap.proj i) x
  rw [HasFDerivAt.fderiv (f := pd f) this, ContinuousLinearMap.sum_apply, Finset.sum_eq_single i (fun j _ h => by simp [dir, h]) (by simp)]
  --> ⊢ ((∏ j ∈ Finset.univ.erase i, ((f j).f ∘ fun f => f j) x) • fderiv ℝ (f i).f (x i) ∘SL ContinuousLinearMap.proj i) (dir i l) = …
  simp [dir, mul_comm, Finset.prod_ite, Finset.filter_ne']

def sg : Fin 10 → Fin 5 → Fin 5 := ![![0,1,2,3,4], ![0,2,1,3,4], ![1,2,0,3,4], ![0,3,4,1,2], ![1,3,4,0,2], ![2,3,4,0,1],
  ![0,4,3,1,2], ![1,4,3,0,2], ![2,4,3,0,1], ![3,4,0,1,2]]
def sgi : Fin 10 → Fin 5 → Fin 5 := ![![0,1,2,3,4], ![0,2,1,3,4], ![2,0,1,3,4], ![0,3,4,1,2], ![3,0,4,1,2], ![3,4,0,1,2],
  ![0,3,4,2,1], ![3,0,4,2,1], ![3,4,0,2,1], ![2,3,4,0,1]]
def sge (n : Fin 10) : Equiv.Perm (Fin 5) := ⟨sg n, sgi n, fun i => by fin_cases n <;> fin_cases i <;> rfl, fun i => by fin_cases n <;> fin_cases i <;> rfl⟩
def W5 (k E : ℝ) (f g : Fin 5 → E1) : ℂ := Kp k E (f 0) (f 1) (g 0) (g 1) * (SS (f 2) (g 2) * SS (f 3) (g 3) * SS (f 4) (g 4))
lemma pd_HC (k E f g) : HC (DD k E (pd f) (pd g)) (∑ n, W5 k E (f ∘ sg n) (g ∘ sg n)) := by
  have h0 : ∀ (σ : Equiv.Perm (Fin 5)) (s : Fin 5 → Fin 5), ⇑σ = s → HC (fun x : X5 => dP k E (f (s 0)) (f (s 1)) (g (s 0)) (g (s 1)) (x (s 0), x (s 1)) *
      (d0 (f (s 2)) (g (s 2)) (x (s 2)) * d0 (f (s 3)) (g (s 3)) (x (s 3)) * d0 (f (s 4)) (g (s 4)) (x (s 4)))) (W5 k E (f ∘ s) (g ∘ s)) := fun σ s e => by
    --> σ : Equiv.Perm (Fin 5);  s : Fin 5 → Fin 5;  e : ⇑σ = s
    --> ⊢ HC (fun x => dP k E (f (s 0)) (f (s 1)) (g (s 0)) (g (s 1)) (x (s 0), x (s 1)) * (d0 (f (s 2)) (g (s 2)) (x (s 2)) * d0 (f (s 3)) (g (s 3)) (x (s 3)) * d0 (f (s 4)) (g (s 4)) (x (s 4)))) (W5 k E (f ∘ s) (g ∘ s))
    have := ((dP_HC k E (f (s 0)) (f (s 1)) (g (s 0)) (g (s 1))).five fun i => d0_HC (f (s (![2,3,4] i))) (g (s (![2,3,4] i)))).comp (mp_perm σ)
    refine this.congr (fun x => ?_) ?_
    --> x : X5
    --> ⊢ … = dP k E (f (s 0)) (f (s 1)) (g (s 0)) (g (s 1)) ((x ∘ ⇑σ) 0, (x ∘ ⇑σ) 1) * (d0 (f (s (![2, 3, 4] 0))) (g (s (![2, 3, 4] 0))) ((x ∘ ⇑σ) 2) * d0 (f (s (![2, 3, 4] 1))) (g (s (![2, 3, 4] 1))) ((x ∘ ⇑σ) 3) * d0 (f (s (![2, 3, 4] 2))) (g (s (![2, 3, 4] 2))) ((x ∘ ⇑σ) 4))
    · simp [e]
    --> ⊢ W5 k E (f ∘ s) (g ∘ s) = Kp k E (f (s 0)) (f (s 1)) (g (s 0)) (g (s 1)) * ((SS (f (s (![2, 3, 4] 0)))) (g (s (![2, 3, 4] 0))) * (SS (f (s (![2, 3, 4] 1)))) (g (s (![2, 3, 4] 1))) * (SS (f (s (![2, 3, 4] 2)))) (g (s (![2, 3, 4] 2))))
    · simp [W5]
  have h3 := HC.sum Finset.univ fun n => h0 (sge n) (sg n) rfl
  --> h3 : HC (fun x => ∑ i, dP k E (f (sg i 0)) (f (sg i 1)) (g (sg i 0)) (g (sg i 1)) (x (sg i 0), x (sg i 1)) * (d0 (f (sg i 2)) (g (sg i 2)) (x (sg i 2)) * d0 (f (sg i 3)) (g (sg i 3)) (x (sg i 3)) * d0 (f (sg i 4)) (g (sg i 4)) (x (sg i 4)))) (∑ i, W5 k E (f ∘ sg i) (g ∘ sg i))
  refine h3.congr (fun x => ?_) rfl
  --> x : X5
  --> ⊢ DD k E (pd f) (pd g) x = ∑ i, dP k E (f (sg i 0)) (f (sg i 1)) (g (sg i 0)) (g (sg i 1)) (x (sg i 0), x (sg i 1)) * (d0 (f (sg i 2)) (g (sg i 2)) (x (sg i 2)) * d0 (f (sg i 3)) (g (sg i 3)) (x (sg i 3)) * d0 (f (sg i 4)) (g (sg i 4)) (x (sg i 4)))
  have h1 : ∀ i, 1 / 2 * ∑ l, conj (fderiv ℝ (pd f) x (dir i l)) * fderiv ℝ (pd g) x (dir i l) =
      dT (f i) (g i) (x i) * ∏ j, if j = i then 1 else d0 (f j) (g j) (x j) := fun i => by
    --> i : Fin 5
    --> ⊢ 1 / 2 * ∑ l, (starRingEnd ℂ) ((fderiv ℝ (pd f) x) (dir i l)) * (fderiv ℝ (pd g) x) (dir i l) = dT (f i) (g i) (x i) * ∏ j, if j = i then 1 else d0 (f j) (g j) (x j)
    simp only [pd_der, dT, map_mul, map_prod]
    --> ⊢ 1 / 2 * ∑ x_1, ((starRingEnd ℂ) ((fderiv ℝ (f i).f (x i)) (ek x_1)) * ∏ x_2, (starRingEnd ℂ) (if x_2 = i then 1 else (f x_2).f (x x_2))) * ((fderiv ℝ (g i).f (x i)) (ek x_1) * ∏ j, if j = i then 1 else (g j).f (x j)) = (1 / 2 * ∑ k, (starRingEnd ℂ) ((fderiv ℝ (f i).f (x i)) (ek k)) * (fderiv ℝ (g i).f (x i)) (ek k)) * …
    rw [mul_assoc, Finset.sum_mul]; congr! 2
    --> x✝ : Fin 3;  a✝ : x✝ ∈ Finset.univ
    --> ⊢ ((starRingEnd ℂ) ((fderiv ℝ (f i).f (x i)) (ek x✝)) * ∏ x_1, (starRingEnd ℂ) (if x_1 = i then 1 else (f x_1).f (x x_1))) * ((fderiv ℝ (g i).f (x i)) (ek x✝) * …) = (starRingEnd ℂ) ((fderiv ℝ (f i).f (x i)) (ek x✝)) * (fderiv ℝ (g i).f (x i)) (ek x✝) * …
    rw [mul_mul_mul_comm, ← Finset.prod_mul_distrib]; congr! 2; /-> a✝¹ : x✝¹ ∈ Finset.univ  ⊢ ((starRingEnd ℂ) (if x✝ = i then 1 else (f x✝).f (x x✝)) * if x✝ = i then 1 else (g x✝).f (x x✝)) = if x✝ = i then 1 else d0 (f x✝) (g x✝) (x x✝) -/ split_ifs <;> simp [d0]
  have h2 : conj (pd f x) * pd g x = ∏ j, d0 (f j) (g j) (x j) := by simp [pd, d0, Finset.prod_mul_distrib]
  simp only [DD, h1, h2, coulomb_eq, Fin.sum_univ_five, Fin.prod_univ_five]
  simp [Fin.sum_univ_succ, sge, sg, dP]
  ring

def ON (N : ℕ) (e : ℕ → E1) : Prop := ∀ p < N, ∀ q < N, SS (e p) (e q) = if p = q then 1 else 0
def box (N : ℕ) : Finset (Fin 5 → ℕ) := Fintype.piFinset fun _ => Finset.range N
def ap {R : Type} (u : Ten R) (x : Fin 5 → ℕ) : R := u (x 0) (x 1) (x 2) (x 3) (x 4)
def wave (N : ℕ) (e : ℕ → E1) (u : Ten ℂ) (x : X5) : ℂ := ∑ p ∈ box N, ap u p * pd (e ∘ p) x
lemma wave_sm (N e u) : ContDiff ℝ (⊤ : ℕ∞) (wave N e u) := ContDiff.sum fun _ _ => contDiff_const.mul (pd_sm _)
lemma wave_der (N e u x v) : fderiv ℝ (wave N e u) x v = ∑ p ∈ box N, ap u p * fderiv ℝ (pd (e ∘ p)) x v := by
  rw [HasFDerivAt.fderiv (f := wave N e u) (HasFDerivAt.fun_sum fun p _ =>
    ((pd_sm (e ∘ p)).differentiable (by simp) x).hasFDerivAt.const_mul (ap u p))]
  --> ⊢ (∑ i ∈ box N, ap u i • fderiv ℝ (pd (e ∘ i)) x) v = ∑ p ∈ box N, ap u p * (fderiv ℝ (pd (e ∘ p)) x) v
  simp
open Finset in
lemma sum_box (N) (F : (Fin 5 → ℕ) → ℂ) : ∑ x ∈ box N, F x =
    ∑ a ∈ range N, ∑ b ∈ range N, ∑ c ∈ range N, ∑ p ∈ range N, ∑ q ∈ range N, F ![p, q, a, b, c] := by
  simp only [← sum_product']
  --> ⊢ ∑ x ∈ box N, F x = ∑ x ∈ range N ×ˢ range N ×ˢ range N ×ˢ range N ×ˢ range N, F ![x.2.2.2.1, x.2.2.2.2, x.1, x.2.1, x.2.2.1]
  have : ∀ x : Fin 5 → ℕ, ![x 0, x 1, x 2, x 3, x 4] = x := fun x => by ext i; /-> x : Fin 5 → ℕ;  i : Fin (Nat.succ 0).succ.succ.succ.succ  ⊢ ![x 0, x 1, x 2, x 3, x 4] i = x i -/ fin_cases i <;> rfl
  refine sum_nbij' (fun x => (x 2, x 3, x 4, x 0, x 1)) (fun z => ![z.2.2.2.1, z.2.2.2.2, z.1, z.2.1, z.2.2.1]) ?_ ?_ ?_ ?_ ?_
  --> ⊢ ∀ a ∈ box N, (a 2, a 3, a 4, a 0, a 1) ∈ range N ×ˢ range N ×ˢ range N ×ˢ range N ×ˢ range N
  · simp +contextual [box]
  --> ⊢ ∀ a ∈ …, ![a.2.2.2.1, a.2.2.2.2, a.1, a.2.1, a.2.2.1] ∈ box N
  · simp +contextual [box, Fin.forall_fin_succ]
  --> ⊢ ∀ a ∈ box N, ![(a 2, a 3, a 4, a 0, a 1).2.2.2.1, (a 2, a 3, a 4, a 0, a 1).2.2.2.2, (a 2, a 3, a 4, a 0, a 1).1, (a 2, a 3, a 4, a 0, a 1).2.1, (a 2, a 3, a 4, a 0, a 1).2.2.1] = a
  all_goals simp [this]
lemma box_perm (N) (σ : Equiv.Perm (Fin 5)) (F : (Fin 5 → ℕ) → ℂ) : ∑ x ∈ box N, F x = ∑ x ∈ box N, F (x ∘ σ.symm) := by
  refine Finset.sum_nbij' (· ∘ σ) (· ∘ σ.symm) ?_ ?_ ?_ ?_ ?_ <;> simp +contextual [box, Function.comp_assoc]
open Finset in
lemma W5_sum {N e} (h : ON N e) (E) (d : (Fin 5 → ℕ) → ℂ) : ∑ x ∈ box N, ∑ y ∈ box N, conj (d x) * d y * W5 1 E (e ∘ x) (e ∘ y) =
    ∑ a ∈ range N, ∑ b ∈ range N, ∑ c ∈ range N, qC N (fun p q r s => Kp 1 E (e p) (e q) (e r) (e s)) fun p q => d ![p, q, a, b, c] := by
  simp only [sum_box, qC]
  refine sum_congr rfl fun a ha => sum_congr rfl fun b hb => sum_congr rfl fun c hc => sum_congr rfl fun p _ => sum_congr rfl fun q _ => ?_
  --> a : ℕ;  ha : a ∈ range N;  b : ℕ;  hb : b ∈ range N;  c : ℕ;  hc : c ∈ range N;  p : ℕ
  --> x✝¹ : p ∈ range N;  q : ℕ;  x✝ : q ∈ range N
  --> ⊢ ∑ a_1 ∈ range N, ∑ b_1 ∈ range N, ∑ c_1 ∈ range N, ∑ p_1 ∈ range N, ∑ q_1 ∈ range N, (starRingEnd ℂ) (d ![p, q, a, b, c]) * d ![p_1, q_1, a_1, b_1, c_1] * W5 1 E (e ∘ ![p, q, a, b, c]) (e ∘ ![p_1, q_1, a_1, b_1, c_1]) = ∑ x ∈ range N, ∑ x_1 ∈ range N, (starRingEnd ℂ) (d ![p, q, a, b, c]) * d ![x, x_1, a, b, c] * Kp 1 E (e p) (e q) (e x) (e x_1)
  have k : ∀ a ∈ range N, ∀ b ∈ range N, SS (e a) (e b) = if b = a then 1 else 0 := fun a ha b hb => by
    --> ha✝ : a✝ ∈ range N;  hb✝ : b✝ ∈ range N  ⊢ (SS (e a)) (e b) = if b = a then 1 else 0
    simp [h a (mem_range.1 ha) b (mem_range.1 hb), eq_comm]
  rw [sum_eq_single_of_mem a ha fun x hx n => by simp [W5, k a ha x hx, n],
    sum_eq_single_of_mem b hb fun x hx n => by simp [W5, k b hb x hx, n],
    sum_eq_single_of_mem c hc fun x hx n => by simp [W5, k c hc x hx, n]]
  --> ⊢ ∑ p_1 ∈ range N, ∑ q_1 ∈ range N, … * d ![p_1, q_1, a, b, c] * W5 1 E (e ∘ ![p, q, a, b, c]) (e ∘ ![p_1, q_1, a, b, c]) = …
  simp [W5, k a ha a ha, k b hb b hb, k c hc c hc]

def QQ (E : ℝ) (f : X5 → ℂ) : ℝ := (∫ x, DD 1 E f f x).re
def FE (E : ℝ) (N : ℕ) (e : ℕ → E1) (u : Ten ℂ) : ℝ :=
  SP N fun t a b c => (qC N (fun p q r s => Kp 1 E (e p) (e q) (e r) (e s)) (sl u t a b c)).re
lemma box_perm2 (N) (σ : Equiv.Perm (Fin 5)) (s t : Fin 5 → Fin 5) (hs : ⇑σ = s) (ht : ⇑σ.symm = t) (d : (Fin 5 → ℕ) → ℂ) (e : ℕ → E1) (W : _ → _ → ℂ) :
    ∑ x ∈ box N, ∑ y ∈ box N, conj (d x) * d y * W ((e ∘ x) ∘ s) ((e ∘ y) ∘ s) = ∑ x ∈ box N, ∑ y ∈ box N, conj (d (x ∘ t)) * d (y ∘ t) * W (e ∘ x) (e ∘ y) := by
  subst hs ht
  --> ⊢ ∑ x ∈ box N, ∑ y ∈ box N, (starRingEnd ℂ) (d x) * d y * W ((e ∘ x) ∘ ⇑σ) ((e ∘ y) ∘ ⇑σ) = ∑ x ∈ box N, ∑ y ∈ box N, (starRingEnd ℂ) (d (x ∘ ⇑(Equiv.symm σ))) * d (y ∘ ⇑(Equiv.symm σ)) * W (e ∘ x) (e ∘ y)
  rw [box_perm N σ]; refine Finset.sum_congr rfl fun x _ => ?_
  --> x : Fin 5 → ℕ;  x✝ : x ∈ box N
  --> ⊢ ∑ y ∈ box N, … * d y * W ((e ∘ x ∘ ⇑(Equiv.symm σ)) ∘ ⇑σ) ((e ∘ y) ∘ ⇑σ) = ∑ y ∈ box N, (starRingEnd ℂ) (d (x ∘ ⇑(Equiv.symm σ))) * d (y ∘ ⇑(Equiv.symm σ)) * W (e ∘ x) (e ∘ y)
  rw [box_perm N σ]; /-> ⊢ ∑ x_1 ∈ box N, … * d (x_1 ∘ ⇑(Equiv.symm σ)) * W ((e ∘ x ∘ ⇑(Equiv.symm σ)) ∘ ⇑σ) ((e ∘ x_1 ∘ ⇑(Equiv.symm σ)) ∘ ⇑σ) = … -/ simp [Function.comp_assoc]
open Finset in
lemma wave_HC (N e u E) : HC (DD 1 E (wave N e u) (wave N e u))
    (∑ x ∈ box N, ∑ y ∈ box N, conj (ap u x) * ap u y * ∑ n, W5 1 E ((e ∘ x) ∘ sg n) ((e ∘ y) ∘ sg n)) := by
  have := HC.sum (box N) fun x => HC.sum (box N) fun y => (pd_HC 1 E (e ∘ x) (e ∘ y)).mul (conj (ap u x) * ap u y)
  --> this : HC (fun x => ∑ i ∈ box N, ∑ i_1 ∈ box N, (starRingEnd ℂ) (ap u i) * ap u i_1 * DD 1 E (pd (e ∘ i)) (pd (e ∘ i_1)) x) (∑ i ∈ box N, ∑ i_1 ∈ box N, (starRingEnd ℂ) (ap u i) * ap u i_1 * ∑ n, W5 1 E ((e ∘ i) ∘ sg n) ((e ∘ i_1) ∘ sg n))
  refine this.congr (fun z => ?_) rfl
  --> z : X5
  --> ⊢ DD 1 E (wave N e u) (wave N e u) z = ∑ i ∈ box N, ∑ i_1 ∈ box N, (starRingEnd ℂ) (ap u i) * ap u i_1 * DD 1 E (pd (e ∘ i)) (pd (e ∘ i_1)) z
  simp only [DD, wave_der]
  simp only [wave, map_sum, sum_mul_sum]
  simp only [mul_add, sum_add_distrib]
  refine congrArg₂ _ ?_ ?_
  --> ⊢ ↑1 * ∑ x, 1 / 2 * ∑ x_1, ∑ i ∈ box N, ∑ j ∈ box N, (starRingEnd ℂ) (ap u i * (fderiv ℝ (pd (e ∘ i)) z) (dir x x_1)) * (ap u j * (fderiv ℝ (pd (e ∘ j)) z) (dir x x_1)) = ∑ x ∈ box N, ∑ x_1 ∈ box N, (starRingEnd ℂ) (ap u x) * ap u x_1 * (↑1 * ∑ i, 1 / 2 * ∑ l, (starRingEnd ℂ) ((fderiv ℝ (pd (e ∘ x)) z) (dir i l)) * (fderiv ℝ (pd (e ∘ x_1)) z) (dir i l))
  · simp only [mul_sum, sum_comm (s := (univ : Finset (Fin _))) (t := box N), map_mul]
    --> ⊢ ∑ x ∈ box N, ∑ x_1 ∈ box N, ∑ x_2, ∑ i, ↑1 * (1 / 2 * ((starRingEnd ℂ) (ap u x) * (starRingEnd ℂ) ((fderiv ℝ (pd (e ∘ x)) z) (dir x_2 i)) * (ap u x_1 * (fderiv ℝ (pd (e ∘ x_1)) z) (dir x_2 i)))) = ∑ x ∈ box N, ∑ x_1 ∈ box N, ∑ x_2, ∑ i, (starRingEnd ℂ) (ap u x) * ap u x_1 * (↑1 * (1 / 2 * ((starRingEnd ℂ) ((fderiv ℝ (pd (e ∘ x)) z) (dir x_2 i)) * (fderiv ℝ (pd (e ∘ x_1)) z) (dir x_2 i))))
    exact sum_congr rfl fun _ _ => sum_congr rfl fun _ _ => sum_congr rfl fun _ _ => sum_congr rfl fun _ _ => by ring
  --> ⊢ (∑ i ∈ box N, ∑ j ∈ box N, (starRingEnd ℂ) (ap u i * pd (e ∘ i) z) * (ap u j * pd (e ∘ j) z)) * ↑(coulomb nuclei z + E) = ∑ x ∈ box N, ∑ x_1 ∈ box N, (starRingEnd ℂ) (ap u x) * ap u x_1 * ((starRingEnd ℂ) (pd (e ∘ x) z) * pd (e ∘ x_1) z * ↑(coulomb nuclei z + E))
  · simp only [sum_mul, map_mul]
    --> ⊢ ∑ x ∈ box N, ∑ i ∈ box N, (starRingEnd ℂ) (ap u x) * (starRingEnd ℂ) (pd (e ∘ x) z) * (ap u i * pd (e ∘ i) z) * ↑(coulomb nuclei z + E) = …
    exact sum_congr rfl fun _ _ => sum_congr rfl fun _ _ => by ring
open Finset in
theorem wave_energy {N e} {u : Ten ℂ} (h : ON N e) (hu : Anti u) (E) : QQ E (wave N e u) = FE E N e u := by
  have h1 := wave_HC N e u E
  --> h1 : HC (DD 1 E (wave N e u) (wave N e u)) (∑ x ∈ box N, ∑ y ∈ box N, (starRingEnd ℂ) (ap u x) * ap u y * ∑ n, W5 1 E ((e ∘ x) ∘ sg n) ((e ∘ y) ∘ sg n))
  let t : Fin 10 → ℕ := ![0,0,0,1,1,1,1,1,1,2]
  have h2 : ∀ n, ∑ x ∈ box N, ∑ y ∈ box N, conj (ap u x) * ap u y * W5 1 E ((e ∘ x) ∘ sg n) ((e ∘ y) ∘ sg n) =
      ∑ a ∈ range N, ∑ b ∈ range N, ∑ c ∈ range N, qC N (fun p q r s => Kp 1 E (e p) (e q) (e r) (e s)) (sl u (t n) a b c) := fun n => by
    --> n : Fin 10
    --> ⊢ ∑ x ∈ box N, ∑ y ∈ box N, (starRingEnd ℂ) (ap u x) * ap u y * W5 1 E ((e ∘ x) ∘ sg n) ((e ∘ y) ∘ sg n) = ∑ a ∈ range N, ∑ b ∈ range N, ∑ c ∈ range N, qC N (fun p q r s => Kp 1 E (e p) (e q) (e r) (e s)) (sl u (t n) a b c)
    rw [box_perm2 N (sge n) (sg n) (sgi n) rfl rfl (ap u) e (W5 1 E), W5_sum h E fun x => ap u (x ∘ sgi n)]
    --> ⊢ (∑ a ∈ range N, ∑ b ∈ range N, ∑ c ∈ range N, qC N … fun p q => ap u (![p, q, a, b, c] ∘ sgi n)) = ∑ a ∈ range N, ∑ b ∈ range N, ∑ c ∈ range N, qC N (fun p q r s => Kp 1 E (e p) (e q) (e r) (e s)) (sl u (t n) a b c)
    have : ∀ a b c p q, ap u (![p, q, a, b, c] ∘ sgi n) = ![1,-1,1,1,-1,1,-1,1,-1,1] n * sl u (t n) a b c p q := fun a b c p q => by
      --> a b c p q : ℕ
      --> ⊢ ap u (![p, q, a, b, c] ∘ sgi n) = ![1, -1, 1, 1, -1, 1, -1, 1, -1, 1] n * sl u (t n) a b c p q
      fin_cases n <;> simp [ap, sgi, t, sl]
      --> ⊢ u p a q b c = -u p q a b c
      · rw [hu.s2]
      --> ⊢ u a p q b c = u p q a b c
      · rw [hu.s1, hu.s2, neg_neg]
      --> ⊢ u b p c q a = -u p b c q a
      · rw [hu.s1]
      --> ⊢ u b c p q a = u p b c q a
      · rw [hu.s2, hu.s1, neg_neg]
      --> ⊢ u p b c a q = -u p b c q a
      · rw [hu.s3]
      --> ⊢ u b p c a q = u p b c q a
      · rw [hu.s1, hu.s3, neg_neg]
      --> ⊢ u b c p a q = -u p b c q a
      · rw [hu.s2, hu.s1, hu.s3, neg_neg]
    simp only [this]
    --> ⊢ (∑ x ∈ range N, ∑ x_1 ∈ range N, ∑ x_2 ∈ range N, qC N … fun p q => ![1, -1, 1, 1, -1, 1, -1, 1, -1, 1] n * sl u (t n) x x_1 x_2 p q) = …
    obtain k | k : (![1,-1,1,1,-1,1,-1,1,-1,1] n : ℂ) = 1 ∨ (![1,-1,1,1,-1,1,-1,1,-1,1] n : ℂ) = -1 := by fin_cases n <;> simp
    all_goals simp [k, qC]
  rw [QQ, h1.2]
  --> ⊢ (∑ x ∈ box N, ∑ y ∈ box N, (starRingEnd ℂ) (ap u x) * ap u y * ∑ n, W5 1 E ((e ∘ x) ∘ sg n) ((e ∘ y) ∘ sg n)).re = FE E N e u
  simp only [mul_sum, sum_comm (s := box N) (t := (univ : Finset (Fin 10))), h2]
  --> ⊢ (∑ x, ∑ a ∈ range N, ∑ b ∈ range N, ∑ c ∈ range N, qC N (fun p q r s => Kp 1 E (e p) (e q) (e r) (e s)) (sl u (t x) a b c)).re = FE E N e u
  simp only [FE, SP, Complex.re_sum]
  --> ⊢ ∑ x, ∑ x_1 ∈ range N, ∑ x_2 ∈ range N, ∑ i ∈ range N, (qC N … (sl u (t x) x_1 x_2 i)).re = ∑ x ∈ range 3, ml x * ∑ x_1 ∈ range N, ∑ x_2 ∈ range N, ∑ x_3 ∈ range N, (qC N (fun p q r s => Kp 1 E (e p) (e q) (e r) (e s)) (sl u x x_1 x_2 x_3)).re
  have : ∀ F : ℕ → ℝ, ∑ n, F (t n) = ∑ t ∈ range 3, ml t * F t := fun F => by
    --> F : ℕ → ℝ  ⊢ ∑ n, F (t n) = ∑ t ∈ range 3, ml t * F t
    simp [Fin.sum_univ_succ, t, sum_range_succ, ml]; /-> ⊢ F 0 + (F 0 + (F 0 + (F 1 + (F 1 + (F 1 + (F 1 + (F 1 + (F 1 + F 2)))))))) = 3 * F 0 + 6 * F 1 + F 2 -/ ring
  rw [← this]

end H7
end
end PartA4

section PartG1
open MeasureTheory Real ComplexConjugate
noncomputable section
namespace H7

abbrev X3 := Space × Space × Space
def i3 (f g : E2) (z : X3) : ℂ := conj (f.f (z.2.1, z.1)) * g.f (z.2.2, z.1) * (1 / ‖z.2.1 - z.2.2‖ : ℝ)
lemma i3_int (f g : E2) : Integrable (i3 f g) := by
  have t : Temp fun z : X3 => 1 / ‖z.2.1 - z.2.2‖ := fun e he =>
    ((tS e he).mul_prod (smV.t2 e he)).congr (.of_forall fun z => by simp only [env_prod e z]; /-> e : ℝ;  he : e > 0;  z : Space × Space × Space  ⊢ env e z.1 * 1 * (env e z.2 * (1 / ‖z.2.1 - z.2.2‖)) = env e z.1 * env e z.2 * (1 / ‖z.2.1 - z.2.2‖) -/ ring)
  obtain ⟨C, hC, e, he, h, k⟩ := f.p.cj.both g.p
  --> C : ℝ;  hC : C ≥ 0;  e : ℝ;  he : e > 0
  --> h : ∀ (x : Space × Space), ‖(starRingEnd ℂ) (GB.f f x)‖ ≤ C * env e x
  --> k : ∀ (x : Space × Space), ‖GB.f g x‖ ≤ C * env e x
  unfold i3
  --> ⊢ Integrable (fun z => (starRingEnd ℂ) (GB.f f (z.2.1, z.1)) * GB.f g (z.2.2, z.1) * ↑(1 / ‖z.2.1 - z.2.2‖)) volume
  refine t.int ⟨by fun_prop, C * C, by positivity, e, he, fun z => (norm_mul_le_of_le (h _) (k _)).trans ?_⟩
  --> z : X3  ⊢ C * env e (z.2.1, z.1) * (C * env e (z.2.2, z.1)) ≤ C * C * env e z
  refine le_trans (le_of_eq ?_) (mul_le_of_le_one_right (by unfold env; positivity) (env_le he z.1))
  --> ⊢ C * env e (z.2.1, z.1) * (C * env e (z.2.2, z.1)) = C * C * env e z * env e z.1
  simp only [env_prod]; /-> ⊢ C * (env e z.2.1 * env e z.1) * (C * (env e z.2.2 * env e z.1)) = C * C * (env e z.1 * (env e z.2.1 * env e z.2.2)) * env e z.1 -/ ring
def GG : Form E2 := mkF (fun z : X3 => (z.2.1, z.1)) (fun z => (z.2.2, z.1)) (fun z => 1 / ‖z.2.1 - z.2.2‖) i3_int
lemma GG_eq (f g) : GG f g = ∫ z, i3 f g z := rfl
lemma GG_slice {f g : E2} (a b : Space → E1) (h : ∀ x y, f.f (x, y) = (a y).f x) (k : ∀ x y, g.f (x, y) = (b y).f x) :
    HC (fun y => CC (a y) (b y)) (GG f g) := by
  have : HC (fun y => ∫ z, i3 f g (y, z)) (∫ z, i3 f g z) := ⟨(i3_int f g).integral_prod_left, (integral_prod _ (i3_int f g)).symm⟩
  exact this.congr (fun y => by simp only [CC_eq, i3, h, k]) (GG_eq f g)
lemma GG_sw (f g) : GG f g = ∫ z : Space × Space, ∫ y, i3 f g (y, z) := (GG_eq f g).trans (integral_prod_symm _ (i3_int f g))
lemma GG_herm : Herm GG := fun f g => by
  --> ⊢ (starRingEnd ℂ) ((GG f) g) = (GG g) f
  rw [GG_sw, GG_sw, ← integral_conj, Measure.volume_eq_prod, ← integral_prod_swap]; /-> ⊢ ∫ (z : Space × Space), (starRingEnd ℂ) (∫ (y : Space), i3 f g (y, z.swap)) ∂volume.prod volume = ∫ (z : Space × Space), ∫ (y : Space), i3 g f (y, z) ∂volume.prod volume -/ simp [← integral_conj, i3, norm_sub_rev, mul_comm]
def Part (f : E2) (g u : E1) : Prop := ∀ x, HC (fun y => conj (g.f y) * f.f (x, y)) (u.f x)
lemma Part.gg {f g u} (h : Part f g u) (a) : GG (tp a g) f = CC a u := by
  rw [GG_sw, CC_eq]; refine integral_congr_ae (.of_forall fun z => ?_)
  --> z : Space × Space
  --> ⊢ (fun z => ∫ (y : Space), i3 ((tp a) g) f (y, z)) z = (fun z => (starRingEnd ℂ) (a.f z.1) * u.f z.2 * ↑(1 / ‖z.1 - z.2‖)) z
  exact (((h z.2).mul (conj (a.f z.1) * (1 / ‖z.1 - z.2‖ : ℝ))).congr (fun y => by simp only [i3, tp_f, map_mul]; ring) (by ring)).2
lemma Part.ss {f g u} (h : Part f g u) (a) : K2 smS (tp a g) f = SS a u := by
  rw [K2_eq, SS_eq, Measure.volume_eq_prod, integral_prod _ (smS.t2.int2 _ _)]; refine integral_congr_ae (.of_forall fun z => ?_)
  --> z : Space
  --> ⊢ (fun x => ∫ (y : Space), (starRingEnd ℂ) (GB.f ((tp a) g) (x, y)) * GB.f f (x, y) * ↑1) z = (fun x => (starRingEnd ℂ) (a.f x) * u.f x) z
  exact (((h z).mul (conj (a.f z))).congr (fun y => by simp only [tp_f, map_mul, Complex.ofReal_one]; ring) rfl).2
lemma part_tp (a b g) : Part (tp a b) g (SS g b • a) := fun x =>
  ((d0_HC g b).mul (a.f x)).congr (fun y => by simp only [tp_f, d0]; ring) (by simp [mul_comm])
lemma GG_tp (a b c d) : GG (tp a b) (tp c d) = SS b d * CC a c := by simp [(part_tp c d b).gg]
lemma Part.suml {ι} {f : ι → E2} {g} {u : ι → E1} (h : ∀ i, Part (f i) g (u i)) (s : Finset ι) (c : ι → ℂ) :
    Part (∑ i ∈ s, c i • f i) g (∑ i ∈ s, c i • u i) := fun x =>
  (HC.sum s fun i => (h i x).mul (c i)).congr (fun y => by simp [Finset.mul_sum, mul_left_comm]) (by simp)
lemma Part.sumr {ι} {f : E2} {g u : ι → E1} (h : ∀ i, Part f (g i) (u i)) (s : Finset ι) (c : ι → ℂ) :
    Part f (∑ i ∈ s, c i • g i) (∑ i ∈ s, conj (c i) • u i) := fun x =>
  (HC.sum s fun i => (h i x).mul (conj (c i))).congr (fun y => by simp [Finset.sum_mul, mul_assoc]) (by simp)
def Sy (f : E2) : Prop := ∀ z, f.f z.swap = f.f z
lemma K2_sw {K Φ} (h : Sm K Φ) (e : ∀ x y, K (x - y) = K (y - x)) {f g f' g' : E2} (a : ∀ z, f.f z.swap = f'.f z) (b : ∀ z, g.f z.swap = g'.f z) : K2 h f g = K2 h f' g' := by
  rw [K2_eq, K2_eq, Measure.volume_eq_prod, ← integral_prod_swap]; /-> ⊢ ∫ (z : Space × Space), (starRingEnd ℂ) (GB.f f z.swap) * GB.f g z.swap * ↑(K (z.swap.1 - z.swap.2)) ∂volume.prod volume = ∫ (z : Space × Space), (starRingEnd ℂ) (GB.f f' z) * GB.f g' z * ↑(K (z.1 - z.2)) ∂volume.prod volume -/ simp only [a, b, Prod.fst_swap, Prod.snd_swap, e (Prod.snd _) (Prod.fst _)]
lemma tp_sw (a b) (z : Space × Space) : (tp a b).f z.swap = (tp b a).f z := by simp [mul_comm]
def GSl : Submodule ℂ E2 where
  carrier := {f | ∀ y, ∃ a ∈ GS, ∀ x, f.f (x, y) = a.f x}
  add_mem' h k y := by obtain ⟨a, m, e⟩ := h y; obtain ⟨b, n, f⟩ := k y; /-> a : E1;  m : a ∈ GS;  e : ∀ (x : Space), GB.f a✝ (x, y) = a.f x;  b : E1;  n : b ∈ GS;  f : ∀ (x : Space), GB.f b✝ (x, y) = b.f x  ⊢ ∃ a ∈ GS, ∀ (x : Space), GB.f (a✝ + b✝) (x, y) = a.f x -/ exact ⟨a + b, add_mem m n, by simp [e, f]⟩
  zero_mem' y := ⟨0, zero_mem _, by simp⟩
  smul_mem' c _ h y := by obtain ⟨a, m, e⟩ := h y; /-> a : E1;  m : a ∈ GS;  e : ∀ (x : Space), GB.f x✝ (x, y) = a.f x  ⊢ ∃ a ∈ GS, ∀ (x : Space), GB.f (c • x✝) (x, y) = a.f x -/ exact ⟨c • a, GS.smul_mem c m, by simp [e]⟩
lemma tp_GSl {a} (h : a ∈ GS) (b) : tp a b ∈ GSl := fun y => ⟨b.f y • a, GS.smul_mem _ h, by simp [mul_comm]⟩
lemma HC.re {X : Type} [MeasureSpace X] {f : X → ℂ} {u} (h : HC f u) : HI (fun x => (f x).re) u.re := ⟨h.1.re, by rw [← h.2]; /-> ⊢ ∫ (x : X), (fun x => (f x).re) x = (∫ (x : X), f x).re -/ exact integral_re h.1⟩
open Finset
lemma ON.sum {N e} (h : ON N e) {p} (hp : p ∈ range N) (c : ℕ → ℂ) : ∑ q ∈ range N, SS (e p) (e q) * c q = c p := by
  rw [sum_congr rfl fun q hq => by rw [h p (mem_range.1 hp) q (mem_range.1 hq)]]; /-> ⊢ ∑ q ∈ range N, (if p = q then 1 else 0) * c q = c p -/ simp [mem_range.1 hp]
lemma green2 {f} (h : f ∈ GSl) {N e} (o : ON N e) (g : ℕ → E1) :
    2 * ∑ n ∈ range N, (K2 smS (tp (g n) (e n)) f).re ≤ ∑ n ∈ range N, (TT (g n) (g n)).re + (GG f f).re / (2 * π) := by
  choose a m ha using h
  --> a : Space → E1;  m : ∀ (y : Space), a y ∈ GS;  ha : ∀ (y x : Space), GB.f f (x, y) = (a y).f x
  obtain ⟨φ, hφ⟩ : ∃ φ, φ = ∑ n ∈ range N, tp (g n) (e n) := ⟨_, rfl⟩
  have h1 : HC (fun y => SS (a y) (∑ n ∈ range N, (e n).f y • g n)) (K2 smS f φ) :=
    HC.congr ⟨(smS.t2.int2 f φ).integral_prod_right, (integral_prod_symm _ (smS.t2.int2 f φ)).symm⟩ (fun y => by rw [SS_eq]; simp [hφ, ha, mul_comm]) (K2_eq _ _ _)
  have h2 : HC (fun y => TT (∑ n ∈ range N, (e n).f y • g n) (∑ n ∈ range N, (e n).f y • g n)) (∑ n ∈ range N, TT (g n) (g n)) :=
    (HC.sum (range N) fun n => HC.sum (range N) fun m => (d0_HC (e n) (e m)).mul (TT (g n) (g m))).congr (fun y => by simp only [form_sum, d0, mul_comm (TT _ _)])
      (sum_congr rfl fun n hn => by simp only [mul_comm (TT _ _), o.sum hn])
  have := (h1.re.mul 2).le (h2.re.add ((GG_slice a a (fun x y => ha y x) fun x y => ha y x).re.mul (2 * π)⁻¹))
    (.of_forall fun y => by rw [inv_mul_eq_div]; /-> y : Space  ⊢ 2 * ((SS (a y)) (∑ n ∈ range N, (e n).f y • g n)).re ≤ ((TT (∑ n ∈ range N, (e n).f y • g n)) (∑ n ∈ range N, (e n).f y • g n)).re + ((CC (a y)) (a y)).re / (2 * π) -/ exact green (m y) _)
  --> this : 2 * (((K2 smS) f) φ).re ≤ (∑ n ∈ range N, (TT (g n)) (g n)).re + (2 * π)⁻¹ * ((GG f) f).re
  rwa [(K2_herm _).re, hφ, LinearMap.map_sum₂, Complex.re_sum, Complex.re_sum, inv_mul_eq_div] at this

def Cost (M : ℕ) (χ : ℕ → E1) (τ : ℕ → ℝ) (f g : E2) (u v : ℕ → E1) : ℂ :=
  GG f g / 4 + (∑ p ∈ range M, ∑ q ∈ range M, SS (u p) (v q) * CC (χ p) (χ q)) / 4 - (∑ p ∈ range M, GG f (tp (χ p) (v p))) / 2 +
  ∑ p ∈ range M, τ p * (CC (u p) (v p) - 2 * CC (∑ q ∈ range M, SS (χ q) (u p) • χ q) (v p) +
    CC (∑ q ∈ range M, SS (χ q) (u p) • χ q) (∑ q ∈ range M, SS (χ q) (v p) • χ q))
/-- The part of a geminal outside the orbital space is controlled by kinetic energy. -/
theorem gem_le {M N : ℕ} (le : M ≤ N) {e} (o : ON N e) (eg : ∀ p < M, e p ∈ GS) {f : E2} (fg : f ∈ GSl) (sy : Sy f) {u : ℕ → E1} (ug : ∀ p, u p ∈ GS)
    (pa : ∀ p < M, Part f (e p) (u p)) (t : ℕ → ℝ) (g : ℕ → E1) (og : ∀ n, ∀ p < M, SS (g n) (e p) = 0) :
    2 * ∑ n ∈ range N, (if n < M then t n else 1 / 2) * (K2 smS (tp (g n) (e n)) f).re ≤
      ∑ n ∈ range N, (TT (g n) (g n)).re + (Cost M e (fun p => t p ^ 2 - 1 / 4) f f u u).re / (2 * π) := by
  have oM : ON M e := fun p hp q hq => o p (by omega) q (by omega)
  obtain ⟨v, hv⟩ : ∃ v : ℕ → E1, ∀ p, v p = u p - ∑ q ∈ range M, SS (e q) (u p) • e q := ⟨_, fun _ => rfl⟩
  obtain ⟨A, hA⟩ : ∃ A, A = f - ∑ p ∈ range M, tp (e p) (u p) := ⟨_, rfl⟩
  obtain ⟨B, hB⟩ : ∃ B, B = ∑ p ∈ range M, ((t p - 1 / 2 : ℝ) : ℂ) • tp (v p) (e p) := ⟨_, rfl⟩
  have key := green2 (f := ((1 / 2 : ℝ) : ℂ) • A + B) (add_mem (GSl.smul_mem _ (hA ▸ sub_mem fg (sum_mem fun p hp => tp_GSl (eg p (mem_range.1 hp)) _)))
    (hB ▸ sum_mem fun p _ => GSl.smul_mem _ (tp_GSl (hv p ▸ sub_mem (ug p) (sum_mem fun q hq => GS.smul_mem _ (eg q (mem_range.1 hq)))) _))) o g
  --> key : 2 * ∑ n ∈ range N, (((K2 smS) ((tp (g n)) (e n))) (↑(1 / 2) • A + B)).re ≤ ∑ n ∈ range N, ((TT (g n)) (g n)).re + ((GG (↑(1 / 2) • A + B)) (↑(1 / 2) • A + B)).re / (2 * π)
  have og' := fun n p (h : p ∈ range M) => og n p (mem_range.1 h)
  --> og' : ∀ (n p : ℕ), p ∈ range M → (SS (g n)) (e p) = 0
  have e1 : ∀ n ∈ range N, (K2 smS (tp (g n) (e n)) (((1 / 2 : ℝ) : ℂ) • A + B)).re = (if n < M then t n else 1 / 2) * (K2 smS (tp (g n) (e n)) f).re := fun n hn => by
    --> n : ℕ;  hn : n ∈ range N  ⊢ (((K2 smS) ((tp (g n)) (e n))) (↑(1 / 2) • A + B)).re = …
    have a : K2 smS (tp (g n) (e n)) A = K2 smS (tp (g n) (e n)) f := by
      rw [hA, map_sub, map_sum, sum_eq_zero fun p h => by rw [S2_tp, og' n p h, zero_mul], sub_zero]
    rw [map_add, map_smul, a, hB, form_sumr]; simp only [S2_tp]
    --> ⊢ (↑(1 / 2) • ((K2 smS) ((tp (g n)) (e n))) f + ∑ x ∈ range M, ↑(t x - 1 / 2) * ((SS (g n)) (v x) * (SS (e n)) (e x))).re = …
    rw [sum_congr rfl fun p h => by rw [o n (mem_range.1 hn) p (by grind), hv, map_sub, form_sumr, sum_eq_zero fun p h => by rw [og' n p h, mul_zero]]]
    --> ⊢ (… + ∑ p ∈ range M, ↑(t p - 1 / 2) * (((SS (g n)) (u p) - 0) * if n = p then 1 else 0)).re = …
    by_cases h : n < M
    --> h : n < M
    · simp [h, (pa n h).ss]; /-> ⊢ 2⁻¹ * ((SS (g n)) (u n)).re + (t n - 2⁻¹) * ((SS (g n)) (u n)).re = t n * ((SS (g n)) (u n)).re -/ ring
    --> h : ¬n < M
    · simp [h]
  have e2 : ∀ p ∈ range M, GG (tp (v p) (e p)) A = CC (v p) (v p) := fun p hp => by
    --> p : ℕ;  hp : p ∈ range M  ⊢ (GG ((tp (v p)) (e p))) A = (CC (v p)) (v p)
    rw [mem_range] at hp
    --> hp : p < M
    generalize hw : CC (v p) = W
    --> W : E1 →ₗ[ℂ] ℂ;  hw : CC (v p) = W  ⊢ (GG ((tp (v p)) (e p))) A = W (v p)
    rw [hA, map_sub, map_sum, (pa p hp).gg]; simp only [GG_tp, hw]
    --> ⊢ W (u p) - ∑ x ∈ range M, (SS (e p)) (u x) * W (e x) = W (v p)
    rw [hv, map_sub, map_sum]; refine congrArg _ (sum_congr rfl fun q hq => ?_)
    --> q : ℕ;  hq : q ∈ range M  ⊢ (SS (e p)) (u q) * W (e q) = W ((SS (e q)) (u p) • e q)
    rw [← (pa p hp).ss, ← (pa q (mem_range.1 hq)).ss, K2_sw smS (fun _ _ => rfl) (tp_sw _ _) sy, map_smul, smul_eq_mul]
  have e3 : ∀ p ∈ range M, GG (tp (v p) (e p)) B = (t p - 1 / 2 : ℝ) * CC (v p) (v p) := fun p hp => by
    --> p : ℕ;  hp : p ∈ range M  ⊢ (GG ((tp (v p)) (e p))) B = ↑(t p - 1 / 2) * (CC (v p)) (v p)
    rw [hB, form_sumr]; /-> ⊢ ∑ i ∈ range M, ↑(t i - 1 / 2) * (GG ((tp (v p)) (e p))) ((tp (v i)) (e i)) = ↑(t p - 1 / 2) * (CC (v p)) (v p) -/ simp only [GG_tp, mul_left_comm _ (SS _ _), oM.sum hp]
  have e4 : (GG B A).re + (GG B B).re = ∑ p ∈ range M, (t p ^ 2 - 1 / 4) * (CC (v p) (v p)).re := by
    rw [← Complex.add_re, ← map_add]; nth_rw 1 [hB]; rw [form_suml, Complex.re_sum]
    --> ⊢ ∑ i ∈ range M, ((starRingEnd ℂ) ↑(t i - 1 / 2) * (GG ((tp (v i)) (e i))) (A + B)).re = …
    refine sum_congr rfl fun p hp => ?_
    --> p : ℕ;  hp : p ∈ range M  ⊢ ((starRingEnd ℂ) ↑(t p - 1 / 2) * (GG ((tp (v p)) (e p))) (A + B)).re = …
    simp only [map_add, e2 p hp, e3 p hp, Complex.conj_ofReal, Complex.re_ofReal_mul, Complex.add_re]; /-> ⊢ (t p - 1 / 2) * (((CC (v p)) (v p)).re + (t p - 1 / 2) * ((CC (v p)) (v p)).re) = … -/ ring
  have e5 : (GG (((1 / 2 : ℝ) : ℂ) • A + B) (((1 / 2 : ℝ) : ℂ) • A + B)).re = (GG A A).re / 4 + ((GG B A).re + (GG B B).re) := by
    simp only [map_add, LinearMap.add_apply, LinearMap.map_smulₛₗ₂, map_smul, smul_eq_mul, Complex.conj_ofReal, Complex.re_ofReal_mul, Complex.add_re, GG_herm.re A B]; /-> ⊢ 1 / 2 * (1 / 2 * ((GG A) A).re + ((GG B) A).re) + (1 / 2 * ((GG B) A).re + ((GG B) B).re) = … -/ ring
  rw [sum_congr rfl e1, e5, e4] at key
  --> key : 2 * ∑ x ∈ range N, (if x < M then t x else 1 / 2) * (((K2 smS) ((tp (g x)) (e x))) f).re ≤ … + (((GG A) A).re / 4 + ∑ p ∈ range M, (t p ^ 2 - 1 / 4) * ((CC (v p)) (v p)).re) / (2 * π)
  refine key.trans_eq (congrArg _ (congrArg₂ _ ?_ rfl))
  --> ⊢ ((GG A) A).re / 4 + ∑ p ∈ range M, (t p ^ 2 - 1 / 4) * ((CC (v p)) (v p)).re = …
  rw [Cost, Complex.add_re, Complex.re_sum]; refine congrArg₂ _ ?_ (sum_congr rfl fun p _ => ?_)
  --> ⊢ ((GG A) A).re / 4 = ((GG f) f / 4 + (∑ p ∈ range M, ∑ q ∈ range M, (SS (u p)) (u q) * (CC (e p)) (e q)) / 4 - (∑ p ∈ range M, (GG f) ((tp (e p)) (u p))) / 2).re
  · simp only [← GG_tp, ← map_sum, ← LinearMap.map_sum₂, hA]
    --> ⊢ ((GG (f - ∑ p ∈ range M, (tp (e p)) (u p))) (f - ∑ p ∈ range M, (tp (e p)) (u p))).re / 4 = ((GG f) f / 4 + (GG (∑ p ∈ range M, (tp (e p)) (u p))) (∑ p ∈ range M, (tp (e p)) (u p)) / 4 - (GG f) (∑ x ∈ range M, (tp (e x)) (u x)) / 2).re
    generalize ∑ p ∈ range M, tp (e p) (u p) = w
    --> w : E2  ⊢ ((GG (f - w)) (f - w)).re / 4 = ((GG f) f / 4 + (GG w) w / 4 - (GG f) w / 2).re
    simp [GG_herm.re w f]; /-> ⊢ (((GG f) f).re - ((GG f) w).re - (((GG f) w).re - ((GG w) w).re)) / 4 = ((GG f) f).re / 4 + ((GG w) w).re / 4 - ((GG f) w).re / 2 -/ ring
  --> p : ℕ;  x✝ : p ∈ range M
  --> ⊢ … = (↑(t p ^ 2 - 1 / 4) * ((CC (u p)) (u p) - 2 * (CC (∑ q ∈ range M, (SS (e q)) (u p) • e q)) (u p) + (CC (∑ q ∈ range M, (SS (e q)) (u p) • e q)) (∑ q ∈ range M, (SS (e q)) (u p) • e q))).re
  · rw [Complex.re_ofReal_mul, hv]; refine congrArg _ ?_
    --> ⊢ ((CC (u p - ∑ q ∈ range M, (SS (e q)) (u p) • e q)) (u p - ∑ q ∈ range M, (SS (e q)) (u p) • e q)).re = ….re
    generalize ∑ q ∈ range M, SS (e q) (u p) • e q = w
    --> w : E1  ⊢ ((CC (u p - w)) (u p - w)).re = ((CC (u p)) (u p) - 2 * (CC w) (u p) + (CC w) w).re
    simp [CC_herm.re w (u p)]; /-> ⊢ ((CC (u p)) (u p)).re - ((CC (u p)) w).re - (((CC (u p)) w).re - ((CC w) w).re) = ((CC (u p)) (u p)).re - 2 * ((CC (u p)) w).re + ((CC w) w).re -/ ring

variable {a b g : ℝ}
def ecg (b g : ℝ) (Y : Space) : E2 := ⟨fun z => (gs |g| z.2 z.1 : ℂ) * (tp (gau b Y) (gau b Y)).f z,
  (tp (gau b Y) (gau b Y)).p.bmul (by unfold gs; fun_prop) ⟨1, by simp, fun z => by
    --> ⊢ ‖↑(gs |g| z.2 z.1)‖ ≤ 1
    rw [Complex.norm_real, norm_of_nonneg (gs_pos ..).le]; /-> ⊢ gs |g| z.2 z.1 ≤ 1 -/ exact exp_le_one_iff.2 (neg_nonpos.2 (by positivity))⟩⟩
lemma ecg_f (hb : 0 < b) (hg : 0 < g) (Y z) : (ecg b g Y).f z = (gs g z.2 z.1 * (gs b Y z.1 * gs b Y z.2) : ℝ) := by
  show (gs |g| z.2 z.1 : ℂ) * (tp (gau b Y) (gau b Y)).f z = _
  --> ⊢ ↑(gs |g| z.2 z.1) * GB.f ((tp (gau b Y)) (gau b Y)) z = ↑(gs g z.2 z.1 * (gs b Y z.1 * gs b Y z.2))
  simp [gau_f hb, abs_of_pos hg]
lemma ecg_sy (hb : 0 < b) (hg : 0 < g) (Y) : Sy (ecg b g Y) := fun z => by
  --> ⊢ GB.f (ecg b g Y) z.swap = GB.f (ecg b g Y) z
  rw [ecg_f hb hg, ecg_f hb hg, Prod.fst_swap, Prod.snd_swap, mul_comm (gs b Y z.2), gs, norm_sub_rev, ← gs]
/-- A Gaussian in `x`, whose centre and weight depend on `y`. -/
def Cond (f : E2) (a l : ℝ) (D : Space) (b : ℝ) (Y : Space) : Prop := 0 < a ∧ 0 < b ∧ ∀ x y, f.f (x, y) = ((gs b Y y : ℂ) • gau a (l • y + D)).f x
lemma ecg_cond (hb : 0 < b) (hg : 0 < g) (Y) : Cond (ecg b g Y) (b + g) (g / (b + g)) ((1 - g / (b + g)) • Y) (b + b * (g / (b + g))) Y := by
  refine ⟨by positivity, by positivity, fun x y => ?_⟩
  --> x y : Space
  --> ⊢ GB.f (ecg b g Y) (x, y) = (↑(gs (b + b * (g / (b + g))) Y y) • gau (b + g) ((g / (b + g)) • y + (1 - g / (b + g)) • Y)).f x
  rw [ecg_f hb hg, E1.smul_f, gau_f (by positivity), ← Complex.ofReal_mul]; refine congrArg _ ?_
  --> ⊢ gs g (x, y).2 (x, y).1 * (gs b Y (x, y).1 * gs b Y (x, y).2) = gs (b + b * (g / (b + g))) Y y * gs (b + g) … x
  simp only [gs, ← exp_add, nsq]; refine congrArg _ ?_; simp; field_simp; ring
lemma tp_cond (ha : 0 < a) (hb : 0 < b) (A B) : Cond (tp (gau a A) (gau b B)) a 0 A b B := ⟨ha, hb, fun x y => by simp only [tp_f, E1.smul_f, gau_f hb, mul_comm, zero_smul, zero_add]⟩
lemma Cond.gsl {f l D Y} (h : Cond f a l D b Y) : f ∈ GSl := fun y => ⟨_, GS.smul_mem _ (gau_GS _ _), fun x => h.2.2 x y⟩
def thr (a c l : ℝ) (D : Space) (b : ℝ) (P : Space) (e : ℝ) (Q : Space) : ℝ :=
  vol a * vol c * kk b P e Q * vol (b + e) * PV (1 / a + 1 / c + l ^ 2 / (b + e)) (‖l • mid b P e Q + D‖ ^ 2)
lemma Cond.gg {f l D Y f' a' l' D' b' Y'} (h : Cond f a l D b Y) (k : Cond f' a' l' D' b' Y') : GG f f' = thr a a' (l - l') (D - D') b Y b' Y' := by
  obtain ⟨a0, b0, h⟩ := h; obtain ⟨a1, b1, k⟩ := k
  --> a0 : 0 < a;  b0 : 0 < b;  h : ∀ (x y : Space), GB.f f (x, y) = (↑(gs b Y y) • gau a (l • y + D)).f x
  --> a1 : 0 < a';  b1 : 0 < b'
  --> k : ∀ (x y : Space), GB.f f' (x, y) = (↑(gs b' Y' y) • gau a' (l' • y + D')).f x
  have := ((PV_semi (s := 1 / a + 1 / a') (by positivity) (add_pos b0 b1) (l - l') (mid b Y b' Y') (D - D')).mul (vol a * vol a' * kk b Y b' Y')).2
  --> this : ∫ (x : Space), (fun x => vol a * vol a' * kk b Y b' Y' * (gs (b + b') (mid b Y b' Y') x * PV (1 / a + 1 / a') (‖(l - l') • x + (D - D')‖ ^ 2))) x = vol a * vol a' * kk b Y b' Y' * (vol (b + b') * PV (1 / a + 1 / a' + (l - l') ^ 2 / (b + b')) (‖(l - l') • mid b Y b' Y' + (D - D')‖ ^ 2))
  rw [← (GG_slice _ _ h k).2, thr, mul_assoc, ← this, ← integral_complex_ofReal]
  --> ⊢ ∫ (x : Space), (fun y => (CC (↑(gs b Y y) • gau a (l • y + D))) (↑(gs b' Y' y) • gau a' (l' • y + D'))) x = ∫ (x : Space), ↑(vol a * vol a' * kk b Y b' Y' * (gs (b + b') (mid b Y b' Y') x * PV (1 / a + 1 / a') (‖(l - l') • x + (D - D')‖ ^ 2)))
  refine integral_congr_ae (.of_forall fun y => ?_)
  --> y : Space  ⊢ … y = (fun x => …) y
  simp only [LinearMap.map_smulₛₗ₂, map_smul, smul_eq_mul, Complex.conj_ofReal, CC_gau a0 a1, ← Complex.ofReal_mul]
  --> ⊢ ↑(gs b' Y' y * (gs b Y y * (vol a * vol a' * PV (1 / a + 1 / a') (‖l • y + D - (l' • y + D')‖ ^ 2)))) = ↑(vol a * vol a' * kk b Y b' Y' * (gs (b + b') (mid b Y b' Y') y * PV (1 / a + 1 / a') (‖(l - l') • y + (D - D')‖ ^ 2)))
  refine congrArg _ ?_
  --> ⊢ gs b' Y' y * … = vol a * vol a' * kk b Y b' Y' * …
  rw [show l • y + D - (l' • y + D') = (l - l') • y + (D - D') by module]
  --> ⊢ gs b' Y' y * (gs b Y y * (vol a * vol a' * …)) = vol a * vol a' * kk b Y b' Y' * (gs (b + b') (mid b Y b' Y') y * PV (1 / a + 1 / a') (‖(l - l') • y + (D - D')‖ ^ 2))
  linear_combination (vol a * vol a' * PV (1 / a + 1 / a') (‖(l - l') • y + (D - D')‖ ^ 2)) * gs_mul (add_pos b0 b1) Y Y' y
def uK (b g : ℝ) (Y : Space) (a : ℝ) (A : Space) : ℝ := kk b Y a A * vol (g + (b + a)) * kk b Y (g * (b + a) / (g + (b + a))) (mid b Y a A)
def uC (b g : ℝ) (Y : Space) (a : ℝ) (A : Space) : Space := mid b Y (g * (b + a) / (g + (b + a))) (mid b Y a A)
lemma ecg_part (hb : 0 < b) (hg : 0 < g) (ha : 0 < a) (Y A) :
    Part (ecg b g Y) (gau a A) ((uK b g Y a A : ℂ) • gau (b + g * (b + a) / (g + (b + a))) (uC b g Y a A)) := fun x => by
  --> ⊢ HC (fun y => (starRingEnd ℂ) ((gau a A).f y) * GB.f (ecg b g Y) (x, y)) ((↑(uK b g Y a A) • gau (b + g * (b + a) / (g + (b + a))) (uC b g Y a A)).f x)
  have := (smS.pair (a := g) (b := b + a) (by positivity) x (mid b Y a A) 0).mul (gs b Y x * kk b Y a A)
  --> this : HI (fun x_1 => gs b Y x * kk b Y a A * (gs g x x_1 * gs (b + a) (mid b Y a A) x_1 * 1)) (gs b Y x * kk b Y a A * (kk g x (b + a) (mid b Y a A) * (vol (g + (b + a)) * 1)))
  have k : ∀ {f : Space → ℝ} {u : ℝ}, HI f u → HC (fun x => (f x : ℂ)) u := fun h => ⟨h.1.ofReal, by rw [integral_complex_ofReal, h.2]⟩
  refine (k this).congr (fun y => ?_) ?_
  --> y : Space  ⊢ … = ↑(gs b Y x * kk b Y a A * (gs g x y * gs (b + a) (mid b Y a A) y * 1))
  · simp only [gau_f ha, ecg_f hb hg, Complex.conj_ofReal, ← Complex.ofReal_mul]; refine congrArg _ ?_
    --> ⊢ gs a A y * (gs g y x * (gs b Y x * gs b Y y)) = gs b Y x * kk b Y a A * …
    rw [show gs g y x = gs g x y by simp only [gs, norm_sub_rev]]
    --> ⊢ gs a A y * (gs g x y * (gs b Y x * gs b Y y)) = …
    linear_combination gs g x y * gs b Y x * gs_mul (add_pos hb ha) Y A y
  --> ⊢ … x = ↑(gs b Y x * kk b Y a A * (kk g x (b + a) (mid b Y a A) * (vol (g + (b + a)) * 1)))
  · rw [E1.smul_f, gau_f (by positivity), ← Complex.ofReal_mul]; refine congrArg _ ?_
    --> ⊢ uK b g Y a A * gs (b + g * (b + a) / (g + (b + a))) (uC b g Y a A) x = gs b Y x * kk b Y a A * …
    rw [uK, uC, mul_assoc, ← gs_mul (by positivity)]; simp only [gs, kk]; /-> ⊢ rexp (-(b * a / (b + a) * ‖Y - A‖ ^ 2)) * vol (g + (b + a)) * (rexp (-(b * ‖x - Y‖ ^ 2)) * rexp (-(g * (b + a) / (g + (b + a)) * ‖x - mid b Y a A‖ ^ 2))) = rexp (-(b * ‖x - Y‖ ^ 2)) * rexp (-(b * a / (b + a) * ‖Y - A‖ ^ 2)) * (rexp (-(g * (b + a) / (g + (b + a)) * ‖x - mid b Y a A‖ ^ 2)) * (vol (g + (b + a)) * 1)) -/ ring
def gmm (Φ : ℝ → ℝ → ℝ) (g a b d : ℝ) : ℝ := vol (a + b) * exp (-(a * b / (a + b) * g / (a * b / (a + b) + g) * d)) * vol (a * b / (a + b) + g) *
  Φ (1 / (a * b / (a + b) + g)) ((a * b / (a + b) / (a * b / (a + b) + g)) ^ 2 * d)
lemma Sm.gem' {K Φ} (h : Sm K Φ) (ha : 0 < a) (hb : 0 < b) (hg : 0 ≤ g) (A B : Space) :
    HI (fun z : Space × Space => gs a A z.1 * gs b B z.2 * gs g z.2 z.1 * K (z.1 - z.2)) (gmm Φ g a b (‖A - B‖ ^ 2)) := by
  refine (h.gem ha hb hg A B).congr (fun _ => rfl) ?_
  --> ⊢ gmm Φ g a b (‖A - B‖ ^ 2) = vol (a + b) * (kk (a * b / (a + b)) (A - B) g 0 * (vol (a * b / (a + b) + g) * Φ (1 / (a * b / (a + b) + g)) (‖mid (a * b / (a + b)) (A - B) g 0‖ ^ 2)))
  simp only [gmm, kk, mid, sub_zero, smul_zero, add_zero, smul_smul, norm_smul, mul_pow, norm_eq_abs, sq_abs, inv_mul_eq_div, mul_assoc]
lemma ecg_tp {K Φ c} (h : Sm K Φ) (hb : 0 < b) (hg : 0 < g) (ha : 0 < a) (hc : 0 < c) (Y A C) : K2 h (ecg b g Y) (tp (gau a A) (gau c C)) =
    (kk b Y a A * kk b Y c C * gmm Φ g (b + a) (b + c) (‖mid b Y a A - mid b Y c C‖ ^ 2) : ℝ) := by
  refine wf_real h.t2 ((h.gem' (add_pos hb ha) (add_pos hb hc) hg.le _ _).mul _) fun z => ?_
  --> z : Space × Space
  --> ⊢ (starRingEnd ℂ) (GB.f (ecg b g Y) z) * GB.f ((tp (gau a A)) (gau c C)) z * ↑(K (z.1 - z.2)) = ↑(kk b Y a A * kk b Y c C * (gs (b + a) (mid b Y a A) z.1 * gs (b + c) (mid b Y c C) z.2 * gs g z.2 z.1 * K (z.1 - z.2)))
  simp only [ecg_f hb hg, tp_f, gau_f ha, gau_f hc, Complex.conj_ofReal, ← Complex.ofReal_mul]; refine congrArg _ ?_
  --> ⊢ gs g z.2 z.1 * (gs b Y z.1 * gs b Y z.2) * (gs a A z.1 * gs c C z.2) * K (z.1 - z.2) = kk b Y a A * kk b Y c C * …
  linear_combination gs g z.2 z.1 * K (z.1 - z.2) * congr($(gs_mul (add_pos hb ha) Y A z.1) * $(gs_mul (add_pos hb hc) Y C z.2))
lemma ecg_ecg {K Φ c} (h : Sm K Φ) (hb : 0 < b) (hg : 0 < g) (ha : 0 < a) (hc : 0 < c) (Y A) : K2 h (ecg b g Y) (ecg a c A) =
    (kk b Y a A ^ 2 * gmm Φ (g + c) (b + a) (b + a) 0 : ℝ) := by
  have := h.gem' (add_pos hb ha) (add_pos hb ha) (add_pos hg hc).le (mid b Y a A) (mid b Y a A)
  --> this : HI (fun z => gs (b + a) (mid b Y a A) z.1 * gs (b + a) (mid b Y a A) z.2 * gs (g + c) z.2 z.1 * K (z.1 - z.2)) (gmm Φ (g + c) (b + a) (b + a) (‖mid b Y a A - mid b Y a A‖ ^ 2))
  rw [sub_self, norm_zero, zero_pow two_ne_zero] at this
  --> this : HI … (gmm Φ (g + c) (b + a) (b + a) 0)
  refine wf_real h.t2 (this.mul _) fun z => ?_
  --> z : Space × Space
  --> ⊢ (starRingEnd ℂ) (GB.f (ecg b g Y) z) * GB.f (ecg a c A) z * ↑(K (z.1 - z.2)) = ↑(kk b Y a A ^ 2 * (gs (b + a) (mid b Y a A) z.1 * gs (b + a) (mid b Y a A) z.2 * gs (g + c) z.2 z.1 * K (z.1 - z.2)))
  simp only [ecg_f hb hg, ecg_f ha hc, Complex.conj_ofReal, ← Complex.ofReal_mul]; refine congrArg _ ?_
  --> ⊢ gs g z.2 z.1 * (gs b Y z.1 * gs b Y z.2) * (gs c z.2 z.1 * (gs a A z.1 * gs a A z.2)) * K (z.1 - z.2) = kk b Y a A ^ 2 * …
  rw [show gs (g + c) z.2 z.1 = gs g z.2 z.1 * gs c z.2 z.1 by simp only [gs, add_mul, neg_add, exp_add]]
  --> ⊢ … = kk b Y a A ^ 2 * (… * (gs g z.2 z.1 * gs c z.2 z.1) * K (z.1 - z.2))
  linear_combination gs g z.2 z.1 * gs c z.2 z.1 * K (z.1 - z.2) * congr($(gs_mul (add_pos hb ha) Y A z.1) * $(gs_mul (add_pos hb ha) Y A z.2))

end H7
end
end PartG1

section PartB1
open MeasureTheory Real ComplexConjugate Filter Topology
noncomputable section
namespace H7

def rho (f : E1) (x : Space) : ℝ := ‖f.f x‖ ^ 2
def gk (f : E1) (k : Fin 3) (x : Space) : ℝ := ‖fderiv ℝ f.f x (ek k)‖ ^ 2
def gr (f : E1) (x : Space) : ℝ := ∑ k, gk f k x
lemma cre (z : ℂ) : (conj z * z).re = ‖z‖ ^ 2 := by rw [Complex.conj_mul']; norm_cast
lemma rho_HI (f) : HI (rho f) (SS f f).re := (wf_re tS (inc f) (inc f)).congr (fun x => by rw [cre, mul_one]; rfl) rfl
lemma rhoV_HI (f A) : HI (fun x => rho f x * (1 / ‖x - A‖)) (K1 smV A f f).re :=
  (wf_re (smV.t1 A) (inc f) (inc f)).congr (fun x => by rw [cre]; rfl) rfl
def Tk (f : E1) (k : Fin 3) : ℝ := (wf tS (der (ek k) f) (der (ek k) f)).re
lemma gk_HI (f k) : HI (gk f k) (Tk f k) := (wf_re tS (der (ek k) f) (der (ek k) f)).congr (fun x => by rw [cre, mul_one]; rfl) rfl
lemma Tk_sum (f) : ∑ k, Tk f k = 2 * (TT f f).re := by rw [TT_re]; /-> ⊢ ∑ k, Tk f k = 2 * (1 / 2 * ∑ k, (((wf tS) ((der (ek k)) f)) ((der (ek k)) f)).re) -/ simp [Tk]
lemma gr_HI (f) : HI (gr f) (2 * (TT f f).re) := (HI.sum Finset.univ (gk_HI f)).congr (fun _ => rfl) (Tk_sum f).symm
lemma dir_le (f : E1) (x v : Space) : ‖fderiv ℝ f.f x v‖ ^ 2 ≤ ‖v‖ ^ 2 * gr f x := by
  have : v = ∑ k, v k • ek k := by ext i; /-> i : Fin 3  ⊢ v.ofLp i = (∑ k, v.ofLp k • ek k).ofLp i -/ fin_cases i <;> simp [ek, Fin.sum_univ_three]
  rw [EuclideanSpace.norm_sq_eq]
  --> ⊢ ‖(fderiv ℝ f.f x) v‖ ^ 2 ≤ (∑ i, ‖v.ofLp i‖ ^ 2) * gr f x
  refine le_trans ?_ (Finset.sum_mul_sq_le_sq_mul_sq _ _ _)
  --> ⊢ ‖(fderiv ℝ f.f x) v‖ ^ 2 ≤ (∑ i, ‖v.ofLp i‖ * ‖(fderiv ℝ f.f x) (ek i)‖) ^ 2
  gcongr
  --> ⊢ ‖(fderiv ℝ f.f x) v‖ ≤ ∑ i, ‖v.ofLp i‖ * ‖(fderiv ℝ f.f x) (ek i)‖
  conv_lhs => rw [this, map_sum]
  --> ⊢ ‖∑ x_1, (fderiv ℝ f.f x) (v.ofLp x_1 • ek x_1)‖ ≤ ∑ i, ‖v.ofLp i‖ * ‖(fderiv ℝ f.f x) (ek i)‖
  exact norm_sum_le_of_le _ (by simp)
lemma line_der (f : E1) (x v : Space) (t : ℝ) : HasDerivAt (fun t : ℝ => f.f (x + t • v)) (fderiv ℝ f.f (x + t • v) v) t :=
  (f.df _).hasFDerivAt.comp_hasDerivAt t ((((hasDerivAt_id' t).smul_const v).const_add x).congr_deriv (one_smul _ _))

lemma polar {G : Space → ℝ} (h : ∀ w : Space, ‖w‖ = 1 → 0 ≤ ∫ r in Set.Ioi (0 : ℝ), r ^ 2 * G (r • w)) : 0 ≤ ∫ x, G x := …  -- left out, as it's proved elsewhere

lemma ball_int (f : E1) {Z t b W : ℝ} (ht : 0 < t) (hb : 0 < b)
    (hW : ∀ u, 0 ≤ u → u < 1 → 2 * Z * u / b + Z ^ 2 * (1 - u ^ 2) ^ 2 / (2 * t) ≤ W) (A : Space) :
    0 ≤ ∫ x, if ‖x - A‖ < b then t / 2 * gr f x + -Z * (rho f x * (1 / ‖x - A‖)) + W * rho f x else 0 := by
  rw [← integral_add_left_eq_self _ A]
  --> ⊢ 0 ≤ ∫ (x : Space), if ‖A + x - A‖ < b then t / 2 * gr f (A + x) + -Z * (rho f (A + x) * (1 / ‖A + x - A‖)) + W * rho f (A + x) else 0 ∂volume
  refine polar fun w hw => ?_
  --> w : Space;  hw : ‖w‖ = 1
  --> ⊢ 0 ≤ ∫ (r : ℝ) in Set.Ioi 0, r ^ 2 * if ‖A + r • w - A‖ < b then t / 2 * gr f (A + r • w) + -Z * (rho f (A + r • w) * (1 / ‖A + r • w - A‖)) + W * rho f (A + r • w) else 0
  have hc := f.sm.continuous_fderiv (by simp)
  --> hc : Continuous (fderiv ℝ f.f)
  have := intervalIntegral.sub_le_integral_of_hasDeriv_right_of_le (a := 0) (b := b)
    (g := fun r => -Z / 2 * (r ^ 2 - r ^ 4 / b ^ 2) * ‖f.f (A + r • w)‖ ^ 2)
    (φ := fun r => r ^ 2 * (t / 2 * gr f (A + r • w)) + (W * r ^ 2 - Z * r) * rho f (A + r • w)) hb.le (by fun_prop)
    (fun r _ => ((((hasDerivAt_pow 2 r).fun_sub ((hasDerivAt_pow 4 r).div_const _)).const_mul _).fun_mul (line_der f A w r).norm_sq).hasDerivWithinAt)
    (Continuous.integrableOn_Icc (by unfold gr gk rho; fun_prop)) (fun r hr => ?_)
  --> this : -Z / 2 * (b ^ 2 - b ^ 4 / b ^ 2) * ‖f.f (A + b • w)‖ ^ 2 - -Z / 2 * (0 ^ 2 - 0 ^ 4 / b ^ 2) * ‖f.f (A + 0 • w)‖ ^ 2 ≤ ∫ (y : ℝ) in 0..b, y ^ 2 * (t / 2 * gr f (A + y • w)) + (W * y ^ 2 - Z * y) * rho f (A + y • w)
  · rw [intervalIntegral.integral_of_le hb.le, integral_Ioc_eq_integral_Ioo] at this
    --> this : … ≤ ∫ (t_1 : ℝ) in Set.Ioo 0 b, t_1 ^ 2 * (t / 2 * gr f (A + t_1 • w)) + (W * t_1 ^ 2 - Z * t_1) * rho f (A + t_1 • w) ∂volume
    refine le_trans (le_of_eq (by field_simp; ring)) (this.trans_eq ?_)
    --> ⊢ ∫ (t_1 : ℝ) in Set.Ioo 0 b, t_1 ^ 2 * (t / 2 * gr f (A + t_1 • w)) + (W * t_1 ^ 2 - Z * t_1) * rho f (A + t_1 • w) ∂volume = …
    rw [← Set.Ioi_inter_Iio, ← setIntegral_indicator measurableSet_Iio]
    --> ⊢ ∫ (x : ℝ) in Set.Ioi 0, (Set.Iio b).indicator (fun t_1 => …) x ∂volume = …
    refine setIntegral_congr_fun measurableSet_Ioi fun r (hr : 0 < r) => ?_
    --> r : ℝ;  hr : 0 < r  ⊢ (Set.Iio b).indicator … r = …
    simp only [Set.indicator, Set.mem_Iio, add_sub_cancel_left, norm_smul, hw, norm_of_nonneg hr.le, mul_one]
    --> ⊢ (if r < b then r ^ 2 * (t / 2 * gr f (A + r • w)) + (W * r ^ 2 - Z * r) * rho f (A + r • w) else 0) = r ^ 2 * if r < b then t / 2 * gr f (A + r • w) + -Z * (rho f (A + r • w) * (1 / r)) + W * rho f (A + r • w) else 0
    split_ifs
    --> h✝ : r < b  ⊢ … = r ^ 2 * (… + W * rho f (A + r • w))
    · field_simp; /-> ⊢ r * t * gr f (A + r • w) + 2 * (r * W - Z) * rho f (A + r • w) = r * t * gr f (A + r • w) + -(2 * Z * rho f (A + r • w)) + r * 2 * W * rho f (A + r • w) -/ ring
    --> h✝ : ¬r < b  ⊢ 0 = r ^ 2 * 0
    · simp
  --> r : ℝ;  hr : r ∈ Set.Ioo 0 b
  --> ⊢ -Z / 2 * (↑2 * r ^ (2 - 1) - ↑4 * r ^ (4 - 1) / b ^ 2) * ‖f.f (A + r • w)‖ ^ 2 + -Z / 2 * (r ^ 2 - r ^ 4 / b ^ 2) * (2 * inner ℝ (f.f (A + r • w)) ((fderiv ℝ f.f (A + r • w)) w)) ≤ r ^ 2 * (t / 2 * gr f (A + r • w)) + (W * r ^ 2 - Z * r) * rho f (A + r • w)
  have h1 := dir_le f (A + r • w) w
  --> h1 : ‖(fderiv ℝ f.f (A + r • w)) w‖ ^ 2 ≤ ‖w‖ ^ 2 * gr f (A + r • w)
  have h2 := hW (r / b) (div_pos hr.1 hb).le ((div_lt_one hb).2 hr.2)
  --> h2 : 2 * Z * (r / b) / b + Z ^ 2 * (1 - (r / b) ^ 2) ^ 2 / (2 * t) ≤ W
  rw [hw] at h1; unfold rho
  --> h1 : ‖(fderiv ℝ f.f (A + r • w)) w‖ ^ 2 ≤ 1 ^ 2 * gr f (A + r • w)
  --> ⊢ … ≤ r ^ 2 * (t / 2 * gr f (A + r • w)) + (W * r ^ 2 - Z * r) * ‖f.f (A + r • w)‖ ^ 2
  generalize fderiv ℝ f.f (A + r • w) w = D at *
  --> D : ℂ;  h1 : ‖D‖ ^ 2 ≤ 1 ^ 2 * gr f (A + r • w)
  --> ⊢ … + -Z / 2 * (r ^ 2 - r ^ 4 / b ^ 2) * (2 * inner ℝ (f.f (A + r • w)) D) ≤ …
  generalize f.f (A + r • w) = v at *
  --> v : ℂ
  --> ⊢ … * ‖v‖ ^ 2 + -Z / 2 * (r ^ 2 - r ^ 4 / b ^ 2) * (2 * inner ℝ v D) ≤ r ^ 2 * (t / 2 * gr f (A + r • w)) + (W * r ^ 2 - Z * r) * ‖v‖ ^ 2
  have h3 := sq_nonneg ‖(Z * (1 - (r / b) ^ 2) / t) • v + D‖
  --> h3 : 0 ≤ ‖(Z * (1 - (r / b) ^ 2) / t) • v + D‖ ^ 2
  rw [norm_add_sq_real, norm_smul, mul_pow, norm_eq_abs, sq_abs, real_inner_smul_left] at h3
  --> h3 : 0 ≤ (Z * (1 - (r / b) ^ 2) / t) ^ 2 * ‖v‖ ^ 2 + 2 * (Z * (1 - (r / b) ^ 2) / t * inner ℝ v D) + ‖D‖ ^ 2
  have := mul_nonneg (sq_nonneg r) (add_nonneg (mul_nonneg (half_pos ht).le (add_nonneg h3 (sub_nonneg.2 h1))) (mul_nonneg (sub_nonneg.2 h2) (sq_nonneg ‖v‖)))
  --> this : 0 ≤ r ^ 2 * (t / 2 * ((Z * (1 - (r / b) ^ 2) / t) ^ 2 * ‖v‖ ^ 2 + 2 * (Z * (1 - (r / b) ^ 2) / t * inner ℝ v D) + ‖D‖ ^ 2 + (1 ^ 2 * gr f (A + r • w) - ‖D‖ ^ 2)) + (W - (2 * Z * (r / b) / b + Z ^ 2 * (1 - (r / b) ^ 2) ^ 2 / (2 * t))) * ‖v‖ ^ 2)
  rw [← sub_nonneg]; refine this.trans_eq ?_
  --> ⊢ r ^ 2 * (t / 2 * ((Z * (1 - (r / b) ^ 2) / t) ^ 2 * ‖v‖ ^ 2 + 2 * (Z * (1 - (r / b) ^ 2) / t * inner ℝ v D) + ‖D‖ ^ 2 + (1 ^ 2 * gr f (A + r • w) - ‖D‖ ^ 2)) + (W - (2 * Z * (r / b) / b + Z ^ 2 * (1 - (r / b) ^ 2) ^ 2 / (2 * t))) * ‖v‖ ^ 2) = … - (-Z / 2 * (↑2 * r ^ (2 - 1) - ↑4 * r ^ (4 - 1) / b ^ 2) * ‖v‖ ^ 2 + -Z / 2 * (r ^ 2 - r ^ 4 / b ^ 2) * (2 * inner ℝ v D))
  generalize inner ℝ v D = y
  --> y : ℝ
  --> ⊢ r ^ 2 * (t / 2 * (… + 2 * (Z * (1 - (r / b) ^ 2) / t * y) + ‖D‖ ^ 2 + …) + …) = … - (… + -Z / 2 * (r ^ 2 - r ^ 4 / b ^ 2) * (2 * y))
  norm_num; field_simp; /-> ⊢ r ^ 2 * (Z * (b ^ 2 - r ^ 2) * (Z * (b ^ 2 - r ^ 2) * ‖v‖ ^ 2 + t * 2 * b ^ 2 * y) + t ^ 2 * b ^ 4 * gr f (A + r • w) + ‖v‖ ^ 2 * (t * 2 * b ^ 4 * W - Z * (r * t * 2 ^ 2 * b ^ 2 + Z * (b ^ 2 - r ^ 2) ^ 2))) = r * t * b ^ 2 * (b ^ 2 * (r * t * gr f (A + r • w) + 2 * ‖v‖ ^ 2 * (r * W - Z)) - Z * (-(‖v‖ ^ 2 * (2 * b ^ 2 - r ^ 2 * 4)) + -(r * 2 * (b ^ 2 - r ^ 2) * y))) -/ ring

open Finset in
lemma stage0 (f : E1) {Z t b W : ℝ} (ht : 0 < t) (hb : 0 < b)
    (hW : ∀ u, 0 ≤ u → u < 1 → 2 * Z * u / b + Z ^ 2 * (1 - u ^ 2) ^ 2 / (2 * t) ≤ W) (A : ℕ → Space)
    (sep : ∀ i < 7, ∀ j < 7, i ≠ j → 2 * b ≤ ‖A i - A j‖) {U : Space → ℝ} {u} (hU : HI (fun x => U x * rho f x) u)
    (le : ∀ x, ∑ i ∈ range 7, (if ‖x - A i‖ < b then W else Z / ‖x - A i‖) ≤ U x) :
    Z * ∑ i ∈ range 7, (K1 smV (A i) f f).re ≤ t * (TT f f).re + u := by
  have h1 := HI.sum (range 7) (f := fun i x => if ‖x - A i‖ < b then t / 2 * gr f x + -Z * (rho f x * (1 / ‖x - A i‖)) + W * rho f x else 0)
    fun i => ⟨(((((gr_HI f).mul (t / 2)).add ((rhoV_HI f (A i)).mul (-Z))).add ((rho_HI f).mul W)).1.indicator
      (measurableSet_ball (x := A i) (ε := b))).congr (.of_forall fun x => by simp [Set.indicator, dist_eq_norm]), rfl⟩
  --> h1 : HI (fun x => ∑ i ∈ range 7, if ‖x - A i‖ < b then t / 2 * gr f x + -Z * (rho f x * (1 / ‖x - A i‖)) + W * rho f x else 0) (∑ i ∈ range 7, ∫ (x : Space), (fun x => if ‖x - A i‖ < b then t / 2 * gr f x + -Z * (rho f x * (1 / ‖x - A i‖)) + W * rho f x else 0) x)
  have h2 := (h1.add ((HI.sum (range 7) fun i => rhoV_HI f (A i)).mul Z)).le (((gr_HI f).mul (t / 2)).add hU) (.of_forall fun x => ?_)
  --> h2 : (∑ i ∈ range 7, ∫ (x : Space), (fun x => if ‖x - A i‖ < b then t / 2 * gr f x + -Z * (rho f x * (1 / ‖x - A i‖)) + W * rho f x else 0) x) + Z * ∑ i ∈ range 7, (((K1 smV (A i)) f) f).re ≤ t / 2 * (2 * ((TT f) f).re) + u
  · linarith [sum_nonneg fun i (_ : i ∈ range 7) => ball_int f ht hb hW (A i)]
  --> x : Space
  --> ⊢ (∑ i ∈ range 7, if ‖x - A i‖ < b then t / 2 * gr f x + -Z * (rho f x * (1 / ‖x - A i‖)) + W * rho f x else 0) + Z * ∑ i ∈ range 7, rho f x * (1 / ‖x - A i‖) ≤ t / 2 * gr f x + U x * rho f x
  have c1 : ∑ i ∈ range 7, (if ‖x - A i‖ < b then 1 else 0 : ℝ) ≤ 1 := by
    rw [sum_boole, Nat.cast_le_one, card_le_one]
    --> ⊢ ∀ a ∈ {x_1 ∈ range 7 | ‖x - A x_1‖ < b}, ∀ b_1 ∈ {x_1 ∈ range 7 | ‖x - A x_1‖ < b}, a = b_1
    simp only [mem_filter, mem_range]
    --> ⊢ ∀ (a : ℕ), a < 7 ∧ ‖x - A a‖ < b → ∀ (b_1 : ℕ), b_1 < 7 ∧ ‖x - A b_1‖ < b → a = b_1
    intro i hi j hj; by_contra n
    --> i : ℕ;  hi : i < 7 ∧ ‖x - A i‖ < b;  j : ℕ;  hj : j < 7 ∧ ‖x - A j‖ < b;  n : ¬i = j  ⊢ False
    have := norm_sub_le_norm_sub_add_norm_sub (A i) x (A j)
    --> this : ‖A i - A j‖ ≤ ‖A i - x‖ + ‖x - A j‖
    linarith [sep i hi.1 j hj.1 n, norm_sub_rev x (A i), hi.2, hj.2]
  refine le_trans (le_of_eq ?_) (add_le_add (mul_le_of_le_one_right (by unfold gr gk; positivity) c1) (mul_le_mul_of_nonneg_right (le x) (sq_nonneg _)))
  --> ⊢ … = (t / 2 * gr f x * ∑ i ∈ range 7, if ‖x - A i‖ < b then 1 else 0) + (∑ i ∈ range 7, if ‖x - A i‖ < b then W else Z / ‖x - A i‖) * rho f x
  rw [mul_sum, mul_sum, sum_mul, ← sum_add_distrib, ← sum_add_distrib]
  --> ⊢ ∑ x_1 ∈ range 7, ((if ‖x - A x_1‖ < b then t / 2 * gr f x + -Z * (rho f x * (1 / ‖x - A x_1‖)) + W * rho f x else 0) + Z * (rho f x * (1 / ‖x - A x_1‖))) = ∑ x_1 ∈ range 7, ((t / 2 * gr f x * if ‖x - A x_1‖ < b then 1 else 0) + (if ‖x - A x_1‖ < b then W else Z / ‖x - A x_1‖) * rho f x)
  refine sum_congr rfl fun i _ => ?_
  --> i : ℕ;  x✝ : i ∈ range 7
  --> ⊢ (if ‖x - A i‖ < b then t / 2 * gr f x + -Z * (rho f x * (1 / ‖x - A i‖)) + W * rho f x else 0) + Z * (rho f x * (1 / ‖x - A i‖)) = (t / 2 * gr f x * if ‖x - A i‖ < b then 1 else 0) + (if ‖x - A i‖ < b then W else Z / ‖x - A i‖) * rho f x
  unfold rho; /-> ⊢ (if ‖x - A i‖ < b then t / 2 * gr f x + -Z * (‖f.f x‖ ^ 2 * (1 / ‖x - A i‖)) + W * ‖f.f x‖ ^ 2 else 0) + Z * (‖f.f x‖ ^ 2 * (1 / ‖x - A i‖)) = … + … * ‖f.f x‖ ^ 2 -/ split_ifs <;> ring

lemma var_eq {X} [MeasurableSpace X] {μ : Measure X} [IsFiniteMeasure μ] {g : X → ℂ} (h1 : Integrable g μ)
    (h2 : Integrable (fun x => ‖g x‖ ^ 2) μ) (c : ℂ) :
    ∫ x, ‖c - g x‖ ^ 2 ∂μ = μ.real Set.univ * ‖c‖ ^ 2 - 2 * inner ℝ c (∫ x, g x ∂μ) + ∫ x, ‖g x‖ ^ 2 ∂μ := by
  have h3 := (h1.const_inner (𝕜 := ℝ) c).const_mul 2
  --> h3 : Integrable (fun x => 2 * inner ℝ c (g x)) μ
  simp only [norm_sub_sq_real]
  --> ⊢ ∫ (x : X), ‖c‖ ^ 2 - 2 * inner ℝ c (g x) + ‖g x‖ ^ 2 ∂μ = …
  rw [integral_add (f := fun x => ‖c‖ ^ 2 - 2 * inner ℝ c (g x)) ((integrable_const _).sub h3) h2, integral_sub (integrable_const _) h3, integral_const_mul, integral_inner h1, integral_const]; /-> ⊢ μ.real Set.univ • ‖c‖ ^ 2 - 2 * inner ℝ c (∫ (x : X), g x ∂μ) + ∫ (a : X), ‖g a‖ ^ 2 ∂μ = … -/ rfl

lemma shift_le (f : E1) (d : Space) {G : Space → ℝ} {g} (c : Continuous G) (h : HI G g) (le : ∀ x, ‖fderiv ℝ f.f x d‖ ^ 2 ≤ G x) :
    Integrable (fun x => ‖f.f (x + d) - f.f x‖ ^ 2) ∧ ∫ x, ‖f.f (x + d) - f.f x‖ ^ 2 ≤ g := by
  obtain ⟨h1, h2⟩ := tonelli (μ := volume.restrict (Set.Ioc (0 : ℝ) 1)) (ν := volume) (f := fun z : ℝ × Space => G (z.2 + z.1 • d)) (g := fun _ => g)
    (by fun_prop) (.of_forall fun t => ⟨fun y => (sq_nonneg _).trans (le _), (h.shift (-(t • d))).congr (by simp) rfl⟩) (integrable_const _)
  --> h1 : Integrable (fun z => G (z.2 + z.1 • d)) ((volume.restrict (Set.Ioc 0 1)).prod volume)
  --> h2 : ∫ (z : ℝ × Space), G (z.2 + z.1 • d) ∂(volume.restrict (Set.Ioc 0 1)).prod volume = ∫ (x : ℝ) in Set.Ioc 0 1, g
  rw [integral_prod_symm _ h1] at h2
  --> h2 : ∫ (y : Space), ∫ (x : ℝ) in Set.Ioc 0 1, G ((x, y).2 + (x, y).1 • d) = ∫ (x : ℝ) in Set.Ioc 0 1, g
  have hc := f.sm.continuous_fderiv (by simp)
  --> hc : Continuous (fderiv ℝ f.f)
  have k : ∀ x, ‖f.f (x + d) - f.f x‖ ^ 2 ≤ ∫ t in Set.Ioc (0 : ℝ) 1, G (x + t • d) := fun x => by
    --> x : Space  ⊢ ‖f.f (x + d) - f.f x‖ ^ 2 ≤ ∫ (t : ℝ) in Set.Ioc 0 1, G (x + t • d)
    have c1 : Continuous fun t : ℝ => fderiv ℝ f.f (x + t • d) d := by fun_prop
    have e := intervalIntegral.integral_eq_sub_of_hasDerivAt (fun t _ => line_der f x d t) (c1.intervalIntegrable 0 1)
    --> e : ∫ (y : ℝ) in 0..1, (fderiv ℝ f.f (x + y • d)) d = f.f (x + 1 • d) - f.f (x + 0 • d)
    rw [intervalIntegral.integral_of_le zero_le_one, one_smul, zero_smul, add_zero] at e
    --> e : ∫ (x_1 : ℝ) in Set.Ioc 0 1, (fderiv ℝ f.f (x + x_1 • d)) d ∂volume = f.f (x + d) - f.f x
    have v := var_eq (μ := volume.restrict (Set.Ioc (0 : ℝ) 1)) c1.integrableOn_Ioc (c1.norm.fun_pow 2).integrableOn_Ioc (f.f (x + d) - f.f x)
    --> v : ∫ (x_1 : ℝ) in Set.Ioc 0 1, ‖f.f (x + d) - f.f x - (fderiv ℝ f.f (x + x_1 • d)) d‖ ^ 2 = (volume.restrict (Set.Ioc 0 1)).real Set.univ * ‖f.f (x + d) - f.f x‖ ^ 2 - 2 * inner ℝ (f.f (x + d) - f.f x) (∫ (x_1 : ℝ) in Set.Ioc 0 1, (fderiv ℝ f.f (x + x_1 • d)) d) + ∫ (x_1 : ℝ) in Set.Ioc 0 1, ‖(fderiv ℝ f.f (x + x_1 • d)) d‖ ^ 2
    have := (integral_nonneg fun _ => sq_nonneg _).trans_eq v
    --> this : 0 ≤ (volume.restrict (Set.Ioc 0 1)).real Set.univ * ‖f.f (x + d) - f.f x‖ ^ 2 - 2 * inner ℝ (f.f (x + d) - f.f x) (∫ (x_1 : ℝ) in Set.Ioc 0 1, (fderiv ℝ f.f (x + x_1 • d)) d) + ∫ (x_1 : ℝ) in Set.Ioc 0 1, ‖(fderiv ℝ f.f (x + x_1 • d)) d‖ ^ 2
    rw [e, real_inner_self_eq_norm_sq] at this
    --> this : 0 ≤ … - 2 * ‖f.f (x + d) - f.f x‖ ^ 2 + …
    refine le_trans ?_ (integral_mono (c1.norm.fun_pow 2).integrableOn_Ioc (Continuous.integrableOn_Ioc (by fun_prop)) fun t => le _)
    --> ⊢ ‖f.f (x + d) - f.f x‖ ^ 2 ≤ ∫ (x_1 : ℝ) in Set.Ioc 0 1, ‖(fderiv ℝ f.f (x + x_1 • d)) d‖ ^ 2
    simp at this; /-> this : 0 ≤ ‖f.f (x + d) - f.f x‖ ^ 2 - 2 * ‖f.f (x + d) - f.f x‖ ^ 2 + … -/ linarith
  have i : Integrable (fun x => ‖f.f (x + d) - f.f x‖ ^ 2) :=
    h1.integral_prod_right.mono' (Continuous.aestronglyMeasurable (by fun_prop)) (.of_forall fun x => by simpa using k x)
  exact ⟨i, (integral_mono i h1.integral_prod_right k).trans_eq (h2.trans (by simp))⟩

def cube (l : Fin 3 → ℝ) (h : ℝ) : Set Space := {x | ∀ k, x k ∈ Set.Ico (l k) (l k + h)}
lemma cube_ms (l h) : MeasurableSet (cube l h) := by
  simp only [cube, Set.setOf_forall]
  --> ⊢ MeasurableSet (⋂ i, {x | x.ofLp i ∈ Set.Ico (l i) (l i + h)})
  exact .iInter fun k => measurableSet_Ico.preimage (f := fun x : Space => x k) (by fun_prop)
lemma cube_bd (l h) : ∃ K, IsCompact K ∧ cube l h ⊆ K :=
  ⟨_, (isCompact_Icc (a := l) (b := fun k => l k + h)).image (PiLp.continuous_toLp 2 _), fun x hx => ⟨x, ⟨fun k => (hx k).1, fun k => (hx k).2.le⟩, rfl⟩⟩
lemma cube_int {E} [NormedAddCommGroup E] {l h} {g : Space → E} (c : Continuous g) : Integrable g (volume.restrict (cube l h)) := by
  obtain ⟨K, a, b⟩ := cube_bd l h; /-> K : Set Space;  a : IsCompact K;  b : cube l h ⊆ K -/ exact (c.continuousOn.integrableOn_compact a).mono_set b
instance (l h) : IsFiniteMeasure (volume.restrict (cube l h)) := by
  obtain ⟨K, a, b⟩ := cube_bd l h; exact isFiniteMeasure_restrict.2 ((measure_mono b).trans_lt a.measure_lt_top).ne
lemma cube_prod (l h) (g : Fin 3 → ℝ → ℝ) : ∫ x in cube l h, ∏ k, g k (x k) = ∏ k, ∫ t in Set.Ico (l k) (l k + h), g k t := by
  rw [← (PiLp.volume_preserving_toLp (Fin 3)).setIntegral_preimage_emb (MeasurableEquiv.toLp 2 (Fin 3 → ℝ)).measurableEmbedding,
    ← integral_fintype_prod_eq_prod, ← Measure.restrict_pi_pi]
  --> ⊢ ∫ (x : Fin 3 → ℝ) in WithLp.toLp 2 ⁻¹' cube l h, ∏ k, g k ((WithLp.toLp 2 x).ofLp k) ∂volume = ∫ (x : Fin 3 → ℝ) in Set.univ.pi fun i => Set.Ico (l i) (l i + h), ∏ i, g i (x i) ∂Measure.pi fun k => volume
  congr 2; ext; /-> ⊢ x✝ ∈ WithLp.toLp 2 ⁻¹' cube l h ↔ x✝ ∈ Set.univ.pi fun i => Set.Ico (l i) (l i + h) -/ simp [cube]
lemma cube_vol (l) {h} (hh : 0 < h) : (volume.restrict (cube l h)).real Set.univ = h ^ 3 := by
  simpa [hh.le] using cube_prod l h fun _ _ => 1
lemma cube_var (l) {h} (hh : 0 < h) {g : Space → ℂ} (c : Continuous g) (z : ℂ) :
    ∫ x in cube l h, ‖z - g x‖ ^ 2 = (∫ x in cube l h, ‖g x‖ ^ 2) - ‖∫ x in cube l h, g x‖ ^ 2 / h ^ 3 + h ^ 3 * ‖z - (h ^ 3)⁻¹ • ∫ x in cube l h, g x‖ ^ 2 := by
  rw [var_eq (cube_int c) (cube_int (by fun_prop)), cube_vol l hh, norm_sub_sq_real, real_inner_smul_right, norm_smul, norm_of_nonneg (by positivity)]
  --> ⊢ h ^ 3 * ‖z‖ ^ 2 - 2 * inner ℝ z (∫ (x : Space) in cube l h, g x) + ∫ (x : Space) in cube l h, ‖g x‖ ^ 2 = … + h ^ 3 * (‖z‖ ^ 2 - 2 * ((h ^ 3)⁻¹ * inner ℝ z (∫ (x : Space) in cube l h, g x)) + ((h ^ 3)⁻¹ * ‖∫ (x : Space) in cube l h, g x‖) ^ 2)
  field_simp; /-> ⊢ h ^ 3 * (… + …) = (h ^ 3 * ∫ (x : Space) in cube l h, ‖g x‖ ^ 2) - … + (h ^ 3 * (h ^ 3 * ‖z‖ ^ 2 - 2 * …) + ‖∫ (x : Space) in cube l h, g x‖ ^ 2) -/ ring
lemma cube_cs (l) {h} (hh : 0 < h) {g : Space → ℂ} (c : Continuous g) : ‖∫ x in cube l h, g x‖ ^ 2 / h ^ 3 ≤ ∫ x in cube l h, ‖g x‖ ^ 2 := by
  have := (integral_nonneg fun _ => sq_nonneg _).trans_eq (cube_var l hh c ((h ^ 3)⁻¹ • ∫ x in cube l h, g x))
  --> this : 0 ≤ (∫ (x : Space) in cube l h, ‖g x‖ ^ 2) - ‖∫ (x : Space) in cube l h, g x‖ ^ 2 / h ^ 3 + h ^ 3 * ‖((h ^ 3)⁻¹ • ∫ (x : Space) in cube l h, g x) - (h ^ 3)⁻¹ • ∫ (x : Space) in cube l h, g x‖ ^ 2
  rw [sub_self] at this; /-> this : 0 ≤ (∫ (x : Space) in cube l h, ‖g x‖ ^ 2) - ‖∫ (x : Space) in cube l h, g x‖ ^ 2 / h ^ 3 + h ^ 3 * ‖0‖ ^ 2 -/ simpa using this

abbrev I3 := ℕ × ℕ × ℕ
def cell (h L : ℝ) (i : I3) : Set Space := cube (fun k => (![i.1, i.2.1, i.2.2] k : ℕ) * h - L) h
lemma cell_sum {h} (hh : 0 < h) (L) (s : Finset I3) {G : Space → ℝ} (i : Integrable G) (p : ∀ x, 0 ≤ G x) :
    ∑ c ∈ s, ∫ x in cell h L c, G x ≤ ∫ x, G x := by
  rw [← integral_biUnion_finset s (s := cell h L) (fun _ _ => cube_ms _ _) ?_ fun _ _ => i.integrableOn]
  --> ⊢ ∫ (x : Space) in ⋃ i ∈ s, cell h L i, G x ∂volume ≤ ∫ (x : Space), G x
  · exact setIntegral_le_integral i (.of_forall p)
  --> ⊢ (↑s).Pairwise (Function.onFun Disjoint (cell h L))
  intro a _ b _ n
  --> a : I3;  a✝¹ : a ∈ ↑s;  b : I3;  a✝ : b ∈ ↑s;  n : a ≠ b  ⊢ Function.onFun Disjoint (cell h L) a b
  refine Set.disjoint_left.2 fun x ha hb => n ?_
  --> x : Space;  ha : x ∈ cell h L a;  hb : x ∈ cell h L b  ⊢ a = b
  have : ∀ (i j : ℕ) (t : ℝ), t ∈ Set.Ico (i * h - L) (i * h - L + h) → t ∈ Set.Ico (j * h - L) (j * h - L + h) → i ≤ j := fun i j t a b =>
    Nat.le_of_lt_succ (Nat.cast_lt (α := ℝ).1 (by push_cast; /-> a✝¹ : a✝² ∈ ↑s;  a✝ : b✝ ∈ ↑s;  n : a✝² ≠ b✝;  ha : x ∈ cell h L a✝²;  hb : x ∈ cell h L b✝;  i j : ℕ;  t : ℝ;  a : t ∈ Set.Ico (↑i * h - L) (↑i * h - L + h);  b : t ∈ Set.Ico (↑j * h - L) (↑j * h - L + h)  ⊢ ↑i < ↑j + 1 -/ nlinarith [a.1, b.2]))
  have e := fun k => le_antisymm (this _ _ _ (ha k) (hb k)) (this _ _ _ (hb k) (ha k))
  --> e : ∀ (k : Fin 3), ![a.1, a.2.1, a.2.2] k = ![b.1, b.2.1, b.2.2] k
  exact Prod.ext (e 0) (Prod.ext (e 1) (e 2))
def av (h L : ℝ) (i : I3) : E1 →ₗ[ℂ] ℂ where
  toFun f := (∫ x in cell h L i, f.f x) / (√h ^ 3 : ℝ)
  map_add' f g := by simp only [E1.add_f, cell, integral_add (cube_int f.ct) (cube_int g.ct), add_div]
  map_smul' c f := by simp [integral_const_mul, mul_div_assoc]
lemma av_eq (h L i f) : av h L i f = (∫ x in cell h L i, f.f x) / (√h ^ 3 : ℝ) := rfl
lemma av_sq {h} (hh : 0 < h) (z : ℂ) : ‖z / (√h ^ 3 : ℝ)‖ ^ 2 = ‖z‖ ^ 2 / h ^ 3 := by
  rw [norm_div, div_pow, Complex.norm_real, norm_eq_abs, sq_abs, pow_right_comm, sq_sqrt hh.le]
lemma av_bessel {h} (hh : 0 < h) (L) (s : Finset I3) (f : E1) : ∑ c ∈ s, ‖av h L c f‖ ^ 2 ≤ (SS f f).re := by
  rw [← (rho_HI f).2]
  --> ⊢ ∑ c ∈ s, ‖(av h L c) f‖ ^ 2 ≤ ∫ (x : Space), rho f x
  refine le_trans (Finset.sum_le_sum fun c _ => ?_) (cell_sum hh L s (rho_HI f).1 fun _ => sq_nonneg _)
  --> c : I3;  x✝ : c ∈ s  ⊢ ‖(av h L c) f‖ ^ 2 ≤ ∫ (x : Space) in cell h L c, rho f x
  rw [av_eq, av_sq hh]; /-> ⊢ ‖∫ (x : Space) in cell h L c, f.f x‖ ^ 2 / h ^ 3 ≤ ∫ (x : Space) in cell h L c, rho f x -/ exact cube_cs _ hh f.ct
lemma av_diff {h} (hh : 0 < h) (L) (s : Finset I3) (f : E1) (k : Fin 3) :
    ∑ c ∈ s, ‖av h L (c + ![(1, 0, 0), (0, 1, 0), (0, 0, 1)] k) f - av h L c f‖ ^ 2 ≤ h ^ 2 * Tk f k := by
  have hc := f.sm.continuous_fderiv (by simp)
  --> hc : Continuous (fderiv ℝ f.f)
  obtain ⟨h1, h2⟩ := shift_le f (h • ek k) (by unfold gk; fun_prop) ((gk_HI f k).mul (h ^ 2)) (fun x => by simp [gk, mul_pow])
  --> h1 : Integrable (fun x => ‖f.f (x + h • ek k) - f.f x‖ ^ 2) volume
  --> h2 : ∫ (x : Space), ‖f.f (x + h • ek k) - f.f x‖ ^ 2 ≤ h ^ 2 * Tk f k
  refine le_trans (Finset.sum_le_sum fun c _ => ?_) ((cell_sum hh L s h1 fun _ => sq_nonneg _).trans h2)
  --> c : I3;  x✝ : c ∈ s  ⊢ … ≤ ∫ (x : Space) in cell h L c, ‖f.f (x + h • ek k) - f.f x‖ ^ 2
  rw [av_eq, av_eq, ← sub_div, av_sq hh]
  --> ⊢ ‖(∫ (x : Space) in cell h L …, f.f x) - ∫ (x : Space) in cell h L c, f.f x‖ ^ 2 / h ^ 3 ≤ …
  refine le_trans (le_of_eq ?_) (cube_cs _ hh (by fun_prop))
  --> ⊢ … = ‖∫ (x : Space) in cube (fun k => ↑(![c.1, c.2.1, c.2.2] k) * h - L) h, f.f (x + h • ek k) - f.f x‖ ^ 2 / h ^ 3
  rw [integral_sub (cube_int (by fun_prop)) (cube_int f.ct),
    ← (measurePreserving_add_right volume (h • ek k)).setIntegral_preimage_emb (measurableEmbedding_addRight _) f.f (cell h L (c + _))]
  --> ⊢ ‖(∫ (x : Space) in (fun x => x + h • ek k) ⁻¹' …, f.f (x + h • ek k)) - ∫ (x : Space) in cell h L c, f.f x‖ ^ 2 / h ^ 3 = ‖(∫ (a : Space) in …, f.f (a + h • ek k)) - ∫ (a : Space) in cube (fun k => ↑(![c.1, c.2.1, c.2.2] k) * h - L) h, f.f a‖ ^ 2 / h ^ 3
  have : (· + h • ek k) ⁻¹' cell h L (c + ![(1, 0, 0), (0, 1, 0), (0, 0, 1)] k) = cell h L c := by
    ext x; refine forall_congr' fun j => ?_
    --> x : Space;  j : Fin 3  ⊢ (long)
    fin_cases k <;> fin_cases j <;> simp [ek] <;> constructor <;> rintro ⟨a, b⟩ <;> constructor <;> linarith
  rw [this]; /-> ⊢ ‖(∫ (x : Space) in cell h L c, f.f (x + h • ek k)) - ∫ (x : Space) in cell h L c, f.f x‖ ^ 2 / h ^ 3 = … -/ rfl
lemma av_poin {h} (hh : 0 < h) (L) (s : Finset I3) (f : E1) :
    ∑ c ∈ s, ((∫ x in cell h L c, rho f x) - ‖av h L c f‖ ^ 2) ≤ 24 * h ^ 2 * (TT f f).re := by
  have hc := f.sm.continuous_fderiv (by simp)
  --> hc : Continuous (fderiv ℝ f.f)
  let D := cube (fun _ => -h) (2 * h)
  have i : ∀ l, Integrable (fun z : Space × Space => ‖f.f (z.2 + z.1) - f.f z.2‖ ^ 2) ((volume.restrict D).prod (volume.restrict (cube l h))) := fun l => by
    --> l : Fin 3 → ℝ
    --> ⊢ Integrable (fun z => ‖f.f (z.2 + z.1) - f.f z.2‖ ^ 2) ((volume.restrict D).prod (volume.restrict (cube l h)))
    obtain ⟨K, a, b⟩ := cube_bd l h
    --> K : Set Space;  a : IsCompact K;  b : cube l h ⊆ K
    obtain ⟨K', a', b'⟩ := cube_bd (fun _ => -h) (2 * h)
    --> K' : Set Space;  a' : IsCompact K';  b' : cube (fun x => -h) (2 * h) ⊆ K'
    rw [Measure.prod_restrict]
    --> ⊢ Integrable (fun z => ‖f.f (z.2 + z.1) - f.f z.2‖ ^ 2) ((volume.prod volume).restrict (D ×ˢ cube l h))
    exact (ContinuousOn.integrableOn_compact (a'.prod a) (by fun_prop)).mono_set (Set.prod_mono b' b)
  have k1 : ∀ l, 2 * h ^ 3 * ((∫ x in cube l h, rho f x) - ‖∫ x in cube l h, f.f x‖ ^ 2 / h ^ 3) ≤ ∫ d in D, ∫ x in cube l h, ‖f.f (x + d) - f.f x‖ ^ 2 := fun l => by
    --> l : Fin 3 → ℝ
    --> ⊢ 2 * h ^ 3 * ((∫ (x : Space) in cube l h, rho f x) - ‖∫ (x : Space) in cube l h, f.f x‖ ^ 2 / h ^ 3) ≤ ∫ (d : Space) in D, ∫ (x : Space) in cube l h, ‖f.f (x + d) - f.f x‖ ^ 2
    rw [integral_integral_swap (i l)]
    --> ⊢ … ≤ ∫ (y : Space) in cube l h, ∫ (x : Space) in D, ‖f.f (y + x) - f.f y‖ ^ 2
    refine le_trans (le_of_eq ?_) (integral_mono_of_nonneg (f := fun x => ∫ y in cube l h, ‖f.f x - f.f y‖ ^ 2)
      (.of_forall fun _ => integral_nonneg fun _ => sq_nonneg _) (i l).integral_prod_right ?_)
    --> ⊢ … = ∫ (a : Space) (y : Space) in cube l h, ‖f.f a - f.f y‖ ^ 2
    · simp only [cube_var l hh f.ct]
      --> ⊢ … = ∫ (a : Space) in cube l h, (∫ (x : Space) in cube l h, ‖f.f x‖ ^ 2) - ‖∫ (x : Space) in cube l h, f.f x‖ ^ 2 / h ^ 3 + h ^ 3 * ‖f.f a - (h ^ 3)⁻¹ • ∫ (x : Space) in cube l h, f.f x‖ ^ 2
      rw [integral_add (integrable_const _) (cube_int (by fun_prop)), integral_const, cube_vol l hh, integral_const_mul]
      --> ⊢ … = h ^ 3 • (… - …) + h ^ 3 * ∫ (a : Space) in cube l h, …
      simp only [norm_sub_rev (f.f _), cube_var l hh f.ct, rho]; simp; /-> ⊢ 2 * h ^ 3 * … = h ^ 3 * ((∫ (x : Space) in cube l h, ‖f.f x‖ ^ 2) - ‖∫ (x : Space) in cube l h, f.f x‖ ^ 2 / h ^ 3) + h ^ 3 * ((∫ (x : Space) in cube l h, ‖f.f x‖ ^ 2) - ‖∫ (x : Space) in cube l h, f.f x‖ ^ 2 / h ^ 3) -/ ring
    --> ⊢ (fun x => ∫ (y : Space) in cube l h, ‖f.f x - f.f y‖ ^ 2) ≤ᵐ[volume.restrict (cube l h)] fun y => …
    filter_upwards [ae_restrict_mem (cube_ms l h)] with x hx
    --> x : Space;  hx : x ∈ cube l h
    --> ⊢ ∫ (y : Space) in cube l h, ‖f.f x - f.f y‖ ^ 2 ≤ ∫ (x_1 : Space) in D, ‖f.f (x + x_1) - f.f x‖ ^ 2
    rw [← (measurePreserving_add_left volume x).setIntegral_preimage_emb (measurableEmbedding_addLeft _)]
    --> ⊢ ∫ (x_1 : Space) in (fun x_1 => x + x_1) ⁻¹' cube l h, ‖f.f x - f.f (x + x_1)‖ ^ 2 ≤ …
    simp only [norm_sub_rev (f.f x)]
    --> ⊢ ∫ (x_1 : Space) in (fun x_1 => x + x_1) ⁻¹' cube l h, ‖f.f (x + x_1) - f.f x‖ ^ 2 ≤ …
    refine setIntegral_mono_set (cube_int (by fun_prop)) (.of_forall fun _ => sq_nonneg _) (.of_forall fun d hd k => ?_)
    --> d : Space;  hd : ((fun x_1 => x + x_1) ⁻¹' cube l h) d;  k : Fin 3
    --> ⊢ d.ofLp k ∈ Set.Ico ((fun x => -h) k) ((fun x => -h) k + 2 * h)
    have a := hx k; have b := hd k
    --> a : x.ofLp k ∈ Set.Ico (l k) (l k + h);  b : ((fun x_1 => x + x_1) d).ofLp k ∈ Set.Ico (l k) (l k + h)
    simp at a b ⊢; /-> a : l k ≤ x.ofLp k ∧ x.ofLp k < l k + h;  b : l k ≤ x.ofLp k + d.ofLp k ∧ x.ofLp k + d.ofLp k < l k + h  ⊢ -h ≤ d.ofLp k ∧ h + d.ofLp k < 2 * h -/ constructor <;> linarith
  have k2 := Finset.sum_le_sum fun (c : I3) (_ : c ∈ s) => k1 fun k => (![c.1, c.2.1, c.2.2] k : ℕ) * h - L
  --> k2 : ∑ i ∈ s, 2 * h ^ 3 * ((∫ (x : Space) in cube (fun k => ↑(![i.1, i.2.1, i.2.2] k) * h - L) h, rho f x) - ‖∫ (x : Space) in cube (fun k => ↑(![i.1, i.2.1, i.2.2] k) * h - L) h, f.f x‖ ^ 2 / h ^ 3) ≤ ∑ i ∈ s, ∫ (d : Space) in D, ∫ (x : Space) in cube (fun k => ↑(![i.1, i.2.1, i.2.2] k) * h - L) h, ‖f.f (x + d) - f.f x‖ ^ 2
  rw [← Finset.mul_sum, ← integral_finsetSum _ fun c _ => (i _).integral_prod_left] at k2
  --> k2 : 2 * h ^ 3 * ∑ i ∈ s, … ≤ ∫ (a : Space) in D, ∑ i ∈ s, ∫ (y : Space) in …, ‖f.f ((a, y).2 + (a, y).1) - f.f (a, y).2‖ ^ 2
  have k3 := k2.trans (integral_mono_of_nonneg (g := fun _ => 3 * h ^ 2 * (2 * (TT f f).re))
    (.of_forall fun _ => Finset.sum_nonneg fun _ _ => integral_nonneg fun _ => sq_nonneg _) (integrable_const _) ?_)
  --> k3 : 2 * h ^ 3 * ∑ i ∈ s, ((∫ (x : Space) in cube (fun k => ↑(![i.1, i.2.1, i.2.2] k) * h - L) h, rho f x) - ‖∫ (x : Space) in cube (fun k => ↑(![i.1, i.2.1, i.2.2] k) * h - L) h, f.f x‖ ^ 2 / h ^ 3) ≤ ∫ (a : Space) in D, 3 * h ^ 2 * (2 * ((TT f) f).re)
  · rw [integral_const, cube_vol _ (by positivity), smul_eq_mul] at k3
    --> k3 : … ≤ (2 * h) ^ 3 * (3 * h ^ 2 * (2 * ((TT f) f).re))
    simp only [av_eq, av_sq hh]
    --> ⊢ ∑ x ∈ s, ((∫ (x : Space) in cell h L x, rho f x) - ‖∫ (x : Space) in cell h L x, f.f x‖ ^ 2 / h ^ 3) ≤ 24 * h ^ 2 * ((TT f) f).re
    exact le_of_mul_le_mul_left (k3.trans_eq (by ring)) (by positivity)
  --> ⊢ (fun a => ∑ i ∈ s, ∫ (y : Space) in cube (fun k => ↑(![i.1, i.2.1, i.2.2] k) * h - L) h, ‖f.f ((a, y).2 + (a, y).1) - f.f (a, y).2‖ ^ 2) ≤ᵐ[volume.restrict D] fun x => 3 * h ^ 2 * (2 * ((TT f) f).re)
  filter_upwards [ae_restrict_mem (cube_ms _ _)] with d hd
  --> d : Space;  hd : d ∈ D
  --> ⊢ ∑ i ∈ s, ∫ (y : Space) in …, ‖f.f (y + d) - f.f y‖ ^ 2 ≤ 3 * h ^ 2 * (2 * ((TT f) f).re)
  have : ∀ k, d k ^ 2 ≤ h ^ 2 := fun k => sq_le_sq' (hd k).1 (by linarith [(hd k).2])
  obtain ⟨h1, h2⟩ := shift_le f d (by unfold gr gk; fun_prop) ((gr_HI f).mul (3 * h ^ 2))
    (fun x => (dir_le f x d).trans (mul_le_mul_of_nonneg_right (by linarith [nsq d, this 0, this 1, this 2]) (by unfold gr gk; /-> x : Space  ⊢ 0 ≤ ∑ k, ‖(fderiv ℝ f.f x) (ek k)‖ ^ 2 -/ positivity)))
  --> h1 : Integrable (fun x => ‖f.f (x + d) - f.f x‖ ^ 2) volume
  --> h2 : ∫ (x : Space), ‖f.f (x + d) - f.f x‖ ^ 2 ≤ 3 * h ^ 2 * (2 * ((TT f) f).re)
  exact (cell_sum hh L s h1 fun _ => sq_nonneg _).trans h2

end H7
end
end PartB1

section PartN1
open Finset ComplexConjugate Numerics
noncomputable section
namespace H7

lemma F0_eq : Numerics.F0 = F0 := by
  ext x; unfold Numerics.F0; split_ifs with h
  --> x : ℝ;  h : x < 1e-9  ⊢ boys 0 x = F0 x
  · simp [boys, F0]
  --> x : ℝ;  h : ¬x < 1e-9  ⊢ F0b √x = F0 x
  have hx : 0 < x := lt_of_lt_of_le (by norm_num) (not_lt.1 h)
  have := intervalIntegral.mul_integral_comp_mul_left (a := 0) (b := 1) (f := fun t => Real.exp (-t ^ 2)) (c := √x)
  --> this : √x * ∫ (x_1 : ℝ) in 0..1, Real.exp (-(√x * x_1) ^ 2) = ∫ (x : ℝ) in √x * 0..√x * 1, Real.exp (-x ^ 2)
  simp only [mul_zero, mul_one, mul_pow, Real.sq_sqrt hx.le] at this
  --> this : √x * ∫ (x_1 : ℝ) in 0..1, Real.exp (-(x * x_1 ^ 2)) = ∫ (x : ℝ) in 0..√x, Real.exp (-x ^ 2)
  rw [F0b, Numerics.erf, ← this, hpi, F0]; simp only [neg_mul]; /-> ⊢ √Real.pi / 2 * (2 / √Real.pi * (√x * ∫ (x_1 : ℝ) in 0..1, Real.exp (-(x * x_1 ^ 2)))) / √x = ∫ (t : ℝ) in 0..1, Real.exp (-(x * t ^ 2)) -/ field_simp
lemma PV_eq : Numerics.PV = PV := by unfold Numerics.PV; rw [F0_eq]; /-> ⊢ (fun s d => 2 / √(Real.pi * s) * F0 (d / s)) = PV -/ rfl
lemma PR_eq : Numerics.PR = PR := by unfold Numerics.PR; rw [F0_eq]; /-> ⊢ (fun s d => ((s + 2 * d) * F0 (d / s) + s * Real.exp (-(d / s))) / √(Real.pi * s)) = PR -/ rfl
lemma vol_eq : Numerics.vol = vol := rfl
lemma dl_eq : Numerics.dl = dl := by ext; simp [Numerics.dl, dl]
lemma ml_eq : Numerics.ml = ml := by ext; /-> x✝ : ℕ  ⊢ Numerics.ml x✝ = ml x✝ -/ simp [Numerics.ml, ml]
lemma dsq (x : Space) : ‖x‖ ^ 2 = d2 (x 0) (x 1) (x 2) := by rw [nsq, d2]; ring
lemma mid_ap (a A b B) (k) : mid a A b B k = (a * A k + b * B k) / (a + b) := by simp [mid]; ring
lemma nuc_ap (A) : nuc A 0 = nu A 0 ∧ nuc A 1 = nu A 1 ∧ nuc A 2 = nu A 2 := by
  simp only [nuc, nu, nux, nuy]; norm_num; split_ifs <;> simp
lemma enn_eq : nuclearRepulsion nuclei = enn := by
  have : ∀ x : Space, ‖x‖ = √(d2 (x 0) (x 1) (x 2)) := fun x => by rw [← dsq, Real.sqrt_sq (norm_nonneg _)]
  simp [nuclearRepulsion, nuclei, this, enn, sum_range_succ, nu, nux, nuy, d2]
  generalize Real.sqrt = s; norm_num; /-> s : ℝ → ℝ  ⊢ (long) -/ ring
def OB (t : ℕ) : Form E1 := if t = 0 then SS else if t = 1 then TT else if t = 2 then VV else if t = 3 then CC else K1 smR (nuc (t - 4))
lemma OB_gau (t) {a b : ℝ} (ha : 0 < a) (hb : 0 < b) (A B : Space) : OB t (gau a A) (gau b B) = ob t a (A 0) (A 1) (A 2) b (B 0) (B 1) (B 2) := by
  simp only [OB, ob, PV_eq, PR_eq, vol_eq]
  split_ifs <;> simp only [VV, LinearMap.sum_apply, SS_gau ha hb, TT_gau ha hb, CC_gau ha hb, K1_gau _ ha hb, kk, dsq, PiLp.sub_apply, mid_ap, nuc_ap,
    mul_assoc, Complex.ofReal_sum]

abbrev G := ZMod 14
def ze (j : G) : ℂ := ZMod.stdAddChar j
lemma ze_add (i j) : ze (i + j) = ze i * ze j := AddChar.map_add_eq_mul _ _ _
lemma ze_neg (j) : ze (-j) = conj (ze j) := AddChar.map_neg_eq_conj _ _
lemma ze_sum (u : G) : ∑ j, ze (u * j) = if u = 0 then 14 else 0 := by
  simpa [mul_comm, ze] using AddChar.sum_mulShift u (ZMod.isPrimitive_stdAddChar 14)
lemma ze_nat (j : ℕ) : ze j = Complex.exp ((Real.pi * j / 7 : ℝ) * Complex.I) := by
  have := ZMod.stdAddChar_coe (N := 14) j
  --> this : ZMod.stdAddChar ↑↑j = Complex.exp (2 * ↑Real.pi * Complex.I * ↑↑j / ↑14)
  rw [Int.cast_natCast] at this; rw [ze, this]; congr 1; push_cast; /-> this : ZMod.stdAddChar ↑j = Complex.exp (2 * ↑Real.pi * Complex.I * ↑↑j / ↑14)  ⊢ 2 * ↑Real.pi * Complex.I * ↑j / 14 = ↑Real.pi * ↑j / 7 * Complex.I -/ ring
lemma CS_eq (j : ℕ) : CS j = (ze j).re := by rw [← ZMod.natCast_mod, ze_nat, Complex.exp_ofReal_mul_I_re]; /-> ⊢ CS j = Real.cos (Real.pi * ↑(j % 14) / 7) -/ rfl
lemma SN_eq (j : ℕ) : SN j = (ze j).im := by rw [← ZMod.natCast_mod, ze_nat, Complex.exp_ofReal_mul_I_im]; /-> ⊢ SN j = Real.sin (Real.pi * ↑(j % 14) / 7) -/ rfl
attribute [irreducible] ze
lemma sumG {R} [AddCommMonoid R] (f : G → R) : ∑ j, f j = ∑ j ∈ range 14, f j :=
  sum_nbij' ZMod.val (↑) (fun j _ => mem_range.2 j.val_lt) (by simp) (by simp) (fun j h => ZMod.val_natCast_of_lt (mem_range.1 h)) (by simp)
lemma sum_neg {R} [AddCommMonoid R] {f g : G → R} (h : ∀ j, f (-j) = g j) : ∑ j, f j = ∑ j, g j :=
  (Equiv.sum_comp (Equiv.neg G) f).symm.trans (sum_congr rfl fun j _ => h j)
lemma sum_sh {R} [AddCommMonoid R] (k : G) {f g : G → R} (h : ∀ j, f (j + k) = g j) : ∑ j, f j = ∑ j, g j :=
  (Equiv.sum_comp (Equiv.addRight k) f).symm.trans (sum_congr rfl fun j _ => h j)
lemma m13 : (13 : G) = -1 := by decide
lemma neg_cast (u : ℕ) : (Numerics.neg u : G) = -u := by simp [Numerics.neg, m13]
lemma cast_inj {u v : ℕ} (a : u < 14) (b : v < 14) : (u : G) = v ↔ u = v := by
  rw [ZMod.natCast_eq_natCast_iff']; /-> ⊢ u % 14 = v % 14 ↔ u = v -/ omega

def cen (z a : ℕ) (j : G) : Space := !₂[sha z a 1 * (ze (2 * j)).re, sha z a 1 * (ze (2 * j)).im, (if a < mm then sha z a 2 else 0) * (ze (7 * j)).re]
lemma ctr_eq (z a j : ℕ) : ctr z a j 0 = cen z a j 0 ∧ ctr z a j 1 = cen z a j 1 ∧ ctr z a j 2 = cen z a j 2 := by simp [ctr, cen, CS_eq, SN_eq]
def Dih (σ : G → G) : Prop := ∃ R : Space →ₗᵢ[ℝ] Space, ∀ z a j, cen z a (σ j) = R (cen z a j)
def iso (c s e t : ℝ) (h : c ^ 2 + s ^ 2 = 1) (he : e ^ 2 = 1) (ht : t ^ 2 = 1) : Space →ₗᵢ[ℝ] Space where
  toFun x := !₂[c * x 0 - s * x 1, e * (s * x 0 + c * x 1), t * x 2]
  map_add' x y := by ext i; /-> i : Fin 3  ⊢ !₂[c * (x + y).ofLp 0 - s * (x + y).ofLp 1, e * (s * (x + y).ofLp 0 + c * (x + y).ofLp 1), t * (x + y).ofLp 2].ofLp i = (!₂[c * x.ofLp 0 - s * x.ofLp 1, e * (s * x.ofLp 0 + c * x.ofLp 1), t * x.ofLp 2] + !₂[c * y.ofLp 0 - s * y.ofLp 1, e * (s * y.ofLp 0 + c * y.ofLp 1), t * y.ofLp 2]).ofLp i -/ fin_cases i <;> simp <;> ring
  map_smul' x y := by ext i; /-> i : Fin 3  ⊢ !₂[c * (x • y).ofLp 0 - s * (x • y).ofLp 1, e * (s * (x • y).ofLp 0 + c * (x • y).ofLp 1), t * (x • y).ofLp 2].ofLp i = ((RingHom.id ℝ) x • !₂[c * y.ofLp 0 - s * y.ofLp 1, e * (s * y.ofLp 0 + c * y.ofLp 1), t * y.ofLp 2]).ofLp i -/ fin_cases i <;> simp <;> ring
  norm_map' x := by
    --> ⊢ ‖{ toFun := fun x => !₂[c * x.ofLp 0 - s * x.ofLp 1, e * (s * x.ofLp 0 + c * x.ofLp 1), t * x.ofLp 2], map_add' := ⋯, map_smul' := ⋯ } x‖ = ‖x‖
    rw [← sq_eq_sq₀ (norm_nonneg _) (norm_nonneg _), nsq, nsq]; simp [mul_pow, he, ht]; /-> ⊢ (c * x.ofLp 0 - s * x.ofLp 1) ^ 2 + (s * x.ofLp 0 + c * x.ofLp 1) ^ 2 = x.ofLp 0 ^ 2 + x.ofLp 1 ^ 2 -/ linear_combination (x 0 ^ 2 + x 1 ^ 2) * h
lemma n7 : ∀ j : G, -(7 * j) = 7 * j := by decide
lemma dih_neg : Dih fun j => -j := ⟨iso 1 0 (-1) 1 (by simp) (by simp) (by simp), fun z a j => by simp [iso, cen, ze_neg]⟩
lemma dih_add (k) : Dih (· + k) := by
  have n : ∀ j, (ze j).re ^ 2 + (ze j).im ^ 2 = 1 := fun j => by
    --> j : G  ⊢ (ze j).re ^ 2 + (ze j).im ^ 2 = 1
    rw [← ZMod.natCast_zmod_val j, ze_nat, Complex.exp_ofReal_mul_I_re, Complex.exp_ofReal_mul_I_im, Real.cos_sq_add_sin_sq]
  have i : (ze (7 * k)).im = 0 := Complex.conj_eq_iff_im.1 (by rw [← ze_neg, n7])
  refine ⟨iso _ _ 1 (ze (7 * k)).re (n (2 * k)) (by simp) (by simpa only [i, zero_pow two_ne_zero, add_zero] using n (7 * k)), fun z a j => ?_⟩
  --> z a : ℕ;  j : G
  --> ⊢ cen z a ((fun x => x + k) j) = (iso (ze (2 * k)).re (ze (2 * k)).im 1 (ze (7 * k)).re ⋯ ⋯ ⋯) (cen z a j)
  unfold cen; generalize (if a < mm then sha z a 2 else 0) = y
  --> y : ℝ
  --> ⊢ !₂[sha z a 1 * (ze (2 * (fun x => x + k) j)).re, sha z a 1 * (ze (2 * (fun x => x + k) j)).im, y * (ze (7 * (fun x => x + k) j)).re] = … !₂[sha z a 1 * (ze (2 * j)).re, sha z a 1 * (ze (2 * j)).im, y * (ze (7 * j)).re]
  ext l; /-> l : Fin 3  ⊢ ….ofLp l = (… …).ofLp l -/ fin_cases l <;> simp [iso, mul_add, ze_add, i] <;> ring
lemma iso_mid (R : Space →ₗᵢ[ℝ] Space) (a A b B) : mid a (R A) b (R B) = R (mid a A b B) := by simp [mid]
lemma iso_sub (R : Space →ₗᵢ[ℝ] Space) (A B) : ‖R A - R B‖ = ‖A - B‖ := by rw [← map_sub, R.norm_map]
lemma iso_kk (R : Space →ₗᵢ[ℝ] Space) (a A b B) : kk a (R A) b (R B) = kk a A b B := by simp only [kk, iso_sub]
lemma cen_per {a} (h : mm ≤ a) (z j) : cen z a (j + 7) = cen z a j := by
  simp [cen, h.not_gt, show ∀ j : G, 2 * (j + 7) = 2 * j by decide]

lemma circ (X : G → G → ℝ) (h : ∀ k i j, X (i + k) (j + k) = X i j) (n : ∀ i j, X (-i) (-j) = X i j) (u v : G) :
    ∑ i, ∑ j, conj (ze (u * i)) * ze (v * j) * X i j = if u = v then ((14 * ∑ j, (ze (u * j)).re * X 0 j : ℝ) : ℂ) else 0 := by
  have e : ∀ i, ∑ j, conj (ze (u * i)) * ze (v * j) * X i j = ze ((v - u) * i) * ∑ j, ze (v * j) * X 0 j := fun i => by
    --> i : G
    --> ⊢ ∑ j, (starRingEnd ℂ) (ze (u * i)) * ze (v * j) * ↑(X i j) = ze ((v - u) * i) * ∑ j, ze (v * j) * ↑(X 0 j)
    rw [mul_sum]; refine sum_sh i fun j => ?_
    --> j : G
    --> ⊢ (starRingEnd ℂ) (ze (u * i)) * ze (v * (j + i)) * ↑(X i (j + i)) = ze ((v - u) * i) * (ze (v * j) * ↑(X 0 j))
    rw [← h i 0 j, zero_add, ← ze_neg, ← mul_assoc, ← ze_add, ← ze_add]; congr 2; /-> ⊢ -(u * i) + v * (j + i) = (v - u) * i + v * j -/ ring
  simp only [e, ← sum_mul, ze_sum, sub_eq_zero, eq_comm (a := v)]
  --> ⊢ (if u = v then 14 else 0) * ∑ j, ze (v * j) * ↑(X 0 j) = …
  split_ifs with k
  swap; /-> k : ¬u = v  ⊢ 0 * ∑ j, ze (v * j) * ↑(X 0 j) = 0 -/ · simp
  --> k : u = v  ⊢ 14 * ∑ j, ze (v * j) * ↑(X 0 j) = ↑(14 * ∑ j, (ze (u * j)).re * X 0 j)
  have : conj (∑ j, ze (v * j) * X 0 j) = ∑ j, ze (v * j) * X 0 j := by
    rw [map_sum]; refine sum_neg fun j => ?_
    --> j : G  ⊢ (starRingEnd ℂ) (ze (v * -j) * ↑(X 0 (-j))) = ze (v * j) * ↑(X 0 j)
    simp [← n 0 j, ze_neg]
  rw [← Complex.conj_eq_iff_re.1 this, k]; /-> ⊢ 14 * ↑(∑ j, ze (v * j) * ↑(X 0 j)).re = ↑(14 * ∑ j, (ze (v * j)).re * X 0 j) -/ simp

lemma ex_pos (z a) : 0 < ex z a := Real.exp_pos _
def pr (z a : ℕ) (j : G) : E1 := gau (ex z a) (cen z a j)
def sym (z a : ℕ) (u : G) : E1 := ∑ j, ze (u * j) • pr z a j
def chi (z p : ℕ) : E1 := ∑ a ∈ range (nor (mu z p)), (CO z (mu z p) a (loc z p) : ℂ) • sym z a (mu z p)
lemma ob1_eq (t z a b i j : ℕ) : OB t (pr z a i) (pr z b j) = ob1 t z a i b j := by
  simp only [ob1, ctr_eq, pr, OB_gau t (ex_pos z a) (ex_pos z b)]
lemma ob1_0 (z a b i j : ℕ) : ob1 0 z a i b j = kk (ex z a) (cen z a i) (ex z b) (cen z b j) * vol (ex z a + ex z b) :=
  Complex.ofReal_injective ((ob1_eq 0 z a b i j).symm.trans (SS_gau (ex_pos z a) (ex_pos z b) _ _))
lemma mir_re {u : ℕ} (h : u < 14) (j : G) : (ze (mir u * j)).re = (ze (u * j)).re := by
  unfold mir; rcases min_choice u (14 - u) with e | e <;> rw [e]
  --> e : min u (14 - u) = 14 - u  ⊢ (ze (↑(14 - u) * j)).re = (ze (↑u * j)).re
  rw [Nat.cast_sub h.le, ZMod.natCast_self]; /-> ⊢ (ze ((0 - ↑u) * j)).re = (ze (↑u * j)).re -/ simp [ze_neg]
lemma SS_sym (z a b) {u v : ℕ} (h : u < 14) (k : v < 14) : SS (sym z a u) (sym z b v) = if u = v then (Ssym z (mir u) a b : ℂ) else 0 := by
  simp only [sym, form_sum, pr, SS_gau (ex_pos z a) (ex_pos z b)]
  --> ⊢ ∑ x, ∑ x_1, (starRingEnd ℂ) (ze (↑u * x)) * ze (↑v * x_1) * ↑(kk (ex z a) (cen z a x) (ex z b) (cen z b x_1) * vol (ex z a + ex z b)) = …
  have : ∀ σ, Dih σ → ∀ i j, kk (ex z a) (cen z a (σ i)) (ex z b) (cen z b (σ j)) * vol (ex z a + ex z b) = kk (ex z a) (cen z a i) (ex z b) (cen z b j) * vol (ex z a + ex z b) :=
    fun σ ⟨R, e⟩ i j => by simp only [e, iso_kk]
  rw [circ _ (fun k => this _ (dih_add k)) (this _ dih_neg), sumG]
  --> ⊢ (if ↑u = ↑v then ↑(14 * ∑ j ∈ range 14, (ze (↑u * ↑j)).re * (kk (ex z a) (cen z a 0) (ex z b) (cen z b ↑j) * vol (ex z a + ex z b))) else 0) = …
  simp only [cast_inj h k, Ssym, ob1_0, CS_eq, Nat.cast_mul, mir_re h, Nat.cast_zero]

lemma gs_on (F : Fx) {z u} (hz : z < 2) (hu : u < 8) {i j} (hi : i < nor u) (hj : j < nor u) (le : i ≤ j) (sm : ∀ a b, Ssym z u a b = Ssym z u b a) :
    ∑ a ∈ range (nor u), ∑ b ∈ range (nor u), GSv i z u a i * GSv j z u b j * Ssym z u a b = if i = j then GSs i z u i i else 0 := by
  let B (k i l j : ℕ) := ∑ a ∈ range (nor u), ∑ b ∈ range (nor u), GSv k z u a i * GSv l z u b j * Ssym z u a b
  have s : ∀ k i l j, B k i l j = B l j k i := fun k i l j => by simp only [B]; rw [sum_comm]; sc; rw [sm]; /-> hi : i✝ < nor u;  hj : j✝ < nor u;  le : i✝ ≤ j✝;  k l : ℕ;  x✝² : x✝³ ∈ range (nor u);  x✝ : x✝¹ ∈ range (nor u)  ⊢ GSv k z u x✝¹ i * GSv l z u x✝³ j * Ssym z u x✝³ x✝¹ = GSv l z u x✝³ j * GSv k z u x✝¹ i * Ssym z u x✝³ x✝¹ -/ ring
  have st : ∀ k i l j, B k i (l + 1) j = B k i l j - GSs l z u l j / GSs l z u l l * B k i l l := fun k i l j => by
    --> hi : i✝ < nor u;  hj : j✝ < nor u;  le : i✝ ≤ j✝;  k l : ℕ
    --> ⊢ B k i (l + 1) j = B k i l j - GSs l z u l j / GSs l z u l l * B k i l l
    simp only [B, mul_sum, ← sum_sub_distrib]; sc
    --> x✝² : x✝³ ∈ range (nor u);  x✝ : x✝¹ ∈ range (nor u)
    --> ⊢ GSv k z u x✝³ i * GSv (l + 1) z u x✝¹ j * Ssym z u x✝³ x✝¹ = GSv k z u x✝³ i * GSv l z u x✝¹ j * Ssym z u x✝³ x✝¹ - GSs l z u l j / GSs l z u l l * (GSv k z u x✝³ i * GSv l z u x✝¹ l * Ssym z u x✝³ x✝¹)
    rw [GSv.eq_1 (l + 1)]; simp only [Nat.add_one_ne_zero, if_false, Nat.add_sub_cancel]; /-> ⊢ GSv k z u x✝³ i * (GSv l z u x✝¹ j - GSs l z u l j / GSs l z u l l * GSv l z u x✝¹ l) * Ssym z u x✝³ x✝¹ = … -/ ring
  have g : ∀ k < nor u, ∀ i j, B k i k j = GSs k z u i j := fun k hk => by
    --> k : ℕ;  hk : k < nor u  ⊢ ∀ (i j : ℕ), B k i k j = GSs k z u i j
    induction k with
    --> hk : 0 < nor u  ⊢ ∀ (i j : ℕ), B 0 i 0 j = GSs 0 z u i j
    | zero => intro i j; rw [GSs, if_pos rfl]; simp only [B, S0]; sc; /-> hi : i✝ < nor u;  hj : j✝ < nor u;  le : i✝ ≤ j✝;  x✝² : x✝³ ∈ range (nor u);  x✝ : x✝¹ ∈ range (nor u)  ⊢ GSv 0 z u x✝³ i * GSv 0 z u x✝¹ j * Ssym z u x✝³ x✝¹ = C0 z u x✝³ i * C0 z u x✝¹ j * Ssym z u x✝³ x✝¹ -/ rw [GSv, if_pos rfl, GSv, if_pos rfl]
    | succ k ih =>
      --> ih : k < nor u → ∀ (i j : ℕ), B k i k j = GSs k z u i j;  hk : k + 1 < nor u
      --> ⊢ ∀ (i j : ℕ), B (k + 1) i (k + 1) j = GSs (k + 1) z u i j
      intro i j
      --> hi : i✝ < nor u;  hj : j✝ < nor u;  le : i✝ ≤ j✝
      have p := (F.gs_ z hz u hu k (by omega)).ne'
      --> p : GSs k z u k k ≠ 0
      have ih := ih (by omega)
      --> ih : ∀ (i j : ℕ), B k i k j = GSs k z u i j
      rw [st, s _ _ k j, s _ _ k k, st, st, s k j k i, s k j k k, GSs.eq_1 (k + 1)]
      --> ⊢ B k i k j - GSs k z u k i / GSs k z u k k * B k k k j - GSs k z u k j / GSs k z u k k * (B k k k i - GSs k z u k i / GSs k z u k k * B k k k k) = if k + 1 = 0 then S0 z u i j else GSs (k + 1 - 1) z u i j - GSs (k + 1 - 1) z u (k + 1 - 1) i * GSs (k + 1 - 1) z u (k + 1 - 1) j / GSs (k + 1 - 1) z u (k + 1 - 1) (k + 1 - 1)
      simp only [ih, Nat.add_one_ne_zero, if_false, Nat.add_sub_cancel]; field_simp; /-> ⊢ GSs k z u i j * GSs k z u k k - GSs k z u k i * GSs k z u k j - GSs k z u k i * GSs k z u k j * (1 - 1) = GSs k z u i j * GSs k z u k k - GSs k z u k i * GSs k z u k j -/ ring
  split_ifs with e
  --> e : i = j
  --> ⊢ ∑ a ∈ range (nor u), ∑ b ∈ range (nor u), GSv i z u a i * GSv j z u b j * Ssym z u a b = GSs i z u i i
  · subst e; /-> hj : i < nor u;  le : i ≤ i  ⊢ ∑ a ∈ range (nor u), ∑ b ∈ range (nor u), GSv i z u a i * GSv i z u b i * Ssym z u a b = GSs i z u i i -/ exact g i hi i i
  --> e : ¬i = j
  --> ⊢ ∑ a ∈ range (nor u), ∑ b ∈ range (nor u), GSv i z u a i * GSv j z u b j * Ssym z u a b = 0
  have : ∀ l, i + 1 ≤ l → ∀ j, B i i l j = 0 := fun l hl => by
    --> l : ℕ;  hl : i + 1 ≤ l  ⊢ ∀ (j : ℕ), B i i l j = 0
    induction l, hl using Nat.le_induction with
    --> ⊢ ∀ (j : ℕ), B i i (i + 1) j = 0
    | base => intro j; /-> hj : j✝ < nor u;  le : i ≤ j✝;  e : ¬i = j✝ -/ rw [st, g i hi, g i hi, div_mul_cancel₀ _ (F.gs_ z hz u hu i hi).ne', sub_self]
    --> ih : ∀ (j : ℕ), B i i l j = 0  ⊢ ∀ (j : ℕ), B i i (l + 1) j = 0
    | succ l _ ih => simp [st, ih]
  exact this j (by omega) j

lemma chi_on (F : Fx) {z} (hz : z < 2) : ON MM (chi z) := by
  intro p hp q hq
  --> p : ℕ;  hp : p < MM;  q : ℕ;  hq : q < MM  ⊢ (SS (chi z p)) (chi z q) = if p = q then 1 else 0
  wlog le : loc z p ≤ loc z q generalizing p q
  --> this : ∀ p < MM, ∀ q < MM, loc z p ≤ loc z q → (SS (chi z p)) (chi z q) = if p = q then 1 else 0
  --> le : ¬loc z p ≤ loc z q
  · rw [← SS_herm, this q hq p hp (by omega)]; /-> ⊢ (starRingEnd ℂ) (if q = p then 1 else 0) = if p = q then 1 else 0 -/ simp [eq_comm]
  --> le : loc z p ≤ loc z q
  obtain ⟨a1, a2, a3⟩ := F.mu_ z hz p hp
  --> a1 : mu z p < 14;  a2 : loc z p < nor (mu z p)
  --> a3 : ∀ q < MM, p = q ∨ mu z p ≠ mu z q ∨ loc z p ≠ loc z q
  obtain ⟨b1, b2, -⟩ := F.mu_ z hz q hq
  --> b1 : mu z q < 14;  b2 : loc z q < nor (mu z q)
  simp only [chi, form_sum, SS_sym _ _ _ a1 b1]
  --> ⊢ (∑ x ∈ range (nor (mu z p)), ∑ x_1 ∈ range (nor (mu z q)), (starRingEnd ℂ) ↑(CO z (mu z p) x (loc z p)) * ↑(CO z (mu z q) x_1 (loc z q)) * if mu z p = mu z q then ↑(Ssym z (mir (mu z p)) x x_1) else 0) = if p = q then 1 else 0
  by_cases e : mu z p = mu z q
  swap; /-> e : ¬mu z p = mu z q -/ · simp [e, show p ≠ q by rintro rfl; /-> hq : p < MM;  le : loc z p ≤ loc z p;  b1 : mu z p < 14;  b2 : loc z p < nor (mu z p);  e : ¬mu z p = mu z p  ⊢ False -/ exact e rfl]
  --> e : mu z p = mu z q
  have : p = q ↔ loc z p = loc z q := ⟨by rintro rfl; rfl, by have := a3 q hq; /-> this : p = q ∨ mu z p ≠ mu z q ∨ loc z p ≠ loc z q  ⊢ loc z p = loc z q → p = q -/ tauto⟩
  rw [← e] at b2
  --> b2 : loc z q < nor (mu z p)
  simp only [← e, if_true, this]
  --> ⊢ ∑ x ∈ range (nor (mu z p)), ∑ x_1 ∈ range (nor (mu z p)), … * ↑(CO z (mu z p) x_1 (loc z q)) * ↑(Ssym z (mir (mu z p)) x x_1) = if loc z p = loc z q then 1 else 0
  clear this a3 e b1
  generalize mu z p = u at *; generalize loc z p = i at *; generalize loc z q = j at *
  --> u : ℕ;  a1 : u < 14;  i : ℕ;  a2 : i < nor u;  j : ℕ;  b2 : j < nor u;  le : i ≤ j
  --> ⊢ ∑ x ∈ range (nor u), ∑ x_1 ∈ range (nor u), (starRingEnd ℂ) ↑(CO z u x i) * ↑(CO z u x_1 j) * ↑(Ssym z (mir u) x x_1) = if i = j then 1 else 0
  have m8 : mir u < 8 := by unfold mir; /-> ⊢ min u (14 - u) < 8 -/ omega
  have n : nor u = nor (mir u) := by unfold nor; /-> ⊢ (if u % 2 = 0 then nn else mm) = if mir u % 2 = 0 then nn else mm -/ rw [show mir u % 2 = u % 2 by unfold mir; /-> ⊢ min u (14 - u) % 2 = u % 2 -/ omega]
  rw [n] at a2 b2 ⊢
  --> a2 : i < nor (mir u);  b2 : j < nor (mir u)
  --> ⊢ ∑ x ∈ range (nor (mir u)), ∑ x_1 ∈ range (nor (mir u)), … = if i = j then 1 else 0
  have g := gs_on F hz m8 a2 b2 le fun a b => by
    --> a b : ℕ  ⊢ Ssym z (mir u) a b = Ssym z (mir u) b a
    simpa [SS_sym _ _ _ a1 a1] using SS_herm (sym z a u) (sym z b u)
  --> g : ∑ a ∈ range (nor (mir u)), ∑ b ∈ range (nor (mir u)), GSv i z (mir u) a i * GSv j z (mir u) b j * Ssym z (mir u) a b = if i = j then GSs i z (mir u) i i else 0
  have : ∑ a ∈ range (nor (mir u)), ∑ b ∈ range (nor (mir u)), CO z u a i * CO z u b j * Ssym z (mir u) a b = if i = j then 1 else 0 := by
    simp only [CO, div_mul_div_comm]; simp only [div_mul_eq_mul_div, ← sum_div, g]
    --> ⊢ (if i = j then GSs i z (mir u) i i else 0) / (√(GSs i z (mir u) i i) * √(GSs j z (mir u) j j)) = if i = j then 1 else 0
    have p := F.gs_ z hz _ m8 j b2
    --> hp : p✝ < MM;  p : 0 < GSs j z (mir u) j j
    split_ifs with e <;> simp [e, p.le, p.ne']
  simp only [Complex.conj_ofReal, ← Complex.ofReal_mul, ← Complex.ofReal_sum, this]; /-> ⊢ ↑(if i = j then 1 else 0) = if i = j then 1 else 0 -/ split_ifs <;> simp

lemma pl_sum (F : Fx) {R} [AddCommMonoid R] {z L} (hz : z < 3) (hL : L < 14) (f : ℕ → ℕ → R) :
    ∑ i ∈ range (npr z L), f (pp z L i) (pq z L i) = ∑ p ∈ range (Mz z), ∑ q ∈ range (Mz z), if lab (min z 1) p q = L then f p q else 0 := by
  rw [← sum_product', ← sum_filter]
  --> ⊢ … = ∑ a ∈ range (Mz z) ×ˢ range (Mz z) with lab (min z 1) a.1 a.2 = L, f a.1 a.2
  have a := F.pl1_ z hz L hL
  --> a : ∀ i < npr z L, pp z L i < Mz z ∧ pq z L i < Mz z ∧ lab (min z 1) (pp z L i) (pq z L i) = L ∧ pix z (pp z L i) (pq z L i) = i
  have b := F.pl2_ z hz
  --> b : ∀ p < Mz z, ∀ q < Mz z, pix z p q < npr z (lab (min z 1) p q) ∧ pp z (lab (min z 1) p q) (pix z p q) = p ∧ pq z (lab (min z 1) p q) (pix z p q) = q
  refine sum_nbij' (fun i => (pp z L i, pq z L i)) (fun x => pix z x.1 x.2) ?_ ?_ ?_ ?_ (by simp) <;>
    simp only [mem_filter, mem_product, mem_range, Prod.forall, Prod.mk.injEq] <;> grind
lemma LL_lt (z a b c) : LL z a b c < 14 := Nat.mod_lt _ (by simp)
lemma lab_lt (z a b) : lab z a b < 14 := Nat.mod_lt _ (by simp)
lemma lab_LL (z a b c p q) : lab z p q = LL z a b c ↔ s5 (mu z) a b c p q % 14 = 2 := by unfold lab LL s5; /-> ⊢ (mu z p + mu z q) % 14 = (2 + 13 * (mu z a + mu z b + mu z c)) % 14 ↔ (mu z a + mu z b + mu z c + mu z p + mu z q) % 14 = 2 -/ omega
lemma pl_sum' (F : Fx) {z L} (hz : z < 2) (hL : L < 14) (f : ℕ → ℕ → ℝ) :
    ∑ i ∈ range (npr z L), f (pp z L i) (pq z L i) = ∑ p ∈ range MM, ∑ q ∈ range MM, if lab z p q = L then f p q else 0 := by
  rw [pl_sum F (by omega) hL, Mz, if_neg hz.ne, min_eq_left (by omega)]
lemma ln_le (F : Fx) {z B} (hz : z < 2) (hB : B < 100) (a b c) : ln z B a b c ≤ npr z (LL z a b c) := (F.len_ z hz _ (LL_lt ..) _ (by omega)).1
lemma ln_sum (F : Fx) {z B} (hz : z < 2) (hB : B < 100) (a b c) (f : ℕ → ℕ → ℝ) :
    ∑ i ∈ range (ln z B a b c), f (pp z (LL z a b c) i) (pq z (LL z a b c) i) =
    ∑ p ∈ range MM, ∑ q ∈ range MM, if s5 (mu z) a b c p q % 14 = 2 ∧ s5 (wt z) a b c p q < B then f p q else 0 := by
  simp only [ite_and, ← lab_LL]
  --> ⊢ … = ∑ x ∈ range MM, ∑ x_1 ∈ range MM, if lab z x x_1 = LL z a b c then if s5 (wt z) a b c x x_1 < B then f x x_1 else 0 else 0
  rw [← pl_sum' F hz (LL_lt ..), ← sum_lt (ln_le F hz hB a b c)]
  --> ⊢ (∑ i ∈ range (npr z (LL z a b c)), if i < ln z B a b c then … else 0) = ∑ i ∈ range (npr z (LL z a b c)), if s5 (wt z) a b c (pp z (LL z a b c) i) (pq z (LL z a b c) i) < B then f (pp z (LL z a b c) i) (pq z (LL z a b c) i) else 0
  refine sum_congr rfl fun i hi => if_congr ?_ rfl rfl
  --> i : ℕ;  hi : i ∈ range (npr z (LL z a b c))
  --> ⊢ i < ln z B a b c ↔ s5 (wt z) a b c (pp z (LL z a b c) i) (pq z (LL z a b c) i) < B
  have := (F.len_ z hz _ (LL_lt z a b c) (B - (wt z a + wt z b + wt z c)) (by omega)).2 i (mem_range.1 hi)
  --> this : i < plen z (LL z a b c) (B - (wt z a + wt z b + wt z c)) ∧ wt z (pp z (LL z a b c) i) + wt z (pq z (LL z a b c) i) < B - (wt z a + wt z b + wt z c) ∨ plen z (LL z a b c) (B - (wt z a + wt z b + wt z c)) ≤ i ∧ B - (wt z a + wt z b + wt z c) ≤ wt z (pp z (LL z a b c) i) + wt z (pq z (LL z a b c) i)
  unfold ln s5; /-> ⊢ i < plen z (LL z a b c) (B - (wt z a + wt z b + wt z c)) ↔ wt z a + wt z b + wt z c + wt z (pp z (LL z a b c) i) + wt z (pq z (LL z a b c) i) < B -/ omega
lemma pl_ok (F : Fx) {z L i} (hz : z < 2) (hL : L < 14) (hi : i < npr z L) : pp z L i < MM ∧ pq z L i < MM ∧ lab z (pp z L i) (pq z L i) = L := by
  have := F.pl1_ z (by omega) L hL i hi
  --> this : pp z L i < Mz z ∧ pq z L i < Mz z ∧ lab (min z 1) (pp z L i) (pq z L i) = L ∧ pix z (pp z L i) (pq z L i) = i
  rw [Mz, if_neg hz.ne, min_eq_left (by omega)] at this; /-> this : pp z L i < MM ∧ pq z L i < MM ∧ lab z (pp z L i) (pq z L i) = L ∧ pix z (pp z L i) (pq z L i) = i -/ tauto
lemma sg_sw (a b) : Numerics.sg b a = -Numerics.sg a b := by unfold Numerics.sg; /-> ⊢ (if b < a then 1 else if a < b then -1 else 0) = -if a < b then 1 else if b < a then -1 else 0 -/ split_ifs <;> first | omega | simp
lemma psi_def (z a b c d e) : psi z a b c d e = if s5 (mu z) a b c d e % 14 = 2 ∧ s5 (wt z) a b c d e < Bd z then
    Numerics.sg a b * Numerics.sg a c * Numerics.sg b c * Numerics.sg d e * ((rws z a b c d e : ℝ) - PO) else 0 := rfl
lemma psi_anti (z) : Anti (psi z) := by
  refine ⟨fun a b c d e => ?_, fun a b c d e => ?_, fun a b c d e => ?_⟩
  --> a b c d e : ℕ  ⊢ psi z b a c d e = -psi z a b c d e
  · simp only [psi_def, s5_1 _ a b, sg_sw a b, rws, min_left_comm b a, max_left_comm b a, add_comm b a]; split_ifs <;> ring
  --> a b c d e : ℕ  ⊢ psi z a c b d e = -psi z a b c d e
  · simp only [psi_def, s5_2 _ a b c, sg_sw b c, rws, min_comm c b, max_comm c b, add_right_comm a c b]; split_ifs <;> ring
  --> a b c d e : ℕ  ⊢ psi z a b c e d = -psi z a b c d e
  · simp only [psi_def, s5_3 _ a b c d e, sg_sw d e, rws, min_comm e d, max_comm e d]; split_ifs <;> ring
lemma psl_eq (z t) : psl z t = sl (psi z) t := rfl
lemma psi_sp {z t a b c p q} (h : ¬(s5 (mu z) a b c p q % 14 = 2 ∧ s5 (wt z) a b c p q < Bd z)) : sl (psi z) t a b c p q = 0 := by
  unfold sl s5 at *; /-> h : ¬((mu z a + mu z b + mu z c + mu z p + mu z q) % 14 = 2 ∧ wt z a + wt z b + wt z c + wt z p + wt z q < Bd z)  ⊢ (if t = 0 then psi z p q a b c else if t = 1 then psi z p b c q a else psi z a b c p q) = 0 -/ split_ifs <;> exact if_neg (by omega)
lemma psi_sum (F : Fx) {z} (hz : z < 2) (t a b c) (f : ℕ → ℕ → ℝ) :
    ∑ p ∈ range MM, ∑ q ∈ range MM, f p q * sl (psi z) t a b c p q =
    ∑ i ∈ range (ln z (Bd z) a b c), f (pp z (LL z a b c) i) (pq z (LL z a b c) i) * sl (psi z) t a b c (pp z (LL z a b c) i) (pq z (LL z a b c) i) := by
  rw [ln_sum F hz (by have := F.bd_; interval_cases z <;> omega) a b c fun p q => f p q * sl (psi z) t a b c p q]
  --> ⊢ … = ∑ p ∈ range MM, ∑ q ∈ range MM, if s5 (mu z) a b c p q % 14 = 2 ∧ s5 (wt z) a b c p q < Bd z then f p q * sl (psi z) t a b c p q else 0
  sc; split_ifs with h
  --> x✝² : x✝³ ∈ range MM;  x✝ : x✝¹ ∈ range MM
  --> h : s5 (mu z) a b c x✝³ x✝¹ % 14 = 2 ∧ s5 (wt z) a b c x✝³ x✝¹ < Bd z
  --> ⊢ f x✝³ x✝¹ * sl (psi z) t a b c x✝³ x✝¹ = f x✝³ x✝¹ * sl (psi z) t a b c x✝³ x✝¹
  · rfl
  --> x✝² : x✝³ ∈ range MM;  x✝ : x✝¹ ∈ range MM
  --> h : ¬(s5 (mu z) a b c x✝³ x✝¹ % 14 = 2 ∧ s5 (wt z) a b c x✝³ x✝¹ < Bd z)
  --> ⊢ f x✝³ x✝¹ * sl (psi z) t a b c x✝³ x✝¹ = 0
  · rw [psi_sp h, mul_zero]
lemma opr_sum {O n : ℕ} {x y : ℕ → ℕ} (a : ∀ i, x i ≤ 2 * O) (b : ∀ i, y i ≤ 2 * O) :
    ((∑ s ∈ range n, opr O (x s) (y s) : ℕ) : ℝ) - (3 * O * O * n : ℕ) = ∑ s ∈ range n, ((x s : ℝ) - O) * ((y s : ℝ) - O) := by
  induction n with
  --> ⊢ ↑(∑ s ∈ range 0, opr O (x s) (y s)) - ↑(3 * O * O * 0) = ∑ s ∈ range 0, (↑(x s) - ↑O) * (↑(y s) - ↑O)
  | zero => simp
  --> ih : ↑(∑ s ∈ range n, opr O (x s) (y s)) - ↑(3 * O * O * n) = ∑ s ∈ range n, (↑(x s) - ↑O) * (↑(y s) - ↑O)
  --> ⊢ ↑(∑ s ∈ range (n + 1), opr O (x s) (y s)) - ↑(3 * O * O * (n + 1)) = ∑ s ∈ range (n + 1), (↑(x s) - ↑O) * (↑(y s) - ↑O)
  | succ n ih => rw [sum_range_succ, sum_range_succ, ← ih, opr]; push_cast [a n, b n]; /-> ⊢ ∑ x_1 ∈ range n, ↑(opr O (x x_1) (y x_1)) + (↑(x n) * ↑(y n) + ↑O * (2 * ↑O - ↑(x n)) + ↑O * (2 * ↑O - ↑(y n))) - 3 * ↑O * ↑O * (↑n + 1) = ∑ x_1 ∈ range n, ↑(opr O (x x_1) (y x_1)) - 3 * ↑O * ↑O * ↑n + (↑(x n) - ↑O) * (↑(y n) - ↑O) -/ ring
lemma bar_inv (F : Fx) : Invo MM bar := fun p hp => ⟨(F.bar_ p hp).1, (F.bar_ p hp).2.1⟩
lemma mu_bar (F : Fx) {p} (hp : p < MM) : mu 1 (bar p) = 13 * mu 1 p % 14 := (F.bar_ p hp).2.2.1
lemma mu_lt (F : Fx) {p} (hp : p < MM) : mu 1 p < 14 := (F.mu_ 1 (by simp) p hp).1
lemma core_bar (F : Fx) {p} (hp : p < MM) : bar p < Mc ↔ p < Mc := by have := F.bar_ p hp; /-> this : bar p < MM ∧ bar (bar p) = p ∧ mu 1 (bar p) = neg (mu 1 p) ∧ loc 1 (bar p) = loc 1 p ∧ (p < Mc ∧ bar p < Mc ∨ Mc ≤ p ∧ Mc ≤ bar p) -/ omega

end H7
end
end PartN1

section PartN2
open Finset ComplexConjugate Numerics
noncomputable section
namespace H7

def KZ (z : ℕ) : Form E2 := if z = 0 then K2 smV else K2 smR
def A4 (z a b c d : ℕ) (i j k l : G) : ℝ := kk (ex z a) (cen z a i) (ex z b) (cen z b j) * vol (ex z a + ex z b) *
  (kk (ex z c) (cen z c k) (ex z d) (cen z d l) * vol (ex z c + ex z d)) *
  Ph z (ps z a b + ps z c d) (‖mid (ex z a) (cen z a i) (ex z b) (cen z b j) - mid (ex z c) (cen z c k) (ex z d) (cen z d l)‖ ^ 2)
lemma KZ_pr (z a b c d i j k l) : KZ z (tp (pr z a i) (pr z c k)) (tp (pr z b j) (pr z d l)) = A4 z a b c d i j k l := by
  have p := add_pos (ex_pos z a) (ex_pos z b)
  --> p : 0 < ex z a + ex z b
  have q := add_pos (ex_pos z c) (ex_pos z d)
  --> q : 0 < ex z c + ex z d
  have : ∀ {K} (h : Sm K (Ph z)), K2 h (tp (pr z a i) (pr z c k)) (tp (pr z b j) (pr z d l)) = A4 z a b c d i j k l := fun {K} h => by
    --> K : Space → ℝ;  h : Sm K (Ph z)
    --> ⊢ ((K2 h) ((tp (pr z a i)) (pr z c k))) ((tp (pr z b j)) (pr z d l)) = ↑(A4 z a b c d i j k l)
    refine wf_real h.t2 (F := fun x => gs (ex z a) (cen z a i) x.1 * gs (ex z b) (cen z b j) x.1 * (gs (ex z c) (cen z c k) x.2 * gs (ex z d) (cen z d l) x.2) * K (x.1 - x.2)) ?_ fun x => ?_
    --> ⊢ HI (fun x => gs (ex z a) (cen z a i) x.1 * gs (ex z b) (cen z b j) x.1 * (gs (ex z c) (cen z c k) x.2 * gs (ex z d) (cen z d l) x.2) * K (x.1 - x.2)) (A4 z a b c d i j k l)
    · simp only [gs_mul p, gs_mul q]
      --> ⊢ HI (fun x => kk (ex z a) (cen z a i) (ex z b) (cen z b j) * gs (ex z a + ex z b) (mid (ex z a) (cen z a i) (ex z b) (cen z b j)) x.1 * (kk (ex z c) (cen z c k) (ex z d) (cen z d l) * gs (ex z c + ex z d) (mid (ex z c) (cen z c k) (ex z d) (cen z d l)) x.2) * K (x.1 - x.2)) (A4 z a b c d i j k l)
      exact ((h.two p q (mid (ex z a) (cen z a i) (ex z b) (cen z b j)) (mid (ex z c) (cen z c k) (ex z d) (cen z d l))).mul
        (kk (ex z a) (cen z a i) (ex z b) (cen z b j) * kk (ex z c) (cen z c k) (ex z d) (cen z d l))).congr (fun _ => by ring) (by unfold A4 ps; ring)
    --> x : Space × Space
    --> ⊢ (starRingEnd ℂ) (GB.f ((tp (pr z a i)) (pr z c k)) x) * GB.f ((tp (pr z b j)) (pr z d l)) x * ↑(K (x.1 - x.2)) = ↑(gs (ex z a) (cen z a i) x.1 * gs (ex z b) (cen z b j) x.1 * (gs (ex z c) (cen z c k) x.2 * gs (ex z d) (cen z d l) x.2) * K (x.1 - x.2))
    · simp only [tp_f, pr, gau_f (ex_pos _ _), map_mul, Complex.conj_ofReal, Complex.ofReal_mul]; /-> ⊢ ↑(gs (ex z a) (cen z a i) x.1) * ↑(gs (ex z c) (cen z c k) x.2) * (↑(gs (ex z b) (cen z b j) x.1) * ↑(gs (ex z d) (cen z d l) x.2)) * ↑(K (x.1 - x.2)) = ↑(gs (ex z a) (cen z a i) x.1) * ↑(gs (ex z b) (cen z b j) x.1) * (↑(gs (ex z c) (cen z c k) x.2) * ↑(gs (ex z d) (cen z d l) x.2)) * ↑(K (x.1 - x.2)) -/ ring
  unfold KZ; split_ifs with h
  --> h : z = 0
  --> ⊢ ((K2 smV) ((tp (pr z a i)) (pr z c k))) ((tp (pr z b j)) (pr z d l)) = ↑(A4 z a b c d i j k l)
  · exact this (by unfold Ph; simp only [if_pos h, PV_eq]; /-> ⊢ Sm ?m.139 fun s d => PV s d -/ exact smV)
  --> h : ¬z = 0
  --> ⊢ ((K2 smR) ((tp (pr z a i)) (pr z c k))) ((tp (pr z b j)) (pr z d l)) = ↑(A4 z a b c d i j k l)
  · exact this (by unfold Ph; simp only [if_neg h, PR_eq]; /-> ⊢ Sm norm fun s d => PR s d -/ exact smR)
lemma AO_eq (z a b c d j k l : ℕ) : AO z a b c d j k l = A4 z a b c d 0 j k l := by
  simp only [AO, A4, pk, ob1_0, dsq, PiLp.sub_apply, mid_ap, pm, ctr_eq, Nat.cast_zero]
lemma A4_dih {σ} (h : Dih σ) (z a b c d i j k l) : A4 z a b c d (σ i) (σ j) (σ k) (σ l) = A4 z a b c d i j k l := by
  obtain ⟨R, e⟩ := h; /-> R : Space →ₗᵢ[ℝ] Space;  e : ∀ (z a : ℕ) (j : G), cen z a (σ j) = R (cen z a j) -/ simp only [A4, e, iso_kk, iso_mid, iso_sub]
def F4 (z : ℕ) (u v w x : G) (a b c d : ℕ) : ℂ := ∑ i, ∑ j, ∑ k, ∑ l, ze (u * i + v * j + w * k + x * l) * A4 z a b c d i j k l
lemma F4_conj (z u v w x a b c d) : conj (F4 z u v w x a b c d) = F4 z u v w x a b c d := by
  simp only [F4, map_sum, map_mul, Complex.conj_ofReal, ← ze_neg]
  --> ⊢ ∑ x_1, ∑ x_2, ∑ x_3, ∑ x_4, ze (-(u * x_1 + v * x_2 + w * x_3 + x * x_4)) * ↑(A4 z a b c d x_1 x_2 x_3 x_4) = ∑ i, ∑ j, ∑ k, ∑ l, ze (u * i + v * j + w * k + x * l) * ↑(A4 z a b c d i j k l)
  refine sum_neg fun i => sum_neg fun j => sum_neg fun k => sum_neg fun l => ?_
  --> i j k l : G  ⊢ ze (-(u * -i + v * -j + w * -k + x * -l)) * ↑(A4 z a b c d (-i) (-j) (-k) (-l)) = …
  rw [A4_dih dih_neg]; /-> ⊢ … * ↑(A4 z a b c d i j k l) = … -/ ring_nf
lemma F4_neg (z u v w x a b c d) : F4 z (-u) (-v) (-w) (-x) a b c d = F4 z u v w x a b c d := by
  refine sum_neg fun i => sum_neg fun j => sum_neg fun k => sum_neg fun l => ?_
  --> i j k l : G
  --> ⊢ ze (-u * -i + -v * -j + -w * -k + -x * -l) * ↑(A4 z a b c d (-i) (-j) (-k) (-l)) = ze (u * i + v * j + w * k + x * l) * ↑(A4 z a b c d i j k l)
  rw [A4_dih dih_neg]; ring_nf
lemma kk_comm (a A b B) : kk a A b B = kk b B a A := by rw [kk, kk, mul_comm a, add_comm, norm_sub_rev]
lemma mid_comm (a A b B) : mid a A b B = mid b B a A := by simp only [mid, add_comm]
lemma F4_12 (z u v w x a b c d) : F4 z v u w x b a c d = F4 z u v w x a b c d := by
  unfold F4; rw [sum_comm]; sc
  --> x✝⁶ : x✝⁷ ∈ univ;  x✝⁴ : x✝⁵ ∈ univ;  x✝² : x✝³ ∈ univ;  x✝ : x✝¹ ∈ univ
  --> ⊢ ze (v * x✝⁵ + u * x✝⁷ + w * x✝³ + x * x✝¹) * ↑(A4 z b a c d x✝⁵ x✝⁷ x✝³ x✝¹) = ze (u * x✝⁷ + v * x✝⁵ + w * x✝³ + x * x✝¹) * ↑(A4 z a b c d x✝⁷ x✝⁵ x✝³ x✝¹)
  rw [A4, A4, kk_comm (ex z b), mid_comm (ex z b), add_comm (v * _)]; simp only [ps, add_comm (ex z b)]
lemma F4_sw (z u v w x a b c d) : F4 z w x u v c d a b = F4 z u v w x a b c d := by
  unfold F4; rw [sum_comm_cycle]; refine sum_congr rfl fun _ _ => ?_; rw [sum_comm_cycle]; sc
  --> x✝⁶ : x✝⁷ ∈ univ;  x✝⁴ : x✝⁵ ∈ univ;  x✝² : x✝³ ∈ univ;  x✝ : x✝¹ ∈ univ
  --> ⊢ ze (w * x✝³ + x * x✝¹ + u * x✝⁷ + v * x✝⁵) * ↑(A4 z c d a b x✝³ x✝¹ x✝⁷ x✝⁵) = ze (u * x✝⁷ + v * x✝⁵ + w * x✝³ + x * x✝¹) * ↑(A4 z a b c d x✝⁷ x✝⁵ x✝³ x✝¹)
  rw [A4, A4, norm_sub_rev, add_comm (ps z c d), mul_comm (_ * vol (ex z c + _))]; ring_nf
lemma F4_34 (z u v w x a b c d) : F4 z u v x w a b d c = F4 z u v w x a b c d := by rw [F4_sw, F4_12, F4_sw]
lemma F4_eq (z u v w x a b c d) : F4 z u v w x a b c d = (if u + v + w + x = 0 then 14 else 0) * ∑ j, ∑ k, ∑ l, ze (v * j + w * k + x * l) * A4 z a b c d 0 j k l := by
  rw [← ze_sum, sum_mul]; simp only [mul_sum]
  --> ⊢ F4 z u v w x a b c d = ∑ x_1, ∑ x_2, ∑ x_3, ∑ i, ze ((u + v + w + x) * x_1) * (ze (v * x_2 + w * x_3 + x * i) * ↑(A4 z a b c d 0 x_2 x_3 i))
  refine sum_congr rfl fun i _ => sum_sh i fun j => sum_sh i fun k => sum_sh i fun l => ?_
  --> i : G;  x✝ : i ∈ univ;  j k l : G
  --> ⊢ ze (u * i + v * (j + i) + w * (k + i) + x * (l + i)) * ↑(A4 z a b c d i (j + i) (k + i) (l + i)) = ze ((u + v + w + x) * i) * (ze (v * j + w * k + x * l) * ↑(A4 z a b c d 0 j k l))
  rw [← A4_dih (dih_add i) z a b c d 0, zero_add, ← mul_assoc, ← ze_add]; /-> ⊢ … = ze ((u + v + w + x) * i + (v * j + w * k + x * l)) * ↑(A4 z a b c d i (j + i) (k + i) (l + i)) -/ ring_nf
lemma F4_re {u v w x} (h : u + v + w + x = 0) (z a b c d) : (F4 z u v w x a b c d).re = 14 * ∑ j, ∑ k, ∑ l, (ze (v * j + w * k + x * l)).re * A4 z a b c d 0 j k l := by
  simp [F4_eq, h]

lemma per_sum (a) (f : G → ℝ) (h : mm ≤ a → ∀ j, f (j + 7) = f j) : ∑ j, f j = (3 - hv a : ℕ) * ∑ j ∈ range (per a), f j := by
  rw [sumG, per, hv]; split_ifs with k
  --> k : a < mm  ⊢ ∑ j ∈ range 14, f ↑j = ↑(3 - 2) * ∑ j ∈ range 14, f ↑j
  · simp
  --> k : ¬a < mm  ⊢ ∑ j ∈ range 14, f ↑j = ↑(3 - 1) * ∑ j ∈ range 7, f ↑j
  rw [sum_range_add _ 7 7]; /-> ⊢ ∑ x ∈ range 7, f ↑x + ∑ x ∈ range 7, f ↑(7 + x) = ↑(3 - 1) * ∑ j ∈ range 7, f ↑j -/ simp [add_comm, h (not_lt.1 k), two_mul]
lemma fold_sum (a) (f : G → ℝ) (h : mm ≤ a → ∀ j, f (j + 7) = f j) (n : ∀ j, f (-j) = f j) : ∑ j, f j = ∑ j ∈ range (4 * hv a), (jw a j : ℕ) * f j := by
  have n1 : f 13 = f 1 := n 1; have n2 : f 12 = f 2 := n 2; have n3 : f 11 = f 3 := n 3
  have n4 : f 10 = f 4 := n 4; have n5 : f 9 = f 5 := n 5; have n6 : f 8 = f 6 := n 6
  rw [sumG]; by_cases k : a < mm <;> simp [hv, jw, k, sum_range_succ]
  --> k : a < mm
  --> ⊢ f 0 + f 1 + f 2 + f 3 + f 4 + f 5 + f 6 + f 7 + f 8 + f 9 + f 10 + f 11 + f 12 + f 13 = f 0 + 2 * f 1 + 2 * f 2 + 2 * f 3 + 2 * f 4 + 2 * f 5 + 2 * f 6 + f 7
  · linarith
  --> k : ¬a < mm
  --> ⊢ f 0 + f 1 + f 2 + f 3 + f 4 + f 5 + f 6 + f 7 + f 8 + f 9 + f 10 + f 11 + f 12 + f 13 = 2 * f 0 + 4 * f 1 + 4 * f 2 + 4 * f 3
  have h := h (not_lt.1 k)
  --> h : ∀ (j : G), f (j + 7) = f j
  have : f 7 = f 0 := h 0; have : f 8 = f 1 := h 1; have : f 9 = f 2 := h 2; have : f 10 = f 3 := h 3
  linarith
lemma ev7 {a u : ℕ} (h : a < nor u) (k : mm ≤ a) (j : G) : (u : G) * (j + 7) = u * j := by
  have : ((u * 7 : ℕ) : G) = 0 := (ZMod.natCast_eq_zero_iff _ _).2 (by unfold nor at h; /-> h : a < if u % 2 = 0 then nn else mm  ⊢ 14 ∣ u * 7 -/ split_ifs at h <;> omega)
  push_cast at this; /-> this : ↑u * 7 = 0 -/ rw [mul_add, this, add_zero]
lemma nor_le {a u} (h : a < nor u) : a < nn := by unfold nor nn at *; /-> h : a < if u % 2 = 0 then 2 * mm else mm  ⊢ a < 2 * mm -/ split_ifs at h <;> omega
lemma neg_par (u) : Numerics.neg u % 2 = u % 2 := by unfold Numerics.neg; /-> ⊢ 13 * u % 14 % 2 = u % 2 -/ omega
lemma mir_neg : ∀ {u}, u < 14 → mir (Numerics.neg u) = mir u := by intro u h; /-> u : ℕ;  h : u < 14 -/ interval_cases u <;> rfl
lemma nor_neg (u) : nor (Numerics.neg u) = nor u := by simp only [nor, neg_par]
lemma B0_eq (F : Fx) (z) {u v w x a b c d : ℕ} (s : (u + v + w + x : G) = 0) (ha : a < nor u) (hb : b < nor v) (hc : c < nor w) (hd : d < nor x)
    (o1 : a ≤ b) (o2 : a ≤ c) (o3 : c ≤ d) : B0 z u v w x a b c d = (F4 z u v w x a b c d).re := by
  have K := (((F.bid_ a (nor_le ha) b (nor_le hb) c (nor_le hc) d (nor_le hd)).resolve_left (by omega)).resolve_left (by omega)).resolve_left (by omega)
  --> K : ∀ j < hv b, ∀ k < hv c, ∀ l < hv d, bk 0 (bid a b c d j k l) = a ∧ bk 1 (bid a b c d j k l) = b ∧ bk 2 (bid a b c d j k l) = c ∧ bk 3 (bid a b c d j k l) = d ∧ bk 4 (bid a b c d j k l) = j ∧ bk 5 (bid a b c d j k l) = k ∧ bk 6 (bid a b c d j k l) = l
  have pa : ∀ {a u}, a < nor u → u % 2 < hv a := fun h => by unfold nor hv at *; /-> ha : a < if u % 2 = 0 then nn else mm;  hb : b < if v % 2 = 0 then nn else mm;  hc : c < if w % 2 = 0 then nn else mm;  hd : d < if x % 2 = 0 then nn else mm;  K : ∀ j < if b < mm then 2 else 1, ∀ k < if c < mm then 2 else 1, ∀ l < if d < mm then 2 else 1, …;  h : a✝ < if u✝ % 2 = 0 then nn else mm  ⊢ u✝ % 2 < if a✝ < mm then 2 else 1 -/ split_ifs at * <;> omega
  have pb : ∀ {a l}, l ∈ range (per a) → l / 7 < hv a := fun h => by rw [mem_range] at h; unfold per hv at *; /-> K : ∀ j < if b < mm then 2 else 1, ∀ k < if c < mm then 2 else 1, ∀ l < if d < mm then 2 else 1, …;  pa : ∀ {a u : ℕ}, a < nor u → u % 2 < if a < mm then 2 else 1;  h : l✝ < if a✝ < mm then 14 else 7  ⊢ l✝ / 7 < if a✝ < mm then 2 else 1 -/ split_ifs at * <;> omega
  have h1 : ∀ J < hv b, ∀ L < hv c, ∀ x, d < nor x → ∀ j k, A1 z (bid a b c d J L (x % 2)) j k (x / 2) = ∑ l ∈ range (per d), cas x l * AO z a b c d (4 * J + j) (7 * L + k) l := by
    intro J hJ L hL x hx j k
    --> s : ↑u + ↑v + ↑w + ↑x✝ = 0;  hd : d < nor x✝;  J : ℕ;  hJ : J < hv b;  L : ℕ;  hL : L < hv c
    --> hx : d < nor x;  j k : ℕ
    simp only [A1, K J hJ L hL _ (pa hx), Nat.div_add_mod]
    --> ⊢ ∑ x_1 ∈ range (per d), cas x x_1 * A0 z (bid a b c d J L 0 + x_1 / 7) j k (x_1 % 7) = …
    refine sum_congr rfl fun l hl => ?_
    --> l : ℕ;  hl : l ∈ range (per d)
    --> ⊢ cas x l * A0 z (bid a b c d J L 0 + l / 7) j k (l % 7) = cas x l * AO z a b c d (4 * J + j) (7 * L + k) l
    rw [show bid a b c d J L 0 + l / 7 = bid a b c d J L (l / 7) by simp [bid]]
    --> ⊢ cas x l * A0 z (bid a b c d J L (l / 7)) j k (l % 7) = cas x l * AO z a b c d (4 * J + j) (7 * L + k) l
    simp only [A0, K J hJ L hL _ (pb hl), Nat.div_add_mod]
  let cs (j : G) := (ze j).re + (ze j).im
  let H (j w x : G) := ∑ k, cs (w * k) * ∑ l, cs (x * l) * A4 z a b c d 0 j k l
  have h2 : ∀ j < 4 * hv b, ∀ w, c < nor w → ∀ x, d < nor x → H j w x = (3 - hv c : ℕ) * (3 - hv d : ℕ) * A2 z (bid a b c d (j / 4) (w % 2) (x % 2)) (j % 4) (w / 2) (x / 2) := by
    intro j hj w hw x hx
    --> s : ↑u + ↑v + ↑w✝ + ↑x✝ = 0;  hc : c < nor w✝;  hd : d < nor x✝;  j : ℕ;  hj : j < 4 * hv b
    --> hw : c < nor w;  hx : d < nor x
    have hJ : j / 4 < hv b := by omega
    simp only [H, A2, K _ hJ _ (pa hw) _ (pa hx), Nat.div_add_mod]
    --> ⊢ ∑ k, cs (↑w * k) * ∑ l, cs (↑x * l) * A4 z a b c d 0 (↑j) k l = ↑(3 - hv c) * ↑(3 - hv d) * ∑ x_1 ∈ range (per c), cas w x_1 * A1 z (bid a b c d (j / 4) 0 (x % 2) + x_1 / 7 * hv d) (j % 4) (x_1 % 7) (x / 2)
    rw [per_sum c _ fun k _ => by simp only [A4, cen_per k, ev7 hw k], mul_assoc]; refine congrArg _ ?_
    --> ⊢ ∑ j_1 ∈ range (per c), cs (↑w * ↑j_1) * ∑ l, cs (↑x * l) * A4 z a b c d 0 (↑j) (↑j_1) l = ↑(3 - hv d) * …
    rw [mul_sum]; refine sum_congr rfl fun k hk => ?_
    --> k : ℕ;  hk : k ∈ range (per c)
    --> ⊢ cs (↑w * ↑k) * ∑ l, cs (↑x * l) * A4 z a b c d 0 (↑j) (↑k) l = ↑(3 - hv d) * (cas w k * A1 z (bid a b c d (j / 4) 0 (x % 2) + k / 7 * hv d) (j % 4) (k % 7) (x / 2))
    rw [show bid a b c d (j / 4) 0 (x % 2) + k / 7 * hv d = bid a b c d (j / 4) (k / 7) (x % 2) by unfold bid; ring, h1 _ hJ _ (pb hk) x hx,
      per_sum d _ fun k _ => by simp only [A4, cen_per k, ev7 hx k]]
    --> ⊢ cs (↑w * ↑k) * (↑(3 - hv d) * ∑ j_1 ∈ range (per d), cs (↑x * ↑j_1) * A4 z a b c d 0 ↑j ↑k ↑j_1) = ↑(3 - hv d) * (cas w k * ∑ l ∈ range (per d), cas x l * AO z a b c d (4 * (j / 4) + j % 4) (7 * (k / 7) + k % 7) l)
    simp only [Nat.div_add_mod, cas, CS_eq, SN_eq, AO_eq, Nat.cast_mul, cs]; /-> ⊢ ((ze (↑w * ↑k)).re + (ze (↑w * ↑k)).im) * (↑(3 - hv d) * ∑ x_1 ∈ range (per d), ((ze (↑x * ↑x_1)).re + (ze (↑x * ↑x_1)).im) * A4 z a b c d 0 ↑j ↑k ↑x_1) = ↑(3 - hv d) * (((ze (↑w * ↑k)).re + (ze (↑w * ↑k)).im) * ∑ x_1 ∈ range (per d), ((ze (↑x * ↑x_1)).re + (ze (↑x * ↑x_1)).im) * A4 z a b c d 0 ↑j ↑k ↑x_1) -/ ring
  rw [F4_re s, fold_sum b _ (fun k _ => by simp only [A4, cen_per k, ev7 hb k]), B0, mul_sum, mul_sum]
  --> ⊢ ∑ i ∈ range (4 * hv b), ↑(7 * (3 - hv c) * (3 - hv d)) * (↑(jw b i) * A3 z (bid a b c d (i / 4) (w % 2) (x % 2)) (i % 4) (v * i % 14) w x) = ∑ i ∈ range (4 * hv b), 14 * (↑(jw b i) * ∑ k, ∑ l, (ze (↑v * ↑i + ↑w * k + ↑x * l)).re * A4 z a b c d 0 (↑i) k l)
  · refine sum_congr rfl fun j hj => ?_
    --> j : ℕ;  hj : j ∈ range (4 * hv b)
    --> ⊢ ↑(7 * (3 - hv c) * (3 - hv d)) * (↑(jw b j) * A3 z (bid a b c d (j / 4) (w % 2) (x % 2)) (j % 4) (v * j % 14) w x) = 14 * (↑(jw b j) * ∑ k, ∑ l, (ze (↑v * ↑j + ↑w * k + ↑x * l)).re * A4 z a b c d 0 (↑j) k l)
    have h := h2 j (mem_range.1 hj)
    --> h : ∀ (w : ℕ), c < nor w → ∀ (x : ℕ), d < nor x → H ↑j ↑w ↑x = ↑(3 - hv c) * ↑(3 - hv d) * A2 z (bid a b c d (j / 4) (w % 2) (x % 2)) (j % 4) (w / 2) (x / 2)
    have hc' := (nor_neg w).symm ▸ hc
    --> hc' : c < nor (neg w)
    have hd' := (nor_neg x).symm ▸ hd
    --> hd' : d < nor (neg x)
    have e : ∑ k, ∑ l, (ze (v * j + w * k + x * l)).re * A4 z a b c d 0 j k l = ((ze (v * j)).re * (H j w (Numerics.neg x) + H j (Numerics.neg w) x) -
        (ze (v * j)).im * (H j w x - H j (Numerics.neg w) (Numerics.neg x))) / 2 := by
      simp only [H, mul_sum, ← sum_add_distrib, ← sum_sub_distrib, sum_div]; sc
      --> x✝³ : G;  x✝² : x✝³ ∈ univ;  x✝¹ : G;  x✝ : x✝¹ ∈ univ
      --> ⊢ (ze (↑v * ↑j + ↑w * x✝³ + ↑x * x✝¹)).re * A4 z a b c d 0 (↑j) x✝³ x✝¹ = ((ze (↑v * ↑j)).re * (cs (↑w * x✝³) * (cs (↑(neg x) * x✝¹) * A4 z a b c d 0 (↑j) x✝³ x✝¹) + cs (↑(neg w) * x✝³) * (cs (↑x * x✝¹) * A4 z a b c d 0 (↑j) x✝³ x✝¹)) - (ze (↑v * ↑j)).im * (cs (↑w * x✝³) * (cs (↑x * x✝¹) * A4 z a b c d 0 (↑j) x✝³ x✝¹) - cs (↑(neg w) * x✝³) * (cs (↑(neg x) * x✝¹) * A4 z a b c d 0 (↑j) x✝³ x✝¹))) / 2
      simp only [cs, neg_cast, neg_mul, ze_neg, ze_add, Complex.conj_re, Complex.conj_im, Complex.mul_re, Complex.mul_im]; ring
    rw [e, h _ hc _ hd, h _ hc' _ hd, h _ hc _ hd', h _ hc' _ hd', A3, ← CS, ← SN]
    simp only [neg_par, CS_eq, SN_eq, Nat.cast_mul, Nat.cast_ofNat]; ring
  --> ⊢ ∀ (j : G), ∑ k, ∑ l, (ze (↑v * -j + ↑w * k + ↑x * l)).re * A4 z a b c d 0 (-j) k l = ∑ k, ∑ l, (ze (↑v * j + ↑w * k + ↑x * l)).re * A4 z a b c d 0 j k l
  · refine fun j => sum_neg fun k => sum_neg fun l => ?_
    --> j k l : G  ⊢ (ze (↑v * -j + ↑w * -k + ↑x * -l)).re * A4 z a b c d 0 (-j) (-k) (-l) = …
    rw [← A4_dih dih_neg z a b c d 0 j, neg_zero, ← Complex.conj_re, ← ze_neg]; /-> ⊢ (ze (-(↑v * -j + ↑w * -k + ↑x * -l))).re * A4 z a b c d 0 (-j) (-k) (-l) = (ze (↑v * j + ↑w * k + ↑x * l)).re * A4 z a b c d 0 (-j) (-k) (-l) -/ ring_nf
lemma B3_eq (F : Fx) (z) {u v w x a b c d : ℕ} (s : (u + v + w + x : G) = 0) (ha : a < nor u) (hb : b < nor v) (hc : c < nor w) (hd : d < nor x) :
    B3 z u v w x a b c d = (F4 z u v w x a b c d).re := by
  have h1 : ∀ {u v w x a b c d : ℕ}, (u + v + w + x : G) = 0 → a < nor u → b < nor v → c < nor w → d < nor x → a ≤ b → c ≤ d →
      B1 z u v w x a b c d = (F4 z u v w x a b c d).re := fun s ha hb hc hd o1 o2 => by
    --> s : ↑u✝ + ↑v✝ + ↑w✝ + ↑x✝ = 0;  ha : a✝ < nor u✝;  hb : b✝ < nor v✝;  hc : c✝ < nor w✝
    --> hd : d✝ < nor x✝;  o1 : a✝ ≤ b✝;  o2 : c✝ ≤ d✝
    --> ⊢ B1 z u✝ v✝ w✝ x✝ a✝ b✝ c✝ d✝ = (F4 z (↑u✝) (↑v✝) (↑w✝) (↑x✝) a✝ b✝ c✝ d✝).re
    unfold B1; split_ifs with h
    --> h : a✝ ≤ c✝  ⊢ B0 z u✝ v✝ w✝ x✝ a✝ b✝ c✝ d✝ = (F4 z (↑u✝) (↑v✝) (↑w✝) (↑x✝) a✝ b✝ c✝ d✝).re
    · exact B0_eq F z s ha hb hc hd o1 h o2
    --> h : ¬a✝ ≤ c✝  ⊢ B0 z w✝ x✝ u✝ v✝ c✝ d✝ a✝ b✝ = (F4 z (↑u✝) (↑v✝) (↑w✝) (↑x✝) a✝ b✝ c✝ d✝).re
    · rw [B0_eq F z (by linear_combination s) hc hd ha hb o2 (by omega) o1, F4_sw]
  unfold B3 B2; split_ifs <;> rw [h1 (by linear_combination s) ‹_› ‹_› ‹_› ‹_› (by omega) (by omega)]
  --> h✝¹ : a ≤ b;  h✝ : ¬c ≤ d
  --> ⊢ (F4 z (↑u) (↑v) (↑x) (↑w) a b d c).re = (F4 z (↑u) (↑v) (↑w) (↑x) a b c d).re
  · rw [F4_34]
  --> h✝¹ : ¬a ≤ b;  h✝ : c ≤ d
  --> ⊢ (F4 z (↑v) (↑u) (↑w) (↑x) b a c d).re = (F4 z (↑u) (↑v) (↑w) (↑x) a b c d).re
  · rw [F4_12]
  --> h✝¹ : ¬a ≤ b;  h✝ : ¬c ≤ d
  --> ⊢ (F4 z (↑v) (↑u) (↑x) (↑w) b a d c).re = (F4 z (↑u) (↑v) (↑w) (↑x) a b c d).re
  · rw [F4_12, F4_34]

def tr (z u p : ℕ) (f : ℕ → ℝ) : ℝ := ∑ a ∈ range (nor u), CO z u a p * f a
lemma tr_comm (z u p v q) (f : ℕ → ℕ → ℝ) : (tr z u p fun a => tr z v q fun b => f a b) = tr z v q fun b => tr z u p fun a => f a b := by
  simp only [tr, mul_sum]; rw [sum_comm]; /-> ⊢ ∑ y ∈ range (nor v), ∑ x ∈ range (nor u), CO z u x p * (CO z v y q * f x y) = ∑ x ∈ range (nor v), ∑ i ∈ range (nor u), CO z v x q * (CO z u i p * f i x) -/ sr
lemma tr_congr {z u p} {f g : ℕ → ℝ} (h : ∀ a < nor u, f a = g a) : tr z u p f = tr z u p g := sum_congr rfl fun a k => by rw [h a (mem_range.1 k)]
def JJ (z u v w x p q r s : ℕ) : ℝ := tr z u p fun a => tr z v q fun b => tr z w r fun c => tr z x s fun d => (F4 z u v w x a b c d).re
def JOK (z : ℕ) (J : ℕ → ℕ → ℕ → ℕ → ℕ → ℕ → ℕ → ℕ → ℝ) : Prop := ∀ {u v w x p q r s : ℕ}, (u + v + w + x : G) = 0 →
  u < 14 ∧ p < nor u → v < 14 ∧ q < nor v → w < 14 ∧ r < nor w → x < 14 ∧ s < nor x → J u v w x p q r s = JJ z u v w x p q r s
lemma J0_ok (F : Fx) (z) : JOK z (J0 z) := by
  intro u v w x p q r s e ha hb hc hd
  --> u v w x p q r s : ℕ;  e : ↑u + ↑v + ↑w + ↑x = 0;  ha : u < 14 ∧ p < nor u;  hb : v < 14 ∧ q < nor v
  --> hc : w < 14 ∧ r < nor w;  hd : x < 14 ∧ s < nor x  ⊢ J0 z u v w x p q r s = JJ z u v w x p q r s
  unfold J0; split_ifs with f
  --> f : fl 4 u v w x = 0  ⊢ slow z u v w x p q r s = JJ z u v w x p q r s
  · simp only [slow, JJ, tr, F4_re e, sumG, AO_eq, CS_eq, Nat.cast_add, Nat.cast_mul]
  --> f : ¬fl 4 u v w x = 0
  --> ⊢ T4 z (cid u v w x (2 - hv p) (2 - hv q) (2 - hv r) (2 - hv s)) (r - mm * (2 - hv r)) (s - mm * (2 - hv s)) (p - mm * (2 - hv p)) (q - mm * (2 - hv q)) = JJ z u v w x p q r s
  have K := (F.cid_ u ha.1 v hb.1 w hc.1 x hd.1).resolve_left f
  --> K : ∀ i < hu u, ∀ j < hu v, ∀ k < hu w, ∀ l < hu x, ck 0 (cid u v w x i j k l) = u ∧ ck 1 (cid u v w x i j k l) = v ∧ ck 2 (cid u v w x i j k l) = w ∧ ck 3 (cid u v w x i j k l) = x ∧ ck 4 (cid u v w x i j k l) = i ∧ ck 5 (cid u v w x i j k l) = j ∧ ck 6 (cid u v w x i j k l) = k ∧ ck 7 (cid u v w x i j k l) = l
  have sp : ∀ (u p) (g : ℕ → ℕ → ℝ) (f : ℕ → ℝ), (∀ h < hu u, ∀ i, g h i = f (mm * h + i)) → ∑ h ∈ range (hu u), ∑ i ∈ range mm, CO z u (mm * h + i) p * g h i = tr z u p f := by
    intro u p g f k
    --> e : ↑u✝ + ↑v + ↑w + ↑x = 0;  ha : u✝ < 14 ∧ p✝ < nor u✝;  f✝ : ¬fl 4 u✝ v w x = 0
    --> K : ∀ i < hu u✝, ∀ j < hu v, ∀ k < hu w, ∀ l < hu x, ck 0 (cid u✝ v w x i j k l) = u✝ ∧ ck 1 (cid u✝ v w x i j k l) = v ∧ ck 2 (cid u✝ v w x i j k l) = w ∧ ck 3 (cid u✝ v w x i j k l) = x ∧ ck 4 (cid u✝ v w x i j k l) = i ∧ ck 5 (cid u✝ v w x i j k l) = j ∧ ck 6 (cid u✝ v w x i j k l) = k ∧ ck 7 (cid u✝ v w x i j k l) = l
    --> g : ℕ → ℕ → ℝ;  f : ℕ → ℝ;  k : ∀ h < hu u, ∀ (i : ℕ), g h i = f (mm * h + i)
    rcases Nat.mod_two_eq_zero_or_one u with e | e <;> simp only [tr, nor, hu, e] at k ⊢ <;> simp [sum_range_succ, k, nn, two_mul, sum_range_add]
  have t4 : ∀ I < hu u, ∀ J < hu v, ∀ L < hu w, ∀ N < hu x, ∀ a b c d, T4 z (cid u v w x I J L N) c d a b =
      tr z u (mm * I + a) fun a => tr z v (mm * J + b) fun b => tr z w (mm * L + c) fun c => tr z x (mm * N + d) fun d => B3 z u v w x a b c d := by
    intro I hI J hJ L hL N hN a b c d
    --> I : ℕ;  hI : I < hu u;  J : ℕ;  hJ : J < hu v;  L : ℕ;  hL : L < hu w;  N : ℕ;  hN : N < hu x
    --> a b c d : ℕ
    simp only [T4, U4, K I hI J hJ L hL N hN]; refine sp _ _ _ _ fun I hI a => ?_
    --> hI✝ : I✝ < hu u
    --> ⊢ T3 z (cid u v w x I J L N) c d a b = tr z v (mm * J + b) fun b => tr z w (mm * L + c) fun c => tr z x (mm * N + d) fun d => B3 z u v w x (mm * I + a) b c d
    simp only [T3, U3, K I hI J hJ L hL N hN]; refine sp _ _ _ _ fun J hJ b => ?_
    --> hJ✝ : J✝ < hu v
    --> ⊢ T2 z (cid u v w x I J L N) a b c d = tr z w (mm * L + c) fun c => tr z x (mm * N + d) fun d => B3 z u v w x (mm * I + a) (mm * J + b) c d
    simp only [T2, U2, K I hI J hJ L hL N hN]; refine sp _ _ _ _ fun L hL c => ?_
    --> hL✝ : L✝ < hu w
    --> ⊢ T1 z (cid u v w x I J L N) a b c d = tr z x (mm * N + d) fun d => B3 z u v w x (mm * I + a) (mm * J + b) (mm * L + c) d
    simp only [T1, U1, K I hI J hJ L hL N hN]; refine sp _ _ _ _ fun N hN d => ?_
    --> hN✝ : N✝ < hu x
    --> ⊢ T0 z (cid u v w x I J L N) a b c d = B3 z u v w x (mm * I + a) (mm * J + b) (mm * L + c) (mm * N + d)
    simp only [T0, K I hI J hJ L hL N hN]
  have pa : ∀ {a u}, a < nor u → 2 - hv a < hu u := fun h => by unfold nor hv hu at *; split_ifs at * <;> omega
  have pb : ∀ a, mm * (2 - hv a) + (a - mm * (2 - hv a)) = a := fun a => by unfold hv; /-> a : ℕ  ⊢ mm * (2 - if a < mm then 2 else 1) + (a - mm * (2 - if a < mm then 2 else 1)) = a -/ split_ifs <;> omega
  rw [t4 _ (pa ha.2) _ (pa hb.2) _ (pa hc.2) _ (pa hd.2)]; simp only [pb]
  --> ⊢ (tr z u p fun a => tr z v q fun b => tr z w r fun c => tr z x s fun d => B3 z u v w x a b c d) = JJ z u v w x p q r s
  exact tr_congr fun a ha => tr_congr fun b hb => tr_congr fun c hc => tr_congr fun d hd => B3_eq F z e ha hb hc hd
lemma J4_ok (F : Fx) (z) : JOK z (J4 z) := by
  have n : ∀ {u p}, u < 14 ∧ p < nor u → Numerics.neg u < 14 ∧ p < nor (Numerics.neg u) := fun h => ⟨Nat.mod_lt _ (by simp), by rw [nor_neg]; /-> h : u✝ < 14 ∧ p✝ < nor u✝  ⊢ p✝ < nor u✝ -/ exact h.2⟩
  have s1 : ∀ u v w x p q r s, JJ z v u w x q p r s = JJ z u v w x p q r s := fun u v w x p q r s => by
    --> u v w x p q r s : ℕ  ⊢ JJ z v u w x q p r s = JJ z u v w x p q r s
    unfold JJ; rw [tr_comm]; /-> ⊢ (tr z u p fun b => tr z v q fun a => tr z w r fun c => tr z x s fun d => (F4 z (↑v) (↑u) (↑w) (↑x) a b c d).re) = tr z u p fun a => tr z v q fun b => tr z w r fun c => tr z x s fun d => (F4 z (↑u) (↑v) (↑w) (↑x) a b c d).re -/ simp only [F4_12 z u v]
  have s2 : ∀ u v w x p q r s, JJ z w x u v r s p q = JJ z u v w x p q r s := fun u v w x p q r s => by
    --> u v w x p q r s : ℕ  ⊢ JJ z w x u v r s p q = JJ z u v w x p q r s
    unfold JJ; simp only [F4_sw z u v w x]; /-> ⊢ (tr z w r fun a => tr z x s fun b => tr z u p fun c => tr z v q fun d => (F4 z (↑u) (↑v) (↑w) (↑x) c d a b).re) = tr z u p fun a => tr z v q fun b => tr z w r fun c => tr z x s fun d => (F4 z (↑u) (↑v) (↑w) (↑x) a b c d).re -/ simp only [tr_comm z x s u p, tr_comm z x s v q, tr_comm z w r u p, tr_comm z w r v q]
  have h1 : JOK z (J1 z) := fun e a b c d => by
    --> e : ↑u✝ + ↑v✝ + ↑w✝ + ↑x✝ = 0;  a : u✝ < 14 ∧ p✝ < nor u✝;  b : v✝ < 14 ∧ q✝ < nor v✝
    --> c : w✝ < 14 ∧ r✝ < nor w✝;  d : x✝ < 14 ∧ s✝ < nor x✝
    --> ⊢ J1 z u✝ v✝ w✝ x✝ p✝ q✝ r✝ s✝ = JJ z u✝ v✝ w✝ x✝ p✝ q✝ r✝ s✝
    unfold J1; split_ifs
    --> h✝ : fl 0 u✝ v✝ w✝ x✝ = 0  ⊢ J0 z u✝ v✝ w✝ x✝ p✝ q✝ r✝ s✝ = JJ z u✝ v✝ w✝ x✝ p✝ q✝ r✝ s✝
    · exact J0_ok F z e a b c d
    --> h✝ : ¬fl 0 u✝ v✝ w✝ x✝ = 0
    --> ⊢ J0 z (neg u✝) (neg v✝) (neg w✝) (neg x✝) p✝ q✝ r✝ s✝ = JJ z u✝ v✝ w✝ x✝ p✝ q✝ r✝ s✝
    rw [J0_ok F z (by simp only [neg_cast]; linear_combination -e) (n a) (n b) (n c) (n d)]
    --> ⊢ JJ z (neg u✝) (neg v✝) (neg w✝) (neg x✝) p✝ q✝ r✝ s✝ = JJ z u✝ v✝ w✝ x✝ p✝ q✝ r✝ s✝
    have m := @mir_neg
    --> m : ∀ {u : ℕ}, u < 14 → mir (neg u) = mir u
    simp only [JJ, tr, neg_cast, F4_neg, nor_neg, CO, m a.1, m b.1, m c.1, m d.1]
  have h2 : JOK z (J2 z) := fun e a b c d => by
    --> e : ↑u✝ + ↑v✝ + ↑w✝ + ↑x✝ = 0;  a : u✝ < 14 ∧ p✝ < nor u✝;  b : v✝ < 14 ∧ q✝ < nor v✝
    --> c : w✝ < 14 ∧ r✝ < nor w✝;  d : x✝ < 14 ∧ s✝ < nor x✝
    --> ⊢ J2 z u✝ v✝ w✝ x✝ p✝ q✝ r✝ s✝ = JJ z u✝ v✝ w✝ x✝ p✝ q✝ r✝ s✝
    unfold J2; split_ifs
    --> h✝ : fl 1 u✝ v✝ w✝ x✝ = 0  ⊢ J1 z u✝ v✝ w✝ x✝ p✝ q✝ r✝ s✝ = JJ z u✝ v✝ w✝ x✝ p✝ q✝ r✝ s✝
    exacts [h1 e a b c d, by rw [h1 (by linear_combination e) c d a b, s2]]
  have h3 : JOK z (J3 z) := fun e a b c d => by
    --> e : ↑u✝ + ↑v✝ + ↑w✝ + ↑x✝ = 0;  a : u✝ < 14 ∧ p✝ < nor u✝;  b : v✝ < 14 ∧ q✝ < nor v✝
    --> c : w✝ < 14 ∧ r✝ < nor w✝;  d : x✝ < 14 ∧ s✝ < nor x✝
    --> ⊢ J3 z u✝ v✝ w✝ x✝ p✝ q✝ r✝ s✝ = JJ z u✝ v✝ w✝ x✝ p✝ q✝ r✝ s✝
    unfold J3; split_ifs
    --> h✝ : fl 2 u✝ v✝ w✝ x✝ = 0  ⊢ J2 z u✝ v✝ w✝ x✝ p✝ q✝ r✝ s✝ = JJ z u✝ v✝ w✝ x✝ p✝ q✝ r✝ s✝
    exacts [h2 e a b c d, by rw [h2 (by linear_combination e) a b d c, s2, s1, s2]]
  intro _ _ _ _ _ _ _ _ e a b c d
  --> e : ↑u✝ + ↑v✝ + ↑w✝ + ↑x✝ = 0;  a : u✝ < 14 ∧ p✝ < nor u✝;  b : v✝ < 14 ∧ q✝ < nor v✝
  --> c : w✝ < 14 ∧ r✝ < nor w✝;  d : x✝ < 14 ∧ s✝ < nor x✝
  --> ⊢ J4 z u✝ v✝ w✝ x✝ p✝ q✝ r✝ s✝ = JJ z u✝ v✝ w✝ x✝ p✝ q✝ r✝ s✝
  unfold J4; split_ifs
  --> h✝ : fl 3 u✝ v✝ w✝ x✝ = 0  ⊢ J3 z u✝ v✝ w✝ x✝ p✝ q✝ r✝ s✝ = JJ z u✝ v✝ w✝ x✝ p✝ q✝ r✝ s✝
  exacts [h3 e a b c d, by rw [h3 (by linear_combination e) b a c d, s1]]

lemma tp4 {ι} (B : Form E2) (s t u v : Finset ι) (a b c d : ι → ℂ) (f g h k : ι → E1) :
    B (tp (∑ i ∈ s, a i • f i) (∑ i ∈ u, c i • h i)) (tp (∑ i ∈ t, b i • g i) (∑ i ∈ v, d i • k i)) =
    ∑ i ∈ s, ∑ j ∈ t, ∑ m ∈ u, ∑ l ∈ v, conj (a i) * b j * (conj (c m) * d l) * B (tp (f i) (h m)) (tp (g j) (k l)) := by
  simp only [LinearMap.map_sum₂ tp, LinearMap.map_smul₂ tp]; rw [form_sum]
  --> ⊢ ∑ i ∈ s, ∑ j ∈ t, (starRingEnd ℂ) (a i) * b j * (B ((tp (f i)) (∑ i ∈ u, c i • h i))) ((tp (g j)) (∑ i ∈ v, d i • k i)) = …
  simp only [map_sum (tp _), map_smul (tp _), form_sum, mul_sum, mul_assoc]
theorem VI_eq (F : Fx) {z p q r s} (hz : z < 2) (hp : p < MM) (hq : q < MM) (hr : r < MM) (hs : s < MM) :
    KZ z (tp (chi z p) (chi z q)) (tp (chi z r) (chi z s)) = ((if lab z p q = lab z r s then VI z p q r s else 0 : ℝ) : ℂ) := by
  have e : ∀ u v w x a b c d, KZ z (tp (sym z a u) (sym z c w)) (tp (sym z b v) (sym z d x)) = F4 z (-u) v (-w) x a b c d := by
    intros; /-> u✝ v✝ w✝ x✝ : G  ⊢ ((KZ z) ((tp (sym z a✝ u✝)) (sym z c✝ w✝))) ((tp (sym z b✝ v✝)) (sym z d✝ x✝)) = F4 z (-u✝) v✝ (-w✝) x✝ a✝ b✝ c✝ d✝ -/ simp only [sym, tp4, KZ_pr, F4, ze_add, neg_mul, ze_neg, mul_assoc]
  have l : lab z p q = lab z r s ↔ (-(mu z p : G) + mu z r + -(mu z q : G) + mu z s) = 0 := by
    rw [lab, lab, ← ZMod.natCast_eq_natCast_iff']; push_cast
    --> ⊢ ↑(mu z p) + ↑(mu z q) = ↑(mu z r) + ↑(mu z s) ↔ -↑(mu z p) + ↑(mu z r) + -↑(mu z q) + ↑(mu z s) = 0
    constructor <;> intro h <;> linear_combination -h
  have a : ∀ p < MM, mu z p < 14 ∧ loc z p < nor (mu z p) := fun p h => ⟨(F.mu_ z hz p h).1, (F.mu_ z hz p h).2.1⟩
  have n : ∀ p < MM, Numerics.neg (mu z p) < 14 ∧ loc z p < nor (Numerics.neg (mu z p)) := fun p h => ⟨Nat.mod_lt _ (by simp), by rw [nor_neg]; /-> hp : p✝ < MM;  l : lab z p✝ q = lab z r s ↔ -↑(mu z p✝) + ↑(mu z r) + -↑(mu z q) + ↑(mu z s) = 0;  h : p < MM  ⊢ loc z p < nor (mu z p) -/ exact (a p h).2⟩
  simp only [chi, tp4, e, Complex.conj_ofReal]
  --> ⊢ ∑ x ∈ range (nor (mu z p)), ∑ x_1 ∈ range (nor (mu z r)), ∑ x_2 ∈ range (nor (mu z q)), ∑ x_3 ∈ range (nor (mu z s)), ↑(CO z (mu z p) x (loc z p)) * ↑(CO z (mu z r) x_1 (loc z r)) * (↑(CO z (mu z q) x_2 (loc z q)) * ↑(CO z (mu z s) x_3 (loc z s))) * F4 z (-↑(mu z p)) (↑(mu z r)) (-↑(mu z q)) (↑(mu z s)) x x_1 x_2 x_3 = …
  split_ifs with h <;> rw [l] at h
  --> h : -↑(mu z p) + ↑(mu z r) + -↑(mu z q) + ↑(mu z s) = 0  ⊢ … = ↑(VI z p q r s)
  · rw [VI, J4_ok F z (by simpa only [neg_cast] using h) (n p hp) (a r hr) (n q hq) (a s hs)]
    --> ⊢ … = ↑(JJ z (neg (mu z p)) (mu z r) (neg (mu z q)) (mu z s) (loc z p) (loc z r) (loc z q) (loc z s))
    have co : ∀ p < MM, CO z (Numerics.neg (mu z p)) = CO z (mu z p) := fun p h => by unfold CO; /-> hp : p✝ < MM;  l : lab z p✝ q = lab z r s ↔ -↑(mu z p✝) + ↑(mu z r) + -↑(mu z q) + ↑(mu z s) = 0;  h✝ : -↑(mu z p✝) + ↑(mu z r) + -↑(mu z q) + ↑(mu z s) = 0;  h : p < MM  ⊢ (fun a i => GSv i z (mir (neg (mu z p))) a i / √(GSs i z (mir (neg (mu z p))) i i)) = fun a i => GSv i z (mir (mu z p)) a i / √(GSs i z (mir (mu z p)) i i) -/ rw [mir_neg (a p h).1]
    simp only [JJ, tr, co p hp, co q hq, nor_neg, mul_sum, neg_cast, Complex.ofReal_sum, Complex.ofReal_mul, Complex.conj_eq_iff_re.1 (F4_conj ..), mul_assoc]
  --> h : ¬-↑(mu z p) + ↑(mu z r) + -↑(mu z q) + ↑(mu z s) = 0
  --> ⊢ ∑ x ∈ range (nor (mu z p)), ∑ x_1 ∈ range (nor (mu z r)), ∑ x_2 ∈ range (nor (mu z q)), ∑ x_3 ∈ range (nor (mu z s)), ↑(CO z (mu z p) x (loc z p)) * ↑(CO z (mu z r) x_1 (loc z r)) * (↑(CO z (mu z q) x_2 (loc z q)) * ↑(CO z (mu z s) x_3 (loc z s))) * F4 z (-↑(mu z p)) (↑(mu z r)) (-↑(mu z q)) (↑(mu z s)) x x_1 x_2 x_3 = ↑0
  · simp only [F4_eq, if_neg h, zero_mul, mul_zero, sum_const_zero, Complex.ofReal_zero]

def ix (a : ℕ) : ℕ × G := (a / 14, a)
def PX : Finset (ℕ × G) := range nn ×ˢ univ
lemma sum_ix {R} [AddCommMonoid R] (f : ℕ × G → R) : ∑ a ∈ PX, f a = ∑ a ∈ range NP, f (ix a) := by
  rw [PX, sum_product, NP]; generalize nn = n
  --> n : ℕ  ⊢ ∑ x ∈ range n, ∑ y, f (x, y) = ∑ a ∈ range (14 * n), f (ix a)
  induction n with
  --> ⊢ ∑ x ∈ range 0, ∑ y, f (x, y) = ∑ a ∈ range (14 * 0), f (ix a)
  | zero => simp
  | succ n ih =>
    --> ih : ∑ x ∈ range n, ∑ y, f (x, y) = ∑ a ∈ range (14 * n), f (ix a)
    --> ⊢ ∑ x ∈ range (n + 1), ∑ y, f (x, y) = ∑ a ∈ range (14 * (n + 1)), f (ix a)
    rw [sum_range_succ, ih, mul_add_one, sum_range_add, sumG]
    --> ⊢ ∑ a ∈ range (14 * n), f (ix a) + ∑ j ∈ range 14, f (n, ↑j) = ∑ x ∈ range (14 * n), f (ix x) + ∑ x ∈ range 14, f (ix (14 * n + x))
    refine congrArg _ (sum_congr rfl fun j h => congrArg _ (Prod.ext ?_ ?_))
    --> j : ℕ;  h : j ∈ range 14  ⊢ (n, ↑j).1 = (ix (14 * n + j)).1
    · rw [mem_range] at h; simp only [ix]; /-> h : j < 14  ⊢ n = (14 * n + j) / 14 -/ omega
    --> j : ℕ;  h : j ∈ range 14  ⊢ (n, ↑j).2 = (ix (14 * n + j)).2
    · simp only [ix]; rw [Nat.cast_add, Nat.cast_mul, ZMod.natCast_self]; /-> ⊢ ↑j = 0 * ↑n + ↑j -/ simp
def UU (z p : ℕ) (a : ℕ × G) : ℂ := Cp z a.1 p * ze (mu z p * a.2)
lemma chi_eq (z p) : chi z p = ∑ a ∈ PX, UU z p a • pr z a.1 a.2 := by
  rw [PX, sum_product, chi, ← sum_lt (N := nn) (by unfold nor nn; /-> ⊢ (if mu z p % 2 = 0 then 2 * mm else mm) ≤ 2 * mm -/ split_ifs <;> omega)]
  --> ⊢ (∑ i ∈ range nn, if i < nor (mu z p) then ↑(CO z (mu z p) i (loc z p)) • sym z i ↑(mu z p) else 0) = ∑ x ∈ range nn, ∑ y, UU z p (x, y) • pr z (x, y).1 (x, y).2
  refine sum_congr rfl fun a _ => ?_
  --> a : ℕ;  x✝ : a ∈ range nn
  --> ⊢ (if a < nor (mu z p) then ↑(CO z (mu z p) a (loc z p)) • sym z a ↑(mu z p) else 0) = ∑ y, UU z p (a, y) • pr z (a, y).1 (a, y).2
  by_cases h : a < nor (mu z p) <;> simp [UU, Cp, h, sym, smul_sum, smul_smul, -Complex.coe_smul]
lemma Uc_eq (z p a) : Uc 0 z p a = (UU z p (ix a)).re ∧ Uc 1 z p a = (UU z p (ix a)).im := by simp [Uc, UU, ix, CS_eq, SN_eq]
lemma hU_eq (p q) : hU p q = (TT (chi 0 p) (chi 0 q) - VV (chi 0 p) (chi 0 q)).re := by
  simp only [chi_eq, form_sum, ← sum_sub_distrib, ← mul_sub]
  --> ⊢ hU p q = (∑ x ∈ PX, ∑ x_1 ∈ PX, (starRingEnd ℂ) (UU 0 p x) * UU 0 q x_1 * ((TT (pr 0 x.1 x.2)) (pr 0 x_1.1 x_1.2) - (VV (pr 0 x.1 x.2)) (pr 0 x_1.1 x_1.2))).re
  simp only [sum_ix, Complex.re_sum, hU, Xq, Nat.zero_min, Uc_eq, mul_sum, ← sum_add_distrib]
  --> ⊢ ∑ x ∈ range NP, ∑ x_1 ∈ range NP, ((UU 0 p (ix x)).re * ((UU 0 q (ix x_1)).re * Xp 0 x x_1) + (UU 0 p (ix x)).im * ((UU 0 q (ix x_1)).im * Xp 0 x x_1)) = ∑ x ∈ range NP, ∑ i ∈ range NP, ((starRingEnd ℂ) (UU 0 p (ix x)) * UU 0 q (ix i) * ((TT (pr 0 (ix x).1 (ix x).2)) (pr 0 (ix i).1 (ix i).2) - (VV (pr 0 (ix x).1 (ix x).2)) (pr 0 (ix i).1 (ix i).2))).re
  refine sum_congr rfl fun a _ => sum_congr rfl fun b _ => ?_
  --> a : ℕ;  x✝¹ : a ∈ range NP;  b : ℕ;  x✝ : b ∈ range NP
  --> ⊢ (UU 0 p (ix a)).re * ((UU 0 q (ix b)).re * Xp 0 a b) + (UU 0 p (ix a)).im * ((UU 0 q (ix b)).im * Xp 0 a b) = ((starRingEnd ℂ) (UU 0 p (ix a)) * UU 0 q (ix b) * ((TT (pr 0 (ix a).1 (ix a).2)) (pr 0 (ix b).1 (ix b).2) - (VV (pr 0 (ix a).1 (ix a).2)) (pr 0 (ix b).1 (ix b).2))).re
  have : TT (pr 0 (ix a).1 (ix a).2) (pr 0 (ix b).1 (ix b).2) - VV (pr 0 (ix a).1 (ix a).2) (pr 0 (ix b).1 (ix b).2) = Xp 0 a b := by
    simp [Xp, ← ob1_eq, OB, ix]
  rw [this]; simp; /-> ⊢ … = ((UU 0 p (ix a)).re * (UU 0 q (ix b)).re + (UU 0 p (ix a)).im * (UU 0 q (ix b)).im) * Xp 0 a b -/ ring

lemma sl_map {R S : Type} (f : R → S) (u : Ten R) (t a b c) : sl (fun a b c d e => f (u a b c d e)) t a b c = fun p q => f (sl u t a b c p q) := by
  unfold sl; /-> ⊢ (fun p q => if t = 0 then (fun a b c d e => f (u a b c d e)) p q a b c else if t = 1 then (fun a b c d e => f (u a b c d e)) p b c q a else (fun a b c d e => f (u a b c d e)) a b c p q) = fun p q => f (if t = 0 then u p q a b c else if t = 1 then u p b c q a else u a b c p q) -/ split_ifs <;> rfl
lemma Anti.map {R S : Type} [Neg R] [Neg S] {u : Ten R} (h : Anti u) (f : R → S) (k : ∀ x, f (-x) = -f x) : Anti fun a b c d e => f (u a b c d e) :=
  ⟨fun _ _ _ _ _ => by rw [h.s1, k], fun _ _ _ _ _ => by rw [h.s2, k], fun _ _ _ _ _ => by rw [h.s3, k]⟩
theorem upper (F : Fx) : FE (enn - rpar 2) MM (chi 0) (fun a b c d e => (psi 0 a b c d e : ℝ)) < 0 := by
  have z : 0 < 2 := two_pos
  obtain ⟨K, hK⟩ : ∃ K : ℕ → ℕ → ℕ → ℕ → ℝ, ∀ p q r s, (Kp 1 (enn - rpar 2) (chi 0 p) (chi 0 q) (chi 0 r) (chi 0 s)).re = K p q r s := ⟨_, fun _ _ _ _ => rfl⟩
  have sm : ∀ p q r s, K p q r s = K r s p q := fun p q r s => by
    --> p q r s : ℕ  ⊢ K p q r s = K r s p q
    rw [← hK, ← hK, ← Complex.conj_re]; refine congrArg _ ?_
    --> ⊢ (starRingEnd ℂ) (Kp 1 (enn - rpar 2) (chi 0 p) (chi 0 q) (chi 0 r) (chi 0 s)) = Kp 1 (enn - rpar 2) (chi 0 r) (chi 0 s) (chi 0 p) (chi 0 q)
    simp only [Kp, VV, LinearMap.sum_apply, map_add, map_mul, map_sub, map_div₀, map_sum, map_ofNat, Complex.conj_ofReal, K2_herm _ _ _, SS_herm _ _, TT_herm _ _, K1_herm _ _ _ _]
  have ku : ∀ p q r s L, p < MM ∧ q < MM ∧ lab 0 p q = L → r < MM ∧ s < MM ∧ lab 0 r s = L → K p q r s = KU 0 p q r s := by
    rintro p q r s L ⟨hp, hq, a⟩ ⟨hr, hs, b⟩
    --> p q r s L : ℕ;  hp : p < MM;  hq : q < MM;  a : lab 0 p q = L;  hr : r < MM;  hs : s < MM
    --> b : lab 0 r s = L
    have := VI_eq F z hp hq hr hs
    --> this : ((KZ 0) ((tp (chi 0 p)) (chi 0 q))) ((tp (chi 0 r)) (chi 0 s)) = ↑(if lab 0 p q = lab 0 r s then VI 0 p q r s else 0)
    rw [a, b, if_pos rfl, KZ, if_pos rfl] at this
    --> this : ((K2 smV) ((tp (chi 0 p)) (chi 0 q))) ((tp (chi 0 r)) (chi 0 s)) = ↑(VI 0 p q r s)
    rw [← hK, Kp, this, chi_on F z p hp r hr, chi_on F z q hq s hs]
    --> ⊢ (↑(VI 0 p q r s) + (((↑1 * (TT (chi 0 p)) (chi 0 r) - (VV (chi 0 p)) (chi 0 r)) * if q = s then 1 else 0) + (if p = r then 1 else 0) * (↑1 * (TT (chi 0 q)) (chi 0 s) - (VV (chi 0 q)) (chi 0 s))) / 4 + ↑(enn - rpar 2) / 10 * ((if p = r then 1 else 0) * if q = s then 1 else 0)).re = KU 0 p q r s
    by_cases i : p = r <;> by_cases j : q = s <;> simp [KU, hU_eq, dl_eq, dl, i, j]
  let Q (t a b c : ℕ) := qR MM K (sl (psi 0) t a b c) (sl (psi 0) t a b c)
  have e1 : FE (enn - rpar 2) MM (chi 0) (fun a b c d e => (psi 0 a b c d e : ℝ)) = SP MM Q := SP_eq fun t _ a _ b _ c _ => by
    --> t : ℕ;  x✝³ : t < 3;  a : ℕ;  x✝² : a < MM;  b : ℕ;  x✝¹ : b < MM;  c : ℕ;  x✝ : c < MM
    --> ⊢ (qC MM (fun p q r s => Kp 1 (enn - rpar 2) (chi 0 p) (chi 0 q) (chi 0 r) (chi 0 s)) (sl (fun a b c d e => ↑(psi 0 a b c d e)) t a b c)).re = Q t a b c
    simp only [sl_map Complex.ofReal, qC, Q, qR, Complex.re_sum, mul_sum]; sc; simp [hK]; /-> x✝⁶ : x✝⁷ ∈ range MM;  x✝⁴ : x✝⁵ ∈ range MM;  x✝² : x✝³ ∈ range MM;  x✝ : x✝¹ ∈ range MM  ⊢ sl (psi 0) t a b c x✝⁷ x✝⁵ * sl (psi 0) t a b c x✝³ x✝¹ * K x✝⁷ x✝⁵ x✝³ x✝¹ = sl (psi 0) t a b c x✝⁷ x✝⁵ * (K x✝⁷ x✝⁵ x✝³ x✝¹ * sl (psi 0) t a b c x✝³ x✝¹) -/ ring
  have an : ∀ t a b c p q, sl (psi 0) t a c b p q = -sl (psi 0) t a b c p q := fun _ _ _ _ _ _ => by
    --> x✝⁵ x✝⁴ x✝³ x✝² x✝¹ x✝ : ℕ  ⊢ sl (psi 0) x✝⁵ x✝⁴ x✝² x✝³ x✝¹ x✝ = -sl (psi 0) x✝⁵ x✝⁴ x✝³ x✝² x✝¹ x✝
    unfold sl; split_ifs
    --> h✝ : x✝⁵ = 0  ⊢ psi 0 x✝¹ x✝ x✝⁴ x✝² x✝³ = -psi 0 x✝¹ x✝ x✝⁴ x✝³ x✝²
    exacts [(psi_anti 0).s3 .., (psi_anti 0).s2 .., (psi_anti 0).s2 ..]
  have e2 := fun t a => half0 (N := MM) (Q t a) (fun b c => by simp [Q, qR, an t a b c]) fun b => by simp [Q, qR, fun p q => self_eq_neg.1 (an t a b b p q)]
  --> e2 : ∀ (t a : ℕ), ∑ a_1 ∈ range MM, ∑ b ∈ range MM, Q t a a_1 b = 2 * ∑ a_1 ∈ range MM, ∑ b ∈ range a_1, Q t a a_1 b
  have e3 : ∀ L, UL 0 L = ∑ t ∈ range 3, ml t * ∑ a ∈ range MM, ∑ b ∈ range MM, ∑ c ∈ range b, if LL 0 a b c = L then Q t a b c else 0 := fun L => by
    --> L : ℕ
    --> ⊢ UL 0 L = ∑ t ∈ range 3, ml t * ∑ a ∈ range MM, ∑ b ∈ range MM, ∑ c ∈ range b, if LL 0 a b c = L then Q t a b c else 0
    simp only [UL, ml_eq, psl_eq]
    refine sum_congr rfl fun t _ => congrArg _ (sum_congr rfl fun a _ => sum_congr rfl fun b _ => sum_congr rfl fun c _ => ite_congr rfl (fun e => ?_) fun _ => rfl)
    --> t : ℕ;  x✝³ : t ∈ range 3;  a : ℕ;  x✝² : a ∈ range MM;  b : ℕ;  x✝¹ : b ∈ range MM;  c : ℕ
    --> x✝ : c ∈ range b;  e : LL 0 a b c = L
    --> ⊢ (∑ i ∈ range (ln 0 (Bd 0) a b c), if sl (psi 0) t a b c (pp 0 L i) (pq 0 L i) = 0 then 0 else sl (psi 0) t a b c (pp 0 L i) (pq 0 L i) * ((if i ≤ i then KU 0 (pp 0 L i) (pq 0 L i) (pp 0 L i) (pq 0 L i) else 0) * sl (psi 0) t a b c (pp 0 L i) (pq 0 L i) + 2 * ∑ j ∈ range i, (if j ≤ i then KU 0 (pp 0 L i) (pq 0 L i) (pp 0 L j) (pq 0 L j) else 0) * sl (psi 0) t a b c (pp 0 L j) (pq 0 L j))) = Q t a b c
    subst e
    have ok := fun i (h : i < ln 0 (Bd 0) a b c) => pl_ok F z (LL_lt ..) (h.trans_le (ln_le F z F.bd_.1 a b c))
    --> ok : ∀ i < ln 0 (Bd 0) a b c, pp 0 (LL 0 a b c) i < MM ∧ pq 0 (LL 0 a b c) i < MM ∧ lab 0 (pp 0 (LL 0 a b c) i) (pq 0 (LL 0 a b c) i) = LL 0 a b c
    --> ⊢ (long)
    simp only [Q, qR, mul_comm (sl (psi 0) t a b c _ _), psi_sum F z]
    conv_rhs => simp only [sum_mul]
    rw [half _ fun i _ j _ => by rw [sm]; /-> i : ℕ;  x✝¹ : i < ln 0 (Bd 0) a b c;  j : ℕ;  x✝ : j < ln 0 (Bd 0) a b c  ⊢ (long) -/ ring]
    refine sum_congr rfl fun i hi => ?_
    --> i : ℕ;  hi : i ∈ range (ln 0 (Bd 0) a b c)  ⊢ (long)
    rw [mem_range] at hi
    --> hi : i < ln 0 (Bd 0) a b c  ⊢ (long)
    rw [if_pos le_rfl, ku _ _ _ _ _ (ok i hi) (ok i hi), ← sum_mul, ← mul_assoc, ← add_mul]
    split
    --> h✝ : sl (psi 0) t a b c (pp 0 (LL 0 a b c) i) (pq 0 (LL 0 a b c) i) = 0
    --> ⊢ 0 = (KU 0 (pp 0 (LL 0 a b c) i) (pq 0 (LL 0 a b c) i) (pp 0 (LL 0 a b c) i) (pq 0 (LL 0 a b c) i) * sl (psi 0) t a b c (pp 0 (LL 0 a b c) i) (pq 0 (LL 0 a b c) i) + 2 * ∑ i_1 ∈ range i, K (pp 0 (LL 0 a b c) i) (pq 0 (LL 0 a b c) i) (pp 0 (LL 0 a b c) i_1) (pq 0 (LL 0 a b c) i_1) * sl (psi 0) t a b c (pp 0 (LL 0 a b c) i_1) (pq 0 (LL 0 a b c) i_1)) * sl (psi 0) t a b c (pp 0 (LL 0 a b c) i) (pq 0 (LL 0 a b c) i)
    · rename_i h; /-> h : sl (psi 0) t a b c (pp 0 (LL 0 a b c) i) (pq 0 (LL 0 a b c) i) = 0 -/ rw [h, mul_zero]
    --> h✝ : ¬sl (psi 0) t a b c (pp 0 (LL 0 a b c) i) (pq 0 (LL 0 a b c) i) = 0  ⊢ (long)
    refine congrArg₂ _ (congrArg _ (congrArg _ (sum_congr rfl fun j hj => ?_))) rfl
    --> j : ℕ;  hj : j ∈ range i
    --> ⊢ (if j ≤ i then KU 0 (pp 0 (LL 0 a b c) i) (pq 0 (LL 0 a b c) i) (pp 0 (LL 0 a b c) j) (pq 0 (LL 0 a b c) j) else 0) * sl (psi 0) t a b c (pp 0 (LL 0 a b c) j) (pq 0 (LL 0 a b c) j) = K (pp 0 (LL 0 a b c) i) (pq 0 (LL 0 a b c) i) (pp 0 (LL 0 a b c) j) (pq 0 (LL 0 a b c) j) * sl (psi 0) t a b c (pp 0 (LL 0 a b c) j) (pq 0 (LL 0 a b c) j)
    rw [mem_range] at hj
    --> hj : j < i
    rw [if_pos hj.le, ku _ _ _ _ _ (ok i hi) (ok j (by omega))]
  have u := F.up_
  --> u : big 0 < 0
  rw [big_eq, if_pos rfl, show ∀ f : ℕ → ℝ, ∑ i ∈ range 7, ∑ j ∈ range 2, f (2 * i + j) = ∑ L ∈ range 14, f L from fun f => by simp [sum_range_succ, add_assoc]] at u
  --> u : ∑ L ∈ range 14, UL 0 L < 0
  simp only [e3] at u
  --> u : (∑ x ∈ range 14, ∑ t ∈ range 3, ml t * ∑ a ∈ range MM, ∑ b ∈ range MM, ∑ c ∈ range b, if LL 0 a b c = x then Q t a b c else 0) < 0
  rw [sum_comm] at u
  --> u : (∑ y ∈ range 3, ∑ x ∈ range 14, ml y * ∑ a ∈ range MM, ∑ b ∈ range MM, ∑ c ∈ range b, if LL 0 a b c = x then Q y a b c else 0) < 0
  simp only [← mul_sum, sum_comm (s := range 14), sum_ite_eq, mem_range, LL_lt, if_true] at u
  --> u : ∑ x ∈ range 3, ml x * ∑ x_1 ∈ range MM, ∑ x_2 ∈ range MM, ∑ x_3 ∈ range x_2, Q x x_1 x_2 x_3 < 0
  simp only [e1, SP, e2, mul_left_comm _ (2 : ℝ), ← mul_sum]; /-> ⊢ 2 * ∑ i ∈ range 3, ml i * ∑ i_1 ∈ range MM, ∑ a ∈ range MM, ∑ b ∈ range a, Q i i_1 a b < 0 -/ linarith

end H7
end
end PartN2

section PartG2
open Finset ComplexConjugate Numerics
noncomputable section
namespace H7

lemma gb_pos (s) : 0 < gb s := ex_pos _ _
lemma gg_pos (s) : 0 < gg s := ex_pos _ _
def pg (a : ℕ × G) : E1 := gau (ex 1 a.1) (cen 1 a.1 a.2)
lemma chi_pg (p) : chi 1 p = ∑ a ∈ PX, UU 1 p a • pg a := chi_eq 1 p
def xi (s : ℕ) (Y : Space) : E2 := ecg (gb s) (gg s) Y
def uKv (s : ℕ) (Y : Space) (a : ℕ × G) : ℝ := uK (gb s) (gg s) Y (ex 1 a.1) (cen 1 a.1 a.2)
def uCv (s : ℕ) (Y : Space) (a : ℕ × G) : Space := uC (gb s) (gg s) Y (ex 1 a.1) (cen 1 a.1 a.2)
def uEv (s a : ℕ) : ℝ := gb s + gg s * (gb s + ex 1 a) / (gg s + (gb s + ex 1 a))
lemma uE_pos (s a) : 0 < uEv s a := by have := gb_pos s; have := gg_pos s; have := ex_pos 1 a; unfold uEv; /-> this✝¹ : 0 < gb s;  this✝ : 0 < gg s;  this : 0 < ex 1 a  ⊢ 0 < gb s + gg s * (gb s + ex 1 a) / (gg s + (gb s + ex 1 a)) -/ positivity
def ua (s : ℕ) (Y : Space) (a : ℕ × G) : E1 := (uKv s Y a : ℂ) • gau (uEv s a.1) (uCv s Y a)
def uo (s : ℕ) (Y : Space) (p : ℕ) : E1 := ∑ a ∈ PX, conj (UU 1 p a) • ua s Y a
lemma part_ua (s Y a) : Part (xi s Y) (pg a) (ua s Y a) := ecg_part (gb_pos s) (gg_pos s) (ex_pos _ _) _ _
def PiG (k : ℕ) (a b : ℕ × G) : ℝ := ∑ p ∈ range MM, tau k p * Cp 1 a.1 p * Cp 1 b.1 p * (ze (mu 1 p * (a.2 - b.2))).re
lemma UU_bar (F : Fx) {p} (h : p < MM) (a) : UU 1 (bar p) a = conj (UU 1 p a) := by
  have m : mir (Numerics.neg (mu 1 p)) = mir (mu 1 p) := mir_neg (mu_lt F h)
  simp only [UU, Cp, CO, F.bar_ p h, m, nor_neg, neg_cast, neg_mul, ze_neg, map_mul, Complex.conj_ofReal]
lemma PiG_eq (F : Fx) (k a b) : (PiG k a b : ℂ) = ∑ p ∈ range MM, tau k p * (UU 1 p a * conj (UU 1 p b)) := by
  have : conj (∑ p ∈ range MM, tau k p * (UU 1 p a * conj (UU 1 p b))) = ∑ p ∈ range MM, tau k p * (UU 1 p a * conj (UU 1 p b)) := by
    rw [map_sum]; refine (bar_inv F).sum fun p h => ?_
    --> p : ℕ;  h : p < MM
    --> ⊢ (starRingEnd ℂ) (↑(tau k (bar p)) * (UU 1 (bar p) a * (starRingEnd ℂ) (UU 1 (bar p) b))) = …
    simp only [UU_bar F h, map_mul, Complex.conj_ofReal, Complex.conj_conj, tau, core_bar F h]
  rw [← Complex.conj_eq_iff_re.1 this, Complex.re_sum]; refine congrArg _ (sum_congr rfl fun p _ => ?_)
  --> p : ℕ;  x✝ : p ∈ range MM
  --> ⊢ tau k p * Cp 1 a.1 p * Cp 1 b.1 p * (ze (↑(mu 1 p) * (a.2 - b.2))).re = (↑(tau k p) * …).re
  simp [UU, sub_eq_add_neg, mul_add, ze_add, ze_neg]; /-> ⊢ tau k p * Cp 1 a.1 p * Cp 1 b.1 p * ((ze (↑(mu 1 p) * a.2)).re * (ze (↑(mu 1 p) * b.2)).re) + tau k p * Cp 1 a.1 p * Cp 1 b.1 p * ((ze (↑(mu 1 p) * a.2)).im * (ze (↑(mu 1 p) * b.2)).im) = tau k p * (Cp 1 a.1 p * (ze (↑(mu 1 p) * a.2)).re * (Cp 1 b.1 p * (ze (↑(mu 1 p) * b.2)).re)) + tau k p * (Cp 1 a.1 p * (ze (↑(mu 1 p) * a.2)).im * (Cp 1 b.1 p * (ze (↑(mu 1 p) * b.2)).im)) -/ ring
def obv (k : ℕ) (a : ℝ) (A : Space) (b : ℝ) (B : Space) : ℝ := ob k a (A 0) (A 1) (A 2) b (B 0) (B 1) (B 2)
lemma obv_iso (R : Space →ₗᵢ[ℝ] Space) (a A b B) : obv 0 a (R A) b (R B) = obv 0 a A b B ∧ obv 3 a (R A) b (R B) = obv 3 a A b B := by
  have := congrArg (· ^ 2) (iso_sub R A B)
  --> this : ‖R A - R B‖ ^ 2 = ‖A - B‖ ^ 2
  simp only [dsq, PiLp.sub_apply] at this; /-> this : d2 ((R A).ofLp 0 - (R B).ofLp 0) ((R A).ofLp 1 - (R B).ofLp 1) ((R A).ofLp 2 - (R B).ofLp 2) = d2 (A.ofLp 0 - B.ofLp 0) (A.ofLp 1 - B.ofLp 1) (A.ofLp 2 - B.ofLp 2) -/ simp [obv, ob, this]
def KX (k : ℕ) : Form E2 := if k = 0 then K2 smS else K2 smR
def oR (k s : ℕ) (Y : Space) (a b : ℕ × G) : ℝ := kk (gb s) Y (ex 1 a.1) (cen 1 a.1 a.2) * kk (gb s) Y (ex 1 b.1) (cen 1 b.1 b.2) *
  gem k (gg s) (gb s + ex 1 a.1) (gb s + ex 1 b.1) (‖mid (gb s) Y (ex 1 a.1) (cen 1 a.1 a.2) - mid (gb s) Y (ex 1 b.1) (cen 1 b.1 b.2)‖ ^ 2)
lemma oR_eq (k s Y a b) : KX k (xi s Y) (tp (pg a) (pg b)) = oR k s Y a b := by
  unfold KX; /-> ⊢ ((if k = 0 then K2 smS else K2 smR) (xi s Y)) ((tp (pg a)) (pg b)) = ↑(oR k s Y a b) -/ split_ifs with h <;> simp only [xi, pg, ecg_tp _ (gb_pos s) (gg_pos s) (ex_pos _ _) (ex_pos _ _), oR, gem, gmm, h, if_true, if_false, vol_eq, PR_eq]
def PCP (b d : ℕ × G) : ℝ := ∑ a ∈ PX, PiG 0 a b * ∑ c ∈ PX, obv 3 (ex 1 a.1) (cen 1 a.1 a.2) (ex 1 c.1) (cen 1 c.1 c.2) * PiG 0 c d
def M0 (s : ℕ) (Y : Space) (c b : ℕ × G) : ℝ := ∑ a ∈ PX, oR 0 s Y c a * PiG 1 a b
def uuR (k s : ℕ) (Y : Space) (a : ℕ × G) (t : ℕ) (Z : Space) (b : ℕ × G) : ℝ := uKv s Y a * uKv t Z b * obv k (uEv s a.1) (uCv s Y a) (uEv t b.1) (uCv t Z b)
def guR (a : ℕ × G) (t : ℕ) (Z : Space) (b : ℕ × G) : ℝ := uKv t Z b * obv 3 (ex 1 a.1) (cen 1 a.1 a.2) (uEv t b.1) (uCv t Z b)
def g3R (s : ℕ) (Y : Space) (a : ℕ × G) (t : ℕ) (Z : Space) (b : ℕ × G) : ℝ :=
  uKv t Z b * thr (gb s + gg s) (ex 1 a.1) (gl s) ((1 - gl s) • Y - cen 1 a.1 a.2) (gq s) Y (uEv t b.1) (uCv t Z b)
def gGR (s : ℕ) (Y : Space) (t : ℕ) (Z : Space) : ℝ := thr (gb s + gg s) (gb t + gg t) (gl s - gl t) ((1 - gl s) • Y - (1 - gl t) • Z) (gq s) Y (gq t) Z
def costG (s : ℕ) (Y : Space) (t : ℕ) (Z : Space) : ℝ := gGR s Y t Z / 4 + ∑ a ∈ PX, ∑ b ∈ PX, (PCP a b * uuR 0 s Y a t Z b / 4 - PiG 0 a b * g3R s Y a t Z b / 2 +
  PiG 1 a b * uuR 3 s Y a t Z b - 2 * (∑ c ∈ PX, PiG 0 a c * M0 s Y c b) * guR a t Z b + (∑ c ∈ PX, PCP c a * M0 s Y c b) * oR 0 t Z a b)
lemma costG_eq (F : Fx) (s Y t Z) : Cost MM (chi 1) (tau 1) (xi s Y) (xi t Z) (uo s Y) (uo t Z) = costG s Y t Z := by
  obtain ⟨h, hh⟩ : ∃ h : ℕ × G → E1, ∀ b, h b = ∑ a ∈ PX, (PiG 0 a b : ℂ) • pg a := ⟨_, fun _ => rfl⟩
  have h0 : ∀ b, h b = ∑ p ∈ range MM, conj (UU 1 p b) • chi 1 p := fun b => by
    --> b : ℕ × G  ⊢ h b = ∑ p ∈ range MM, (starRingEnd ℂ) (UU 1 p b) • chi 1 p
    simp only [hh, PiG_eq F, chi_pg, sum_smul, smul_sum, smul_smul]; rw [sum_comm]; /-> ⊢ ∑ y ∈ range MM, ∑ x ∈ PX, (↑(tau 0 y) * (UU 1 y x * (starRingEnd ℂ) (UU 1 y b))) • pg x = ∑ x ∈ range MM, ∑ x_1 ∈ PX, ((starRingEnd ℂ) (UU 1 x b) * UU 1 x x_1) • pg x_1 -/ simp [tau, mul_comm]
  have h1 : ∀ f, ∑ q ∈ range MM, SS (chi 1 q) f • chi 1 q = ∑ c ∈ PX, SS (pg c) f • h c := fun f => by
    --> f : E1  ⊢ ∑ q ∈ range MM, (SS (chi 1 q)) f • chi 1 q = ∑ c ∈ PX, (SS (pg c)) f • h c
    simp only [h0, smul_sum]; rw [sum_comm]; refine sum_congr rfl fun p _ => ?_
    --> p : ℕ;  x✝ : p ∈ range MM
    --> ⊢ (SS (chi 1 p)) f • chi 1 p = ∑ x ∈ PX, (SS (pg x)) f • (starRingEnd ℂ) (UU 1 p x) • chi 1 p
    nth_rw 1 [chi_pg]; /-> ⊢ (SS (∑ a ∈ PX, UU 1 p a • pg a)) f • chi 1 p = ∑ x ∈ PX, (SS (pg x)) f • (starRingEnd ℂ) (UU 1 p x) • chi 1 p -/ simp only [form_suml, sum_smul, smul_smul, mul_comm]
  have h2 : ∀ s Y, ∑ p ∈ range MM, tp (chi 1 p) (uo s Y p) = ∑ b ∈ PX, tp (h b) (ua s Y b) := fun s Y => by
    --> ⊢ ∑ p ∈ range MM, (tp (chi 1 p)) (uo s Y p) = ∑ b ∈ PX, (tp (h b)) (ua s Y b)
    simp only [h0, uo, map_sum, map_smul, LinearMap.sum_apply, LinearMap.smul_apply]; /-> ⊢ ∑ p ∈ range MM, ∑ x ∈ PX, (starRingEnd ℂ) (UU 1 p x) • (tp (chi 1 p)) (ua s Y x) = ∑ x ∈ PX, ∑ x_1 ∈ range MM, (starRingEnd ℂ) (UU 1 x_1 x) • (tp (chi 1 x_1)) (ua s Y x) -/ exact sum_comm
  have c3 : ∀ {a b}, 0 < a → 0 < b → ∀ A B, CC (gau a A) (gau b B) = obv 3 a A b B := OB_gau 3
  have c0 : ∀ {a b}, 0 < a → 0 < b → ∀ A B, SS (gau a A) (gau b B) = obv 0 a A b B := OB_gau 0
  have h3 : ∀ b d, CC (h b) (h d) = PCP b d := fun b d => by
    --> b d : ℕ × G  ⊢ (CC (h b)) (h d) = ↑(PCP b d)
    simp only [hh, form_sum, PCP, pg, c3 (ex_pos _ _) (ex_pos _ _), Complex.conj_ofReal, mul_sum]; push_cast; /-> ⊢ ∑ x ∈ PX, ∑ x_1 ∈ PX, ↑(PiG 0 x b) * ↑(PiG 0 x_1 d) * ↑(obv 3 (ex 1 x.1) (cen 1 x.1 x.2) (ex 1 x_1.1) (cen 1 x_1.1 x_1.2)) = ∑ x ∈ PX, ∑ x_1 ∈ PX, ↑(PiG 0 x b) * (↑(obv 3 (ex 1 x.1) (cen 1 x.1 x.2) (ex 1 x_1.1) (cen 1 x_1.1 x_1.2)) * ↑(PiG 0 x_1 d)) -/ sr
  have so : ∀ s Y c a, SS (pg c) (ua s Y a) = oR 0 s Y c a := fun s Y c a => by
    --> c a : ℕ × G  ⊢ (SS (pg c)) (ua s Y a) = ↑(oR 0 s Y c a)
    rw [← (part_ua s Y a).ss, ← K2_herm, ← Complex.conj_ofReal, ← oR_eq]; /-> ⊢ (starRingEnd ℂ) (((K2 smS) (xi s Y)) ((tp (pg c)) (pg a))) = (starRingEnd ℂ) (((KX 0) (xi s Y)) ((tp (pg c)) (pg a))) -/ rfl
  have u0 : ∀ a b, SS (ua s Y a) (ua t Z b) = uuR 0 s Y a t Z b := fun a b => by simp [ua, uuR, c0 (uE_pos _ _) (uE_pos _ _), -Complex.coe_smul]; /-> a b : ℕ × G  ⊢ ↑(uKv t Z b) * (↑(uKv s Y a) * ↑(obv 0 (uEv s a.1) (uCv s Y a) (uEv t b.1) (uCv t Z b))) = ↑(uKv s Y a) * ↑(uKv t Z b) * ↑(obv 0 (uEv s a.1) (uCv s Y a) (uEv t b.1) (uCv t Z b)) -/ ring
  have u3 : ∀ a b, CC (ua s Y a) (ua t Z b) = uuR 3 s Y a t Z b := fun a b => by simp [ua, uuR, c3 (uE_pos _ _) (uE_pos _ _), -Complex.coe_smul]; /-> a b : ℕ × G  ⊢ ↑(uKv t Z b) * (↑(uKv s Y a) * ↑(obv 3 (uEv s a.1) (uCv s Y a) (uEv t b.1) (uCv t Z b))) = ↑(uKv s Y a) * ↑(uKv t Z b) * ↑(obv 3 (uEv s a.1) (uCv s Y a) (uEv t b.1) (uCv t Z b)) -/ ring
  have gu : ∀ a b, CC (pg a) (ua t Z b) = guR a t Z b := fun a b => by simp [ua, pg, guR, c3 (ex_pos _ _) (uE_pos _ _), -Complex.coe_smul]
  have g3 : ∀ a b, GG (xi s Y) (tp (pg a) (ua t Z b)) = g3R s Y a t Z b := fun a b => by
    --> a b : ℕ × G  ⊢ (GG (xi s Y)) ((tp (pg a)) (ua t Z b)) = ↑(g3R s Y a t Z b)
    simp only [ua, pg, xi, map_smul, (ecg_cond (gb_pos s) (gg_pos s) Y).gg (tp_cond (ex_pos _ _) (uE_pos _ _) _ _), sub_zero, g3R, gq, gl, Complex.ofReal_mul, smul_eq_mul]
  have gG : GG (xi s Y) (xi t Z) = gGR s Y t Z := (ecg_cond (gb_pos s) (gg_pos s) Y).gg (ecg_cond (gb_pos t) (gg_pos t) Z)
  obtain ⟨P, hP⟩ : ∃ P : E1 →ₗ[ℂ] E1, ∀ f, P f = ∑ c ∈ PX, SS (pg c) f • h c := ⟨∑ c ∈ PX, (SS (pg c)).smulRight (h c), by simp⟩
  have h4 : ∀ B : Form E1, ∑ p ∈ range MM, tau 1 p * B (uo s Y p) (uo t Z p) = ∑ a ∈ PX, ∑ b ∈ PX, PiG 1 a b * B (ua s Y a) (ua t Z b) := fun B => by
    --> B : Form E1
    --> ⊢ ∑ p ∈ range MM, ↑(tau 1 p) * (B (uo s Y p)) (uo t Z p) = ∑ a ∈ PX, ∑ b ∈ PX, ↑(PiG 1 a b) * (B (ua s Y a)) (ua t Z b)
    simp only [uo, form_sum, PiG_eq F, mul_sum, sum_mul, Complex.conj_conj, sum_comm (s := range MM), mul_assoc]
  have h5 : ∀ B : Form E1, ∑ p ∈ range MM, tau 1 p * B (P (uo s Y p)) (uo t Z p) = ∑ b ∈ PX, ∑ c ∈ PX, M0 s Y c b * B (h c) (ua t Z b) := fun B => by
    --> B : Form E1
    --> ⊢ ∑ p ∈ range MM, ↑(tau 1 p) * (B (P (uo s Y p))) (uo t Z p) = ∑ b ∈ PX, ∑ c ∈ PX, ↑(M0 s Y c b) * (B (h c)) (ua t Z b)
    refine (h4 (B.comp P)).trans ?_
    --> ⊢ ∑ a ∈ PX, ∑ b ∈ PX, ↑(PiG 1 a b) * ((B ∘ₛₗ P) (ua s Y a)) (ua t Z b) = …
    rw [sum_comm]; refine sum_congr rfl fun b _ => ?_
    --> b : ℕ × G;  x✝ : b ∈ PX
    --> ⊢ ∑ x ∈ PX, ↑(PiG 1 x b) * ((B ∘ₛₗ P) (ua s Y x)) (ua t Z b) = ∑ c ∈ PX, ↑(M0 s Y c b) * (B (h c)) (ua t Z b)
    simp only [LinearMap.comp_apply, hP, form_suml, so, M0, Complex.conj_ofReal, Complex.ofReal_sum, Complex.ofReal_mul, mul_sum, sum_mul]; rw [sum_comm]; /-> ⊢ ∑ y ∈ PX, ∑ x ∈ PX, ↑(PiG 1 x b) * (↑(oR 0 s Y y x) * (B (h y)) (ua t Z b)) = ∑ x ∈ PX, ∑ i ∈ PX, ↑(oR 0 s Y x i) * ↑(PiG 1 i b) * (B (h x)) (ua t Z b) -/ sr
  have t1 : ∑ p ∈ range MM, ∑ q ∈ range MM, SS (uo s Y p) (uo t Z q) * CC (chi 1 p) (chi 1 q) = ∑ a ∈ PX, ∑ b ∈ PX, (PCP a b * uuR 0 s Y a t Z b : ℂ) := by
    simp only [← GG_tp, ← map_sum, ← LinearMap.map_sum₂, h2]; rw [LinearMap.map_sum₂]; /-> ⊢ ∑ i ∈ PX, (GG ((tp (h i)) (ua s Y i))) (∑ b ∈ PX, (tp (h b)) (ua t Z b)) = … -/ simp only [map_sum, GG_tp, h3, u0, mul_comm]
  have t2 : ∑ p ∈ range MM, GG (xi s Y) (tp (chi 1 p) (uo t Z p)) = ∑ a ∈ PX, ∑ b ∈ PX, (PiG 0 a b * g3R s Y a t Z b : ℂ) := by
    rw [← map_sum, h2, sum_comm]; /-> ⊢ (GG (xi s Y)) (∑ b ∈ PX, (tp (h b)) (ua t Z b)) = ∑ y ∈ PX, ∑ x ∈ PX, ↑(PiG 0 x y) * ↑(g3R s Y x t Z y) -/ simp only [hh, map_sum, map_smul, LinearMap.sum_apply, LinearMap.smul_apply, g3, smul_eq_mul]
  have t3 : ∑ p ∈ range MM, tau 1 p * CC (P (uo s Y p)) (uo t Z p) = ∑ a ∈ PX, ∑ b ∈ PX, (∑ c ∈ PX, (PiG 0 a c * M0 s Y c b : ℂ)) * guR a t Z b := by
    simp only [h5, hh, form_suml, gu, Complex.conj_ofReal, mul_sum, sum_mul]; rw [sum_comm_cycle]; /-> ⊢ ∑ z ∈ PX, ∑ x ∈ PX, ∑ y ∈ PX, ↑(M0 s Y y x) * (↑(PiG 0 z y) * ↑(guR z t Z x)) = ∑ x ∈ PX, ∑ x_1 ∈ PX, ∑ i ∈ PX, ↑(PiG 0 x i) * ↑(M0 s Y i x_1) * ↑(guR x t Z x_1) -/ sr
  have t4 : ∑ p ∈ range MM, tau 1 p * CC (P (uo s Y p)) (P (uo t Z p)) = ∑ a ∈ PX, ∑ b ∈ PX, (∑ c ∈ PX, (PCP c a * M0 s Y c b : ℂ)) * oR 0 t Z a b := by
    refine (h5 (CC.compl₂ P)).trans ?_
    --> ⊢ ∑ b ∈ PX, ∑ c ∈ PX, ↑(M0 s Y c b) * ((LinearMap.compl₂ CC P) (h c)) (ua t Z b) = …
    simp only [LinearMap.compl₂_apply, hP, form_sumr, so, h3, mul_sum, sum_mul]; rw [sum_comm_cycle]; /-> ⊢ ∑ z ∈ PX, ∑ x ∈ PX, ∑ y ∈ PX, ↑(M0 s Y y x) * (↑(oR 0 t Z z x) * ↑(PCP y z)) = ∑ x ∈ PX, ∑ x_1 ∈ PX, ∑ i ∈ PX, ↑(PCP i x) * ↑(M0 s Y i x_1) * ↑(oR 0 t Z x x_1) -/ sr
  simp only [Cost, h1, ← hP, mul_add, mul_sub, sum_add_distrib, sum_sub_distrib, mul_left_comm _ (2 : ℂ), ← mul_sum]
  --> ⊢ (GG (xi s Y)) (xi t Z) / 4 + (∑ p ∈ range MM, ∑ q ∈ range MM, (SS (uo s Y p)) (uo t Z q) * (CC (chi 1 p)) (chi 1 q)) / 4 - (∑ p ∈ range MM, (GG (xi s Y)) ((tp (chi 1 p)) (uo t Z p))) / 2 + (∑ x ∈ range MM, ↑(tau 1 x) * (CC (uo s Y x)) (uo t Z x) - 2 * ∑ i ∈ range MM, ↑(tau 1 i) * (CC (P (uo s Y i))) (uo t Z i) + ∑ x ∈ range MM, ↑(tau 1 x) * (CC (P (uo s Y x))) (P (uo t Z x))) = ↑(costG s Y t Z)
  rw [t1, t2, t3, t4, h4, gG, costG]; push_cast
  simp only [u3, sum_add_distrib, sum_sub_distrib, ← sum_div, mul_assoc (2 : ℂ), ← mul_sum]; ring

lemma costG_dih (σ : G ≃ G) (h : Dih σ) (k : ∀ u i j, (ze (u * (σ i - σ j))).re = (ze (u * (i - j))).re) (s a i t b j) :
    costG s (cen 2 a (σ i)) t (cen 2 b (σ j)) = costG s (cen 2 a i) t (cen 2 b j) := by
  obtain ⟨R, e⟩ := h
  --> R : Space →ₗᵢ[ℝ] Space;  e : ∀ (z a : ℕ) (j : G), cen z a (σ j) = R (cen z a j)
  have sp : ∀ {f g : ℕ × G → ℝ}, (∀ a j, f (a, σ j) = g (a, j)) → ∑ a ∈ PX, f a = ∑ a ∈ PX, g a := fun h => by
    --> f✝ g✝ : ℕ × G → ℝ;  h : ∀ (a : ℕ) (j : G), f✝ (a, σ j) = g✝ (a, j)  ⊢ ∑ a ∈ PX, f✝ a = ∑ a ∈ PX, g✝ a
    simp only [PX, sum_product]; /-> ⊢ ∑ x ∈ range nn, ∑ y, f✝ (x, y) = ∑ x ∈ range nn, ∑ y, g✝ (x, y) -/ exact sum_congr rfl fun a _ => (σ.sum_comp _).symm.trans (sum_congr rfl fun j _ => h a j)
  have p : ∀ n a i b j, PiG n (a, σ i) (b, σ j) = PiG n (a, i) (b, j) := by simp only [PiG, k, implies_true]
  have o : ∀ s Y a i b j, oR 0 s (R Y) (a, σ i) (b, σ j) = oR 0 s Y (a, i) (b, j) := by simp only [oR, e, iso_kk, iso_mid, iso_sub, implies_true]
  have c : ∀ a i b j, PCP (a, σ i) (b, σ j) = PCP (a, i) (b, j) := fun _ _ _ _ => sp fun _ _ => congrArg₂ _ (p ..) (sp fun _ _ => by simp only [p, e, obv_iso])
  have m : ∀ Y a i b j, M0 s (R Y) (a, σ i) (b, σ j) = M0 s Y (a, i) (b, j) := fun _ _ _ _ _ => sp fun _ _ => by rw [p, o]
  simp only [e, costG]
  refine congrArg₂ _ ?_ (sp fun a i => sp fun b j => ?_)
  --> ⊢ gGR s (R (cen 2 a i)) t (R (cen 2 b j)) / 4 = gGR s (cen 2 a i) t (cen 2 b j) / 4
  · simp only [gGR, thr, iso_kk, iso_mid, ← map_smul, ← map_sub, ← map_add, R.norm_map]
  have m1 : ∀ Y, ∑ c ∈ PX, PiG 0 (a, σ i) c * M0 s (R Y) c (b, σ j) = ∑ c ∈ PX, PiG 0 (a, i) c * M0 s Y c (b, j) := fun _ => sp fun _ _ => by rw [p, m]
  have m2 : ∀ Y, ∑ c ∈ PX, PCP c (a, σ i) * M0 s (R Y) c (b, σ j) = ∑ c ∈ PX, PCP c (a, i) * M0 s Y c (b, j) := fun _ => sp fun _ _ => by rw [c, m]
  simp only [m1, m2, p, o, c, uuR, guR, g3R, uKv, uCv, uK, uC, e, thr, iso_kk, iso_mid, ← map_smul, ← map_sub, ← map_add, R.norm_map, obv_iso]
lemma costG_neg (s a i t b j) : costG s (cen 2 a (-i)) t (cen 2 b (-j)) = costG s (cen 2 a i) t (cen 2 b j) :=
  costG_dih (Equiv.neg G) dih_neg (fun u i j => by rw [← Complex.conj_re, ← ze_neg]; simp only [Equiv.neg_apply]; ring_nf) s a i t b j
lemma gO_eq (k s j a b : ℕ) : gO k s j a b = oR k s (cen 2 (mm + s) j) (ix a) (ix b) := by
  simp only [gO, oR, Numerics.mk, me, mc, kk, dsq, PiLp.sub_apply, mid_ap, pe, pc, gy, ctr_eq, ix, ZMod.natCast_mod]
lemma cost_eq (s t j : ℕ) : cost s t j = costG s (cen 2 (mm + s) 0) t (cen 2 (mm + t) j) := by
  have p : ∀ k a b, Pj k a b = PiG k (ix a) (ix b) := fun k a b => by simp [Pj, Pi0, PiG, ix, CS_eq, m13, sub_eq_add_neg]
  have k : ∀ s j a : ℕ, uk s j a = uKv s (cen 2 (mm + s) j) (ix a) := fun _ _ _ => by
    --> ⊢ uk x✝² x✝¹ x✝ = uKv x✝² (cen 2 (mm + x✝²) ↑x✝¹) (ix x✝)
    simp only [uk, uKv, uK, ve, vol_eq, Numerics.mk, me, mc, kk, dsq, PiLp.sub_apply, mid_ap, pe, pc, gy, ctr_eq, ix, ZMod.natCast_mod]
  have c : ∀ s j a : ℕ, uc s j a 0 = uCv s (cen 2 (mm + s) j) (ix a) 0 ∧ uc s j a 1 = uCv s (cen 2 (mm + s) j) (ix a) 1 ∧ uc s j a 2 = uCv s (cen 2 (mm + s) j) (ix a) 2 := fun _ _ _ => by
    --> ⊢ uc x✝² x✝¹ x✝ 0 = (uCv x✝² (cen 2 (mm + x✝²) ↑x✝¹) (ix x✝)).ofLp 0 ∧ uc x✝² x✝¹ x✝ 1 = (uCv x✝² (cen 2 (mm + x✝²) ↑x✝¹) (ix x✝)).ofLp 1 ∧ uc x✝² x✝¹ x✝ 2 = (uCv x✝² (cen 2 (mm + x✝²) ↑x✝¹) (ix x✝)).ofLp 2
    simp only [uc, uCv, uC, ve, me, mc, mid_ap, pe, pc, gy, ctr_eq, ix, ZMod.natCast_mod, and_self]
  have e : ∀ s a, ue s a = uEv s (a / 14) := fun _ _ => rfl
  have i : ∀ a, (ix a).1 = a / 14 ∧ (ix a).2 = a := fun _ => ⟨rfl, rfl⟩
  simp only [cost, costG, gM1, gM2, gM0, M0, gPCP, gCP, PCP, gC, ob1, sum_ix, p, gO_eq, gUU, uuR, gGU, guR, g3, g3R, gG, gGR, k, c, e, obv, three, thr, i, gz,
    kk, dsq, PiLp.sub_apply, PiLp.add_apply, PiLp.smul_apply, smul_eq_mul, mid_ap, pe, pc, gy, ctr_eq, ZMod.natCast_mod, Nat.cast_zero, vol_eq, PV_eq]

abbrev E3 := E2 × (ℕ → E1)
def BX : Form E3 := LinearMap.mk₂'ₛₗ _ _ (fun f g => K2 smR f.1 g.1 + Cost MM (chi 1) (tau 1) f.1 g.1 f.2 g.2 / (Real.pi * cc : ℝ))
  (fun _ _ _ => by
    --> ⊢ ((K2 smR) (x✝² + x✝¹).1) x✝.1 + Cost MM (chi 1) (tau 1) (x✝² + x✝¹).1 x✝.1 (x✝² + x✝¹).2 x✝.2 / ↑(Real.pi * cc) = ((K2 smR) x✝².1) x✝.1 + Cost MM (chi 1) (tau 1) x✝².1 x✝.1 x✝².2 x✝.2 / ↑(Real.pi * cc) + (((K2 smR) x✝¹.1) x✝.1 + Cost MM (chi 1) (tau 1) x✝¹.1 x✝.1 x✝¹.2 x✝.2 / ↑(Real.pi * cc))
    simp only [Cost, Prod.fst_add, Prod.snd_add, Pi.add_apply, map_add, LinearMap.add_apply, add_smul, mul_add, mul_sub, add_mul, sum_add_distrib, sum_sub_distrib]; ring)
  (fun c _ _ => by
    --> ⊢ ((K2 smR) (c • x✝¹).1) x✝.1 + Cost MM (chi 1) (tau 1) (c • x✝¹).1 x✝.1 (c • x✝¹).2 x✝.2 / ↑(Real.pi * cc) = (starRingEnd ℂ) c • (((K2 smR) x✝¹.1) x✝.1 + Cost MM (chi 1) (tau 1) x✝¹.1 x✝.1 x✝¹.2 x✝.2 / ↑(Real.pi * cc))
    simp only [Cost, Prod.smul_fst, Prod.smul_snd, Pi.smul_apply, LinearMap.map_smul, LinearMap.map_smulₛₗ₂, smul_eq_mul, mul_smul, ← smul_sum, mul_add, mul_sub,
      sum_add_distrib, sum_sub_distrib, mul_assoc, mul_left_comm _ (conj c), ← mul_sum]; ring)
  (fun _ _ _ => by
    --> ⊢ ((K2 smR) x✝².1) (x✝¹ + x✝).1 + Cost MM (chi 1) (tau 1) x✝².1 (x✝¹ + x✝).1 x✝².2 (x✝¹ + x✝).2 / ↑(Real.pi * cc) = ((K2 smR) x✝².1) x✝¹.1 + Cost MM (chi 1) (tau 1) x✝².1 x✝¹.1 x✝².2 x✝¹.2 / ↑(Real.pi * cc) + (((K2 smR) x✝².1) x✝.1 + Cost MM (chi 1) (tau 1) x✝².1 x✝.1 x✝².2 x✝.2 / ↑(Real.pi * cc))
    simp only [Cost, Prod.fst_add, Prod.snd_add, Pi.add_apply, map_add, LinearMap.add_apply, add_smul, mul_add, mul_sub, add_mul, sum_add_distrib, sum_sub_distrib]; ring)
  (fun c _ _ => by
    --> ⊢ ((K2 smR) x✝¹.1) (c • x✝).1 + Cost MM (chi 1) (tau 1) x✝¹.1 (c • x✝).1 x✝¹.2 (c • x✝).2 / ↑(Real.pi * cc) = (RingHom.id ℂ) c • (((K2 smR) x✝¹.1) x✝.1 + Cost MM (chi 1) (tau 1) x✝¹.1 x✝.1 x✝¹.2 x✝.2 / ↑(Real.pi * cc))
    simp only [Cost, Prod.smul_fst, Prod.smul_snd, Pi.smul_apply, LinearMap.map_smul, smul_eq_mul, mul_smul, ← smul_sum, mul_add, mul_sub,
      sum_add_distrib, sum_sub_distrib, mul_assoc, mul_left_comm _ c, ← mul_sum, RingHom.id_apply]; ring)
lemma BX_eq (f g) : BX f g = K2 smR f.1 g.1 + Cost MM (chi 1) (tau 1) f.1 g.1 f.2 g.2 / (Real.pi * cc : ℝ) := rfl
def XL (s L : ℕ) : E3 := ∑ j, ze (L * j) • (xi s (cen 2 (mm + s) j), uo s (cen 2 (mm + s) j))
lemma BX_XL (F : Fx) {L L'} (h : L < 14) (k : L' < 14) (s t) : BX (XL s L) (XL t L') = ((if L = L' then gX (mir L) s t else 0 : ℝ) : ℂ) := by
  have : ∀ Y Z, BX (xi s Y, uo s Y) (xi t Z, uo t Z) =
      (kk (gb s) Y (gb t) Z ^ 2 * gem 1 (gg s + gg t) (gb s + gb t) (gb s + gb t) 0 + costG s Y t Z / (Real.pi * cc) : ℝ) := fun Y Z => by
    --> Y Z : Space
    --> ⊢ (BX (xi s Y, uo s Y)) (xi t Z, uo t Z) = ↑(kk (gb s) Y (gb t) Z ^ 2 * gem 1 (gg s + gg t) (gb s + gb t) (gb s + gb t) 0 + costG s Y t Z / (Real.pi * cc))
    simp only [BX_eq, costG_eq F]
    --> ⊢ ((K2 smR) (xi s Y)) (xi t Z) + ↑(costG s Y t Z) / ↑(Real.pi * cc) = …
    rw [xi, xi, ecg_ecg smR (gb_pos s) (gg_pos s) (gb_pos t) (gg_pos t), Complex.ofReal_add, Complex.ofReal_div]
    --> ⊢ ↑(kk (gb s) Y (gb t) Z ^ 2 * gmm PR (gg s + gg t) (gb s + gb t) (gb s + gb t) 0) + ↑(costG s Y t Z) / ↑(Real.pi * cc) = ↑(kk (gb s) Y (gb t) Z ^ 2 * …) + ↑(costG s Y t Z) / ↑(Real.pi * cc)
    simp only [gem, gmm, one_ne_zero, if_false, vol_eq, PR_eq]
  simp only [XL, form_sum, this]
  --> ⊢ ∑ x, ∑ x_1, (starRingEnd ℂ) (ze (↑L * x)) * ze (↑L' * x_1) * ↑(kk (gb s) (cen 2 (mm + s) x) (gb t) (cen 2 (mm + t) x_1) ^ 2 * gem 1 (gg s + gg t) (gb s + gb t) (gb s + gb t) 0 + costG s (cen 2 (mm + s) x) t (cen 2 (mm + t) x_1) / (Real.pi * cc)) = …
  rw [circ, sumG]
  --> ⊢ (if ↑L = ↑L' then ↑(14 * ∑ j ∈ range 14, (ze (↑L * ↑j)).re * (kk (gb s) (cen 2 (mm + s) 0) (gb t) (cen 2 (mm + t) ↑j) ^ 2 * … + costG s (cen 2 (mm + s) 0) t (cen 2 (mm + t) ↑j) / (Real.pi * cc))) else 0) = …
  · simp only [cast_inj h k]; split_ifs
    swap; /-> h✝ : ¬L = L'  ⊢ 0 = ↑0 -/ · rfl
    --> h✝ : L = L'  ⊢ … = ↑(gX (mir L) s t)
    refine congrArg _ (congrArg _ (sum_congr rfl fun j hj => ?_))
    --> j : ℕ;  hj : j ∈ range 14
    --> ⊢ … = CS (mir L * j) * (gR s 0 t j + cost s t (min (j % 7) (7 - j % 7)) / (Real.pi * cc))
    have : costG s (cen 2 (mm + s) 0) t (cen 2 (mm + t) (min (j % 7) (7 - j % 7) : ℕ)) = costG s (cen 2 (mm + s) 0) t (cen 2 (mm + t) j) := by
      have d : ∀ j ∈ range 14, let i : G := (min (j % 7) (7 - j % 7) : ℕ); i = j ∨ i = j + 7 ∨ i = -j ∨ i = -j + 7 := by decide
      have n := costG_neg s (mm + s) 0 t (mm + t) j
      --> n : costG s (cen 2 (mm + s) (-0)) t (cen 2 (mm + t) (-↑j)) = costG s (cen 2 (mm + s) 0) t (cen 2 (mm + t) ↑j)
      rw [neg_zero] at n
      --> n : costG s (cen 2 (mm + s) 0) t (cen 2 (mm + t) (-↑j)) = costG s (cen 2 (mm + s) 0) t (cen 2 (mm + t) ↑j)
      rcases d j hj with e | e | e | e <;> simp only [e, cen_per (Nat.le_add_right mm t), n]
    simp only [CS_eq, Nat.cast_mul, mir_re h, cost_eq, this, gR, kk, dsq, PiLp.sub_apply, gy, ctr_eq, Nat.cast_zero]
  --> ⊢ ∀ (k i j : G), kk (gb s) (cen 2 (mm + s) (i + k)) (gb t) (cen 2 (mm + t) (j + k)) ^ 2 * … + costG s (cen 2 (mm + s) (i + k)) t (cen 2 (mm + t) (j + k)) / (Real.pi * cc) = kk (gb s) (cen 2 (mm + s) i) (gb t) (cen 2 (mm + t) j) ^ 2 * gem 1 (gg s + gg t) (gb s + gb t) (gb s + gb t) 0 + costG s (cen 2 (mm + s) i) t (cen 2 (mm + t) j) / (Real.pi * cc)
  · intro k i j
    --> k i j : G
    have := costG_dih (Equiv.addRight k) (dih_add k) (by simp) s (mm + s) i t (mm + t) j
    --> this : costG s (cen 2 (mm + s) ((Equiv.addRight k) i)) t (cen 2 (mm + t) ((Equiv.addRight k) j)) = costG s (cen 2 (mm + s) i) t (cen 2 (mm + t) j)
    obtain ⟨R, e⟩ := dih_add k
    --> R : Space →ₗᵢ[ℝ] Space;  e : ∀ (z a : ℕ) (j : G), cen z a ((fun x => x + k) j) = R (cen z a j)
    simp only [Equiv.coe_addRight] at this e; /-> this : costG s (cen 2 (mm + s) (i + k)) t (cen 2 (mm + t) (j + k)) = costG s (cen 2 (mm + s) i) t (cen 2 (mm + t) j);  e : ∀ (z a : ℕ) (j : G), cen z a (j + k) = R (cen z a j) -/ rw [this, e, e, iso_kk]
  --> ⊢ ∀ (i j : G), kk (gb s) (cen 2 (mm + s) (-i)) (gb t) (cen 2 (mm + t) (-j)) ^ 2 * … + costG s (cen 2 (mm + s) (-i)) t (cen 2 (mm + t) (-j)) / (Real.pi * cc) = kk (gb s) (cen 2 (mm + s) i) (gb t) (cen 2 (mm + t) j) ^ 2 * gem 1 (gg s + gg t) (gb s + gb t) (gb s + gb t) 0 + costG s (cen 2 (mm + s) i) t (cen 2 (mm + t) j) / (Real.pi * cc)
  · intro i j
    --> i j : G
    obtain ⟨R, e⟩ := dih_neg
    --> R : Space →ₗᵢ[ℝ] Space;  e : ∀ (z a : ℕ) (j : G), cen z a ((fun j => -j) j) = R (cen z a j)
    rw [costG_neg]; /-> ⊢ … + … = kk (gb s) (cen 2 (mm + s) i) (gb t) (cen 2 (mm + t) j) ^ 2 * gem 1 (gg s + gg t) (gb s + gb t) (gb s + gb t) 0 + costG s (cen 2 (mm + s) i) t (cen 2 (mm + t) j) / (Real.pi * cc) -/ simp only [e, iso_kk]
def OKs : Submodule ℂ E3 where
  carrier := {f | f.1 ∈ GSl ∧ Sy f.1 ∧ ∀ p, f.2 p ∈ GS ∧ Part f.1 (chi 1 p) (f.2 p)}
  add_mem' h k := ⟨add_mem h.1 k.1, fun z => by simp [h.2.1 z, k.2.1 z], fun p => ⟨add_mem (h.2.2 p).1 (k.2.2 p).1,
    fun x => (((h.2.2 p).2 x).add ((k.2.2 p).2 x)).congr (by simp [mul_add]) (by simp)⟩⟩
  zero_mem' := ⟨zero_mem _, fun z => rfl, fun p => ⟨zero_mem _, fun x => by simp [HC]⟩⟩
  smul_mem' c _ h := ⟨GSl.smul_mem c h.1, fun z => by simp [h.2.1 z], fun p => ⟨GS.smul_mem c (h.2.2 p).1,
    fun x => (((h.2.2 p).2 x).mul c).congr (by simp [mul_left_comm]) (by simp)⟩⟩
lemma XL_ok (s L) : XL s L ∈ OKs := sum_mem fun j _ => OKs.smul_mem _ ⟨(ecg_cond (gb_pos s) (gg_pos s) _).gsl, ecg_sy (gb_pos s) (gg_pos s) _,
  fun p => ⟨sum_mem fun a _ => GS.smul_mem _ (GS.smul_mem _ (gau_GS _ _)), by rw [chi_pg]; /-> ⊢ Part (xi s (cen 2 (mm + s) j), uo s (cen 2 (mm + s) j)).1 (∑ a ∈ PX, UU 1 p a • pg a) ((xi s (cen 2 (mm + s) j), uo s (cen 2 (mm + s) j)).2 p) -/ exact Part.sumr (part_ua s _) _ _⟩⟩
lemma gT_eq {k} (hk : k < 2) (s p q) : gT k s p q = 14 * (∑ a ∈ PX, ∑ b ∈ PX, UU 1 p a * UU 1 q b * oR k s (cen 2 (mm + s) 0) a b).re := by
  simp only [sum_ix, Complex.re_sum, gT, Xq, show min (2 * s + k + 1) 1 = 1 by omega, Uc_eq, mul_sum, ← sum_sub_distrib]; sc
  --> x✝² : x✝³ ∈ range NP;  x✝ : x✝¹ ∈ range NP
  --> ⊢ 14 * ((UU 1 p (ix x✝³)).re * ((UU 1 q (ix x✝¹)).re * Xp (2 * s + k + 1) x✝³ x✝¹) - (UU 1 p (ix x✝³)).im * ((UU 1 q (ix x✝¹)).im * Xp (2 * s + k + 1) x✝³ x✝¹)) = 14 * (UU 1 p (ix x✝³) * UU 1 q (ix x✝¹) * ↑(oR k s (cen 2 (mm + s) 0) (ix x✝³) (ix x✝¹))).re
  simp only [Xp, Nat.add_one_ne_zero, if_false, Nat.add_sub_cancel, show (2 * s + k) % 2 = k by omega, show (2 * s + k) / 2 = s by omega, gO_eq]
  --> ⊢ 14 * ((UU 1 p (ix x✝³)).re * ((UU 1 q (ix x✝¹)).re * oR k s (cen 2 (mm + s) ↑0) (ix x✝³) (ix x✝¹)) - (UU 1 p (ix x✝³)).im * ((UU 1 q (ix x✝¹)).im * oR k s (cen 2 (mm + s) ↑0) (ix x✝³) (ix x✝¹))) = …
  simp; /-> ⊢ (UU 1 p (ix x✝³)).re * ((UU 1 q (ix x✝¹)).re * oR k s (cen 2 (mm + s) 0) (ix x✝³) (ix x✝¹)) - (UU 1 p (ix x✝³)).im * ((UU 1 q (ix x✝¹)).im * oR k s (cen 2 (mm + s) 0) (ix x✝³) (ix x✝¹)) = ((UU 1 p (ix x✝³)).re * (UU 1 q (ix x✝¹)).re - (UU 1 p (ix x✝³)).im * (UU 1 q (ix x✝¹)).im) * oR k s (cen 2 (mm + s) 0) (ix x✝³) (ix x✝¹) -/ ring
def gL (k s L p q : ℕ) : ℝ := if lab 1 p q = L then gT k s p q else 0
lemma gL_eq {k L} (hk : k < 2) (h : L < 14) (s p q) : KX k (XL s L).1 (tp (chi 1 p) (chi 1 q)) = gL k s L p q := by
  let T (j : G) := ∑ a ∈ PX, ∑ b ∈ PX, UU 1 p a * UU 1 q b * oR k s (cen 2 (mm + s) j) a b
  have e1 : ∀ j, KX k (xi s (cen 2 (mm + s) j)) (tp (chi 1 p) (chi 1 q)) = T j := fun j => by
    --> j : G  ⊢ ((KX k) (xi s (cen 2 (mm + s) j))) ((tp (chi 1 p)) (chi 1 q)) = T j
    simp only [chi_pg, LinearMap.map_sum₂ tp, LinearMap.map_smul₂ tp]
    --> ⊢ ((KX k) (xi s (cen 2 (mm + s) j))) (∑ x ∈ PX, UU 1 p x • (tp (pg x)) (∑ a ∈ PX, UU 1 q a • pg a)) = T j
    simp only [map_sum, map_smul, oR_eq, smul_eq_mul, mul_sum, mul_assoc, T]
  have e2 : ∀ j, T j = ze (lab 1 p q * j) * T 0 := fun j => by
    --> j : G  ⊢ T j = ze (↑(lab 1 p q) * j) * T 0
    obtain ⟨R, e⟩ := dih_add j
    --> R : Space →ₗᵢ[ℝ] Space;  e : ∀ (z a : ℕ) (j_1 : G), cen z a ((fun x => x + j) j_1) = R (cen z a j_1)
    have e0 := e 2 (mm + s) 0
    --> e0 : cen 2 (mm + s) ((fun x => x + j) 0) = R (cen 2 (mm + s) 0)
    simp only [zero_add] at e e0
    --> e : ∀ (z a : ℕ) (j_1 : G), cen z a (j_1 + j) = R (cen z a j_1)
    --> e0 : cen 2 (mm + s) j = R (cen 2 (mm + s) 0)
    simp only [T, mul_sum, PX, sum_product]
    --> ⊢ ∑ x ∈ range nn, ∑ y, ∑ x_1 ∈ range nn, ∑ y_1, UU 1 p (x, y) * UU 1 q (x_1, y_1) * ↑(oR k s (cen 2 (mm + s) j) (x, y) (x_1, y_1)) = ∑ x ∈ range nn, ∑ x_1, ∑ x_2 ∈ range nn, ∑ i, ze (↑(lab 1 p q) * j) * (UU 1 p (x, x_1) * UU 1 q (x_2, i) * ↑(oR k s (cen 2 (mm + s) 0) (x, x_1) (x_2, i)))
    refine sum_congr rfl fun _ _ => sum_sh j fun _ => sum_congr rfl fun _ _ => sum_sh j fun _ => ?_
    --> x✝⁴ : x✝⁵ ∈ range nn;  x✝¹ : x✝² ∈ range nn
    --> ⊢ UU 1 p (x✝⁵, x✝³ + j) * UU 1 q (x✝², x✝ + j) * ↑(oR k s (cen 2 (mm + s) j) (x✝⁵, x✝³ + j) (x✝², x✝ + j)) = ze (↑(lab 1 p q) * j) * (UU 1 p (x✝⁵, x✝³) * UU 1 q (x✝², x✝) * ↑(oR k s (cen 2 (mm + s) 0) (x✝⁵, x✝³) (x✝², x✝)))
    simp only [oR, e, e0, iso_kk, iso_mid, iso_sub, UU, lab, ZMod.natCast_mod, Nat.cast_add, add_mul, mul_add, ze_add]; ring
  have e3 : conj (T 0) = T 0 := by
    obtain ⟨R, e⟩ := dih_neg
    --> R : Space →ₗᵢ[ℝ] Space;  e : ∀ (z a : ℕ) (j : G), cen z a ((fun j => -j) j) = R (cen z a j)
    simp only [T, map_sum, PX, sum_product]
    --> ⊢ ∑ x ∈ range nn, ∑ x_1, ∑ x_2 ∈ range nn, ∑ x_3, (starRingEnd ℂ) (UU 1 p (x, x_1) * UU 1 q (x_2, x_3) * ↑(oR k s (cen 2 (mm + s) 0) (x, x_1) (x_2, x_3))) = ∑ x ∈ range nn, ∑ y, ∑ x_1 ∈ range nn, ∑ y_1, UU 1 p (x, y) * UU 1 q (x_1, y_1) * ↑(oR k s (cen 2 (mm + s) 0) (x, y) (x_1, y_1))
    refine sum_congr rfl fun _ _ => sum_neg fun _ => sum_congr rfl fun _ _ => sum_neg fun _ => ?_
    --> x✝⁴ : x✝⁵ ∈ range nn;  x✝³ : G;  x✝¹ : x✝² ∈ range nn;  x✝ : G
    --> ⊢ (starRingEnd ℂ) (UU 1 p (x✝⁵, -x✝³) * UU 1 q (x✝², -x✝) * ↑(oR k s (cen 2 (mm + s) 0) (x✝⁵, -x✝³) (x✝², -x✝))) = UU 1 p (x✝⁵, x✝³) * UU 1 q (x✝², x✝) * ↑(oR k s (cen 2 (mm + s) 0) (x✝⁵, x✝³) (x✝², x✝))
    nth_rw 1 [← neg_zero (G := G)]
    --> ⊢ (starRingEnd ℂ) (… * ↑(oR k s (cen 2 (mm + s) (-0)) (x✝⁵, -x✝³) (x✝², -x✝))) = …
    simp only [oR, e, iso_kk, iso_mid, iso_sub, UU, mul_neg, ze_neg, map_mul, Complex.conj_conj, Complex.conj_ofReal]
  simp only [XL, Prod.fst_sum, Prod.smul_fst, form_suml, e1]
  --> ⊢ ∑ x, (starRingEnd ℂ) (ze (↑L * x)) * T x = ↑(gL k s L p q)
  rw [sum_congr rfl fun j _ => by rw [e2 j, ← mul_assoc, ← ze_neg, ← ze_add, neg_add_eq_sub, ← sub_mul], ← sum_mul, ze_sum]
  --> ⊢ (if ↑(lab 1 p q) - ↑L = 0 then 14 else 0) * T 0 = ↑(gL k s L p q)
  simp only [sub_eq_zero, cast_inj (lab_lt 1 p q) h, gL]; split_ifs
  --> h✝ : lab 1 p q = L  ⊢ 14 * T 0 = ↑(gT k s p q)
  · rw [gT_eq hk, Complex.ofReal_mul, Complex.conj_eq_iff_re.1 e3]; /-> ⊢ 14 * T 0 = ↑14 * T 0 -/ rfl
  --> h✝ : ¬lab 1 p q = L  ⊢ 0 * T 0 = ↑0
  · simp

end H7
end
end PartG2

section PartG3
open Finset ComplexConjugate Numerics
noncomputable section
namespace H7

lemma lab_comm (z p q) : lab z q p = lab z p q := by rw [lab, lab, add_comm]
lemma KX_sw (k) {f g f' g' : E2} (a : ∀ z, f.f z.swap = f'.f z) (b : ∀ z, g.f z.swap = g'.f z) : KX k f g = KX k f' g' := by
  unfold KX; split_ifs
  --> h✝ : k = 0  ⊢ ((K2 smS) f) g = ((K2 smS) f') g'
  exacts [K2_sw smS (fun _ _ => rfl) a b, K2_sw smR norm_sub_rev a b]
lemma gL_sw {k L} (hk : k < 2) (h : L < 14) (s p q) : gL k s L q p = gL k s L p q :=
  Complex.ofReal_injective (by rw [← gL_eq hk h, ← gL_eq hk h]; /-> ⊢ ((KX k) (XL s L).1) ((tp (chi 1 q)) (chi 1 p)) = ((KX k) (XL s L).1) ((tp (chi 1 p)) (chi 1 q)) -/ exact KX_sw k (XL_ok s L).2.1 (tp_sw _ _))
def Rm (p q r s : ℕ) : ℝ := if lab 1 p q = lab 1 r s then VI 1 p q r s else 0
def bb (L p : ℕ) : ℕ := if L < 8 then p else bar p
lemma mir_lt {L} (h : L < 14) : mir L < 8 := by unfold mir; /-> ⊢ min L (14 - L) < 8 -/ omega
lemma bb_inv (F : Fx) (L) : Invo MM (bb L) := fun p h => by unfold bb; split_ifs; /-> h✝ : L < 8  ⊢ p < MM ∧ p = p -/ exacts [⟨h, rfl⟩, bar_inv F p h]
lemma lab_bb (F : Fx) {L p q} (h : L < 14) (a : p < MM) (b : q < MM) : lab 1 (bb L p) (bb L q) = mir L ↔ lab 1 p q = L := by
  unfold bb lab mir; split_ifs
  --> h✝ : L < 8  ⊢ (mu 1 p + mu 1 q) % 14 = min L (14 - L) ↔ (mu 1 p + mu 1 q) % 14 = L
  · omega
  --> h✝ : ¬L < 8  ⊢ (mu 1 (bar p) + mu 1 (bar q)) % 14 = min L (14 - L) ↔ (mu 1 p + mu 1 q) % 14 = L
  · rw [mu_bar F a, mu_bar F b]; /-> ⊢ (13 * mu 1 p % 14 + 13 * mu 1 q % 14) % 14 = min L (14 - L) ↔ (mu 1 p + mu 1 q) % 14 = L -/ omega
section
variable (F : Fx) {p q r s : ℕ} (a : p < MM) (b : q < MM) (c : r < MM) (d : s < MM)
include F a b
lemma gL_bb {k L} (hk : k < 2) (h : L < 14) (s) : gL k s (mir L) (bb L p) (bb L q) = gL k s L p q := by
  simp only [gL, lab_bb F h a b]; refine if_congr Iff.rfl ?_ rfl
  --> ⊢ gT k s (bb L p) (bb L q) = gT k s p q
  unfold bb; split_ifs
  --> h✝ : L < 8  ⊢ gT k s p q = gT k s p q
  · rfl
  --> h✝ : ¬L < 8  ⊢ gT k s (bar p) (bar q) = gT k s p q
  simp [gT_eq hk, UU_bar F a, UU_bar F b]
include c d
lemma Rm_eq : K2 smR (tp (chi 1 p) (chi 1 q)) (tp (chi 1 r) (chi 1 s)) = Rm p q r s := VI_eq F one_lt_two a b c d
lemma Rm_sw : Rm q p s r = Rm p q r s :=
  Complex.ofReal_injective (by rw [← Rm_eq F a b c d, ← Rm_eq F b a d c]; /-> ⊢ ((K2 smR) ((tp (chi 1 q)) (chi 1 p))) ((tp (chi 1 s)) (chi 1 r)) = ((K2 smR) ((tp (chi 1 p)) (chi 1 q))) ((tp (chi 1 r)) (chi 1 s)) -/ exact KX_sw 1 (tp_sw _ _) (tp_sw _ _))
lemma Rm_tr : Rm r s p q = Rm p q r s :=
  Complex.ofReal_injective (by rw [← Rm_eq F a b c d, ← K2_herm, Rm_eq F c d a b, Complex.conj_ofReal])
lemma Rm_bb (L) : Rm (bb L p) (bb L q) (bb L r) (bb L s) = Rm p q r s := by
  unfold bb; split_ifs
  --> h✝ : L < 8  ⊢ Rm p q r s = Rm p q r s
  · rfl
  --> h✝ : ¬L < 8  ⊢ Rm (bar p) (bar q) (bar r) (bar s) = Rm p q r s
  have e : ∀ p < MM, ∀ x, (chi 1 (bar p)).f x = conj ((chi 1 p).f x) := fun p h x => by simp [chi_pg, UU_bar F h, pg, gau_f (ex_pos _ _)]
  refine Complex.ofReal_injective ?_
  --> ⊢ ↑(Rm (bar p) (bar q) (bar r) (bar s)) = ↑(Rm p q r s)
  rw [← Rm_eq F (bar_inv F _ a).1 (bar_inv F _ b).1 (bar_inv F _ c).1 (bar_inv F _ d).1, ← Complex.conj_ofReal, ← Rm_eq F a b c d, K2_eq, K2_eq, ← integral_conj]
  --> ⊢ ∫ (z : Space × Space), (starRingEnd ℂ) (GB.f ((tp (chi 1 (bar p))) (chi 1 (bar q))) z) * GB.f ((tp (chi 1 (bar r))) (chi 1 (bar s))) z * ↑‖z.1 - z.2‖ = ∫ (x : Space × Space), (starRingEnd ℂ) ((starRingEnd ℂ) (GB.f ((tp (chi 1 p)) (chi 1 q)) x) * GB.f ((tp (chi 1 r)) (chi 1 s)) x * ↑‖x.1 - x.2‖)
  simp [e, a, b, c, d]
end

def Z8 (L e k p q : ℕ) : ℝ := if lab 1 p q = L then Numerics.sge e p q * Zr L e (hx p q) k else 0
def Zo (L e k p q : ℕ) : ℝ := Z8 (mir L) e k (bb L p) (bb L q)
def z8 (L e k p q : ℕ) : ℝ := Z8 L e k p q - ∑ s ∈ range nx, yy L e k s * gL 0 s L p q
def zo (L e k p q : ℕ) : ℝ := z8 (mir L) e k (bb L p) (bb L q)
lemma Z8_sw (L e k p q) : Z8 L e k q p = sig e * Z8 L e k p q := by
  simp only [Z8, lab_comm 1 p q, Numerics.sge, sig, sg_sw p q, hx, min_comm q p, max_comm q p]; /-> ⊢ (if lab 1 p q = L then (if e = 0 then 1 else -Numerics.sg p q) * Zr L e (hix 2 (min p q) (max p q)) k else 0) = (if e = 0 then 1 else -1) * if lab 1 p q = L then (if e = 0 then 1 else Numerics.sg p q) * Zr L e (hix 2 (min p q) (max p q)) k else 0 -/ split_ifs <;> ring
lemma z8_sw {L} (h : L < 8) (e k p q) : z8 L e k q p = sig e * z8 L e k p q := by
  simp only [z8, Z8_sw L e k p q, gL_sw two_pos (by omega : L < 14) _ p q]
  --> ⊢ sig e * Z8 L e k p q - ∑ x ∈ range nx, yy L e k x * gL 0 x L p q = sig e * (Z8 L e k p q - ∑ s ∈ range nx, yy L e k s * gL 0 s L p q)
  by_cases z : e = 0 <;> simp [sig, z, yy]
lemma z8_lab {L p q} (h : lab 1 p q ≠ L) (e k) : z8 L e k p q = 0 := by simp [z8, Z8, gL, h]
def dt (f g : ℕ → ℕ → ℝ) : ℝ := ∑ p ∈ range MM, ∑ q ∈ range MM, f p q * g p q
def Gr (L e k l : ℕ) : ℝ := qR MM Rm (z8 L e k) (z8 L e l) + ∑ s ∈ range nx, (yy L e k s * dt (gL 1 s L) (z8 L e l) + yy L e l s * dt (gL 1 s L) (z8 L e k))
lemma hl_sum (F : Fx) {L e k} (h : L < 8) (he : e < 2) (f : ℕ → ℕ → ℝ) :
    dt f (z8 L e k) = ∑ i ∈ range (zlen L e k), (f (hp L i) (hq L i) + sig e * f (hq L i) (hp L i)) / 2 * zw L e k i := by
  have n := F.nz_ L h e he
  --> n : zl L ≤ nh L ∧ nz L e 0 ≤ nz L e 1 ∧ nz L e 1 ≤ nz L e 2
  obtain ⟨g, hg⟩ : ∃ g : ℕ → ℕ → ℝ, ∀ p q, g p q = (f p q + sig e * f q p) / 2 * z8 L e k p q := ⟨_, fun _ _ => rfl⟩
  have g2 : ∀ p q, g p q = (f p q * z8 L e k p q + f q p * z8 L e k q p) / 2 := fun p q => by rw [hg, z8_sw h e k p q]; /-> p q : ℕ  ⊢ (f p q + sig e * f q p) / 2 * z8 L e k p q = (f p q * z8 L e k p q + f q p * (sig e * z8 L e k p q)) / 2 -/ ring
  have e1 : dt f (z8 L e k) = ∑ p ∈ range MM, ∑ q ∈ range MM, g p q := by
    simp only [g2, ← sum_div, sum_add_distrib]; rw [sum_comm (f := fun p q => f q p * _), dt]; /-> ⊢ ∑ p ∈ range MM, ∑ q ∈ range MM, f p q * z8 L e k p q = (∑ x ∈ range MM, ∑ x_1 ∈ range MM, f x x_1 * z8 L e k x x_1 + ∑ y ∈ range MM, ∑ x ∈ range MM, f y x * z8 L e k y x) / 2 -/ ring
  have e2 : ∑ i ∈ range (nh L), (if hp L i = hq L i then 1 else 2) * g (hp L i) (hq L i) =
      ∑ q ∈ range MM, ∑ p ∈ (range (q + 1)).filter (lab 1 · q = L), (if p = q then 1 else 2) * g p q := by
    rw [sum_sigma']
    --> ⊢ … = ∑ x ∈ (range MM).sigma fun q => {x ∈ range (q + 1) | lab 1 x q = L}, (if x.snd = x.fst then 1 else 2) * g x.snd x.fst
    have a := F.hl1_ L h
    --> a : ∀ i < nh L, hp L i ≤ hq L i ∧ hq L i < MM ∧ lab 1 (hp L i) (hq L i) = L ∧ hix 2 (hp L i) (hq L i) = i
    have b := F.hl2_
    --> b : ∀ q < MM, ∀ p < q + 1, 8 ≤ lab 1 p q ∨ hix 2 p q < nh (lab 1 p q) ∧ hp (lab 1 p q) (hix 2 p q) = p ∧ hq (lab 1 p q) (hix 2 p q) = q
    refine sum_nbij' (fun i => ⟨hq L i, hp L i⟩) (fun x => hix 2 x.2 x.1) ?_ ?_ ?_ ?_ (fun _ _ => rfl) <;>
      simp only [mem_filter, mem_sigma, mem_range, Sigma.forall, Sigma.mk.injEq, heq_eq_eq] <;> clear e1 g2 hg <;> grind
  have e3 : dt f (z8 L e k) = ∑ i ∈ range (nh L), (if hp L i = hq L i then 1 else 2) * g (hp L i) (hq L i) := by
    rw [e1, e2, sum_comm, half _ fun a _ b _ => by rw [g2, g2, add_comm]]
    --> ⊢ ∑ a ∈ range MM, (g a a + 2 * ∑ b ∈ range a, g b a) = ∑ q ∈ range MM, ∑ p ∈ range (q + 1) with lab 1 p q = L, (if p = q then 1 else 2) * g p q
    refine sum_congr rfl fun q _ => ?_
    --> q : ℕ;  x✝ : q ∈ range MM
    --> ⊢ g q q + 2 * ∑ b ∈ range q, g b q = ∑ p ∈ range (q + 1) with lab 1 p q = L, (if p = q then 1 else 2) * g p q
    rw [sum_filter_of_ne fun p _ => not_imp_comm.1 fun n => by rw [hg, z8_lab n, mul_zero, mul_zero], sum_range_succ, if_pos rfl, one_mul, add_comm, mul_sum]
    --> ⊢ ∑ i ∈ range q, 2 * g i q + g q q = ∑ x ∈ range q, (if x = q then 1 else 2) * g x q + g q q
    exact congrArg₂ _ (sum_congr rfl fun p h => by rw [if_neg (mem_range.1 h).ne]) rfl
  rw [e3]; refine Eq.trans (sum_congr rfl fun i hi => ?_) (sum_cut (by unfold zlen; split_ifs <;> omega) (N := nh L) fun i hi => ?_ : ∑ i ∈ range (nh L), (if i < nh L then
    (f (hp L i) (hq L i) + sig e * f (hq L i) (hp L i)) / 2 * zw L e k i else 0) = ∑ i ∈ range (zlen L e k), _) |>.trans
      (sum_congr rfl fun i hi => if_pos (by rw [mem_range, zlen] at hi; /-> i : ℕ;  hi : i < if k < nz L e 0 then zl L else nh L  ⊢ i < nh L -/ split_ifs at hi <;> omega))
  --> i : ℕ;  hi : i ∈ range (nh L)
  --> ⊢ (if hp L i = hq L i then 1 else 2) * g (hp L i) (hq L i) = if i < nh L then … else 0
  · obtain ⟨a, -, b, c⟩ := F.hl1_ L h i (mem_range.1 hi)
    --> a : hp L i ≤ hq L i;  b : lab 1 (hp L i) (hq L i) = L;  c : hix 2 (hp L i) (hq L i) = i
    simp only [if_pos (mem_range.1 hi), hg, zw, z8, Z8, gL, b, if_true, hx, min_eq_left a, max_eq_right a, c, yy, ite_mul, zero_mul, sum_ite_irrel, sum_const_zero]
    split_ifs <;> ring
  --> i : ℕ;  hi : zlen L e k ≤ i
  --> ⊢ (if i < nh L then (f (hp L i) (hq L i) + sig e * f (hq L i) (hp L i)) / 2 * zw L e k i else 0) = 0
  · split_ifs with j
    --> j : i < nh L  ⊢ (f (hp L i) (hq L i) + sig e * f (hq L i) (hp L i)) / 2 * zw L e k i = 0
    · have : ¬nz L e 1 ≤ k := by unfold zlen at hi; /-> hi : (if k < nz L e 0 then zl L else nh L) ≤ i -/ split_ifs at hi <;> omega
      simp [zw, this, Zr, Zn, hi.not_gt]
    --> j : ¬i < nh L  ⊢ 0 = 0
    · rfl

lemma frob {n} {E : ℕ → ℕ → ℝ} {d : ℕ → ℝ} (p : ∀ k, 0 < d k) (s : ∀ k l, E k l = E l k)
    (h : ∑ l ∈ range n, ∑ k ∈ range (l + 1), 2 * E k l ^ 2 / (d k * d l) ≤ 1) (x : ℕ → ℝ) : q1 n E x ≤ ∑ k ∈ range n, d k * x k ^ 2 := by
  have h1 : ∑ l ∈ range n, ∑ k ∈ range n, E k l ^ 2 / (d k * d l) ≤ 1 := by
    rw [half _ fun a _ b _ => by rw [s, mul_comm]]
    --> ⊢ ∑ a ∈ range n, (E a a ^ 2 / (d a * d a) + 2 * ∑ b ∈ range a, E b a ^ 2 / (d b * d a)) ≤ 1
    refine le_trans (sum_le_sum fun l _ => ?_) h
    --> l : ℕ;  x✝ : l ∈ range n
    --> ⊢ E l l ^ 2 / (d l * d l) + 2 * ∑ b ∈ range l, E b l ^ 2 / (d b * d l) ≤ ∑ k ∈ range (l + 1), 2 * E k l ^ 2 / (d k * d l)
    simp only [sum_range_succ, mul_div_assoc, ← mul_sum]
    --> ⊢ … ≤ 2 * (∑ b ∈ range l, E b l ^ 2 / (d b * d l) + E l l ^ 2 / (d l * d l))
    have := p l; have : 0 ≤ E l l ^ 2 / (d l * d l) := by positivity
    linarith
  have h2 := sum_sq_le_sum_mul_sum_of_sq_le_mul (range n ×ˢ range n) (r := fun i => x i.1 * E i.1 i.2 * x i.2) (f := fun i => E i.2 i.1 ^ 2 / (d i.2 * d i.1))
    (g := fun i => d i.1 * x i.1 ^ 2 * (d i.2 * x i.2 ^ 2)) (fun i _ => by have := p i.1; have := p i.2; /-> i : ℕ × ℕ;  x✝ : i ∈ range n ×ˢ range n;  this✝ : 0 < d i.1;  this : 0 < d i.2  ⊢ 0 ≤ E i.2 i.1 ^ 2 / (d i.2 * d i.1) -/ positivity)
    (fun i _ => by have := p i.1; have := p i.2; positivity) (fun i _ => le_of_eq (by have := p i.1; have := p i.2; rw [s]; /-> i : ℕ × ℕ;  x✝ : i ∈ range n ×ˢ range n;  this✝ : 0 < d i.1;  this : 0 < d i.2  ⊢ (x i.1 * E i.2 i.1 * x i.2) ^ 2 = E i.2 i.1 ^ 2 / (d i.2 * d i.1) * (d i.1 * x i.1 ^ 2 * (d i.2 * x i.2 ^ 2)) -/ field_simp))
  --> h2 : (∑ i ∈ range n ×ˢ range n, x i.1 * E i.1 i.2 * x i.2) ^ 2 ≤ (∑ i ∈ range n ×ˢ range n, E i.2 i.1 ^ 2 / (d i.2 * d i.1)) * ∑ i ∈ range n ×ˢ range n, d i.1 * x i.1 ^ 2 * (d i.2 * x i.2 ^ 2)
  simp only [sum_product, ← sum_mul_sum, ← sq] at h2
  --> h2 : (∑ x_1 ∈ range n, ∑ x_2 ∈ range n, x x_1 * E x_1 x_2 * x x_2) ^ 2 ≤ (∑ x ∈ range n, ∑ x_1 ∈ range n, E x_1 x ^ 2 / (d x_1 * d x)) * (∑ i ∈ range n, d i * x i ^ 2) ^ 2
  exact le_of_sq_le_sq (h2.trans (mul_le_of_le_one_left (sq_nonneg _) h1)) (sum_nonneg fun k _ => by have := p k; /-> k : ℕ;  x✝ : k ∈ range n;  this : 0 < d k  ⊢ 0 ≤ d k * x k ^ 2 -/ positivity)
lemma gram_le (F : Fx) {L e} (h : L < 8) (he : e < 2) (x : ℕ → ℝ) :
    q1 (nz L e 2) (fun k l => Gr L e k l + ∑ s ∈ range nx, ∑ t ∈ range nx, yy L e k s * yy L e l t * gX L s t) x ≤ ∑ k ∈ range (nz L e 2), x k ^ 2 := by
  have rl : RL 1 L e ≤ 1 := by
    have g := F.gram_
    --> g : big 1 < 1
    rw [big_eq, if_neg one_ne_zero] at g
    --> g : (∑ i ∈ range 4, ∑ j ∈ range 2, ∑ e ∈ range 2, if RL 1 (2 * i + j) e ≤ 1 then 0 else 1) < 1
    simp only [← sum_product'] at g
    --> g : (∑ x ∈ range 4 ×ˢ range 2 ×ˢ range 2, if RL 1 (2 * x.1 + x.2.1) x.2.2 ≤ 1 then 0 else 1) < 1
    have := (single_le_sum (a := (L / 2, L % 2, e)) (fun _ _ => by split_ifs <;> simp) (by simp; omega)).trans_lt g
    --> this : (if RL 1 (2 * (L / 2, L % 2, e).1 + (L / 2, L % 2, e).2.1) (L / 2, L % 2, e).2.2 ≤ 1 then 0 else 1) < 1
    simp only [Nat.div_add_mod] at this; by_contra n; /-> this : (if RL 1 L e ≤ 1 then 0 else 1) < 1;  n : ¬RL 1 L e ≤ 1  ⊢ False -/ simp [n] at this
  let Y (k l : ℕ) := ∑ s ∈ range nx, ∑ t ∈ range nx, yy L e k s * yy L e l t * gX L s t
  have := frob (n := nz L e 2) (E := fun k l => Gr L e k l + (Y k l + Y l k) / 2 + (Real.exp (zd L e k) - 1) * dl k l) (fun k => Real.exp_pos (zd L e k)) (fun k l => ?_)
    (le_trans (le_of_eq ?_) rl) x
  --> this : q1 (nz L e 2) (fun k l => Gr L e k l + (Y k l + Y l k) / 2 + (Real.exp (zd L e k) - 1) * dl k l) x ≤ ∑ k ∈ range (nz L e 2), Real.exp (zd L e k) * x k ^ 2
  · have y : q1 (nz L e 2) (fun k l => (Y k l + Y l k) / 2) x = q1 (nz L e 2) Y x := by
      have : q1 (nz L e 2) (fun k l => Y l k / 2) x = q1 (nz L e 2) (fun k l => Y k l / 2) x := by unfold q1; rw [sum_comm]; /-> ⊢ ∑ y ∈ range (nz L e 2), ∑ x_1 ∈ range (nz L e 2), x x_1 * (fun k l => Y l k / 2) x_1 y * x y = ∑ p ∈ range (nz L e 2), ∑ r ∈ range (nz L e 2), x p * (fun k l => Y k l / 2) p r * x r -/ sr
      simp only [add_div]; rw [q1_add, this, ← q1_add]; /-> ⊢ q1 (nz L e 2) (fun p q => Y p q / 2 + Y p q / 2) x = q1 (nz L e 2) Y x -/ simp only [add_halves]
    rw [q1_add, q1_add, q1_diag, y] at this
    --> this : q1 (nz L e 2) (Gr L e) x + q1 (nz L e 2) Y x + ∑ p ∈ range (nz L e 2), (Real.exp (zd L e p) - 1) * x p ^ 2 ≤ …
    simp only [sub_mul, sum_sub_distrib, one_mul] at this
    --> this : … + (∑ x_1 ∈ range (nz L e 2), Real.exp (zd L e x_1) * x x_1 ^ 2 - ∑ x_1 ∈ range (nz L e 2), x x_1 ^ 2) ≤ …
    rw [q1_add]; /-> ⊢ q1 (nz L e 2) (Gr L e) x + q1 (nz L e 2) (fun k l => …) x ≤ ∑ k ∈ range (nz L e 2), x k ^ 2 -/ linarith
  --> k l : ℕ
  --> ⊢ Gr L e k l + (Y k l + Y l k) / 2 + (Real.exp (zd L e k) - 1) * dl k l = Gr L e l k + (Y l k + Y k l) / 2 + (Real.exp (zd L e l) - 1) * dl l k
  · by_cases n : k = l
    --> n : k = l
    · rw [n]
    --> n : ¬k = l
    simp only [Gr, dl, n, Ne.symm n, if_false, mul_zero]
    --> ⊢ qR MM Rm (z8 L e k) (z8 L e l) + ∑ s ∈ range nx, (yy L e k s * dt (gL 1 s L) (z8 L e l) + yy L e l s * dt (gL 1 s L) (z8 L e k)) + (Y k l + Y l k) / 2 + 0 = qR MM Rm (z8 L e l) (z8 L e k) + ∑ s ∈ range nx, (yy L e l s * dt (gL 1 s L) (z8 L e k) + yy L e k s * dt (gL 1 s L) (z8 L e l)) + (Y l k + Y k l) / 2 + 0
    rw [← qR_tr, qR_congr fun _ a _ b _ c _ d => Rm_tr F a b c d]; /-> ⊢ qR MM (fun x x_1 x_2 x_3 => Rm x x_1 x_2 x_3) (z8 L e l) (z8 L e k) + … + (Y k l + Y l k) / 2 + 0 = … -/ simp only [add_comm]
  --> ⊢ ∑ l ∈ range (nz L e 2), ∑ k ∈ range (l + 1), 2 * (Gr L e k l + (Y k l + Y l k) / 2 + (Real.exp (zd L e k) - 1) * dl k l) ^ 2 / (Real.exp (zd L e k) * Real.exp (zd L e l)) = RL 1 L e
  have n := F.nz_ L h e he
  --> n : zl L ≤ nh L ∧ nz L e 0 ≤ nz L e 1 ∧ nz L e 1 ≤ nz L e 2
  have ok := fun k i (hi : i ∈ range (zlen L e k)) => F.hl1_ L h i (by rw [mem_range, zlen] at hi; /-> k i : ℕ;  hi : i < if k < nz L e 0 then zl L else nh L  ⊢ i < nh L -/ split_ifs at hi <;> omega)
  --> ok : ∀ (k i : ℕ), i ∈ range (zlen L e k) → hp L i ≤ hq L i ∧ hq L i < MM ∧ lab 1 (hp L i) (hq L i) = L ∧ hix 2 (hp L i) (hq L i) = i
  simp only [RL]
  refine sum_congr rfl fun l _ => sum_congr rfl fun k hk => ?_
  --> l : ℕ;  x✝ : l ∈ range (nz L e 2);  k : ℕ;  hk : k ∈ range (l + 1)  ⊢ (long)
  have le : k ≤ l := by rw [mem_range] at hk; /-> hk : k < l + 1 -/ omega
  have e1 : ∀ s k l, yy L e k s * dt (gL 1 s L) (z8 L e l) = yy L e k s * ∑ j ∈ range (zlen L e l), gT 1 s (hp L j) (hq L j) * zw L e l j := fun s k l => by
    --> x✝ : l✝ ∈ range (nz L e 2);  hk : k✝ ∈ range (l✝ + 1);  le : k✝ ≤ l✝;  s : ℕ
    --> ⊢ yy L e k s * dt (gL 1 s L) (z8 L e l) = yy L e k s * ∑ j ∈ range (zlen L e l), gT 1 s (hp L j) (hq L j) * zw L e l j
    by_cases z : e = 0
    swap; /-> z : ¬e = 0 -/ · simp [yy, z]
    --> z : e = 0
    rw [hl_sum F h he]; refine congrArg _ (sum_congr rfl fun j hj => ?_)
    --> j : ℕ;  hj : j ∈ range (zlen L e l)
    --> ⊢ (gL 1 s L (hp L j) (hq L j) + sig e * gL 1 s L (hq L j) (hp L j)) / 2 * zw L e l j = …
    rw [gL_sw one_lt_two (by omega) s (hp L j), gL, if_pos (ok l j hj).2.2.1, sig, if_pos z]; /-> ⊢ (gT 1 s (hp L j) (hq L j) + 1 * gT 1 s (hp L j) (hq L j)) / 2 * zw L e l j = … -/ ring
  have e2 : qR MM Rm (z8 L e k) (z8 L e l) = ∑ i ∈ range (zlen L e k), (if i < zlen L e l then ∑ j ∈ range (zlen L e l),
      (VI 1 (hp L i) (hq L i) (hp L j) (hq L j) + sig e * VI 1 (hp L i) (hq L i) (hq L j) (hp L j)) / 2 * zw L e l j else 0) * zw L e k i := by
    rw [show qR MM Rm (z8 L e k) (z8 L e l) = dt (fun p q => dt (Rm p q) (z8 L e l)) (z8 L e k) by unfold qR dt; sc; /-> x✝² : x✝³ ∈ range MM;  x✝ : x✝¹ ∈ range MM  ⊢ z8 L e k x✝³ x✝¹ * ∑ r ∈ range MM, ∑ s ∈ range MM, Rm x✝³ x✝¹ r s * z8 L e l r s = (fun p q => ∑ p_1 ∈ range MM, ∑ q_1 ∈ range MM, Rm p q p_1 q_1 * z8 L e l p_1 q_1) x✝³ x✝¹ * z8 L e k x✝³ x✝¹ -/ exact mul_comm _ _]
    --> ⊢ dt (fun p q => dt (Rm p q) (z8 L e l)) (z8 L e k) = …
    simp only [hl_sum F h he]; refine sum_congr rfl fun i hi => congrArg₂ _ ?_ rfl
    --> i : ℕ;  hi : i ∈ range (zlen L e k)
    --> ⊢ (∑ i_1 ∈ range (zlen L e l), (Rm (hp L i) (hq L i) (hp L i_1) (hq L i_1) + sig e * Rm (hp L i) (hq L i) (hq L i_1) (hp L i_1)) / 2 * zw L e l i_1 + sig e * ∑ i_1 ∈ range (zlen L e l), (Rm (hq L i) (hp L i) (hp L i_1) (hq L i_1) + sig e * Rm (hq L i) (hp L i) (hq L i_1) (hp L i_1)) / 2 * zw L e l i_1) / 2 = if i < zlen L e l then … else 0
    rw [if_pos (by rw [mem_range] at hi; unfold zlen at hi ⊢; split_ifs at hi ⊢ <;> omega), mul_sum, ← sum_add_distrib, sum_div]
    --> ⊢ ∑ i_1 ∈ range (zlen L e l), (… + sig e * (… * zw L e l i_1)) / 2 = …
    refine sum_congr rfl fun j hj => ?_
    --> j : ℕ;  hj : j ∈ range (zlen L e l)
    --> ⊢ ((Rm (hp L i) (hq L i) (hp L j) (hq L j) + sig e * Rm (hp L i) (hq L i) (hq L j) (hp L j)) / 2 * zw L e l j + sig e * ((Rm (hq L i) (hp L i) (hp L j) (hq L j) + sig e * Rm (hq L i) (hp L i) (hq L j) (hp L j)) / 2 * zw L e l j)) / 2 = …
    obtain ⟨a, b, x, -⟩ := ok k i hi; obtain ⟨c, d, y, -⟩ := ok l j hj
    --> a : hp L i ≤ hq L i;  b : hq L i < MM;  x : lab 1 (hp L i) (hq L i) = L;  c : hp L j ≤ hq L j
    --> d : hq L j < MM;  y : lab 1 (hp L j) (hq L j) = L
    rw [Rm_sw F (a.trans_lt b) b (c.trans_lt d) d, Rm_sw F (a.trans_lt b) b d (c.trans_lt d)]
    --> ⊢ (… + sig e * ((Rm (hp L i) (hq L i) (hq L j) (hp L j) + sig e * Rm (hp L i) (hq L i) (hp L j) (hq L j)) / 2 * zw L e l j)) / 2 = …
    simp only [Rm, lab_comm 1 (hp L j), x, y, if_true, sig]; /-> ⊢ ((… + (if e = 0 then 1 else -1) * …) / 2 * zw L e l j + (if e = 0 then 1 else -1) * ((VI 1 (hp L i) (hq L i) (hq L j) (hp L j) + (if e = 0 then 1 else -1) * VI 1 (hp L i) (hq L i) (hp L j) (hq L j)) / 2 * zw L e l j)) / 2 = (VI 1 (hp L i) (hq L i) (hp L j) (hq L j) + (if e = 0 then 1 else -1) * VI 1 (hp L i) (hq L i) (hq L j) (hp L j)) / 2 * zw L e l j -/ split_ifs <;> ring
  have e3 : (Y k l + Y l k) / 2 = ∑ s ∈ range nx, yy L e k s * ∑ t ∈ range nx, yy L e l t * ((gX L s t + gX L t s) / 2) := by
    simp only [Y]; rw [sum_comm (f := fun s t => yy L e l s * yy L e k t * gX L s t)]; simp only [← sum_add_distrib, sum_div, mul_sum]; /-> ⊢ ∑ x ∈ range nx, ∑ i ∈ range nx, (yy L e k x * yy L e l i * gX L x i + yy L e l i * yy L e k x * gX L i x) / 2 = ∑ x ∈ range nx, ∑ i ∈ range nx, yy L e k x * (yy L e l i * ((gX L x i + gX L i x) / 2)) -/ sr
  rw [if_pos le, ← e2, e3]; simp only [Gr, e1, sum_add_distrib, dl_eq]; ring

def T2f (N : ℕ) (e : ℕ → E1) (d : ℕ → ℕ → ℂ) : E2 := ∑ p ∈ range N, ∑ q ∈ range N, d p q • tp (e p) (e q)
lemma T2f_l (B : Form E2) (N e d g) : B (T2f N e d) g = ∑ p ∈ range N, ∑ q ∈ range N, conj (d p q) * B (tp (e p) (e q)) g := by simp [T2f]
lemma T2f_r (B : Form E2) (N e d g) : B g (T2f N e d) = ∑ p ∈ range N, ∑ q ∈ range N, d p q * B g (tp (e p) (e q)) := by simp [T2f]
def zP (L e k : ℕ) : E2 := T2f MM (chi 1) fun p q => zo L e k p q
def zX (L e k : ℕ) : E3 := ∑ s ∈ range nx, (yy (mir L) e k s : ℂ) • XL s L
def BB : Form (E2 × E3) := pull (K2 smR) (LinearMap.fst ℂ E2 E3) + ((K2 smR).comp (LinearMap.fst ℂ E2 E3)).compl₂ ((LinearMap.fst ℂ _ _).comp (LinearMap.snd ℂ E2 E3)) +
  ((K2 smR).comp ((LinearMap.fst ℂ _ _).comp (LinearMap.snd ℂ E2 E3))).compl₂ (LinearMap.fst ℂ E2 E3) + pull BX (LinearMap.snd ℂ E2 E3)
lemma BB_eq (f g) : BB f g = K2 smR f.1 g.1 + K2 smR f.1 g.2.1 + K2 smR f.2.1 g.1 + BX f.2 g.2 := rfl
lemma BB_col (F : Fx) {L L' e e'} (h : L < 14) (h' : L' < 14) (he : e < 2) (he' : e' < 2) (k l) : BB (zP L e k, zX L e k) (zP L' e' l, zX L' e' l) =
    ((if L = L' then if e = e' then Gr (mir L) e k l + ∑ s ∈ range nx, ∑ t ∈ range nx, yy (mir L) e k s * yy (mir L) e l t * gX (mir L) s t else 0 else 0 : ℝ) : ℂ) := by
  have m : ∀ {p}, p ∈ range MM → p < MM := mem_range.1
  have e1 : K2 smR (zP L e k) (zP L' e' l) = qR MM Rm (zo L e k) (zo L' e' l) := by
    rw [zP, T2f_l]; simp only [zP, T2f_r, qR, mul_sum, Complex.conj_ofReal]; push_cast; sc
    --> x✝⁶ : x✝⁷ ∈ range MM;  x✝⁴ : x✝⁵ ∈ range MM;  x✝² : x✝³ ∈ range MM;  x✝ : x✝¹ ∈ range MM
    --> ⊢ ↑(zo L e k x✝⁷ x✝⁵) * (↑(zo L' e' l x✝³ x✝¹) * ((K2 smR) ((tp (chi 1 x✝⁷)) (chi 1 x✝⁵))) ((tp (chi 1 x✝³)) (chi 1 x✝¹))) = ↑(zo L e k x✝⁷ x✝⁵) * (↑(Rm x✝⁷ x✝⁵ x✝³ x✝¹) * ↑(zo L' e' l x✝³ x✝¹))
    rw [Rm_eq F (m ‹_›) (m ‹_›) (m ‹_›) (m ‹_›)]; /-> ⊢ ↑(zo L e k x✝⁷ x✝⁵) * (↑(zo L' e' l x✝³ x✝¹) * ↑(Rm x✝⁷ x✝⁵ x✝³ x✝¹)) = … -/ ring
  have e2 : ∀ {L}, L < 14 → ∀ L' e e' k l, K2 smR (zX L e k).1 (zP L' e' l) = (∑ s ∈ range nx, yy (mir L) e k s * dt (gL 1 s L) (zo L' e' l) : ℝ) := fun h _ _ _ _ _ => by
    --> h : L✝ < 14
    --> ⊢ ((K2 smR) (zX L✝ x✝³ x✝¹).1) (zP x✝⁴ x✝² x✝) = ↑(∑ s ∈ range nx, yy (mir L✝) x✝³ x✝¹ s * dt (gL 1 s L✝) (zo x✝⁴ x✝² x✝))
    have := gL_eq one_lt_two h
    --> this : ∀ (s p q : ℕ), ((KX 1) (XL s L✝).1) ((tp (chi 1 p)) (chi 1 q)) = ↑(gL 1 s L✝ p q)
    rw [KX, if_neg one_ne_zero] at this
    --> this : ∀ (s p q : ℕ), ((K2 smR) (XL s L✝).1) ((tp (chi 1 p)) (chi 1 q)) = ↑(gL 1 s L✝ p q)
    simp only [zX, Prod.fst_sum, Prod.smul_fst, form_suml]; simp only [zP, T2f_r, this, dt, mul_sum, Complex.conj_ofReal]; push_cast; /-> ⊢ ∑ x ∈ range nx, ∑ x_1 ∈ range MM, ∑ i ∈ range MM, ↑(yy (mir L✝) x✝³ x✝¹ x) * (↑(zo x✝⁴ x✝² x✝ x_1 i) * ↑(gL 1 x L✝ x_1 i)) = ∑ x ∈ range nx, ∑ x_1 ∈ range MM, ∑ x_2 ∈ range MM, ↑(yy (mir L✝) x✝³ x✝¹ x) * (↑(gL 1 x L✝ x_1 x_2) * ↑(zo x✝⁴ x✝² x✝ x_1 x_2)) -/ sr
  rw [BB_eq]; dsimp only; rw [← K2_herm _ (zX L' e' l).1, e1, e2 h, e2 h']
  --> ⊢ ↑(qR MM Rm (zo L e k) (zo L' e' l)) + (starRingEnd ℂ) ↑(∑ s ∈ range nx, yy (mir L') e' l s * dt (gL 1 s L') (zo L e k)) + ↑(∑ s ∈ range nx, yy (mir L) e k s * dt (gL 1 s L) (zo L' e' l)) + (BX (zX L e k)) (zX L' e' l) = …
  simp only [zX, form_sum, BX_XL F h h', Complex.conj_ofReal, ← Complex.ofReal_mul, ← Complex.ofReal_sum, ← Complex.ofReal_add]
  --> ⊢ ↑(qR MM Rm (zo L e k) (zo L' e' l) + ∑ s ∈ range nx, … + ∑ s ∈ range nx, … + ∑ i ∈ range nx, ∑ i_1 ∈ range nx, yy (mir L) e k i * yy (mir L') e' l i_1 * if L = L' then gX (mir L) i i_1 else 0) = …
  refine congrArg _ ?_
  --> ⊢ … = if L = L' then … else 0
  have zl : ∀ {L p q}, L < 14 → p ∈ range MM → q ∈ range MM → lab 1 p q ≠ L → ∀ e k, zo L e k p q = 0 := fun h a b n => z8_lab (mt (lab_bb F h (m a) (m b)).1 n)
  split_ifs with i j
  --> i : L = L';  j : e = e'
  --> ⊢ … + ∑ x ∈ range nx, ∑ x_1 ∈ range nx, yy (mir L) e k x * yy (mir L') e' l x_1 * gX (mir L) x x_1 = …
  · subst i j
    --> h' : L < 14;  he' : e < 2;  e1 : ((K2 smR) (zP L e k)) (zP L e l) = ↑(qR MM Rm (zo L e k) (zo L e l))
    --> ⊢ qR MM Rm (zo L e k) (zo L e l) + ∑ s ∈ range nx, yy (mir L) e l s * dt (gL 1 s L) (zo L e k) + ∑ s ∈ range nx, yy (mir L) e k s * dt (gL 1 s L) (zo L e l) + ∑ x ∈ range nx, ∑ x_1 ∈ range nx, yy (mir L) e k x * yy (mir L) e l x_1 * gX (mir L) x x_1 = …
    have b := bb_inv F L
    --> b : Invo MM (bb L)
    have a1 : qR MM Rm (z8 (mir L) e k) (z8 (mir L) e l) = qR MM Rm (zo L e k) (zo L e l) :=
      b.sum fun p hp => b.sum fun q hq => congrArg₂ _ rfl (b.sum fun r hr => b.sum fun s hs => by rw [Rm_bb F hp hq hr hs, zo])
    have a2 : ∀ s l, dt (gL 1 s (mir L)) (z8 (mir L) e l) = dt (gL 1 s L) (zo L e l) := fun s l => b.sum fun p hp => b.sum fun q hq => by rw [gL_bb F hp hq one_lt_two h, zo]
    simp only [Gr, a1, a2, sum_add_distrib]; /-> ⊢ … = qR MM Rm (zo L e k) (zo L e l) + (∑ s ∈ range nx, yy (mir L) e k s * dt (gL 1 s L) (zo L e l) + ∑ s ∈ range nx, yy (mir L) e l s * dt (gL 1 s L) (zo L e k)) + ∑ x ∈ range nx, ∑ x_1 ∈ range nx, yy (mir L) e k x * yy (mir L) e l x_1 * gX (mir L) x x_1 -/ ring
  --> i : L = L';  j : ¬e = e'
  --> ⊢ … + ∑ x ∈ range nx, ∑ x_1 ∈ range nx, yy (mir L) e k x * yy (mir L') e' l x_1 * gX (mir L) x x_1 = 0
  · subst i
    --> h' : L < 14;  e1 : ((K2 smR) (zP L e k)) (zP L e' l) = ↑(qR MM Rm (zo L e k) (zo L e' l))
    --> ⊢ qR MM Rm (zo L e k) (zo L e' l) + ∑ s ∈ range nx, yy (mir L) e' l s * dt (gL 1 s L) (zo L e k) + ∑ s ∈ range nx, yy (mir L) e k s * dt (gL 1 s L) (zo L e' l) + ∑ x ∈ range nx, ∑ x_1 ∈ range nx, yy (mir L) e k x * yy (mir L) e' l x_1 * gX (mir L) x x_1 = 0
    have sw : ∀ e k p q, zo L e k q p = sig e * zo L e k p q := fun _ _ _ _ => z8_sw (mir_lt h) ..
    have a0 : ∀ f g : ℕ → ℕ → ℝ, (∀ p < MM, ∀ q < MM, f q p * g q p = -(f p q * g p q)) → dt f g = 0 := fun f g h => self_eq_neg.1 (by
      --> f g : ℕ → ℕ → ℝ;  h : ∀ p < MM, ∀ q < MM, f q p * g q p = -(f p q * g p q)  ⊢ dt f g = -dt f g
      unfold dt; nth_rw 1 [sum_comm]; simp only [← sum_neg_distrib]; sc; /-> x✝² : x✝³ ∈ range MM;  x✝ : x✝¹ ∈ range MM  ⊢ f x✝¹ x✝³ * g x✝¹ x✝³ = -(f x✝³ x✝¹ * g x✝³ x✝¹) -/ exact h _ (m ‹_›) _ (m ‹_›))
    have ss : sig e * sig e' = -1 := by unfold sig; /-> ⊢ ((if e = 0 then 1 else -1) * if e' = 0 then 1 else -1) = -1 -/ split_ifs <;> first | omega | simp
    have a1 : qR MM Rm (zo L e k) (zo L e' l) = 0 := a0 _ _ fun p hp q hq => by
      --> p : ℕ;  hp : p < MM;  q : ℕ;  hq : q < MM
      --> ⊢ zo L e k q p * ∑ r ∈ range MM, ∑ s ∈ range MM, Rm q p r s * zo L e' l r s = -(zo L e k p q * ∑ r ∈ range MM, ∑ s ∈ range MM, Rm p q r s * zo L e' l r s)
      rw [sum_comm]; simp only [mul_sum, ← sum_neg_distrib]
      --> ⊢ ∑ x ∈ range MM, ∑ i ∈ range MM, zo L e k q p * (Rm q p i x * zo L e' l i x) = ∑ x ∈ range MM, ∑ x_1 ∈ range MM, -(zo L e k p q * (Rm p q x x_1 * zo L e' l x x_1))
      refine sum_congr rfl fun r hr => sum_congr rfl fun s hs => ?_
      --> r : ℕ;  hr : r ∈ range MM;  s : ℕ;  hs : s ∈ range MM
      --> ⊢ zo L e k q p * (Rm q p s r * zo L e' l s r) = -(zo L e k p q * (Rm p q r s * zo L e' l r s))
      rw [sw e k p q, sw e' l r s, Rm_sw F hp hq (m hr) (m hs)]; /-> ⊢ sig e * zo L e k p q * (Rm p q r s * (sig e' * zo L e' l r s)) = … -/ linear_combination zo L e k p q * Rm p q r s * zo L e' l r s * ss
    have a2 : ∀ s l, dt (gL 1 s L) (zo L 1 l) = 0 := fun s l => a0 _ _ fun p _ q _ => by rw [sw 1 l p q, gL_sw one_lt_two h s p q]; /-> e1 : ((K2 smR) (zP L e k)) (zP L e' l✝) = ↑(qR MM Rm (zo L e k) (zo L e' l✝));  a1 : qR MM Rm (zo L e k) (zo L e' l✝) = 0;  s p : ℕ;  x✝¹ : p < MM;  q : ℕ;  x✝ : q < MM  ⊢ gL 1 s L p q * (sig 1 * zo L 1 l p q) = -(gL 1 s L p q * zo L 1 l p q) -/ simp [sig]
    rw [a1]; obtain ⟨rfl, rfl⟩ | ⟨rfl, rfl⟩ : e = 0 ∧ e' = 1 ∨ e = 1 ∧ e' = 0 := by omega
    --> ⊢ 0 + ∑ s ∈ range nx, yy (mir L) 1 l s * dt (gL 1 s L) (zo L 0 k) + ∑ s ∈ range nx, yy (mir L) 0 k s * dt (gL 1 s L) (zo L 1 l) + ∑ x ∈ range nx, ∑ x_1 ∈ range nx, yy (mir L) 0 k x * yy (mir L) 1 l x_1 * gX (mir L) x x_1 = 0
    all_goals simp [a2, yy]
  --> i : ¬L = L'  ⊢ … + ∑ x ∈ range nx, ∑ x_1 ∈ range nx, yy (mir L) e k x * yy (mir L') e' l x_1 * 0 = 0
  · have a1 : qR MM Rm (zo L e k) (zo L' e' l) = 0 := by
      simp only [qR, mul_sum]
      --> ⊢ ∑ x ∈ range MM, ∑ x_1 ∈ range MM, ∑ x_2 ∈ range MM, ∑ i ∈ range MM, zo L e k x x_1 * (Rm x x_1 x_2 i * zo L' e' l x_2 i) = 0
      refine sum_eq_zero fun p hp => sum_eq_zero fun q hq => sum_eq_zero fun r hr => sum_eq_zero fun s hs => ?_
      --> p : ℕ;  hp : p ∈ range MM;  q : ℕ;  hq : q ∈ range MM;  r : ℕ;  hr : r ∈ range MM;  s : ℕ
      --> hs : s ∈ range MM  ⊢ zo L e k p q * (Rm p q r s * zo L' e' l r s) = 0
      obtain n | n | n : lab 1 p q ≠ L ∨ lab 1 r s ≠ L' ∨ lab 1 p q ≠ lab 1 r s := by omega
      · simp [zl h hp hq n]
      · simp [zl h' hr hs n]
      · simp [Rm, n]
    have a2 : ∀ {L L'}, L' < 14 → L ≠ L' → ∀ s e l, dt (gL 1 s L) (zo L' e l) = 0 := fun h n s e l => sum_eq_zero fun p hp => sum_eq_zero fun q hq => by
      --> he : e✝ < 2;  e1 : ((K2 smR) (zP L e✝ k)) (zP L' e' l✝) = ↑(qR MM Rm (zo L e✝ k) (zo L' e' l✝))
      --> a1 : qR MM Rm (zo L e✝ k) (zo L' e' l✝) = 0;  h : L'✝ < 14;  n : L✝ ≠ L'✝;  s p : ℕ
      --> hp : p ∈ range MM;  q : ℕ;  hq : q ∈ range MM  ⊢ gL 1 s L✝ p q * zo L'✝ e l p q = 0
      unfold gL; split_ifs
      --> h✝ : lab 1 p q = L✝  ⊢ gT 1 s p q * zo L'✝ e l p q = 0
      · rw [zl h hp hq (by omega), mul_zero]
      --> h✝ : ¬lab 1 p q = L✝  ⊢ 0 * zo L'✝ e l p q = 0
      · simp
    simp [a1, a2 h' i, a2 h (Ne.symm i)]
lemma cq1 (n) (A : ℕ → ℕ → ℝ) (x : ℕ → ℂ) : (∑ k ∈ range n, ∑ l ∈ range n, conj (x k) * x l * A k l).re = q1 n A (fun k => (x k).re) + q1 n A fun k => (x k).im := by
  simp only [q1, Complex.re_sum, ← sum_add_distrib]; sc; simp; /-> x✝² : x✝³ ∈ range n;  x✝ : x✝¹ ∈ range n  ⊢ ((x x✝³).re * (x x✝¹).re + (x x✝³).im * (x x✝¹).im) * A x✝³ x✝¹ = (x x✝³).re * A x✝³ x✝¹ * (x x✝¹).re + (x x✝³).im * A x✝³ x✝¹ * (x x✝¹).im -/ ring
lemma cn2 (z : ℂ) : ‖z‖ ^ 2 = z.re ^ 2 + z.im ^ 2 := by rw [Complex.sq_norm, Complex.normSq_apply]; ring
def SK {R} [AddCommMonoid R] (g : ℕ) (f : ℕ → ℕ → ℕ → R) : R := ∑ L ∈ range 14, ∑ e ∈ range 2, ∑ k ∈ range (nz (mir L) e g), f L e k
lemma BB_le (F : Fx) (w : ℕ → ℕ → ℕ → ℂ) : (BB (SK 2 fun L e k => w L e k • (zP L e k, zX L e k)) (SK 2 fun L e k => w L e k • (zP L e k, zX L e k))).re ≤
    SK 2 fun L e k => ‖w L e k‖ ^ 2 := by
  unfold SK; rw [LinearMap.map_sum₂, Complex.re_sum]; refine sum_le_sum fun L hL => ?_
  --> L : ℕ;  hL : L ∈ range 14
  --> ⊢ ((BB (∑ e ∈ range 2, ∑ k ∈ range (nz (mir L) e 2), (fun L e k => w L e k • (zP L e k, zX L e k)) L e k)) (∑ L ∈ range 14, ∑ e ∈ range 2, ∑ k ∈ range (nz (mir L) e 2), (fun L e k => w L e k • (zP L e k, zX L e k)) L e k)).re ≤ ∑ e ∈ range 2, ∑ k ∈ range (nz (mir L) e 2), (fun L e k => ‖w L e k‖ ^ 2) L e k
  rw [LinearMap.map_sum₂, Complex.re_sum]; refine sum_le_sum fun e he => ?_
  --> e : ℕ;  he : e ∈ range 2  ⊢ ((BB (∑ k ∈ range (nz (mir L) e 2), …)) …).re ≤ …
  have c := fun L' (a : L' ∈ range 14) e' (b : e' ∈ range 2) => BB_col F (mem_range.1 hL) (mem_range.1 a) (mem_range.1 he) (mem_range.1 b)
  --> c : ∀ L' ∈ range 14, ∀ e' ∈ range 2, ∀ (k l : ℕ), (BB (zP L e k, zX L e k)) (zP L' e' l, zX L' e' l) = ↑(if L = L' then if e = e' then Gr (mir L) e k l + ∑ s ∈ range nx, ∑ t ∈ range nx, yy (mir L) e k s * yy (mir L) e l t * gX (mir L) s t else 0 else 0)
  rw [map_sum (BB _), sum_eq_single_of_mem L hL fun L' a n => by
      --> L' : ℕ;  a : L' ∈ range 14;  n : L' ≠ L
      --> ⊢ … (∑ e ∈ range 2, ∑ k ∈ range (nz (mir L') e 2), … L' e k) = 0
      rw [map_sum (BB _)]; /-> ⊢ ∑ x ∈ range 2, … (∑ k ∈ range (nz (mir L') x 2), … L' x k) = 0 -/ exact sum_eq_zero fun e' b => by simp only [form_sum, c L' a e' b, if_neg n.symm]; /-> e' : ℕ;  b : e' ∈ range 2  ⊢ ∑ x ∈ range (nz (mir L) e 2), ∑ x_1 ∈ range (nz (mir L') e' 2), (starRingEnd ℂ) (w L e x) * w L' e' x_1 * ↑0 = 0 -/ simp,
    map_sum (BB _), sum_eq_single_of_mem e he fun e' b n => by simp only [form_sum, c L hL e' b, if_neg n.symm]; /-> e' : ℕ;  b : e' ∈ range 2;  n : e' ≠ e  ⊢ ∑ x ∈ range (nz (mir L) e 2), ∑ x_1 ∈ range (nz (mir L) e' 2), (starRingEnd ℂ) (w L e x) * w L e' x_1 * ↑(if True then 0 else 0) = 0 -/ simp]
  --> ⊢ (… (∑ k ∈ range (nz (mir L) e 2), …)).re ≤ …
  simp only [form_sum, c L hL e he, if_true, cq1, cn2]; rw [sum_add_distrib]
  exact add_le_add (gram_le F (mir_lt (mem_range.1 hL)) (mem_range.1 he) _) (gram_le F (mir_lt (mem_range.1 hL)) (mem_range.1 he) _)

def Qv (N : ℕ) (e : ℕ → E1) (v : ℕ → ℂ) : E1 := ∑ p ∈ Ico MM N, v p • e p
def AQ (N : ℕ) (e : ℕ → E1) (v : ℕ → ℂ) : ℝ := cc * (TT (Qv N e v) (Qv N e v)).re
def Wd' (d : ℕ → ℕ → ℂ) (L e k : ℕ) : ℂ := ∑ p ∈ range MM, ∑ q ∈ range MM, d p q * Zo L e k p q
section
variable (F : Fx) {N : ℕ} {e : ℕ → E1} (le : MM ≤ N) (eq : ∀ p < MM, e p = chi 1 p) (o : ON N e)
include le o in
lemma Qv_orth (v) {p} (h : p < MM) : SS (Qv N e v) (e p) = 0 := by
  rw [Qv, form_suml]; /-> ⊢ ∑ i ∈ Ico MM N, (starRingEnd ℂ) (v i) * (SS (e i)) (e p) = 0 -/ exact sum_eq_zero fun q hq => by rw [mem_Ico] at hq; /-> q : ℕ;  hq : MM ≤ q ∧ q < N  ⊢ (starRingEnd ℂ) (v q) * (SS (e q)) (e p) = 0 -/ rw [o q hq.2 p (by omega), if_neg (by omega), mul_zero]
include F le eq o
lemma tail_le {f : E3} (ok : f ∈ OKs) (d : ℕ → ℕ → ℂ) : -2 * (K2 smS f.1 (T2f N e d) - K2 smS f.1 (T2f MM e d)).re ≤
    ∑ q ∈ range N, (if q < Mc then 1 / 3 else 1) * (AQ N e (d · q) + AQ N e (d q)) + (Cost MM (chi 1) (tau 1) f.1 f.1 f.2 f.2).re / (Real.pi * cc) := by
  obtain ⟨-, -, -, mc, c0⟩ := F.size_
  --> mc : Mc ≤ MM;  c0 : 0 < cc
  obtain ⟨t, t0, t2, t1⟩ : ∃ t : ℕ → ℝ, (∀ n, t n ≠ 0) ∧ (∀ n, t n ^ 2 = if n < Mc then 3 else 1) ∧ ∀ n, ¬n < MM → t n = 1 :=
    ⟨fun n => if n < Mc then √3 else 1, fun n => by dsimp only; split_ifs <;> simp, fun n => by dsimp only; split_ifs <;> simp, fun n h => if_neg (by omega)⟩
  have ec : Cost MM e (fun p => t p ^ 2 - 1 / 4) f.1 f.1 f.2 f.2 = Cost MM (chi 1) (tau 1) f.1 f.1 f.2 f.2 := by
    rw [show (fun p => t p ^ 2 - 1 / 4) = tau 1 by ext p; rw [t2, tau, if_neg one_ne_zero]; /-> p : ℕ  ⊢ (if p < Mc then 3 else 1) - 1 / 4 = if p < Mc then 11 / 4 else 3 / 4 -/ split_ifs <;> norm_num]
    --> ⊢ Cost MM e (tau 1) f.1 f.1 f.2 f.2 = Cost MM (chi 1) (tau 1) f.1 f.1 f.2 f.2
    simp +contextual only [Cost, fun p (h : p ∈ range MM) => eq p (mem_range.1 h)]
  obtain ⟨O, hO⟩ : ∃ O : ℕ → ℕ → ℂ, ∀ p q, K2 smS f.1 (tp (e p) (e q)) = O p q := ⟨_, fun _ _ => rfl⟩
  have sw : ∀ p q, O p q = O q p := fun p q => by rw [← hO, ← hO]; /-> p q : ℕ  ⊢ ((K2 smS) f.1) ((tp (e p)) (e q)) = ((K2 smS) f.1) ((tp (e q)) (e p)) -/ exact K2_sw smS (fun _ _ => rfl) ok.2.1 (tp_sw _ _)
  have key : ∀ d : ℕ → ℕ → ℂ, -2 * ∑ n ∈ range N, (if n < MM then 1 else 1 / 2) * ∑ p ∈ Ico MM N, (d n p * O p n).re ≤
      ∑ q ∈ range N, (if q < Mc then 1 / 3 else 1) * AQ N e (d q) + (Cost MM (chi 1) (tau 1) f.1 f.1 f.2 f.2).re / (Real.pi * cc) / 2 := fun d => by
    --> ⊢ -2 * ∑ n ∈ range N, (if n < MM then 1 else 1 / 2) * ∑ p ∈ Ico MM N, (d n p * O p n).re ≤ ∑ q ∈ range N, (if q < Mc then 1 / 3 else 1) * AQ N e (d q) + … / 2
    have := gem_le le o (fun p h => by rw [eq p h, chi_pg]; exact sum_mem fun a _ => GS.smul_mem _ (gau_GS _ _)) ok.1 ok.2.1 (fun p => (ok.2.2 p).1)
      (fun p h => eq p h ▸ (ok.2.2 p).2) t (fun n => ((-cc / t n : ℝ) : ℂ) • Qv N e (d n)) fun n p h => by rw [LinearMap.map_smulₛₗ₂, Qv_orth le o _ h, smul_zero]
    --> this : 2 * ∑ n ∈ range N, (if n < MM then t n else 1 / 2) * (((K2 smS) ((tp (↑(-cc / t n) • Qv N e (d n))) (e n))) f.1).re ≤ ∑ n ∈ range N, ((TT (↑(-cc / t n) • Qv N e (d n))) (↑(-cc / t n) • Qv N e (d n))).re + (Cost MM e (fun p => t p ^ 2 - 1 / 4) f.1 f.1 f.2 f.2).re / (2 * Real.pi)
    rw [ec] at this
    --> this : … ≤ … + (Cost MM (chi 1) (tau 1) f.1 f.1 f.2 f.2).re / (2 * Real.pi)
    refine le_of_mul_le_mul_left (le_trans (le_of_eq ?_) (this.trans_eq ?_)) c0
    --> ⊢ cc * (-2 * …) = 2 * ∑ n ∈ range N, (if n < MM then t n else 1 / 2) * (((K2 smS) ((tp (↑(-cc / t n) • Qv N e (d n))) (e n))) f.1).re
    · simp only [mul_sum (range N)]; refine sum_congr rfl fun n _ => ?_
      --> n : ℕ;  x✝ : n ∈ range N
      --> ⊢ cc * (-2 * ((if n < MM then 1 else 1 / 2) * ∑ p ∈ Ico MM N, (d n p * O p n).re)) = 2 * ((if n < MM then t n else 1 / 2) * …)
      rw [(K2_herm _).re, LinearMap.map_smul₂, map_smul, smul_eq_mul, Complex.re_ofReal_mul, Qv, LinearMap.map_sum₂, map_sum, Complex.re_sum]
      --> ⊢ … = 2 * ((if n < MM then t n else 1 / 2) * (-cc / t n * ∑ i ∈ Ico MM N, (((K2 smS) f.1) ((tp (d n i • e i)) (e n))).re))
      simp only [LinearMap.map_smul₂ tp]; simp only [map_smul, smul_eq_mul, hO]
      --> ⊢ … = 2 * ((if n < MM then t n else 1 / 2) * (-cc / t n * ∑ p ∈ Ico MM N, (d n p * O p n).re))
      have := t0 n
      --> this : t n ≠ 0
      split_ifs with h
      --> h : n < MM  ⊢ cc * (-2 * (1 * ∑ p ∈ Ico MM N, (d n p * O p n).re)) = 2 * (t n * …)
      · field_simp
      --> h : ¬n < MM  ⊢ cc * (-2 * (1 / 2 * ∑ p ∈ Ico MM N, (d n p * O p n).re)) = 2 * (1 / 2 * …)
      · rw [t1 n h]; /-> ⊢ … = 2 * (1 / 2 * (-cc / 1 * ∑ p ∈ Ico MM N, (d n p * O p n).re)) -/ ring
    --> ⊢ ∑ n ∈ range N, ((TT (↑(-cc / t n) • Qv N e (d n))) (↑(-cc / t n) • Qv N e (d n))).re + … / (2 * Real.pi) = cc * (∑ q ∈ range N, (if q < Mc then 1 / 3 else 1) * AQ N e (d q) + (Cost MM (chi 1) (tau 1) f.1 f.1 f.2 f.2).re / (Real.pi * cc) / 2)
    · rw [mul_add, mul_sum]; refine congrArg₂ _ (sum_congr rfl fun n _ => ?_) (by field_simp)
      --> n : ℕ;  x✝ : n ∈ range N  ⊢ … = cc * ((if n < Mc then 1 / 3 else 1) * AQ N e (d n))
      simp only [LinearMap.map_smulₛₗ₂, map_smul, smul_eq_mul, Complex.conj_ofReal, Complex.re_ofReal_mul, AQ]
      --> ⊢ -cc / t n * (-cc / t n * ((TT (Qv N e (d n))) (Qv N e (d n))).re) = cc * ((if n < Mc then 1 / 3 else 1) * (cc * ((TT (Qv N e (d n))) (Qv N e (d n))).re))
      rw [← mul_assoc, ← sq, div_pow, t2]; /-> ⊢ ((-cc) ^ 2 / if n < Mc then 3 else 1) * … = … -/ split_ifs <;> ring
  have k1 := key d
  --> k1 : -2 * ∑ n ∈ range N, (if n < MM then 1 else 1 / 2) * ∑ p ∈ Ico MM N, (d n p * O p n).re ≤ ∑ q ∈ range N, (if q < Mc then 1 / 3 else 1) * AQ N e (d q) + (Cost MM (chi 1) (tau 1) f.1 f.1 f.2 f.2).re / (Real.pi * cc) / 2
  have k2 := key fun q p => d p q
  --> k2 : -2 * ∑ n ∈ range N, (if n < MM then 1 else 1 / 2) * ∑ p ∈ Ico MM N, (d p n * O p n).re ≤ (∑ q ∈ range N, (if q < Mc then 1 / 3 else 1) * AQ N e fun p => d p q) + (Cost MM (chi 1) (tau 1) f.1 f.1 f.2 f.2).re / (Real.pi * cc) / 2
  have sp : ∀ g : ℕ → ℝ, ∑ n ∈ range N, (if n < MM then 1 else 1 / 2) * g n = ∑ n ∈ range MM, g n + (∑ n ∈ Ico MM N, g n) / 2 := fun g => by
    --> g : ℕ → ℝ
    --> ⊢ ∑ n ∈ range N, (if n < MM then 1 else 1 / 2) * g n = ∑ n ∈ range MM, g n + (∑ n ∈ Ico MM N, g n) / 2
    rw [← sum_range_add_sum_Ico _ le, sum_div]
    --> ⊢ ∑ k ∈ range MM, (if k < MM then 1 else 1 / 2) * g k + ∑ k ∈ Ico MM N, (if k < MM then 1 else 1 / 2) * g k = ∑ n ∈ range MM, g n + ∑ i ∈ Ico MM N, g i / 2
    exact congrArg₂ _ (sum_congr rfl fun n h => by simp [mem_range.1 h]) (sum_congr rfl fun n h => by rw [if_neg (mem_Ico.1 h).1.not_gt]; /-> n : ℕ;  h : n ∈ Ico MM N  ⊢ 1 / 2 * g n = g n / 2 -/ ring)
  rw [sp] at k1 k2
  --> k1 : -2 * (∑ n ∈ range MM, ∑ p ∈ Ico MM N, (d n p * O p n).re + (∑ n ∈ Ico MM N, ∑ p ∈ Ico MM N, (d n p * O p n).re) / 2) ≤ …
  --> k2 : -2 * (∑ n ∈ range MM, ∑ p ∈ Ico MM N, (d p n * O p n).re + (∑ n ∈ Ico MM N, ∑ p ∈ Ico MM N, (d p n * O p n).re) / 2) ≤ …
  simp +singlePass only [show ∀ n p, d n p * O p n = d n p * O n p from fun n p => by rw [sw]] at k1
  --> k1 : -2 * (∑ x ∈ range MM, ∑ x_1 ∈ Ico MM N, (d x x_1 * O x x_1).re + (∑ x ∈ Ico MM N, ∑ x_1 ∈ Ico MM N, (d x x_1 * O x x_1).re) / 2) ≤ …
  rw [sum_comm (s := range MM), sum_comm (s := Ico MM N) (t := Ico MM N)] at k2
  --> k2 : -2 * (∑ y ∈ Ico MM N, ∑ x ∈ range MM, (d y x * O y x).re + (∑ y ∈ Ico MM N, ∑ x ∈ Ico MM N, (d y x * O y x).re) / 2) ≤ …
  simp only [mul_add, sum_add_distrib, T2f_r, hO, Complex.sub_re, Complex.re_sum]
  --> ⊢ -2 * (∑ x ∈ range N, ∑ i ∈ range N, (d x i * O x i).re - ∑ x ∈ range MM, ∑ i ∈ range MM, (d x i * O x i).re) ≤ (∑ x ∈ range N, (if x < Mc then 1 / 3 else 1) * AQ N e fun x_1 => d x_1 x) + ∑ x ∈ range N, (if x < Mc then 1 / 3 else 1) * AQ N e (d x) + …
  conv_lhs => simp only [← sum_range_add_sum_Ico _ le, sum_add_distrib]
  --> ⊢ -2 * (… + ∑ x ∈ range MM, ∑ i ∈ Ico MM N, (d x i * O x i).re + (∑ x ∈ Ico MM N, ∑ i ∈ range MM, (d x i * O x i).re + ∑ x ∈ Ico MM N, ∑ i ∈ Ico MM N, (d x i * O x i).re) - ∑ x ∈ range MM, ∑ i ∈ range MM, (d x i * O x i).re) ≤ …
  linarith
lemma pair0 (d : ℕ → ℕ → ℂ) (g) (hg : g = 1 ∨ g = 2) : ∃ f ∈ OKs, (g = 1 ∨ (∀ p q, d q p = -d p q) → f = 0) ∧
    (SK g fun L t k => ‖Wd' d L t k‖ ^ 2) + 2 * (K2 smS f.1 (T2f N e d) - K2 smS f.1 (T2f MM e d)).re +
      (Cost MM (chi 1) (tau 1) f.1 f.1 f.2 f.2).re / (Real.pi * cc) ≤ (K2 smV (T2f N e d) (T2f N e d)).re := by
  have m : ∀ {n p}, p ∈ range n → p < n := mem_range.1
  obtain ⟨w, hw⟩ : ∃ w : ℕ → ℕ → ℕ → ℂ, ∀ L t k, w L t k = if k < nz (mir L) t g then Wd' d L t k else 0 := ⟨_, fun _ _ _ => rfl⟩
  have h1 := BB_le F w
  --> h1 : ((BB (SK 2 fun L e k => w L e k • (zP L e k, zX L e k))) (SK 2 fun L e k => w L e k • (zP L e k, zX L e k))).re ≤ SK 2 fun L e k => ‖w L e k‖ ^ 2
  obtain ⟨X, hX⟩ : ∃ X, X = SK 2 fun L e k => w L e k • (zP L e k, zX L e k) := ⟨_, rfl⟩
  have x2 : X.2 = SK 2 fun L e k => w L e k • zX L e k := by simp only [hX, SK, Prod.snd_sum, Prod.smul_snd]
  have cut : ∀ f : ℕ → ℕ → ℕ → ℝ, (∀ L t k, f L t k = if k < nz (mir L) t g then ‖Wd' d L t k‖ ^ 2 else 0) → SK 2 f = SK g fun L t k => ‖Wd' d L t k‖ ^ 2 := fun f h =>
    sum_congr rfl fun L a => sum_congr rfl fun t b => by
      --> f : ℕ → ℕ → ℕ → ℝ;  h : ∀ (L t k : ℕ), f L t k = if k < nz (mir L) t g then ‖Wd' d L t k‖ ^ 2 else 0
      --> L : ℕ;  a : L ∈ range 14;  t : ℕ;  b : t ∈ range 2
      --> ⊢ ∑ k ∈ range (nz (mir L) t 2), f L t k = ∑ k ∈ range (nz (mir L) t g), (fun L t k => ‖Wd' d L t k‖ ^ 2) L t k
      have := F.nz_ _ (mir_lt (m a)) t (m b)
      --> this : zl (mir L) ≤ nh (mir L) ∧ nz (mir L) t 0 ≤ nz (mir L) t 1 ∧ nz (mir L) t 1 ≤ nz (mir L) t 2
      simp only [h]; /-> ⊢ (∑ x ∈ range (nz (mir L) t 2), if x < nz (mir L) t g then ‖Wd' d L t x‖ ^ 2 else 0) = ∑ x ∈ range (nz (mir L) t g), ‖Wd' d L t x‖ ^ 2 -/ exact sum_lt (by rcases hg with rfl | rfl <;> omega) _
  refine ⟨X.2, x2 ▸ sum_mem fun _ _ => sum_mem fun _ _ => sum_mem fun _ _ => OKs.smul_mem _ (sum_mem fun _ _ => OKs.smul_mem _ (XL_ok _ _)), fun h => ?_, ?_⟩
  --> h : g = 1 ∨ ∀ (p q : ℕ), d q p = -d p q  ⊢ X.2 = 0
  · rw [x2]; refine sum_eq_zero fun L _ => sum_eq_zero fun t _ => sum_eq_zero fun k _ => ?_
    --> L : ℕ;  x✝² : L ∈ range 14;  t : ℕ;  x✝¹ : t ∈ range 2;  k : ℕ;  x✝ : k ∈ range (nz (mir L) t 2)
    --> ⊢ (fun L e k => w L e k • zX L e k) L t k = 0
    by_cases y : t = 0 ∧ nz (mir L) t 1 ≤ k
    swap; /-> y : ¬(t = 0 ∧ nz (mir L) t 1 ≤ k) -/ · simp only [zX, yy, if_neg y, Complex.ofReal_zero, zero_smul, sum_const_zero, smul_zero]
    --> y : t = 0 ∧ nz (mir L) t 1 ≤ k
    suffices w L t k = 0 by simp only [this, zero_smul]
    rcases h with rfl | h
    --> hg : 1 = 1 ∨ 1 = 2;  hw : ∀ (L t k : ℕ), w L t k = if k < nz (mir L) t 1 then Wd' d L t k else 0
    --> cut : ∀ (f : ℕ → ℕ → ℕ → ℝ), (∀ (L t k : ℕ), f L t k = if k < nz (mir L) t 1 then ‖Wd' d L t k‖ ^ 2 else 0) → SK 2 f = SK 1 fun L t k => ‖Wd' d L t k‖ ^ 2
    · rw [hw, if_neg y.2.not_gt]
    --> h : ∀ (p q : ℕ), d q p = -d p q
    have : Wd' d L t k = 0 := CharZero.eq_neg_self_iff.1 (by
      --> ⊢ Wd' d L t k = -Wd' d L t k
      unfold Wd'; nth_rw 1 [sum_comm]; simp only [← sum_neg_distrib]
      --> ⊢ ∑ y ∈ range MM, ∑ x ∈ range MM, d x y * ↑(Zo L t k x y) = ∑ x ∈ range MM, ∑ x_1 ∈ range MM, -(d x x_1 * ↑(Zo L t k x x_1))
      refine sum_congr rfl fun p _ => sum_congr rfl fun q _ => ?_
      --> p : ℕ;  x✝¹ : p ∈ range MM;  q : ℕ;  x✝ : q ∈ range MM
      --> ⊢ d q p * ↑(Zo L t k q p) = -(d p q * ↑(Zo L t k p q))
      rw [h p q, Zo, Z8_sw, sig, if_pos y.1, one_mul, neg_mul, Zo])
    simp [hw, this]
  --> ⊢ … + 2 * (((K2 smS) X.2.1) (T2f N e d) - ((K2 smS) X.2.1) (T2f MM e d)).re + (Cost MM (chi 1) (tau 1) X.2.1 X.2.1 X.2.2 X.2.2).re / (Real.pi * cc) ≤ …
  rw [← hX, cut _ fun _ _ _ => by rw [hw]; split_ifs <;> simp] at h1
  --> h1 : ((BB X) X).re ≤ SK g fun L t k => ‖Wd' d L t k‖ ^ 2
  have h2 := baz2 (X.1 + X.2.1) (T2f N e d)
  --> h2 : 2 * (((K2 smS) (X.1 + X.2.1)) (T2f N e d)).re ≤ (((K2 smR) (X.1 + X.2.1)) (X.1 + X.2.1)).re + (((K2 smV) (T2f N e d)) (T2f N e d)).re
  have h3 : ∀ L < 14, ∀ t k, K2 smS (zP L t k) (T2f N e d) + K2 smS (zX L t k).1 (T2f MM e d) = Wd' d L t k := fun L hL t k => by
    --> L : ℕ;  hL : L < 14;  t k : ℕ
    --> ⊢ ((K2 smS) (zP L t k)) (T2f N e d) + ((K2 smS) (zX L t k).1) (T2f MM e d) = Wd' d L t k
    rw [zP, T2f_l, T2f_r _ MM]; simp only [Wd', ← sum_add_distrib]
    --> ⊢ ∑ x ∈ range MM, ∑ x_1 ∈ range MM, ((starRingEnd ℂ) ↑(zo L t k x x_1) * ((K2 smS) ((tp (chi 1 x)) (chi 1 x_1))) (T2f N e d) + d x x_1 * ((K2 smS) (zX L t k).1) ((tp (e x)) (e x_1))) = ∑ p ∈ range MM, ∑ q ∈ range MM, d p q * ↑(Zo L t k p q)
    refine sum_congr rfl fun p a => sum_congr rfl fun q b => ?_
    --> p : ℕ;  a : p ∈ range MM;  q : ℕ;  b : q ∈ range MM
    --> ⊢ (starRingEnd ℂ) ↑(zo L t k p q) * ((K2 smS) ((tp (chi 1 p)) (chi 1 q))) (T2f N e d) + d p q * ((K2 smS) (zX L t k).1) ((tp (e p)) (e q)) = d p q * ↑(Zo L t k p q)
    have : K2 smS (tp (e p) (e q)) (T2f N e d) = d p q := by
      simp only [T2f_r, S2_tp, mul_comm (d _ _), mul_assoc, ← mul_sum, o.sum (range_mono le a), o.sum (range_mono le b)]
    have g := gL_eq two_pos hL
    --> hg : g✝ = 1 ∨ g✝ = 2;  hw : ∀ (L t k : ℕ), w L t k = if k < nz (mir L) t g✝ then Wd' d L t k else 0
    --> h1 : ((BB X) X).re ≤ SK g✝ fun L t k => ‖Wd' d L t k‖ ^ 2
    --> cut : ∀ (f : ℕ → ℕ → ℕ → ℝ), (∀ (L t k : ℕ), f L t k = if k < nz (mir L) t g✝ then ‖Wd' d L t k‖ ^ 2 else 0) → SK 2 f = SK g✝ fun L t k => ‖Wd' d L t k‖ ^ 2
    --> g : ∀ (s p q : ℕ), ((KX 0) (XL s L).1) ((tp (chi 1 p)) (chi 1 q)) = ↑(gL 0 s L p q)
    rw [KX, if_pos rfl] at g
    --> g : ∀ (s p q : ℕ), ((K2 smS) (XL s L).1) ((tp (chi 1 p)) (chi 1 q)) = ↑(gL 0 s L p q)
    rw [eq p (m a), eq q (m b)] at this ⊢
    --> this : ((K2 smS) ((tp (chi 1 p)) (chi 1 q))) (T2f N e d) = d p q
    --> ⊢ … + d p q * ((K2 smS) (zX L t k).1) ((tp (chi 1 p)) (chi 1 q)) = d p q * ↑(Zo L t k p q)
    simp only [this, zX, Prod.fst_sum, Prod.smul_fst, form_suml, g, Complex.conj_ofReal, zo, z8, gL_bb F (m a) (m b) two_pos hL, Zo]
    --> ⊢ ↑(Z8 (mir L) t k (bb L p) (bb L q) - ∑ x ∈ range nx, yy (mir L) t k x * gL 0 x L p q) * d p q + d p q * ∑ x ∈ range nx, ↑(yy (mir L) t k x) * ↑(gL 0 x L p q) = d p q * ↑(Z8 (mir L) t k (bb L p) (bb L q))
    push_cast; /-> ⊢ (↑(Z8 (mir L) t k (bb L p) (bb L q)) - …) * d p q + d p q * ∑ x ∈ range nx, ↑(yy (mir L) t k x) * ↑(gL 0 x L p q) = … -/ ring
  have h4 : (K2 smS X.1 (T2f N e d) + K2 smS X.2.1 (T2f MM e d)).re = SK 2 fun L t k => (conj (w L t k) * Wd' d L t k).re := by
    simp only [hX, SK, Prod.fst_sum, Prod.snd_sum, Prod.smul_fst, Prod.smul_snd, LinearMap.map_sum₂, LinearMap.map_smulₛₗ₂, smul_eq_mul, ← sum_add_distrib, Complex.re_sum]
    --> ⊢ ∑ x ∈ range 14, ∑ x_1 ∈ range 2, ∑ i ∈ range (nz (mir x) x_1 2), ((starRingEnd ℂ) (w x x_1 i) * ((K2 smS) (zP x x_1 i)) (T2f N e d) + (starRingEnd ℂ) (w x x_1 i) * ((K2 smS) (zX x x_1 i).1) (T2f MM e d)).re = ∑ x ∈ range 14, ∑ x_1 ∈ range 2, ∑ x_2 ∈ range (nz (mir x) x_1 2), ((starRingEnd ℂ) (w x x_1 x_2) * Wd' d x x_1 x_2).re
    sc; /-> x✝⁴ : x✝⁵ ∈ range 14;  x✝² : x✝³ ∈ range 2;  x✝ : x✝¹ ∈ range (nz (mir x✝⁵) x✝³ 2)  ⊢ ((starRingEnd ℂ) (w x✝⁵ x✝³ x✝¹) * ((K2 smS) (zP x✝⁵ x✝³ x✝¹)) (T2f N e d) + (starRingEnd ℂ) (w x✝⁵ x✝³ x✝¹) * ((K2 smS) (zX x✝⁵ x✝³ x✝¹).1) (T2f MM e d)).re = ((starRingEnd ℂ) (w x✝⁵ x✝³ x✝¹) * Wd' d x✝⁵ x✝³ x✝¹).re -/ rw [← mul_add, h3 _ (m ‹_›)]
  rw [cut _ fun _ _ _ => by rw [hw]; split_ifs <;> simp [cn2]; ring] at h4
  --> h4 : (((K2 smS) X.1) (T2f N e d) + ((K2 smS) X.2.1) (T2f MM e d)).re = SK g fun L t k => ‖Wd' d L t k‖ ^ 2
  simp only [BB_eq, BX_eq, map_add, LinearMap.add_apply, Complex.add_re, Complex.sub_re, Complex.div_ofReal_re] at h1 h2 h4 ⊢
  --> h4 : (((K2 smS) X.1) (T2f N e d)).re + (((K2 smS) X.2.1) (T2f MM e d)).re = SK g fun L t k => ‖Wd' d L t k‖ ^ 2
  --> h1 : (((K2 smR) X.1) X.1).re + (((K2 smR) X.1) X.2.1).re + (((K2 smR) X.2.1) X.1).re + ((((K2 smR) X.2.1) X.2.1).re + (Cost MM (chi 1) (tau 1) X.2.1 X.2.1 X.2.2 X.2.2).re / (Real.pi * cc)) ≤ SK g fun L t k => ‖Wd' d L t k‖ ^ 2
  --> h2 : 2 * ((((K2 smS) X.1) (T2f N e d)).re + (((K2 smS) X.2.1) (T2f N e d)).re) ≤ (((K2 smR) X.1) X.1).re + (((K2 smR) X.2.1) X.1).re + ((((K2 smR) X.1) X.2.1).re + (((K2 smR) X.2.1) X.2.1).re) + …
  --> ⊢ … + 2 * ((((K2 smS) X.2.1) (T2f N e d)).re - (((K2 smS) X.2.1) (T2f MM e d)).re) + … ≤ …
  linarith
lemma pair1 (d : ℕ → ℕ → ℂ) (g) (hg : g = 1 ∨ g = 2) (h : g = 1 ∨ ∀ p q, d q p = -d p q) :
    (SK g fun L t k => ‖Wd' d L t k‖ ^ 2) ≤ (K2 smV (T2f N e d) (T2f N e d)).re := by
  obtain ⟨f, -, z, k⟩ := pair0 F le eq o d g hg
  --> f : E3;  z : (g = 1 ∨ ∀ (p q : ℕ), d q p = -d p q) → f = 0
  --> k : (SK g fun L t k => ‖Wd' d L t k‖ ^ 2) + 2 * (((K2 smS) f.1) (T2f N e d) - ((K2 smS) f.1) (T2f MM e d)).re + (Cost MM (chi 1) (tau 1) f.1 f.1 f.2 f.2).re / (Real.pi * cc) ≤ (((K2 smV) (T2f N e d)) (T2f N e d)).re
  simpa [z h, Cost] using k
lemma pair2 (d : ℕ → ℕ → ℂ) : (SK 2 fun L t k => ‖Wd' d L t k‖ ^ 2) ≤ (K2 smV (T2f N e d) (T2f N e d)).re +
    ∑ q ∈ range N, (if q < Mc then 1 / 3 else 1) * (AQ N e (d · q) + AQ N e (d q)) := by
  obtain ⟨f, ok, -, k⟩ := pair0 F le eq o d 2 (by simp)
  --> f : E3;  ok : f ∈ OKs
  --> k : (SK 2 fun L t k => ‖Wd' d L t k‖ ^ 2) + 2 * (((K2 smS) f.1) (T2f N e d) - ((K2 smS) f.1) (T2f MM e d)).re + (Cost MM (chi 1) (tau 1) f.1 f.1 f.2 f.2).re / (Real.pi * cc) ≤ (((K2 smV) (T2f N e d)) (T2f N e d)).re
  linarith [tail_le F le eq o ok d]
end

end H7
end
end PartG3

section PartF1
open Finset ComplexConjugate Numerics
noncomputable section
namespace H7

def Xf (g p q r s : ℕ) : ℝ := SK g fun L e k => Zo L e k p q * Zo L e k r s
lemma hx_ok (F : Fx) {p q} (a : p < MM) (b : q < MM) (l : lab 1 p q < 8) : hx p q < nh (lab 1 p q) ∧ hq (lab 1 p q) (hx p q) = max p q := by
  have := F.hl2_ (max p q) (by omega) (min p q) (by omega)
  --> this : 8 ≤ lab 1 (min p q) (max p q) ∨ hix 2 (min p q) (max p q) < nh (lab 1 (min p q) (max p q)) ∧ hp (lab 1 (min p q) (max p q)) (hix 2 (min p q) (max p q)) = min p q ∧ hq (lab 1 (min p q) (max p q)) (hix 2 (min p q) (max p q)) = max p q
  rw [show lab 1 (min p q) (max p q) = lab 1 p q by rcases le_total p q with h | h <;> simp [h, lab_comm 1 p q]] at this
  --> this : 8 ≤ lab 1 p q ∨ hix 2 (min p q) (max p q) < nh (lab 1 p q) ∧ hp (lab 1 p q) (hix 2 (min p q) (max p q)) = min p q ∧ hq (lab 1 p q) (hix 2 (min p q) (max p q)) = max p q
  unfold hx; /-> ⊢ hix 2 (min p q) (max p q) < nh (lab 1 p q) ∧ hq (lab 1 p q) (hix 2 (min p q) (max p q)) = max p q -/ omega
lemma Xh_eq (F : Fx) {g L e i j} (hg : g < 3) (h : L < 8) (he : e < 2) (a : i < nh L) (b : j < nh L) :
    (Xh g L e (min i j) (max i j) : ℝ) = XB + 2 ^ 44 * ∑ k ∈ range (nz L e g), Zr L e i k * Zr L e j k := by
  wlog le : i ≤ j generalizing i j
  --> this : ∀ {i j : ℕ}, i < nh L → j < nh L → i ≤ j → ↑(Xh g L e (min i j) (max i j)) = ↑XB + 2 ^ 44 * ∑ k ∈ range (nz L e g), Zr L e i k * Zr L e j k
  --> le : ¬i ≤ j
  · rw [min_comm, max_comm, this b a (by omega)]; /-> ⊢ ↑XB + 2 ^ 44 * ∑ k ∈ range (nz L e g), Zr L e j k * Zr L e i k = … -/ simp only [mul_comm]
  --> le : i ≤ j
  have p := (F.xh_ g hg L h e he i a j b).1
  --> p : 0 < Xh g L e i j
  have k : ∀ lo n, 0 < Xs L e i j lo n → (Xs L e i j lo n : ℝ) = XB + 2 ^ 44 * ∑ k ∈ range n, Zr L e i (lo + k) * Zr L e j (lo + k) := fun lo n p => by
    --> lo n : ℕ;  p : 0 < Xs L e i j lo n
    --> ⊢ ↑(Xs L e i j lo n) = ↑XB + 2 ^ 44 * ∑ k ∈ range n, Zr L e i (lo + k) * Zr L e j (lo + k)
    unfold Xs at p ⊢
    --> p : 0 < XB + ∑ k ∈ range n, opr ZO (Zn L e i (lo + k)) (Zn L e j (lo + k)) - 3 * ZO * ZO * n
    --> ⊢ ↑(XB + ∑ k ∈ range n, opr ZO (Zn L e i (lo + k)) (Zn L e j (lo + k)) - 3 * ZO * ZO * n) = …
    rw [Nat.cast_sub (Nat.lt_of_sub_pos p).le, Nat.cast_add, add_sub_assoc, opr_sum (x := fun k => Zn L e i (lo + k)) (y := fun k => Zn L e j (lo + k))
      (fun _ => by unfold Zn; split_ifs <;> omega) (fun _ => by unfold Zn; split_ifs <;> omega), mul_sum]
    --> ⊢ ↑XB + ∑ s ∈ range n, (↑(Zn L e i (lo + s)) - ↑ZO) * (↑(Zn L e j (lo + s)) - ↑ZO) = ↑XB + ∑ i_1 ∈ range n, 2 ^ 44 * (Zr L e i (lo + i_1) * Zr L e j (lo + i_1))
    refine congrArg _ ?_; sc; simp only [Zr, ZO, Nat.cast_ofNat]; /-> x✝ : x✝¹ ∈ range n  ⊢ (↑(Zn L e i (lo + x✝¹)) - 4194304) * (↑(Zn L e j (lo + x✝¹)) - 4194304) = 2 ^ 44 * ((↑(Zn L e i (lo + x✝¹)) - 4194304) / 4194304 * ((↑(Zn L e j (lo + x✝¹)) - 4194304) / 4194304)) -/ ring
  rw [min_eq_left le, max_eq_right le]; rw [Xh, if_neg le.not_gt] at p ⊢
  --> p : 0 < if j < zl L then Xs L e i j 0 (nz L e g) else Xs L e i j (nz L e 0) (nz L e g - nz L e 0)
  --> ⊢ ↑(if j < zl L then Xs L e i j 0 (nz L e g) else Xs L e i j (nz L e 0) (nz L e g - nz L e 0)) = …
  split_ifs at p ⊢ with z <;> rw [k _ _ p]
  --> z : j < zl L;  p : 0 < Xs L e i j 0 (nz L e g)
  --> ⊢ ↑XB + 2 ^ 44 * ∑ k ∈ range (nz L e g), Zr L e i (0 + k) * Zr L e j (0 + k) = …
  · simp only [zero_add]
  --> z : ¬j < zl L;  p : 0 < Xs L e i j (nz L e 0) (nz L e g - nz L e 0)
  --> ⊢ ↑XB + 2 ^ 44 * ∑ k ∈ range (nz L e g - nz L e 0), Zr L e i (nz L e 0 + k) * Zr L e j (nz L e 0 + k) = …
  obtain ⟨n, hn⟩ : ∃ n, nz L e g = nz L e 0 + n := Nat.exists_eq_add_of_le (by have := F.nz_ L h e he; /-> this : zl L ≤ nh L ∧ nz L e 0 ≤ nz L e 1 ∧ nz L e 1 ≤ nz L e 2  ⊢ nz L e 0 ≤ nz L e g -/ interval_cases g <;> omega)
  rw [hn, sum_range_add, Nat.add_sub_cancel_left, sum_eq_zero (s := range (nz L e 0)) fun k m => by simp [Zr, Zn, zlen, mem_range.1 m, z], zero_add]
def Kf (g p q r s : ℕ) : ℝ := if lab 1 p q = lab 1 r s then ((KF g (lab 1 p q) p q r s : ℝ) - KO) / 2 ^ 33 else 0
lemma Kf_sw (g p q r s) : Kf g q p s r = Kf g p q r s := by
  have : ∀ L p q r s, XN0 g L q p s r = XN0 g L p q r s := fun L p q r s => by
    --> L : ℕ  ⊢ XN0 g L q p s r = XN0 g L p q r s
    simp only [XN0, hx, min_comm q p, max_comm q p, min_comm s r, max_comm s r, eq_comm (a := q), eq_comm (a := s), or_comm (a := q < p ∧ s < r)]
  simp only [Kf, lab_comm 1 p q, lab_comm 1 r s, KF, XN, this _ p q, this _ (bar p) (bar q), add_right_comm _ (if p = r then _ else _)]
section
variable (F : Fx) {g p q r s : ℕ} (hg : g < 3) (a : p < MM) (b : q < MM) (c : r < MM) (d : s < MM)
include F a b
lemma Zo_cut {L e k} (h : L < 14) (hk : k < nz (mir L) e 0) (n : ¬(p < Ma ∧ q < Ma)) : Zo L e k p q = 0 := by
  unfold Zo Z8; split_ifs with l
  swap; /-> l : ¬lab 1 (bb L p) (bb L q) = mir L  ⊢ 0 = 0 -/ · rfl
  --> l : lab 1 (bb L p) (bb L q) = mir L
  --> ⊢ Numerics.sge e (bb L p) (bb L q) * Zr (mir L) e (hx (bb L p) (bb L q)) k = 0
  have := (hx_ok F (bb_inv F L p a).1 (bb_inv F L q b).1 (l ▸ mir_lt h)).2
  --> this : hq (lab 1 (bb L p) (bb L q)) (hx (bb L p) (bb L q)) = max (bb L p) (bb L q)
  have z : ¬hx (bb L p) (bb L q) < zl (mir L) := fun z => n (by
    --> z : hx (bb L p) (bb L q) < zl (mir L)  ⊢ p < Ma ∧ q < Ma
    have m := F.zl_.1 _ (mir_lt h) _ z
    --> m : hq (mir L) (hx (bb L p) (bb L q)) < Ma
    rw [← l, this, max_lt_iff] at m
    --> m : bb L p < Ma ∧ bb L q < Ma
    have k : ∀ p < Ma, bb L p < Ma := fun p h => by unfold bb; split_ifs; /-> a : p✝ < MM;  n : ¬(p✝ < Ma ∧ q < Ma);  l : lab 1 (bb L p✝) (bb L q) = mir L;  this : hq (lab 1 (bb L p✝) (bb L q)) (hx (bb L p✝) (bb L q)) = max (bb L p✝) (bb L q);  z : hx (bb L p✝) (bb L q) < zl (mir L);  m : bb L p✝ < Ma ∧ bb L q < Ma;  h : p < Ma;  h✝ : L < 8  ⊢ p < Ma -/ exacts [h, F.zl_.2 p h]
    exact ⟨(bb_inv F L p a).2 ▸ k _ m.1, (bb_inv F L q b).2 ▸ k _ m.2⟩)
  simp [Zr, Zn, zlen, hk, z]
include c d
lemma Kf_tr : Kf g r s p q = Kf g p q r s := by
  have : ∀ L p q r s, XN0 g L r s p q = XN0 g L p q r s := fun L p q r s => by
    --> a : p✝ < MM;  b : q✝ < MM;  c : r✝ < MM;  d : s✝ < MM;  L : ℕ  ⊢ XN0 g L r s p q = XN0 g L p q r s
    simp only [XN0, min_comm (hx r s), max_comm (hx r s), or_comm (a := r = s), and_comm (a := r < s), and_comm (a := s < r)]
  unfold Kf; by_cases h : lab 1 p q = lab 1 r s
  --> h : lab 1 p q = lab 1 r s
  --> ⊢ (if lab 1 r s = lab 1 p q then (↑(KF g (lab 1 r s) r s p q) - ↑KO) / 2 ^ 33 else 0) = if lab 1 p q = lab 1 r s then (↑(KF g (lab 1 p q) p q r s) - ↑KO) / 2 ^ 33 else 0
  · simp only [h, KF, XN, this _ p q r s, this _ (bar p) (bar q) (bar r), (F.hn_ r c p a).2.1, (F.hn_ s d q b).2.1, eq_comm (a := r), eq_comm (a := s)]
  --> h : ¬lab 1 p q = lab 1 r s
  --> ⊢ (if lab 1 r s = lab 1 p q then (↑(KF g (lab 1 r s) r s p q) - ↑KO) / 2 ^ 33 else 0) = if lab 1 p q = lab 1 r s then (↑(KF g (lab 1 p q) p q r s) - ↑KO) / 2 ^ 33 else 0
  · rw [if_neg h, if_neg (Ne.symm h)]
include hg
lemma XN0_eq {L} (h : L < 8) (x : lab 1 p q = L) (y : lab 1 r s = L) : XN0 g L p q r s ≤ 4 * XB ∧
    (XN0 g L p q r s : ℝ) = 2 * XB + 2 ^ 44 * ∑ e ∈ range 2, ∑ k ∈ range (nz L e g), Z8 L e k p q * Z8 L e k r s := by
  have i := (hx_ok F a b (by omega)).1; have j := (hx_ok F c d (by omega)).1
  --> i : hx p q < nh (lab 1 p q);  j : hx r s < nh (lab 1 r s)
  rw [x] at i; rw [y] at j
  --> i : hx p q < nh L;  j : hx r s < nh L
  have u := fun e he => (F.xh_ g hg L h e he _ (show min (hx p q) (hx r s) < nh L by omega) _ (max_lt i j)).2
  --> u : ∀ e < 2, Xh g L e (min (hx p q) (hx r s)) (max (hx p q) (hx r s)) ≤ 2 * XB
  have u0 := u 0 two_pos; have u1 := u 1 one_lt_two
  --> u0 : Xh g L 0 (min (hx p q) (hx r s)) (max (hx p q) (hx r s)) ≤ 2 * XB
  --> u1 : Xh g L 1 (min (hx p q) (hx r s)) (max (hx p q) (hx r s)) ≤ 2 * XB
  constructor
  --> ⊢ XN0 g L p q r s ≤ 4 * XB
  · simp only [XN0]; /-> ⊢ (Xh g L 0 (min (hx p q) (hx r s)) (max (hx p q) (hx r s)) + if p = q ∨ r = s then XB else if p < q ∧ r < s ∨ q < p ∧ s < r then Xh g L 1 (min (hx p q) (hx r s)) (max (hx p q) (hx r s)) else 2 * XB - Xh g L 1 (min (hx p q) (hx r s)) (max (hx p q) (hx r s))) ≤ 4 * XB -/ split_ifs <;> omega
  --> ⊢ ↑(XN0 g L p q r s) = 2 * ↑XB + 2 ^ 44 * ∑ e ∈ range 2, ∑ k ∈ range (nz L e g), Z8 L e k p q * Z8 L e k r s
  simp only [Z8, x, y, if_true, mul_mul_mul_comm (Numerics.sge _ _ _), ← mul_sum, sum_range_succ, sum_range_zero, XN0]
  simp only [Numerics.sge, if_true, one_ne_zero, if_false, Numerics.sg]
  split_ifs <;> first | omega | (push_cast [u1, Xh_eq F hg h two_pos i j, Xh_eq F hg h one_lt_two i j]; (try simp only [mul_zero, zero_mul, sum_const_zero, neg_mul, mul_neg, neg_neg, sum_neg_distrib]); ring)
lemma XN_eq (l : lab 1 p q = lab 1 r s) : XN g (lab 1 p q) p q r s ≤ 4 * XB ∧ (XN g (lab 1 p q) p q r s : ℝ) = 2 * XB + 2 ^ 44 * Xf g p q r s := by
  have h := lab_lt 1 p q
  --> h : lab 1 p q < 14
  rw [Xf, SK, sum_eq_single_of_mem _ (mem_range.2 h) fun L m n => by simp [Zo, Z8, lab_bb F (mem_range.1 m) a b, n.symm],
    show ∀ L, XN g L p q r s = XN0 g (mir L) (bb L p) (bb L q) (bb L r) (bb L s) from fun L => by
      --> L : ℕ  ⊢ XN g L p q r s = XN0 g (mir L) (bb L p) (bb L q) (bb L r) (bb L s)
      unfold XN bb mir; split_ifs; /-> h✝ : L < 8  ⊢ XN0 g L p q r s = XN0 g (min L (14 - L)) p q r s -/ exacts [by rw [min_eq_left (by omega)], by rw [min_eq_right (by omega)]]]
  --> ⊢ XN0 g (mir (lab 1 p q)) (bb (lab 1 p q) p) (bb (lab 1 p q) q) (bb (lab 1 p q) r) (bb (lab 1 p q) s) ≤ 4 * XB ∧ ↑(XN0 g (mir (lab 1 p q)) (bb (lab 1 p q) p) (bb (lab 1 p q) q) (bb (lab 1 p q) r) (bb (lab 1 p q) s)) = 2 * ↑XB + 2 ^ 44 * ∑ e ∈ range 2, ∑ k ∈ range (nz (mir (lab 1 p q)) e g), Zo (lab 1 p q) e k p q * Zo (lab 1 p q) e k r s
  exact XN0_eq F hg (bb_inv F _ _ a).1 (bb_inv F _ _ b).1 (bb_inv F _ _ c).1 (bb_inv F _ _ d).1 (mir_lt h) ((lab_bb F h a b).2 rfl) ((lab_bb F h c d).2 l.symm)
omit hg in
lemma Xf_lab (l : lab 1 p q ≠ lab 1 r s) : Xf g p q r s = 0 := by
  unfold Xf SK; refine sum_eq_zero fun L m => ?_
  --> L : ℕ;  m : L ∈ range 14
  --> ⊢ ∑ e ∈ range 2, ∑ k ∈ range (nz (mir L) e g), (fun L e k => Zo L e k p q * Zo L e k r s) L e k = 0
  obtain n | n : lab 1 p q ≠ L ∨ lab 1 r s ≠ L := by omega
  all_goals simp [Zo, Z8, lab_bb F (mem_range.1 m) a b, lab_bb F (mem_range.1 m) c d, n]
lemma KF_le (l : lab 1 p q = lab 1 r s) : KF g (lab 1 p q) p q r s ≤ 1236950581248 := by
  have x := (XN_eq F hg a b c d l).1; have y := (F.hn_ p a r c).1; have z := (F.hn_ q b s d).1
  --> x : XN g (lab 1 p q) p q r s ≤ 4 * XB;  y : hn p r ≤ 2 * HB;  z : hn q s ≤ 2 * HB
  unfold KF; unfold XB at x; unfold HB at *; /-> x : XN g (lab 1 p q) p q r s ≤ 4 * 70368744177664;  y : hn p r ≤ 2 * 562949953421312;  z : hn q s ≤ 2 * 562949953421312  ⊢ ((XN g (lab 1 p q) p q r s + if q = s then hn p r else 562949953421312) + if p = r then hn q s else 562949953421312) / 2048 ≤ 1236950581248 -/ split_ifs <;> omega
lemma Kf_near : |Kf g p q r s - (Xf g p q r s + (ht p r * dl q s + dl p r * ht q s) / 4 + e0 * (dl p r * dl q s))| ≤ (if lab 1 r s = lab 1 p q then 1 else 0) / 2 ^ 33 := by
  unfold Kf; by_cases l : lab 1 p q = lab 1 r s
  --> l : lab 1 p q = lab 1 r s
  --> ⊢ |(if lab 1 p q = lab 1 r s then (↑(KF g (lab 1 p q) p q r s) - ↑KO) / 2 ^ 33 else 0) - …| ≤ …
  · rw [if_pos l, if_pos l.symm, KF]
    --> ⊢ |(↑(((XN g (lab 1 p q) p q r s + if q = s then hn p r else HB) + if p = r then hn q s else HB) / 2048) - ↑KO) / 2 ^ 33 - …| ≤ 1 / 2 ^ 33
    have k : ∀ n : ℕ, |(((n / 2048 : ℕ) : ℝ) - KO) / 2 ^ 33 - (n - 2048 * KO) / 2 ^ 44| ≤ 1 / 2 ^ 33 := fun n => by
      --> n : ℕ  ⊢ |(↑(n / 2048) - ↑KO) / 2 ^ 33 - (↑n - 2048 * ↑KO) / 2 ^ 44| ≤ 1 / 2 ^ 33
      have x : (2048 * (n / 2048 : ℕ) : ℝ) ≤ n := by exact_mod_cast Nat.mul_div_le n 2048
      have y : n ≤ (2048 * (n / 2048 : ℕ) + 2048 : ℝ) := by norm_cast; /-> ⊢ n ≤ 2048 * (n / 2048) + 2048 -/ omega
      rw [abs_le]; /-> ⊢ -(1 / 2 ^ 33) ≤ … ∧ (↑(n / 2048) - ↑KO) / 2 ^ 33 - (↑n - 2048 * ↑KO) / 2 ^ 44 ≤ 1 / 2 ^ 33 -/ constructor <;> linarith
    refine le_trans (le_of_eq (congrArg _ (congrArg _ ?_))) (k _)
    --> ⊢ … + e0 * (dl p r * dl q s) = (↑((XN g (lab 1 p q) p q r s + if q = s then hn p r else HB) + if p = r then hn q s else HB) - 2048 * ↑KO) / 2 ^ 44
    simp only [Nat.cast_add, (XN_eq F hg a b c d l).2, ht, dl_eq, dl]
    --> ⊢ Xf g p q r s + (((4 * (↑(hn p r) - ↑HB) / 17592186044416 - 2 * e0 * if p = r then 1 else 0) * if q = s then 1 else 0) + (if p = r then 1 else 0) * (4 * (↑(hn q s) - ↑HB) / 17592186044416 - 2 * e0 * if q = s then 1 else 0)) / 4 + e0 * ((if p = r then 1 else 0) * if q = s then 1 else 0) = (2 * ↑XB + 2 ^ 44 * Xf g p q r s + ↑(if q = s then hn p r else HB) + ↑(if p = r then hn q s else HB) - 2048 * ↑KO) / 2 ^ 44
    split_ifs <;> simp only [KO, XB, HB, Nat.cast_ofNat] <;> ring
  --> l : ¬lab 1 p q = lab 1 r s
  --> ⊢ |(if lab 1 p q = lab 1 r s then (↑(KF g (lab 1 p q) p q r s) - ↑KO) / 2 ^ 33 else 0) - …| ≤ …
  · have k : ∀ p < MM, ∀ r < MM, mu 1 p ≠ mu 1 r → ht p r = 0 := fun p a r c n => by
      --> a✝ : p✝ < MM;  c✝ : r✝ < MM;  l : ¬lab 1 p✝ q = lab 1 r✝ s;  n : mu 1 p ≠ mu 1 r  ⊢ ht p r = 0
      simp [ht, (F.hn_ p a r c).2.2.2.resolve_left n, dl_eq, dl, ne_of_apply_ne _ n]
    rw [if_neg l, if_neg (Ne.symm l), Xf_lab F a b c d l]; unfold lab at l
    --> l : ¬(mu 1 p + mu 1 q) % 14 = (mu 1 r + mu 1 s) % 14
    --> ⊢ |0 - (0 + (ht p r * dl q s + dl p r * ht q s) / 4 + e0 * (dl p r * dl q s))| ≤ 0 / 2 ^ 33
    by_cases x : p = r <;> by_cases y : q = s
    --> x : p = r;  y : q = s
    · simp [x, y] at l
    --> x : p = r;  y : ¬q = s
    · subst x; /-> c : p < MM;  l : ¬(mu 1 p + mu 1 q) % 14 = (mu 1 p + mu 1 s) % 14  ⊢ |0 - (0 + (ht p p * dl q s + dl p p * ht q s) / 4 + e0 * (dl p p * dl q s))| ≤ 0 / 2 ^ 33 -/ simp [dl, y, k q b s d (by omega)]
    --> x : ¬p = r;  y : q = s
    · subst y; /-> d : q < MM;  l : ¬(mu 1 p + mu 1 q) % 14 = (mu 1 r + mu 1 q) % 14  ⊢ |0 - (0 + (ht p r * dl q q + dl p r * ht q q) / 4 + e0 * (dl p r * dl q q))| ≤ 0 / 2 ^ 33 -/ simp [dl, x, k p a r c (by omega)]
    --> x : ¬p = r;  y : ¬q = s
    · simp [dl, x, y]
lemma Kf_bar : Kf g (bar p) (bar q) (bar r) (bar s) = Kf g p q r s := by
  have B := bar_inv F
  --> B : Invo MM bar
  have lb : ∀ {p q}, p < MM → q < MM → lab 1 (bar p) (bar q) = (14 - lab 1 p q) % 14 := fun a b => by unfold lab; rw [mu_bar F a, mu_bar F b]; /-> a : p✝ < MM;  b : q✝ < MM  ⊢ (13 * mu 1 p✝ % 14 + 13 * mu 1 q✝ % 14) % 14 = (14 - (mu 1 p✝ + mu 1 q✝) % 14) % 14 -/ omega
  have inj : ∀ {p q}, p < MM → q < MM → (bar p = bar q ↔ p = q) := fun a b => ⟨fun e => by rw [← (B _ a).2, e, (B _ b).2], congrArg _⟩
  have h := lab_lt 1 p q; have h' := lab_lt 1 r s
  --> h : lab 1 p q < 14;  h' : lab 1 r s < 14
  refine ite_congr (by rw [lb a b, lb c d]; exact propext (by omega)) (fun l => ?_) fun _ => rfl
  --> l : lab 1 p q = lab 1 r s
  --> ⊢ (↑(KF g (lab 1 (bar p) (bar q)) (bar p) (bar q) (bar r) (bar s)) - ↑KO) / 2 ^ 33 = (↑(KF g (lab 1 p q) p q r s) - ↑KO) / 2 ^ 33
  suffices XN g (lab 1 (bar p) (bar q)) (bar p) (bar q) (bar r) (bar s) = XN g (lab 1 p q) p q r s by
    --> this : XN g (lab 1 (bar p) (bar q)) (bar p) (bar q) (bar r) (bar s) = XN g (lab 1 p q) p q r s
    simp only [KF, this, inj a c, inj b d, (F.hn_ p a r c).2.2.1, (F.hn_ q b s d).2.2.1]
  rw [lb a b]; unfold XN
  --> ⊢ (if (14 - lab 1 p q) % 14 < 8 then XN0 g ((14 - lab 1 p q) % 14) (bar p) (bar q) (bar r) (bar s) else XN0 g (14 - (14 - lab 1 p q) % 14) (bar (bar p)) (bar (bar q)) (bar (bar r)) (bar (bar s))) = if lab 1 p q < 8 then XN0 g (lab 1 p q) p q r s else XN0 g (14 - lab 1 p q) (bar p) (bar q) (bar r) (bar s)
  by_cases z : lab 1 p q % 7 = 0
  --> z : lab 1 p q % 7 = 0
  · have x := F.pl2_ 1 (by simp) p a q b; have y := F.pl2_ 1 (by simp) r c s d
    --> x : pix 1 p q < npr 1 (lab (min 1 1) p q) ∧ pp 1 (lab (min 1 1) p q) (pix 1 p q) = p ∧ pq 1 (lab (min 1 1) p q) (pix 1 p q) = q
    --> y : pix 1 r s < npr 1 (lab (min 1 1) r s) ∧ pp 1 (lab (min 1 1) r s) (pix 1 r s) = r ∧ pq 1 (lab (min 1 1) r s) (pix 1 r s) = s
    have := F.xbar_ g hg (lab 1 p q / 7) (by omega)
    --> this : ∀ i < npr 1 (7 * (lab 1 p q / 7)), ∀ j < npr 1 (7 * (lab 1 p q / 7)), XN0 g (7 * (lab 1 p q / 7)) (pp 1 (7 * (lab 1 p q / 7)) i) (pq 1 (7 * (lab 1 p q / 7)) i) (pp 1 (7 * (lab 1 p q / 7)) j) (pq 1 (7 * (lab 1 p q / 7)) j) = XN0 g (7 * (lab 1 p q / 7)) (bar (pp 1 (7 * (lab 1 p q / 7)) i)) (bar (pq 1 (7 * (lab 1 p q / 7)) i)) (bar (pp 1 (7 * (lab 1 p q / 7)) j)) (bar (pq 1 (7 * (lab 1 p q / 7)) j))
    rw [min_self] at x y; rw [← l] at y; rw [show 7 * (lab 1 p q / 7) = lab 1 p q by omega] at this
    --> x : pix 1 p q < npr 1 (lab 1 p q) ∧ pp 1 (lab 1 p q) (pix 1 p q) = p ∧ pq 1 (lab 1 p q) (pix 1 p q) = q
    --> y : pix 1 r s < npr 1 (lab 1 p q) ∧ pp 1 (lab 1 p q) (pix 1 r s) = r ∧ pq 1 (lab 1 p q) (pix 1 r s) = s
    --> this : ∀ i < npr 1 (lab 1 p q), ∀ j < npr 1 (lab 1 p q), XN0 g (lab 1 p q) (pp 1 (lab 1 p q) i) (pq 1 (lab 1 p q) i) (pp 1 (lab 1 p q) j) (pq 1 (lab 1 p q) j) = XN0 g (lab 1 p q) (bar (pp 1 (lab 1 p q) i)) (bar (pq 1 (lab 1 p q) i)) (bar (pp 1 (lab 1 p q) j)) (bar (pq 1 (lab 1 p q) j))
    have := this _ x.1 _ y.1
    --> this : XN0 g (lab 1 p q) (pp 1 (lab 1 p q) (pix 1 p q)) (pq 1 (lab 1 p q) (pix 1 p q)) (pp 1 (lab 1 p q) (pix 1 r s)) (pq 1 (lab 1 p q) (pix 1 r s)) = XN0 g (lab 1 p q) (bar (pp 1 (lab 1 p q) (pix 1 p q))) (bar (pq 1 (lab 1 p q) (pix 1 p q))) (bar (pp 1 (lab 1 p q) (pix 1 r s))) (bar (pq 1 (lab 1 p q) (pix 1 r s)))
    rw [x.2.1, x.2.2, y.2.1, y.2.2] at this
    --> this : XN0 g (lab 1 p q) p q r s = XN0 g (lab 1 p q) (bar p) (bar q) (bar r) (bar s)
    rw [show (14 - lab 1 p q) % 14 = lab 1 p q by omega, if_pos (by omega), if_pos (by omega), this]
  --> z : ¬lab 1 p q % 7 = 0
  rw [Nat.mod_eq_of_lt (by omega), Nat.sub_sub_self h.le, (B _ a).2, (B _ b).2, (B _ c).2, (B _ d).2]
  --> ⊢ (if 14 - lab 1 p q < 8 then … else XN0 g (lab 1 p q) p q r s) = if lab 1 p q < 8 then XN0 g (lab 1 p q) p q r s else XN0 g (14 - lab 1 p q) (bar p) (bar q) (bar r) (bar s)
  split_ifs <;> first | omega | rfl
end

lemma small_le (F : Fx) {K : ℕ → ℕ → ℕ → ℕ → ℝ} (h : ∀ p < MM, ∀ q < MM, ∀ r < MM, ∀ s < MM, |K p q r s| ≤ (if lab 1 r s = lab 1 p q then 1 else 0) / 2 ^ 33) (d) :
    qR MM K d d ≤ eps * nrm MM d := by
  let w (i j : ℕ × ℕ) : ℝ := (if lab 1 j.1 j.2 = lab 1 i.1 i.2 then 1 else 0) / 2 ^ 33
  have a : ∀ i, ∑ j ∈ range MM ×ˢ range MM, w i j ≤ eps := fun i => by
    --> i : ℕ × ℕ  ⊢ ∑ j ∈ range MM ×ˢ range MM, w i j ≤ eps
    have := (Nat.cast_le (α := ℝ)).2 (F.s4_.2.2 _ (lab_lt 1 i.1 i.2))
    --> this : ↑(npr 1 (lab 1 i.1 i.2)) ≤ ↑(par 12)
    simp only [w, ← sum_div]; rw [sum_product, ← pl_sum' F one_lt_two (lab_lt ..) fun _ _ => 1, eps]; simp; /-> ⊢ ↑(npr 1 (lab 1 i.1 i.2)) / 2 ^ 33 ≤ ↑(par 12) / 8589934592 -/ linarith
  simp only [qR, nrm, ← sum_product']; simp only [mul_sum]
  --> ⊢ ∑ x ∈ range MM ×ˢ range MM, ∑ i ∈ range MM ×ˢ range MM, d x.1 x.2 * (K x.1 x.2 i.1 i.2 * d i.1 i.2) ≤ ∑ i ∈ range MM ×ˢ range MM, eps * d i.1 i.2 ^ 2
  refine le_trans (sum_le_sum (g := fun i => ∑ j ∈ range MM ×ˢ range MM, (w i j * (d i.1 i.2 ^ 2 / 2) + w j i * (d j.1 j.2 ^ 2 / 2))) fun i hi => sum_le_sum fun j hj => ?_) ?_
  --> i : ℕ × ℕ;  hi : i ∈ range MM ×ˢ range MM;  j : ℕ × ℕ;  hj : j ∈ range MM ×ˢ range MM
  --> ⊢ d i.1 i.2 * (K i.1 i.2 j.1 j.2 * d j.1 j.2) ≤ w i j * (d i.1 i.2 ^ 2 / 2) + w j i * (d j.1 j.2 ^ 2 / 2)
  · simp only [mem_product, mem_range] at hi hj
    --> hi : i.1 < MM ∧ i.2 < MM;  hj : j.1 < MM ∧ j.2 < MM
    obtain ⟨x, y⟩ := abs_le.1 (show _ ≤ w i j from h _ hi.1 _ hi.2 _ hj.1 _ hj.2)
    --> x : -w i j ≤ K i.1 i.2 j.1 j.2;  y : K i.1 i.2 j.1 j.2 ≤ w i j
    rw [show w j i = w i j by simp only [w, eq_comm (a := lab 1 i.1 i.2)]]
    --> ⊢ d i.1 i.2 * (K i.1 i.2 j.1 j.2 * d j.1 j.2) ≤ w i j * (d i.1 i.2 ^ 2 / 2) + w i j * (d j.1 j.2 ^ 2 / 2)
    linarith [mul_nonneg (sub_nonneg.2 x) (sq_nonneg (d i.1 i.2 - d j.1 j.2)), mul_nonneg (sub_nonneg.2 y) (sq_nonneg (d i.1 i.2 + d j.1 j.2))]
  --> ⊢ ∑ i ∈ range MM ×ˢ range MM, ∑ j ∈ range MM ×ˢ range MM, (w i j * (d i.1 i.2 ^ 2 / 2) + w j i * (d j.1 j.2 ^ 2 / 2)) ≤ …
  simp only [sum_add_distrib]; rw [sum_comm (f := fun i j => w j i * _), ← sum_add_distrib]
  --> ⊢ ∑ x ∈ range MM ×ˢ range MM, (∑ x_1 ∈ range MM ×ˢ range MM, w x x_1 * (d x.1 x.2 ^ 2 / 2) + ∑ x_1 ∈ range MM ×ˢ range MM, w x x_1 * (d x.1 x.2 ^ 2 / 2)) ≤ …
  refine sum_le_sum fun i _ => ?_
  --> i : ℕ × ℕ;  x✝ : i ∈ range MM ×ˢ range MM
  --> ⊢ ∑ x ∈ range MM ×ˢ range MM, w i x * (d i.1 i.2 ^ 2 / 2) + ∑ x ∈ range MM ×ˢ range MM, w i x * (d i.1 i.2 ^ 2 / 2) ≤ eps * d i.1 i.2 ^ 2
  rw [← sum_mul]; /-> ⊢ (∑ i_1 ∈ range MM ×ˢ range MM, w i i_1) * (d i.1 i.2 ^ 2 / 2) + (∑ i_1 ∈ range MM ×ˢ range MM, w i i_1) * (d i.1 i.2 ^ 2 / 2) ≤ eps * d i.1 i.2 ^ 2 -/ linarith [mul_le_mul_of_nonneg_right (a i) (sq_nonneg (d i.1 i.2))]
lemma Lin_k (N M K h k x d) : Lin N M K h (k + x) d = Lin N M K h k d + x * nrm N d := by unfold Lin; /-> ⊢ qR M K d d + one N M h d / 4 + (k + x) * nrm N d = qR M K d d + one N M h d / 4 + k * nrm N d + x * nrm N d -/ ring
lemma Kf_sand (F : Fx) {g N} (hg : g < 3) (le : MM ≤ N) (d) : Lin N MM (Xf g) ht (e0 + -eps) d ≤ qR MM (Kf g) d d + Rest N MM ht e0 d ∧
    qR MM (Kf g) d d + Rest N MM ht e0 d ≤ Lin N MM (Xf g) ht (e0 + eps) d := by
  have k := fun (x : ℝ) (h : x = 1 ∨ x = -1) => small_le F (K := fun p q r s => x * Kf g p q r s + -x * (Xf g p q r s + (ht p r * dl q s + dl p r * ht q s) / 4 + e0 * (dl p r * dl q s)))
    (fun p a q b r c s d => by rw [neg_mul, ← sub_eq_add_neg, ← mul_sub, abs_mul, show |x| = 1 by rcases h with h | h <;> simp [h], one_mul]; exact Kf_near F hg a b c d) d
  --> k : ∀ (x : ℝ), x = 1 ∨ x = -1 → qR MM (fun p q r s => x * Kf g p q r s + -x * (Xf g p q r s + (ht p r * dl q s + dl p r * ht q s) / 4 + e0 * (dl p r * dl q s))) d d ≤ eps * nrm MM d
  simp only [qR_lin, ← Lin_self] at k
  --> k : ∀ (x : ℝ), x = 1 ∨ x = -1 → x * qR MM (Kf g) d d + -x * Lin MM MM (Xf g) ht e0 d ≤ eps * nrm MM d
  have : eps * nrm MM d ≤ eps * nrm N d := mul_le_mul_of_nonneg_left (by
    --> ⊢ nrm MM d ≤ nrm N d
    simp only [nrm, ← sum_product']; exact sum_le_sum_of_subset_of_nonneg (product_subset_product (range_mono le) (range_mono le)) fun _ _ _ => sq_nonneg _) (by unfold eps; /-> ⊢ 0 ≤ ↑(par 12) / 8589934592 -/ positivity)
  rw [Lin_k, Lin_k, Lin_rest le]; /-> ⊢ Lin MM MM (Xf g) ht e0 d + Rest N MM ht e0 d + -eps * nrm N d ≤ … ∧ … ≤ Lin MM MM (Xf g) ht e0 d + Rest N MM ht e0 d + eps * nrm N d -/ constructor <;> linarith [k 1 (.inl rfl), k (-1) (.inr rfl)]
lemma Xf_q (g d) : qR MM (Xf g) d d = SK g fun L e k => (∑ p ∈ range MM, ∑ q ∈ range MM, d p q * Zo L e k p q) ^ 2 := by
  simp only [qR, ← sum_product' (range MM), sq, sum_mul_sum]
  --> ⊢ ∑ x ∈ range MM ×ˢ range MM, d x.1 x.2 * ∑ x_1 ∈ range MM ×ˢ range MM, Xf g x.1 x.2 x_1.1 x_1.2 * d x_1.1 x_1.2 = SK g fun L e k => ∑ i ∈ range MM ×ˢ range MM, ∑ j ∈ range MM ×ˢ range MM, d i.1 i.2 * Zo L e k i.1 i.2 * (d j.1 j.2 * Zo L e k j.1 j.2)
  simp only [Xf, SK, mul_sum, sum_mul, sum_comm (s := range MM ×ˢ range MM) (t := range _)]; /-> ⊢ ∑ x ∈ range 14, ∑ x_1 ∈ range 2, ∑ y ∈ range (nz (mir x) x_1 g), ∑ x_2 ∈ range MM ×ˢ range MM, ∑ i ∈ range MM ×ˢ range MM, d x_2.1 x_2.2 * (Zo x x_1 y x_2.1 x_2.2 * Zo x x_1 y i.1 i.2 * d i.1 i.2) = ∑ x ∈ range 14, ∑ x_1 ∈ range 2, ∑ x_2 ∈ range (nz (mir x) x_1 g), ∑ i ∈ range MM ×ˢ range MM, ∑ j ∈ range MM ×ˢ range MM, d i.1 i.2 * Zo x x_1 x_2 i.1 i.2 * (d j.1 j.2 * Zo x x_1 x_2 j.1 j.2) -/ sr
def gs3 (a b c : ℕ) : ℕ := if a < Mc ∧ b < Mc ∧ c < Mc then 2 else 1
lemma gs3_lt (a b c) : gs3 a b c < 3 := by unfold gs3; /-> ⊢ (if a < Mc ∧ b < Mc ∧ c < Mc then 2 else 1) < 3 -/ split_ifs <;> simp
def KK : K7 := fun a b c => Kf (gs3 a b c)

lemma ind_sum {x y : ℕ} (h : x < 14) (a b : ℝ) : ∑ l ∈ range 14, (if x = l then a else 0) * (if y = l then b else 0) = if x = y then a * b else 0 := by
  simp only [ite_mul, zero_mul, sum_ite_eq, mem_range, h, if_true]; /-> ⊢ (a * if y = x then b else 0) = if x = y then a * b else 0 -/ simp [eq_comm]
lemma GA_eq (t p q r s) : GA t p q r s = ∑ k ∈ range ns, (Yg t r p k * Yg t q s k + Yg t p r k * Yg t s q k) := by
  unfold GA; split_ifs with h
  --> h : 5 ≤ p ∧ 5 ≤ r ∨ 5 ≤ q ∧ 5 ≤ s
  --> ⊢ 0 = ∑ k ∈ range ns, (Yg t r p k * Yg t q s k + Yg t p r k * Yg t s q k)
  · rcases h with h | h <;> simp [Yg, h.1, h.2]
  --> h : ¬(5 ≤ p ∧ 5 ≤ r ∨ 5 ≤ q ∧ 5 ≤ s)
  --> ⊢ … = ∑ k ∈ range ns, (Yg t r p k * Yg t q s k + Yg t p r k * Yg t s q k)
  · rfl
lemma crude0 (F : Fx) {N} (le : Ma ≤ N) {u} (hu : Anti u) :
    0 ≤ LS N Ma (Xf 0) (fun p q => G1 p q + ya p q) ((∑ k ∈ range ns, Yc k ^ 2) / 10 + e1) u := by
  have ma := F.size_.2.2.1
  --> ma : Ma ≤ MM
  obtain ⟨A, hA⟩ : ∃ A : ℕ → ℕ → ℕ → ℕ → ℕ → ℝ, ∀ t k l p q, A t k l p q = if (mu 1 p + 13 * mu 1 q) % 14 = l then Yg t p q k else 0 := ⟨_, fun _ _ _ _ _ => rfl⟩
  have h1 := sum_nonneg fun k (_ : k ∈ range ns) => sum_nonneg fun l (_ : l ∈ range 14) =>
    add_nonneg (sos le hu (A 0 k l) (if 0 = l then Yc k else 0) zero_le_one le_rfl) (sos le hu (A 1 k l) 0 le_rfl zero_le_one)
  simp only [LS_add, LS_sum] at h1
  have h2 := LS_pos (u := u) (K := fun p q r s => if lab 1 p q = lab 1 r s then Xf 0 p q r s - (GA 0 p q r s - GA 1 p q r s - 2 * GA 1 p q s r) else 0) (h := ya) (k := e1) le (fun d => ?_)
    (by have := F.s2_; rw [dl_eq] at this; exact this) F.s4_.1
  --> h2 : 0 ≤ LS N Ma (fun p q r s => if lab 1 p q = lab 1 r s then Xf 0 p q r s - (GA 0 p q r s - GA 1 p q r s - 2 * GA 1 p q s r) else 0) ya e1 u
  · refine (add_nonneg h1 h2).trans_eq (LS_add.trans (LS_congr (fun p a q b r c s d => ?_) (fun p a q b => congrArg₂ _ ?_ rfl) (congrArg₂ _ ?_ rfl)))
    --> p : ℕ;  a : p < Ma;  q : ℕ;  b : q < Ma;  r : ℕ;  c : r < Ma;  s : ℕ;  d : s < Ma
    --> ⊢ (∑ i ∈ range ns, ∑ i_1 ∈ range 14, ((1 - 0) * GK (A 0 i i_1) p q r s + -2 * 0 * GK (A 0 i i_1) p q s r + ((0 - 1) * GK (A 1 i i_1) p q r s + -2 * 1 * GK (A 1 i i_1) p q s r)) + if lab 1 p q = lab 1 r s then Xf 0 p q r s - (GA 0 p q r s - GA 1 p q r s - 2 * GA 1 p q s r) else 0) = Xf 0 p q r s
    · have : ∀ t k r s, ∑ l ∈ range 14, GK (A t k l) p q r s = if lab 1 p q = lab 1 r s then Yg t r p k * Yg t q s k + Yg t p r k * Yg t s q k else 0 := fun t k r s => by
        --> c : r✝ < Ma;  d : s✝ < Ma;  t k : ℕ
        --> ⊢ ∑ l ∈ range 14, GK (A t k l) p q r s = if lab 1 p q = lab 1 r s then Yg t r p k * Yg t q s k + Yg t p r k * Yg t s q k else 0
        simp only [GK, hA, sum_add_distrib, ind_sum (Nat.mod_lt _ (by simp))]; /-> ⊢ ((if (mu 1 r + 13 * mu 1 p) % 14 = (mu 1 q + 13 * mu 1 s) % 14 then Yg t r p k * Yg t q s k else 0) + if (mu 1 p + 13 * mu 1 r) % 14 = (mu 1 s + 13 * mu 1 q) % 14 then Yg t p r k * Yg t s q k else 0) = … -/ split_ifs <;> unfold lab at * <;> first | omega | simp
      simp only [sum_add_distrib, ← mul_sum, this, lab_comm 1 r s]
      split_ifs with l
      --> l : lab 1 p q = lab 1 r s
      --> ⊢ (1 - 0) * ∑ x ∈ range ns, (Yg 0 r p x * Yg 0 q s x + Yg 0 p r x * Yg 0 s q x) + -2 * 0 * ∑ x ∈ range ns, (Yg 0 s p x * Yg 0 q r x + Yg 0 p s x * Yg 0 r q x) + ((0 - 1) * ∑ x ∈ range ns, (Yg 1 r p x * Yg 1 q s x + Yg 1 p r x * Yg 1 s q x) + -2 * 1 * ∑ x ∈ range ns, (Yg 1 s p x * Yg 1 q r x + Yg 1 p s x * Yg 1 r q x)) + (Xf 0 p q r s - …) = Xf 0 p q r s
      · simp only [GA_eq]; /-> ⊢ … + (Xf 0 p q r s - (∑ x ∈ range ns, (Yg 0 r p x * Yg 0 q s x + Yg 0 p r x * Yg 0 s q x) - ∑ x ∈ range ns, (Yg 1 r p x * Yg 1 q s x + Yg 1 p r x * Yg 1 s q x) - 2 * ∑ x ∈ range ns, (Yg 1 s p x * Yg 1 q r x + Yg 1 p s x * Yg 1 r q x))) = Xf 0 p q r s -/ ring
      --> l : ¬lab 1 p q = lab 1 r s
      --> ⊢ (1 - 0) * ∑ x ∈ range ns, 0 + -2 * 0 * ∑ x ∈ range ns, 0 + ((0 - 1) * ∑ x ∈ range ns, 0 + -2 * 1 * ∑ x ∈ range ns, 0) + 0 = Xf 0 p q r s
      · simp [Xf_lab F (by omega) (by omega) (by omega) (by omega) l]
    --> p : ℕ;  a : p < Ma;  q : ℕ;  b : q < Ma
    --> ⊢ ∑ i ∈ range ns, ∑ i_1 ∈ range 14, ((1 + 3 * 0) * AA Ma (A 0 i i_1) p q + (2 * 1 * if 0 = i_1 then Yc i else 0) * A 0 i i_1 p q + ((0 + 3 * 1) * AA Ma (A 1 i i_1) p q + 2 * 0 * 0 * A 1 i i_1 p q)) = G1 p q
    · have x := mu_lt F (a.trans_le ma); have y := mu_lt F (b.trans_le ma)
      --> x : mu 1 p < 14;  y : mu 1 q < 14
      have k1 : ∀ t k, ∑ l ∈ range 14, AA Ma (A t k l) p q = if mu 1 p = mu 1 q then ∑ r ∈ range Ma, Yg t r p k * Yg t r q k else 0 := fun t k => by
        --> t k : ℕ
        --> ⊢ ∑ l ∈ range 14, AA Ma (A t k l) p q = if mu 1 p = mu 1 q then ∑ r ∈ range Ma, Yg t r p k * Yg t r q k else 0
        unfold AA; rw [sum_comm]
        --> ⊢ ∑ y ∈ range Ma, ∑ x ∈ range 14, A t k x y p * A t k x y q = …
        simp only [hA, ind_sum (Nat.mod_lt _ (by simp)), show ∀ r, (r + 13 * mu 1 p) % 14 = (r + 13 * mu 1 q) % 14 ↔ mu 1 p = mu 1 q by omega, sum_ite_irrel, sum_const_zero]
      have k2 : ∀ k, ∑ l ∈ range 14, (if 0 = l then Yc k else 0) * A 0 k l p q = if mu 1 p = mu 1 q then Yc k * Yg 0 p q k else 0 := fun k => by
        --> k : ℕ
        --> ⊢ ∑ l ∈ range 14, (if 0 = l then Yc k else 0) * A 0 k l p q = if mu 1 p = mu 1 q then Yc k * Yg 0 p q k else 0
        simp only [hA, ind_sum (show 0 < 14 by simp)]; /-> ⊢ (if 0 = (mu 1 p + 13 * mu 1 q) % 14 then Yc k * Yg 0 p q k else 0) = … -/ exact if_congr (by omega) rfl rfl
      simp only [sum_add_distrib, mul_assoc, ← mul_sum, k1, k2, G1]
      split_ifs <;> simp <;> ring
    --> ⊢ ∑ i ∈ range ns, ∑ i_1 ∈ range 14, (1 * (if 0 = i_1 then Yc i else 0) ^ 2 / 10 + 0 * 0 ^ 2 / 10) = (∑ k ∈ range ns, Yc k ^ 2) / 10
    · rw [sum_div]; sc; /-> x✝ : x✝¹ ∈ range ns  ⊢ ∑ i ∈ range 14, (1 * (if 0 = i then Yc x✝¹ else 0) ^ 2 / 10 + 0 * 0 ^ 2 / 10) = Yc x✝¹ ^ 2 / 10 -/ simp [← sum_div]
  --> d : ℕ → ℕ → ℝ
  --> ⊢ 0 ≤ Lin Ma Ma (fun p q r s => if lab 1 p q = lab 1 r s then Xf 0 p q r s - (GA 0 p q r s - GA 1 p q r s - 2 * GA 1 p q s r) else 0) ya e1 d
  rw [Lin_self]
  --> ⊢ 0 ≤ qR Ma (fun p q r s => (if lab 1 p q = lab 1 r s then … else 0) + (ya p r * dl q s + dl p r * ya q s) / 4 + e1 * (dl p r * dl q s)) d d
  refine (sum_nonneg fun L h => F.s3_ L (mem_range.1 h) fun i => d (pp 2 L i) (pq 2 L i)).trans_eq ?_
  --> ⊢ ∑ i ∈ range 14, ∑ i_1 ∈ range (npr 2 i), ∑ j ∈ range (npr 2 i), d (pp 2 i i_1) (pq 2 i i_1) * (fun i_2 j => PK i (pp 2 i i_2) (pq 2 i i_2) (pp 2 i j) (pq 2 i j)) i_1 j * d (pp 2 i j) (pq 2 i j) = …
  have k := fun L (h : L ∈ range 14) => pl_sum F (R := ℝ) (z := 2) (by simp) (mem_range.1 h)
  --> k : ∀ L ∈ range 14, ∀ (f : ℕ → ℕ → ℝ), ∑ i ∈ range (npr 2 L), f (pp 2 L i) (pq 2 L i) = ∑ p ∈ range (Mz 2), ∑ q ∈ range (Mz 2), if lab (min 2 1) p q = L then f p q else 0
  rw [sum_congr rfl fun L h => (sum_congr rfl fun i _ => k L h fun r s => d (pp 2 L i) (pq 2 L i) * PK L (pp 2 L i) (pq 2 L i) r s * d r s).trans
    (k L h fun p q => ∑ r ∈ range (Mz 2), ∑ s ∈ range (Mz 2), if lab (min 2 1) r s = L then d p q * PK L p q r s * d r s else 0)]
  --> ⊢ (∑ L ∈ range 14, ∑ p ∈ range (Mz 2), ∑ q ∈ range (Mz 2), if lab (min 2 1) p q = L then ∑ r ∈ range (Mz 2), ∑ s ∈ range (Mz 2), if lab (min 2 1) r s = L then d p q * PK L p q r s * d r s else 0 else 0) = …
  simp only [Mz, if_true, show min 2 1 = 1 from rfl, sum_comm (s := range 14), sum_ite_eq, mem_range, lab_lt, qR, mul_sum (range Ma)]
  refine sum_congr rfl fun p a => sum_congr rfl fun q b => sum_congr rfl fun r c => sum_congr rfl fun s e => ?_
  --> p : ℕ;  a : p ∈ range Ma;  q : ℕ;  b : q ∈ range Ma;  r : ℕ;  c : r ∈ range Ma;  s : ℕ
  --> e : s ∈ range Ma
  --> ⊢ (if lab 1 r s = lab 1 p q then d p q * PK (lab 1 p q) p q r s * d r s else 0) = d p q * ((… + e1 * (dl p r * dl q s)) * d r s)
  rw [mem_range] at a b c e
  --> a : p < Ma;  b : q < Ma;  c : r < Ma;  e : s < Ma
  by_cases l : lab 1 p q = lab 1 r s
  --> l : lab 1 p q = lab 1 r s
  · rw [if_pos l, if_pos l.symm, PK, (XN_eq F (by simp) (by omega) (by omega) (by omega) (by omega) l).2, dl_eq]; /-> ⊢ d p q * ((2 * ↑XB + 2 ^ 44 * Xf 0 p q r s - 2 * ↑XB) / 17592186044416 - … + … + e1 * (dl p r * dl q s)) * d r s = d p q * ((Xf 0 p q r s - (GA 0 p q r s - GA 1 p q r s - 2 * GA 1 p q s r) + (ya p r * dl q s + dl p r * ya q s) / 4 + e1 * (dl p r * dl q s)) * d r s) -/ ring
  --> l : ¬lab 1 p q = lab 1 r s
  rw [if_neg l, if_neg (Ne.symm l)]; unfold lab at l
  --> l : ¬(mu 1 p + mu 1 q) % 14 = (mu 1 r + mu 1 s) % 14
  --> ⊢ 0 = d p q * ((0 + (ya p r * dl q s + dl p r * ya q s) / 4 + e1 * (dl p r * dl q s)) * d r s)
  by_cases x : p = r <;> by_cases y : q = s
  --> x : p = r;  y : q = s
  · simp [x, y] at l
  --> x : p = r;  y : ¬q = s
  · subst x; /-> c : p < Ma;  l : ¬(mu 1 p + mu 1 q) % 14 = (mu 1 p + mu 1 s) % 14  ⊢ 0 = d p q * ((0 + (ya p p * dl q s + dl p p * ya q s) / 4 + e1 * (dl p p * dl q s)) * d p s) -/ simp [dl, y, (F.ya_ q b s e).resolve_left (by omega)]
  --> x : ¬p = r;  y : q = s
  · subst y; /-> e : q < Ma;  l : ¬(mu 1 p + mu 1 q) % 14 = (mu 1 r + mu 1 q) % 14  ⊢ 0 = d p q * ((0 + (ya p r * dl q q + dl p r * ya q q) / 4 + e1 * (dl p r * dl q q)) * d r q) -/ simp [dl, x, (F.ya_ p a r c).resolve_left (by omega)]
  --> x : ¬p = r;  y : ¬q = s
  · simp [dl, x, y]
def tq (p : ℕ) : ℕ := if p < MM then tn p else tn MM
lemma crude (F : Fx) {N} (le : MM ≤ N) {u} (hu : Anti u) : (S5 N fun a b c d e => ((s5 tq a b c d e : ℝ) - par 13) / 1024 * u a b c d e ^ 2) ≤ Tot N MM KK ht e0 u := by
  have ma := F.size_.2.2.1
  --> ma : Ma ≤ MM
  have h1 := crude0 F (ma.trans le) hu
  --> h1 : 0 ≤ LS N Ma (Xf 0) (fun p q => G1 p q + ya p q) ((∑ k ∈ range ns, Yc k ^ 2) / 10 + e1) u
  rw [LS_cut ma] at h1
  --> h1 : 0 ≤ LS N MM (fun p q r s => if p < Ma ∧ q < Ma ∧ r < Ma ∧ s < Ma then Xf 0 p q r s else 0) (fun p q => if p < Ma ∧ q < Ma then G1 p q + ya p q else 0) … u
  have h2 : ∀ {h}, psd MM h → 0 ≤ LS N MM (fun _ _ _ _ => 0) h 0 u := fun p => le_trans (by simp [SP]) (SP_le (f := fun _ _ _ _ => 0) fun _ _ _ _ _ _ _ _ => by
    --> h✝ : ℕ → ℕ → ℝ;  p : psd MM h✝;  x✝⁶ : x✝⁷ < 3;  x✝⁴ : x✝⁵ < N;  x✝² : x✝³ < N;  x✝ : x✝¹ < N
    --> ⊢ 0 ≤ Lin N MM (fun x x_1 x_2 x_3 => 0) h✝ 0 (sl u x✝⁷ x✝⁵ x✝³ x✝¹)
    simp only [Lin, qR, zero_mul, sum_const_zero, mul_zero, zero_add, add_zero]
    --> ⊢ 0 ≤ one N MM h✝ (sl u x✝⁷ x✝⁵ x✝³ x✝¹) / 4
    exact div_nonneg (sum_nonneg fun _ _ => add_nonneg (p _) (p _)) (by simp))
  --> h2 : ∀ {h : ℕ → ℕ → ℝ}, psd MM h → 0 ≤ LS N MM (fun x x_1 x_2 x_3 => 0) h 0 u
  have h3 := LS_diag (k := e0 - eps - e1 - (∑ k ∈ range ns, Yc k ^ 2) / 10) le hu (fun p => ((tq p : ℝ) - tn MM) / 1024) fun p h => by simp [tq, h.not_gt]
  --> h3 : LS N MM (fun x x_1 x_2 x_3 => 0) (fun p q => (↑(tq p) - ↑(tn MM)) / 1024 * dl p q) (e0 - eps - e1 - (∑ k ∈ range ns, Yc k ^ 2) / 10) u = S5 N fun a b c d e => ((↑(tq a) - ↑(tn MM)) / 1024 + (↑(tq b) - ↑(tn MM)) / 1024 + (↑(tq c) - ↑(tn MM)) / 1024 + (↑(tq d) - ↑(tn MM)) / 1024 + (↑(tq e) - ↑(tn MM)) / 1024 + 10 * (e0 - eps - e1 - (∑ k ∈ range ns, Yc k ^ 2) / 10)) * u a b c d e ^ 2
  refine le_trans (S5_le fun _ _ _ _ _ _ _ _ _ _ => mul_le_mul_of_nonneg_right (by simp only [s5, Nat.cast_add]; linarith [F.s4_.2.1]) (sq_nonneg _))
    (h3.ge.trans ((le_add_of_nonneg_right (add_nonneg h1 (h2 F.s1_))).trans ?_))
  rw [LS_add, LS_add]
  refine le_trans (LS_congr (K' := Xf 0) (h' := ht) (k' := e0 + -eps) (fun p a q b r c s d => ?_) (fun p a q b => by simp only [tq, if_pos a, dl_eq]; ring) (by ring)).le
    (SP_le fun t _ a _ b _ c _ => le_trans ?_ (Kf_sand F (gs3_lt a b c) le _).1)
  --> p : ℕ;  a : p < MM;  q : ℕ;  b : q < MM;  r : ℕ;  c : r < MM;  s : ℕ;  d : s < MM
  --> ⊢ 0 + ((if p < Ma ∧ q < Ma ∧ r < Ma ∧ s < Ma then Xf 0 p q r s else 0) + 0) = Xf 0 p q r s
  · split_ifs with n
    --> n : p < Ma ∧ q < Ma ∧ r < Ma ∧ s < Ma  ⊢ 0 + (Xf 0 p q r s + 0) = Xf 0 p q r s
    · ring
    --> n : ¬(p < Ma ∧ q < Ma ∧ r < Ma ∧ s < Ma)  ⊢ 0 + (0 + 0) = Xf 0 p q r s
    rw [zero_add, zero_add, eq_comm]; unfold Xf SK; refine sum_eq_zero fun L h => sum_eq_zero fun e _ => sum_eq_zero fun k m => ?_
    --> L : ℕ;  h : L ∈ range 14;  e : ℕ;  x✝ : e ∈ range 2;  k : ℕ;  m : k ∈ range (nz (mir L) e 0)
    --> ⊢ (fun L e k => Zo L e k p q * Zo L e k r s) L e k = 0
    rw [mem_range] at h m
    --> h : L < 14;  m : k < nz (mir L) e 0
    by_cases x : p < Ma ∧ q < Ma
    --> x : p < Ma ∧ q < Ma
    · exact mul_eq_zero_of_right _ (Zo_cut F c d h m (by omega))
    --> x : ¬(p < Ma ∧ q < Ma)
    · exact mul_eq_zero_of_left (Zo_cut F a b h m x) _
  --> t : ℕ;  x✝³ : t < 3;  a : ℕ;  x✝² : a < N;  b : ℕ;  x✝¹ : b < N;  c : ℕ;  x✝ : c < N
  --> ⊢ Lin N MM (Xf 0) ht (e0 + -eps) (sl u t a b c) ≤ Lin N MM (Xf (gs3 a b c)) ht (e0 + -eps) (sl u t a b c)
  simp only [Lin, Xf_q, add_le_add_iff_right]
  --> ⊢ (SK 0 fun L e k => (∑ p ∈ range MM, ∑ q ∈ range MM, sl u t a b c p q * Zo L e k p q) ^ 2) ≤ SK (gs3 a b c) fun L e k => (∑ p ∈ range MM, ∑ q ∈ range MM, sl u t a b c p q * Zo L e k p q) ^ 2
  exact sum_le_sum fun L h => sum_le_sum fun e he => sum_le_sum_of_subset_of_nonneg (range_mono (by
    --> L : ℕ;  h : L ∈ range 14;  e : ℕ;  he : e ∈ range 2  ⊢ nz (mir L) e 0 ≤ nz (mir L) e (gs3 a b c)
    have := F.nz_ _ (mir_lt (mem_range.1 h)) e (mem_range.1 he); unfold gs3; split_ifs <;> omega)) fun _ _ _ => sq_nonneg _

lemma op2_eq {x} (h : x ≤ 1236950581248) (y) : (op2 x y : ℝ) - op2 KO y = ((x : ℝ) - KO) * ((y : ℝ) - PO) := by
  unfold op2 KO PO
  --> ⊢ ↑(x * (y - 8388608) + (1236950581248 - x) * (8388608 - y)) - ↑(618475290624 * (y - 8388608) + (1236950581248 - 618475290624) * (8388608 - y)) = (↑x - ↑618475290624) * (↑y - ↑8388608)
  rcases le_total y 8388608 with k | k <;> rw [Nat.sub_eq_zero_of_le k] <;> push_cast [h, k] <;> ring
lemma YY_eq (F : Fx) {t a b c i} (ht : t < 3) (ha : a < MM) (hb : b < MM) (hc : c < MM) (hi : i < npr 1 (LL 1 a b c)) :
    YY MM KK (psi 1) t a b c (pp 1 (LL 1 a b c) i) (pq 1 (LL 1 a b c) i) = ((YN t (kx a b c) (off a b c) (ln 1 (Bd 1) a b c) i : ℝ) - SA t a b c) / 2 ^ 33 := by
  simp only [YY, psi_sum F one_lt_two, YN, SA, Nat.cast_sum, ← sum_sub_distrib, sum_div]
  --> ⊢ ∑ i_1 ∈ range (ln 1 (Bd 1) a b c), KK a b c (pp 1 (LL 1 a b c) i) (pq 1 (LL 1 a b c) i) (pp 1 (LL 1 a b c) i_1) (pq 1 (LL 1 a b c) i_1) * sl (psi 1) t a b c (pp 1 (LL 1 a b c) i_1) (pq 1 (LL 1 a b c) i_1) = ∑ i_1 ∈ range (ln 1 (Bd 1) a b c), (↑(op2 (KN (kx a b c) i i_1) (PS t (off a b c + i_1))) - ↑(op2 KO (PS t (off a b c + i_1)))) / 2 ^ 33
  refine sum_congr rfl fun j hj => ?_
  --> j : ℕ;  hj : j ∈ range (ln 1 (Bd 1) a b c)
  --> ⊢ KK a b c (pp 1 (LL 1 a b c) i) (pq 1 (LL 1 a b c) i) (pp 1 (LL 1 a b c) j) (pq 1 (LL 1 a b c) j) * sl (psi 1) t a b c (pp 1 (LL 1 a b c) j) (pq 1 (LL 1 a b c) j) = (↑(op2 (KN (kx a b c) i j) (PS t (off a b c + j))) - ↑(op2 KO (PS t (off a b c + j)))) / 2 ^ 33
  rw [mem_range] at hj
  --> hj : j < ln 1 (Bd 1) a b c
  have L := LL_lt 1 a b c
  --> L : LL 1 a b c < 14
  obtain ⟨p, q, x⟩ := pl_ok F one_lt_two L hi
  --> p : pp 1 (LL 1 a b c) i < MM;  q : pq 1 (LL 1 a b c) i < MM
  --> x : lab 1 (pp 1 (LL 1 a b c) i) (pq 1 (LL 1 a b c) i) = LL 1 a b c
  obtain ⟨r, s, y⟩ := pl_ok F one_lt_two L (hj.trans_le (ln_le F one_lt_two (by have := F.bd_; omega) a b c))
  --> r : pp 1 (LL 1 a b c) j < MM;  s : pq 1 (LL 1 a b c) j < MM
  --> y : lab 1 (pp 1 (LL 1 a b c) j) (pq 1 (LL 1 a b c) j) = LL 1 a b c
  have le := KF_le F (gs3_lt a b c) p q r s (x.trans y.symm)
  --> le : KF (gs3 a b c) (lab 1 (pp 1 (LL 1 a b c) i) (pq 1 (LL 1 a b c) i)) (pp 1 (LL 1 a b c) i) (pq 1 (LL 1 a b c) i) (pp 1 (LL 1 a b c) j) (pq 1 (LL 1 a b c) j) ≤ 1236950581248
  have k : kx a b c / 14 + 1 = gs3 a b c ∧ kx a b c % 14 = LL 1 a b c := by unfold kx gs3; /-> ⊢ (((if a < Mc ∧ b < Mc ∧ c < Mc then 14 else 0) + LL 1 a b c) / 14 + 1 = if a < Mc ∧ b < Mc ∧ c < Mc then 2 else 1) ∧ ((if a < Mc ∧ b < Mc ∧ c < Mc then 14 else 0) + LL 1 a b c) % 14 = LL 1 a b c -/ split_ifs <;> omega
  rw [x] at le
  --> le : KF (gs3 a b c) (LL 1 a b c) (pp 1 (LL 1 a b c) i) (pq 1 (LL 1 a b c) i) (pp 1 (LL 1 a b c) j) (pq 1 (LL 1 a b c) j) ≤ 1236950581248
  rw [KN, k.1, k.2, if_pos (hj.trans_le (F.kl_ a ha b hb c hc)), op2_eq le, F.ps_ t ht a ha b hb c hc j hj, psl_eq, KK, Kf, x, y, if_pos rfl]; /-> ⊢ (↑(KF (gs3 a b c) (LL 1 a b c) (pp 1 (LL 1 a b c) i) (pq 1 (LL 1 a b c) i) (pp 1 (LL 1 a b c) j) (pq 1 (LL 1 a b c) j)) - ↑KO) / 2 ^ 33 * … = (↑(KF (gs3 a b c) (LL 1 a b c) (pp 1 (LL 1 a b c) i) (pq 1 (LL 1 a b c) i) (pp 1 (LL 1 a b c) j) (pq 1 (LL 1 a b c) j)) - ↑KO) * sl (psi 1) t a b c (pp 1 (LL 1 a b c) j) (pq 1 (LL 1 a b c) j) / 2 ^ 33 -/ ring
lemma YY_lab (t a b c d e) (h : s5 (mu 1) a b c d e % 14 ≠ 2) : YY MM KK (psi 1) t a b c d e = 0 := sum_eq_zero fun r _ => sum_eq_zero fun s _ => by
  --> ⊢ KK a b c d e r s * sl (psi 1) t a b c r s = 0
  by_cases l : lab 1 d e = lab 1 r s
  --> l : lab 1 d e = lab 1 r s
  · rw [psi_sp fun k => h (by rw [← lab_LL] at k ⊢; exact l.trans k.1), mul_zero]
  --> l : ¬lab 1 d e = lab 1 r s
  · simp [KK, Kf, l]
def DR (n : ℕ) : ℝ := (Dn n : ℝ) / 1024
lemma Dn_pos (n) : 0 < Dn n := by unfold Dn; /-> ⊢ 0 < if par 13 < n then n - par 13 else 1000000 -/ split_ifs <;> omega
lemma DR_pos (n) : 0 < DR n := by have := Dn_pos n; unfold DR; /-> this : 0 < Dn n  ⊢ 0 < ↑(Dn n) / 1024 -/ positivity
lemma sqd_le (x y n : ℕ) : (((x : ℝ) - y) / 2 ^ 33) ^ 2 / DR n ≤ sqd x y (Dn n) / 1048576 := by
  have p := Dn_pos n
  --> p : 0 < Dn n
  simp only [sqd, DR]; generalize Dn n = d at p; generalize e : (x - y + (y - x)) / 262144 + 1 = r
  --> d : ℕ;  p : 0 < d;  r : ℕ;  e : (x - y + (y - x)) / 262144 + 1 = r
  --> ⊢ ((↑x - ↑y) / 2 ^ 33) ^ 2 / (↑d / 1024) ≤ ↑(r * r / d + 1) / 1048576
  have a : (x : ℝ) ≤ y + 262144 * r := by norm_cast; /-> ⊢ x ≤ y + 262144 * r -/ omega
  have b : (y : ℝ) ≤ x + 262144 * r := by norm_cast; /-> ⊢ y ≤ x + 262144 * r -/ omega
  have c : (r * r : ℝ) ≤ d * (r * r / d + 1 : ℕ) := by exact_mod_cast (Nat.lt_mul_div_succ _ p).le
  rw [div_le_iff₀ (by positivity)]; /-> ⊢ ((↑x - ↑y) / 2 ^ 33) ^ 2 ≤ ↑(r * r / d + 1) / 1048576 * (↑d / 1024) -/ linarith [mul_nonneg (sub_nonneg.2 a) (sub_nonneg.2 b)]
lemma KK_s : KS KK := ⟨fun a b c => by simp only [KK, gs3, and_left_comm], fun a b c => by simp only [KK, gs3, and_comm (a := c < Mc)], fun _ _ _ => Kf_sw _⟩
lemma out_red (t) (ht : t < 3) (O : Ten ℝ) (h2 : ∀ a b c d e, O a b c d e = O a c b d e) (z2 : ∀ a b d e, O a b b d e = 0)
    (h3 : t ≠ 1 → (∀ a b c d e, O a b c d e = O a b c e d) ∧ ∀ a b c d, O a b c d d = 0) (h1 : t = 2 → ∀ a b c d e, O a b c d e = O b a c d e) :
    ∑ a ∈ range MM, ∑ b ∈ range MM, ∑ c ∈ range b, ∑ d ∈ range MM, ∑ e ∈ range MM, O a b c d e =
    ∑ a ∈ range MM, ∑ b ∈ range MM, (ow t a b : ℝ) * ∑ c ∈ range b, ∑ d ∈ range MM, ∑ e ∈ range MM, if t = 1 ∨ e < d then O a b c d e else 0 := by
  by_cases k : t = 1
  --> k : t = 1
  · simp [k, ow]
  --> k : ¬t = 1
  have e1 : ∀ a b c, (∑ d ∈ range MM, ∑ e ∈ range MM, if e < d then O a b c d e else 0) = (∑ d ∈ range MM, ∑ e ∈ range MM, O a b c d e) / 2 := fun a b c => by
    --> a b c : ℕ
    --> ⊢ (∑ d ∈ range MM, ∑ e ∈ range MM, if e < d then O a b c d e else 0) = (∑ d ∈ range MM, ∑ e ∈ range MM, O a b c d e) / 2
    rw [half0 (O a b c) ((h3 k).1 a b c) ((h3 k).2 a b c), mul_div_cancel_left₀ _ two_ne_zero]
    --> ⊢ … = ∑ a_1 ∈ range MM, ∑ b_1 ∈ range a_1, O a b c a_1 b_1
    exact sum_congr rfl fun d h => sum_lt (mem_range.1 h).le _
  obtain ⟨f, hf⟩ : ∃ f : ℕ → ℕ → ℕ → ℝ, ∀ a b c, ∑ d ∈ range MM, ∑ e ∈ range MM, O a b c d e = f a b c := ⟨_, fun _ _ _ => rfl⟩
  simp only [k, false_or, e1, hf, ← sum_div, ow, if_false]
  --> ⊢ ∑ x ∈ range MM, ∑ x_1 ∈ range MM, ∑ x_2 ∈ range x_1, f x x_1 x_2 = ∑ x ∈ range MM, ∑ x_1 ∈ range MM, ↑(if t = 0 then 2 else if x_1 < x then 6 else 0) * ((∑ i ∈ range x_1, f x x_1 i) / 2)
  obtain rfl | rfl : t = 0 ∨ t = 2 := by omega
  --> ⊢ … = ∑ x ∈ range MM, ∑ x_1 ∈ range MM, ↑(if 0 = 0 then 2 else if x_1 < x then 6 else 0) * ((∑ i ∈ range x_1, f x x_1 i) / 2)
  · refine sum_congr rfl fun a _ => sum_congr rfl fun b _ => ?_; rw [if_pos rfl]; push_cast; /-> a : ℕ;  x✝¹ : a ∈ range MM;  b : ℕ;  x✝ : b ∈ range MM  ⊢ ∑ x ∈ range b, f a b x = 2 * ((∑ x ∈ range b, f a b x) / 2) -/ ring
  --> ⊢ … = ∑ x ∈ range MM, ∑ x_1 ∈ range MM, ↑(if 2 = 0 then 2 else if x_1 < x then 6 else 0) * ((∑ i ∈ range x_1, f x x_1 i) / 2)
  have f2 : ∀ a b c, f a b c = f a c b := fun a b c => by simp only [← hf, h2 a b c]
  have f0 : ∀ a b, f a b b = 0 := fun a b => by simp [← hf, z2]
  have s := sixth (N := MM) f (fun a b c => by simp only [← hf, h1 rfl a b c]) f2 f0
  --> s : ∑ a ∈ range MM, ∑ b ∈ range MM, ∑ c ∈ range MM, f a b c = 6 * ∑ a ∈ range MM, ∑ b ∈ range a, ∑ c ∈ range b, f a b c
  simp only [fun a => half0 (N := MM) (f a) (f2 a) (f0 a), ← mul_sum] at s
  --> s : 2 * ∑ i ∈ range MM, ∑ a ∈ range MM, ∑ b ∈ range a, f i a b = …
  refine Eq.trans (b := 3 * ∑ a ∈ range MM, ∑ b ∈ range a, ∑ c ∈ range b, f a b c) (by linarith) ?_
  --> ⊢ 3 * ∑ a ∈ range MM, ∑ b ∈ range a, ∑ c ∈ range b, f a b c = …
  rw [mul_sum]; refine sum_congr rfl fun a h => ?_
  --> a : ℕ;  h : a ∈ range MM
  --> ⊢ 3 * … = ∑ x ∈ range MM, ↑(if 2 = 0 then 2 else if x < a then 6 else 0) * ((∑ i ∈ range x, f a x i) / 2)
  rw [mul_sum, ← sum_lt (mem_range.1 h).le]; refine sum_congr rfl fun b _ => ?_
  --> b : ℕ;  x✝ : b ∈ range MM
  --> ⊢ (if b < a then 3 * ∑ c ∈ range b, f a b c else 0) = ↑(if 2 = 0 then 2 else if b < a then 6 else 0) * ((∑ i ∈ range b, f a b i) / 2)
  rw [if_neg two_ne_zero]; /-> ⊢ (if b < a then 3 * ∑ c ∈ range b, f a b c else 0) = ↑(if b < a then 6 else 0) * ((∑ i ∈ range b, f a b i) / 2) -/ split_ifs <;> push_cast <;> ring
lemma sect (F : Fx) {u} (hu : Anti u) (x : ℝ) : 0 ≤ x ^ 2 * HH MM KK (psi 1) (psi 1) + 2 * x * HH MM KK u (psi 1) +
    S5 MM fun a b c d e => if s5 (mu 1) a b c d e % 14 = 2 then DR (s5 tn a b c d e) * u a b c d e ^ 2 else 0 := by
  have m : ∀ {n p}, p ∈ range n → p < n := mem_range.1
  obtain ⟨-, b1, b2⟩ := F.bd_
  --> b1 : Bd 1 ≤ Bd 2;  b2 : Bd 2 < 100
  refine sector KK_s (psi_anti 1)
    (mu 1) (wt 1) tn (Bd 2) DR DR_pos (fun a b c d e h => by rw [psi_def] at h; have := (ite_ne_right_iff.1 h).1; omega) YY_lab (le_trans ?_ (F.temple_.trans_eq ?_)) hu x
  --> ⊢ (20 * ∑ t ∈ range 3, ml t * ∑ a ∈ range MM, ∑ b ∈ range MM, ∑ c ∈ range b, ∑ d ∈ range MM, ∑ e ∈ range MM, if s5 (mu 1) a b c d e % 14 = 2 ∧ ¬s5 (wt 1) a b c d e < Bd 2 then YY MM KK (psi 1) t a b c d e ^ 2 / DR (s5 tn a b c d e) else 0) ≤ (20 * ∑ t ∈ range 3, Numerics.ml t * ∑ a ∈ range MM, ∑ b ∈ range MM, out2 b t a) / 1048576
  · simp only [mul_div_assoc, sum_div, ml_eq]
    --> ⊢ … ≤ 20 * ∑ x ∈ range 3, ml x * ∑ x_1 ∈ range MM, ∑ i ∈ range MM, out2 i x x_1 / 1048576
    refine mul_le_mul_of_nonneg_left (sum_le_sum fun t ht => mul_le_mul_of_nonneg_left ?_ (by unfold ml; split_ifs <;> simp)) (by simp)
    --> t : ℕ;  ht : t ∈ range 3
    --> ⊢ (∑ a ∈ range MM, …) ≤ ∑ x ∈ range MM, ∑ i ∈ range MM, out2 i t x / 1048576
    have y2 := YY_bc (M := MM) KK_s (psi_anti 1) t
    --> y2 : ∀ (a b c p q : ℕ), YY MM KK (psi 1) t a c b p q = -YY MM KK (psi 1) t a b c p q
    rw [out_red t (m ht)]
    rotate_left
    --> ⊢ ∀ (a b c d e : ℕ), (if … then … else 0) = if s5 (mu 1) a c b d e % 14 = 2 ∧ ¬s5 (wt 1) a c b d e < Bd 2 then YY MM KK (psi 1) t a c b d e ^ 2 / DR (s5 tn a c b d e) else 0
    · intro a b c d e; /-> a b c d e : ℕ -/ simp only [s5_2 _ a b c, y2 a b c, neg_sq]
    --> ⊢ ∀ (a b d e : ℕ), (if s5 (mu 1) a b b d e % 14 = 2 ∧ ¬s5 (wt 1) a b b d e < Bd 2 then YY MM KK (psi 1) t a b b d e ^ 2 / DR (s5 tn a b b d e) else 0) = 0
    · intro a b d e; /-> a b d e : ℕ -/ simp [self_eq_neg.1 (y2 a b b d e)]
    --> ⊢ t ≠ 1 → (∀ (a b c d e : ℕ), (if … then … else 0) = if s5 (mu 1) a b c e d % 14 = 2 ∧ ¬s5 (wt 1) a b c e d < Bd 2 then YY MM KK (psi 1) t a b c e d ^ 2 / DR (s5 tn a b c e d) else 0) ∧ ∀ (a b c d : ℕ), (if s5 (mu 1) a b c d d % 14 = 2 ∧ ¬s5 (wt 1) a b c d d < Bd 2 then YY MM KK (psi 1) t a b c d d ^ 2 / DR (s5 tn a b c d d) else 0) = 0
    · intro k
      --> k : t ≠ 1
      have y3 : ∀ a b c p q, YY MM KK (psi 1) t a b c q p = -YY MM KK (psi 1) t a b c p q := fun a b c p q => by
        --> a b c p q : ℕ  ⊢ YY MM KK (psi 1) t a b c q p = -YY MM KK (psi 1) t a b c p q
        simp only [YY, ← sum_neg_distrib, ← mul_neg]; rw [sum_comm]; sc
        --> x✝² : x✝³ ∈ range MM;  x✝ : x✝¹ ∈ range MM
        --> ⊢ KK a b c q p x✝¹ x✝³ * sl (psi 1) t a b c x✝¹ x✝³ = KK a b c p q x✝³ x✝¹ * -sl (psi 1) t a b c x✝³ x✝¹
        refine congrArg₂ _ (KK_s.k3 ..) ?_
        --> ⊢ sl (psi 1) t a b c x✝¹ x✝³ = -sl (psi 1) t a b c x✝³ x✝¹
        simp only [sl, if_neg k]; split_ifs; /-> h✝ : t = 0  ⊢ psi 1 x✝¹ x✝³ a b c = -psi 1 x✝³ x✝¹ a b c -/ exacts [(psi_anti 1).s1 .., (psi_anti 1).s3 ..]
      exact ⟨fun a b c d e => by simp only [s5_3 _ a b c d e, y3 a b c d e, neg_sq], fun a b c d => by simp [self_eq_neg.1 (y3 a b c d d)]⟩
    --> ⊢ t = 2 → ∀ (a b c d e : ℕ), (if … then … else 0) = if s5 (mu 1) b a c d e % 14 = 2 ∧ ¬s5 (wt 1) b a c d e < Bd 2 then YY MM KK (psi 1) t b a c d e ^ 2 / DR (s5 tn b a c d e) else 0
    · rintro rfl a b c d e
      --> ht : 2 ∈ range 3
      --> y2 : ∀ (a b c p q : ℕ), YY MM KK (psi 1) 2 a c b p q = -YY MM KK (psi 1) 2 a b c p q;  a b c d e : ℕ
      --> ⊢ (if … then YY MM KK (psi 1) 2 a b c d e ^ 2 / DR (s5 tn a b c d e) else 0) = if … then YY MM KK (psi 1) 2 b a c d e ^ 2 / DR (s5 tn b a c d e) else 0
      have y1 : YY MM KK (psi 1) 2 b a c d e = -YY MM KK (psi 1) 2 a b c d e := by
        simp only [YY, KK_s.k1 a b c, ← sum_neg_distrib, ← mul_neg]; sc; /-> x✝² : x✝³ ∈ range MM;  x✝ : x✝¹ ∈ range MM  ⊢ KK a b c d e x✝³ x✝¹ * sl (psi 1) 2 b a c x✝³ x✝¹ = KK a b c d e x✝³ x✝¹ * -sl (psi 1) 2 a b c x✝³ x✝¹ -/ exact congrArg _ ((psi_anti 1).s1 ..)
      simp only [s5_1 _ a b, y1, neg_sq]
    --> ⊢ (∑ a ∈ range MM, ∑ b ∈ range MM, ↑(ow t a b) * ∑ c ∈ range b, ∑ d ∈ range MM, ∑ e ∈ range MM, if t = 1 ∨ e < d then … else 0) ≤ …
    refine sum_le_sum fun a ha => sum_le_sum fun b hb => ?_
    --> a : ℕ;  ha : a ∈ range MM;  b : ℕ;  hb : b ∈ range MM  ⊢ (↑(ow t a b) * …) ≤ out2 b t a / 1048576
    by_cases w : ow t a b = 0
    --> w : ow t a b = 0
    · simp [out2, w]
    --> w : ¬ow t a b = 0
    rw [out2, if_neg w, mul_div_assoc, sum_div]
    --> ⊢ … ≤ ↑(ow t a b) * ∑ i ∈ range b, ↑(out1 t a b i) / 1048576
    refine mul_le_mul_of_nonneg_left (sum_le_sum fun c hc => ?_) (by simp)
    --> c : ℕ;  hc : c ∈ range b  ⊢ (∑ d ∈ range MM, …) ≤ ↑(out1 t a b c) / 1048576
    have hc := (m hc).trans (m hb)
    --> hc : c < MM
    obtain ⟨f, hf⟩ : ∃ f : ℕ → ℕ → ℝ, ∀ d e, (if t = 1 ∨ e < d then YY MM KK (psi 1) t a b c d e ^ 2 / DR (s5 tn a b c d e) else 0) = f d e := ⟨_, fun _ _ => rfl⟩
    simp only [show ∀ (P Q R S : Prop) [Decidable (P ∨ Q)] [Decidable (R ∧ S)] (x : ℝ), (if P ∨ Q then if R ∧ S then x else 0 else 0) = if R ∧ S then if P ∨ Q then x else 0 else 0 by
      intros; /-> P✝ Q✝ R✝ S✝ : Prop  ⊢ (if P✝ ∨ Q✝ then if R✝ ∧ S✝ then x✝ else 0 else 0) = if R✝ ∧ S✝ then if P✝ ∨ Q✝ then x✝ else 0 else 0 -/ split_ifs <;> rfl]
    --> ⊢ (∑ x ∈ range MM, ∑ x_1 ∈ range MM, if s5 (mu 1) a b c x x_1 % 14 = 2 ∧ ¬s5 (wt 1) a b c x x_1 < Bd 2 then if t = 1 ∨ x_1 < x then YY MM KK (psi 1) t a b c x x_1 ^ 2 / DR (s5 tn a b c x x_1) else 0 else 0) ≤ ↑(out1 t a b c) / 1048576
    have e1 := pl_sum' F one_lt_two (LL_lt 1 a b c) f
    --> e1 : ∑ i ∈ range (npr 1 (LL 1 a b c)), f (pp 1 (LL 1 a b c) i) (pq 1 (LL 1 a b c) i) = ∑ p ∈ range MM, ∑ q ∈ range MM, if lab 1 p q = LL 1 a b c then f p q else 0
    simp only [lab_LL] at e1
    --> e1 : … = ∑ x ∈ range MM, ∑ x_1 ∈ range MM, if s5 (mu 1) a b c x x_1 % 14 = 2 then f x x_1 else 0
    simp only [hf, show ∀ (P Q : Prop) [Decidable P] [Decidable Q] (x : ℝ), (if P ∧ ¬Q then x else 0) = (if P then x else 0) - if P ∧ Q then x else 0 by
      intro P Q _ _ x; by_cases p : P <;> by_cases q : Q <;> simp [p, q], sum_sub_distrib]
    --> ⊢ ((∑ x ∈ range MM, ∑ x_1 ∈ range MM, if s5 (mu 1) a b c x x_1 % 14 = 2 then f x x_1 else 0) - ∑ x ∈ range MM, ∑ x_1 ∈ range MM, if s5 (mu 1) a b c x x_1 % 14 = 2 ∧ s5 (wt 1) a b c x x_1 < Bd 2 then f x x_1 else 0) ≤ ↑(out1 t a b c) / 1048576
    rw [← e1, ← ln_sum F one_lt_two b2, ← sum_Ico_eq_sub _ (ln_le F one_lt_two b2 a b c), sum_Ico_eq_sum_range]
    --> ⊢ ∑ k ∈ range (npr 1 (LL 1 a b c) - ln 1 (Bd 2) a b c), f (pp 1 (LL 1 a b c) (ln 1 (Bd 2) a b c + k)) (pq 1 (LL 1 a b c) (ln 1 (Bd 2) a b c + k)) ≤ ↑(out1 t a b c) / 1048576
    simp only [out1, ← hf]; split_ifs with z
    --> z : SA t a b c = 0
    --> ⊢ (∑ x ∈ …, if t = 1 ∨ pq 1 (LL 1 a b c) (ln 1 (Bd 2) a b c + x) < pp 1 (LL 1 a b c) (ln 1 (Bd 2) a b c + x) then YY MM KK (psi 1) t a b c (pp 1 (LL 1 a b c) (ln 1 (Bd 2) a b c + x)) (pq 1 (LL 1 a b c) (ln 1 (Bd 2) a b c + x)) ^ 2 / DR (s5 tn a b c (pp 1 (LL 1 a b c) (ln 1 (Bd 2) a b c + x)) (pq 1 (LL 1 a b c) (ln 1 (Bd 2) a b c + x))) else 0) ≤ ↑0 / 1048576
    · have : ∀ p q, YY MM KK (psi 1) t a b c p q = 0 := fun p q => by
        --> p q : ℕ  ⊢ YY MM KK (psi 1) t a b c p q = 0
        rw [YY, psi_sum F one_lt_two]; refine sum_eq_zero fun j hj => ?_
        --> j : ℕ;  hj : j ∈ range (ln 1 (Bd 1) a b c)
        --> ⊢ KK a b c p q (pp 1 (LL 1 a b c) j) (pq 1 (LL 1 a b c) j) * sl (psi 1) t a b c (pp 1 (LL 1 a b c) j) (pq 1 (LL 1 a b c) j) = 0
        have k := sum_eq_zero_iff.1 z j hj
        --> k : op2 KO (PS t (off a b c + j)) = 0
        rw [← psl_eq, ← F.ps_ t (m ht) a (m ha) b (m hb) c hc j (m hj), show PS t (off a b c + j) = PO by unfold op2 KO at k; unfold PO; omega, sub_self, mul_zero]
      simp [this]
    --> z : ¬SA t a b c = 0  ⊢ (long)
    rw [Nat.cast_sum, sum_div]; refine sum_le_sum fun i hi => ?_
    --> i : ℕ;  hi : i ∈ range (npr 1 (LL 1 a b c) - ln 1 (Bd 2) a b c)  ⊢ (long)
    split_ifs
    swap; /-> h✝ : ¬(t = 1 ∨ pq 1 (LL 1 a b c) (ln 1 (Bd 2) a b c + i) < pp 1 (LL 1 a b c) (ln 1 (Bd 2) a b c + i))  ⊢ 0 ≤ ↑0 / 1048576 -/ · simp
    --> h✝ : t = 1 ∨ pq 1 (LL 1 a b c) (ln 1 (Bd 2) a b c + i) < pp 1 (LL 1 a b c) (ln 1 (Bd 2) a b c + i)
    --> ⊢ YY MM KK (psi 1) t a b c (pp 1 (LL 1 a b c) (ln 1 (Bd 2) a b c + i)) (pq 1 (LL 1 a b c) (ln 1 (Bd 2) a b c + i)) ^ 2 / DR (s5 tn a b c (pp 1 (LL 1 a b c) (ln 1 (Bd 2) a b c + i)) (pq 1 (LL 1 a b c) (ln 1 (Bd 2) a b c + i))) ≤ ↑(sqd (YN t (kx a b c) (off a b c) (ln 1 (Bd 1) a b c) (ln 1 (Bd 2) a b c + i)) (SA t a b c) (Dn (tn a + tn b + tn c + Numerics.tp (LL 1 a b c) (ln 1 (Bd 2) a b c + i)))) / 1048576
    rw [YY_eq F (m ht) (m ha) (m hb) hc (by have := m hi; omega), s5, add_assoc (tn a + tn b + tn c)]; /-> ⊢ ((↑… - ↑(SA t a b c)) / 2 ^ 33) ^ 2 / DR (tn a + tn b + tn c + (tn (pp 1 (LL 1 a b c) (ln 1 (Bd 2) a b c + i)) + tn (pq 1 (LL 1 a b c) (ln 1 (Bd 2) a b c + i)))) ≤ ↑(sqd (YN t (kx a b c) (off a b c) (ln 1 (Bd 1) a b c) (ln 1 (Bd 2) a b c + i)) (SA t a b c) …) / 1048576 -/ exact sqd_le ..
  --> ⊢ 12 * ∑ a ∈ range MM, ∑ b ∈ range a, in2 a b = 12 * ∑ a ∈ range MM, ∑ b ∈ range a, ∑ c ∈ range b, ∑ d ∈ range MM, ∑ e ∈ range MM, if s5 (mu 1) a b c d e % 14 = 2 ∧ s5 (wt 1) a b c d e < Bd 2 then if e < d then psi 1 a b c d e * rr (YY MM KK (psi 1)) a b c d e - rr (YY MM KK (psi 1)) a b c d e ^ 2 / DR (s5 tn a b c d e) else 0 else 0
  have yr : ∀ t < 3, ∀ a < MM, ∀ b < MM, ∀ c < MM, ∀ p < MM, ∀ q < MM, (mu 1 a + mu 1 b + mu 1 c + mu 1 p + mu 1 q) % 14 = 2 → YR t a b c p q = YY MM KK (psi 1) t a b c p q * 2 ^ 33 := by
    intro t ht a ha b hb c hc p hp q hq l
    --> t : ℕ;  ht : t < 3;  a : ℕ;  ha : a < MM;  b : ℕ;  hb : b < MM;  c : ℕ;  hc : c < MM;  p : ℕ
    --> hp : p < MM;  q : ℕ;  hq : q < MM;  l : (mu 1 a + mu 1 b + mu 1 c + mu 1 p + mu 1 q) % 14 = 2
    have x := F.pl2_ 1 (by simp) p hp q hq
    --> x : pix 1 p q < npr 1 (lab (min 1 1) p q) ∧ pp 1 (lab (min 1 1) p q) (pix 1 p q) = p ∧ pq 1 (lab (min 1 1) p q) (pix 1 p q) = q
    rw [min_self, (lab_LL 1 a b c p q).2 l] at x
    --> x : pix 1 p q < npr 1 (LL 1 a b c) ∧ pp 1 (LL 1 a b c) (pix 1 p q) = p ∧ pq 1 (LL 1 a b c) (pix 1 p q) = q
    have := YY_eq F ht ha hb hc x.1
    --> this : YY MM KK (psi 1) t a b c (pp 1 (LL 1 a b c) (pix 1 p q)) (pq 1 (LL 1 a b c) (pix 1 p q)) = (↑(YN t (kx a b c) (off a b c) (ln 1 (Bd 1) a b c) (pix 1 p q)) - ↑(SA t a b c)) / 2 ^ 33
    rw [x.2.1, x.2.2] at this; rw [this, YR]; /-> this : YY MM KK (psi 1) t a b c p q = …  ⊢ ↑(YN t (kx a b c) (off a b c) (ln 1 (Bd 1) a b c) (pix 1 p q)) - ↑(SA t a b c) = (↑(YN t (kx a b c) (off a b c) (ln 1 (Bd 1) a b c) (pix 1 p q)) - ↑(SA t a b c)) / 2 ^ 33 * 2 ^ 33 -/ ring
  refine congrArg _ (sum_congr rfl fun a ha => sum_congr rfl fun b hb => ?_)
  --> a : ℕ;  ha : a ∈ range MM;  b : ℕ;  hb : b ∈ range a  ⊢ in2 a b = …
  rw [in2, if_pos (m hb)]; refine sum_congr rfl fun c hc => ?_
  --> c : ℕ;  hc : c ∈ range b
  --> ⊢ (∑ j ∈ range (ln 1 (Bd 2) a b c), if pq 1 (LL 1 a b c) j < pp 1 (LL 1 a b c) j then ins a b c (pp 1 (LL 1 a b c) j) (pq 1 (LL 1 a b c) j) else 0) = …
  rw [ln_sum F one_lt_two b2 a b c fun d e => if e < d then ins a b c d e else 0]
  --> ⊢ (∑ p ∈ range MM, ∑ q ∈ range MM, if s5 (mu 1) a b c p q % 14 = 2 ∧ s5 (wt 1) a b c p q < Bd 2 then if q < p then ins a b c p q else 0 else 0) = …
  refine sum_congr rfl fun d hd => sum_congr rfl fun e he => ite_congr rfl (fun l => if_congr Iff.rfl ?_ rfl) fun _ => rfl
  --> d : ℕ;  hd : d ∈ range MM;  e : ℕ;  he : e ∈ range MM
  --> l : s5 (mu 1) a b c d e % 14 = 2 ∧ s5 (wt 1) a b c d e < Bd 2  ⊢ ins a b c d e = …
  have : res a b c d e = rr (YY MM KK (psi 1)) a b c d e := by
    rw [mem_range] at ha hb hc hd he; have l := l.1; unfold s5 at l
    --> ha : a < MM;  hb : b < a;  hc : c < b;  hd : d < MM;  he : e < MM
    --> l : (mu 1 a + mu 1 b + mu 1 c + mu 1 d + mu 1 e) % 14 = 2
    unfold res rr; iterate 10 rw [yr _ (by simp) _ (by omega) _ (by omega) _ (by omega) _ (by omega) _ (by omega) (by omega)]
    ring
  simp only [ins, this, DR, s5]

theorem temple (F : Fx) {N} (le : MM ≤ N) {u : Ten ℝ} (hu : Anti u) : 0 ≤ Tot N MM KK ht e0 u := by
  obtain ⟨m0, m1, m2, b0, b1, b2, p0⟩ := F.ref_
  --> m0 : mu 1 0 = 0;  m1 : mu 1 1 = 2;  m2 : mu 1 2 = 12;  b0 : bar 0 = 0;  b1 : bar 1 = 2
  --> b2 : bar 2 = 1;  p0 : psi 1 0 1 2 0 1 ≠ 0
  have B := bar_inv F
  --> B : Invo MM bar
  have am : ∀ {u : Ten ℝ}, Anti u → Anti (mirr bar u) := fun h => ⟨fun _ _ _ _ _ => h.s1 .., fun _ _ _ _ _ => h.s2 .., fun _ _ _ _ _ => h.s3 ..⟩
  have a1 := psi_anti 1; have a2 := am a1
  --> a1 : Anti (psi 1);  a2 : Anti (mirr bar (psi 1))
  obtain ⟨x, hx⟩ : ∃ x, x * psi 1 0 1 2 0 1 = u 0 1 2 0 1 := ⟨_, div_mul_cancel₀ _ p0⟩
  obtain ⟨y, hy⟩ : ∃ y, y * psi 1 0 2 1 0 1 = u 0 1 2 0 2 := ⟨_, div_mul_cancel₀ _ (by rwa [a1.s2, neg_ne_zero])⟩
  obtain ⟨v, hv⟩ : ∃ v : Ten ℝ, ∀ a b c d e, v a b c d e = u a b c d e - (if s5 (· + 1 - MM) a b c d e = 0 then 1 else 0) * (x * psi 1 a b c d e + y * mirr bar (psi 1) a b c d e) :=
    ⟨_, fun _ _ _ _ _ => rfl⟩
  have av : Anti v := ⟨fun a b c d e => by rw [hv, hv, s5_1 _ a b, hu.s1 a b, a1.s1 a b, a2.s1 a b]; /-> a b c d e : ℕ  ⊢ -u a b c d e - (if s5 (fun x => x + 1 - MM) a b c d e = 0 then 1 else 0) * (x * -psi 1 a b c d e + y * -mirr bar (psi 1) a b c d e) = -(u a b c d e - (if s5 (fun x => x + 1 - MM) a b c d e = 0 then 1 else 0) * (x * psi 1 a b c d e + y * mirr bar (psi 1) a b c d e)) -/ ring,
    fun a b c d e => by rw [hv, hv, s5_2 _ a b c, hu.s2 a b c, a1.s2 a b c, a2.s2 a b c]; ring,
    fun a b c d e => by rw [hv, hv, s5_3 _ a b c d e, hu.s3 a b c d e, a1.s3 a b c d e, a2.s3 a b c d e]; ring⟩
  have m3 := F.size_.2.1
  --> m3 : 3 ≤ MM
  have z1 : v 0 1 2 0 1 = 0 := by
    rw [hv, if_pos (by simp only [s5]; omega), hx, mirr, b0, b1, b2, psi_def, if_neg (by simp [s5, m0, m1, m2])]; /-> ⊢ u 0 1 2 0 1 - 1 * (u 0 1 2 0 1 + y * 0) = 0 -/ ring
  have z2 : v 0 1 2 0 2 = 0 := by
    rw [hv, if_pos (by simp only [s5]; omega), mirr, b0, b1, b2, hy, psi_def, if_neg (by simp [s5, m0, m1, m2])]; /-> ⊢ u 0 1 2 0 2 - 1 * (x * 0 + u 0 1 2 0 2) = 0 -/ ring
  have e1 := Tot_eq (K := KK) le ht e0 (u := u) (v := v) fun a b c d e n => by rw [hv, if_neg (by simp only [s5]; omega)]; /-> a b c d e : ℕ;  n : ¬(a < MM ∧ b < MM ∧ c < MM ∧ d < MM ∧ e < MM)  ⊢ u a b c d e = u a b c d e - 0 * (x * psi 1 a b c d e + y * mirr bar (psi 1) a b c d e) -/ ring
  --> e1 : Tot N MM KK ht e0 u + HH MM KK v v = Tot N MM KK ht e0 v + HH MM KK u u
  have sm := HH_symm (M := MM) (K := KK) fun _ _ _ _ a _ b _ c _ d => Kf_tr F a b c d
  --> sm : ∀ (u v : Ten ℝ), HH MM KK u v = HH MM KK v u
  have mi := HH_mirr (K := KK) B fun a ha b hb c hc _ p _ q _ r _ s => by
    --> a : ℕ;  ha : a < MM;  b : ℕ;  hb : b < MM;  c : ℕ;  hc : c < MM;  p : x✝³ < MM;  q : x✝² < MM
    --> r : x✝¹ < MM;  s : x✝ < MM
    --> ⊢ KK (bar a) (bar b) (bar c) (bar x✝³) (bar x✝²) (bar x✝¹) (bar x✝) = KK a b c x✝³ x✝² x✝¹ x✝
    simp only [KK, Kf_bar F (gs3_lt ..) p q r s]; /-> ⊢ Kf (gs3 (bar a) (bar b) (bar c)) x✝³ x✝² x✝¹ x✝ = Kf (gs3 a b c) x✝³ x✝² x✝¹ x✝ -/ simp only [gs3, core_bar F ha, core_bar F hb, core_bar F hc]
  --> mi : ∀ (u v : Ten ℝ), HH MM KK u (mirr bar v) = HH MM KK (mirr bar u) v
  have cg : ∀ {f g : Ten ℝ}, (∀ a < MM, ∀ b < MM, ∀ c < MM, ∀ d < MM, ∀ e < MM, f a b c d e = g a b c d e) → ∀ w, HH MM KK f w = HH MM KK g w := fun h w => by
    --> h : ∀ a < MM, ∀ b < MM, ∀ c < MM, ∀ d < MM, ∀ e < MM, f✝ a b c d e = g✝ a b c d e;  w : Ten ℝ
    --> ⊢ HH MM KK f✝ w = HH MM KK g✝ w
    simp only [HH_rh, S5]; sc; /-> x✝⁸ : x✝⁹ ∈ range MM;  x✝⁶ : x✝⁷ ∈ range MM;  x✝⁴ : x✝⁵ ∈ range MM;  x✝² : x✝³ ∈ range MM;  x✝ : x✝¹ ∈ range MM  ⊢ f✝ x✝⁹ x✝⁷ x✝⁵ x✝³ x✝¹ * rh (YY MM KK w) x✝⁹ x✝⁷ x✝⁵ x✝³ x✝¹ = g✝ x✝⁹ x✝⁷ x✝⁵ x✝³ x✝¹ * rh (YY MM KK w) x✝⁹ x✝⁷ x✝⁵ x✝³ x✝¹ -/ rw [h] <;> exact mem_range.1 ‹_›
  have e2 : ∀ w, HH MM KK u w = x * HH MM KK (psi 1) w + y * HH MM KK (mirr bar (psi 1)) w + HH MM KK v w := fun w => by
    --> w : Ten ℝ  ⊢ HH MM KK u w = x * HH MM KK (psi 1) w + y * HH MM KK (mirr bar (psi 1)) w + HH MM KK v w
    rw [← HH_lin]; /-> ⊢ HH MM KK u w = HH MM KK (fun a b c d e => x * psi 1 a b c d e + y * mirr bar (psi 1) a b c d e + v a b c d e) w -/ exact cg (fun a _ b _ c _ d _ e _ => by rw [hv, if_pos (by simp only [s5]; omega)]; ring) w
  have e3 : HH MM KK (mirr bar (psi 1)) (mirr bar (psi 1)) = HH MM KK (psi 1) (psi 1) := by
    rw [mi]; /-> ⊢ HH MM KK (mirr bar (mirr bar (psi 1))) (psi 1) = HH MM KK (psi 1) (psi 1) -/ exact cg (fun _ a _ b _ c _ d _ e => by simp only [mirr, B _ a, B _ b, B _ c, B _ d, B _ e]) _
  have lb : ∀ {a b c d e}, a < MM → b < MM → c < MM → d < MM → e < MM → s5 (mu 1) a b c d e % 14 = 2 → ¬s5 (mu 1) (bar a) (bar b) (bar c) (bar d) (bar e) % 14 = 2 :=
    fun a b c d e => by simp only [s5, mu_bar F a, mu_bar F b, mu_bar F c, mu_bar F d, mu_bar F e]; /-> a : a✝ < MM;  b : b✝ < MM;  c : c✝ < MM;  d : d✝ < MM;  e : e✝ < MM  ⊢ (mu 1 a✝ + mu 1 b✝ + mu 1 c✝ + mu 1 d✝ + mu 1 e✝) % 14 = 2 → ¬(13 * mu 1 a✝ % 14 + 13 * mu 1 b✝ % 14 + 13 * mu 1 c✝ % 14 + 13 * mu 1 d✝ % 14 + 13 * mu 1 e✝ % 14) % 14 = 2 -/ omega
  have e4 : HH MM KK (mirr bar (psi 1)) (psi 1) = 0 := by
    rw [HH_rh]; refine sum_eq_zero fun a ha => sum_eq_zero fun b hb => sum_eq_zero fun c hc => sum_eq_zero fun d hd => sum_eq_zero fun e he => ?_
    --> a : ℕ;  ha : a ∈ range MM;  b : ℕ;  hb : b ∈ range MM;  c : ℕ;  hc : c ∈ range MM;  d : ℕ
    --> hd : d ∈ range MM;  e : ℕ;  he : e ∈ range MM
    --> ⊢ (fun a b c d e => mirr bar (psi 1) a b c d e * rh (YY MM KK (psi 1)) a b c d e) a b c d e = 0
    rw [mem_range] at ha hb hc hd he
    --> ha : a < MM;  hb : b < MM;  hc : c < MM;  hd : d < MM;  he : e < MM
    by_cases l : s5 (mu 1) a b c d e % 14 = 2
    --> l : s5 (mu 1) a b c d e % 14 = 2
    · simp only [mirr, psi_def, lb ha hb hc hd he l, false_and, if_false, zero_mul]
    --> l : ¬s5 (mu 1) a b c d e % 14 = 2
    simp only [rh]; iterate 3 rw [YY_lab _ _ _ _ _ _ (by unfold s5 at l ⊢; omega)]
    --> ⊢ mirr bar (psi 1) a b c d e * (3 * 0 + 6 * 0 + 0) = 0
    simp
  have e5 := e2 u
  --> e5 : HH MM KK u u = x * HH MM KK (psi 1) u + y * HH MM KK (mirr bar (psi 1)) u + HH MM KK v u
  rw [sm (psi 1) u, sm (mirr _ _) u, sm v u, e2 (psi 1), e2 (mirr _ _), e2 v, e3, sm (psi 1) (mirr _ _), e4, sm (psi 1) v, sm (mirr _ _) v, mi v] at e5
  --> e5 : HH MM KK u u = x * (x * HH MM KK (psi 1) (psi 1) + y * 0 + HH MM KK v (psi 1)) + y * (x * 0 + y * HH MM KK (psi 1) (psi 1) + HH MM KK (mirr bar v) (psi 1)) + (x * HH MM KK v (psi 1) + y * HH MM KK (mirr bar v) (psi 1) + HH MM KK v v)
  have s1 := sect F av x; have s2 := sect F (am av) y
  --> s1 : 0 ≤ x ^ 2 * HH MM KK (psi 1) (psi 1) + 2 * x * HH MM KK v (psi 1) + S5 MM fun a b c d e => if s5 (mu 1) a b c d e % 14 = 2 then DR (s5 tn a b c d e) * v a b c d e ^ 2 else 0
  --> s2 : 0 ≤ y ^ 2 * HH MM KK (psi 1) (psi 1) + 2 * y * HH MM KK (mirr bar v) (psi 1) + S5 MM fun a b c d e => if s5 (mu 1) a b c d e % 14 = 2 then DR (s5 tn a b c d e) * mirr bar v a b c d e ^ 2 else 0
  have dp : ∀ a b c d e, v a b c d e = 0 ∨ par 13 < s5 tq a b c d e := fun a b c d e => by
    --> a b c d e : ℕ  ⊢ v a b c d e = 0 ∨ par 13 < s5 tq a b c d e
    have t : ∀ p, tm (min p 3) ≤ tq p := fun p => by
      --> p : ℕ  ⊢ tm (min p 3) ≤ tq p
      have := F.tn_.1 p; unfold tm tq at *
      --> this : p < MM → (if p < 3 then tn p else tn MM) ≤ tn p
      --> ⊢ (if min p 3 < 3 then tn (min p 3) else tn MM) ≤ if p < MM then tn p else tn MM
      by_cases h : p < 3
      --> h : p < 3
      · simp [h, h.le, show p < MM by omega]
      --> h : ¬p < 3
      · rw [if_neg (by omega)]; rw [if_neg h] at this; /-> this : p < MM → tn MM ≤ tn p  ⊢ tn MM ≤ if p < MM then tn p else tn MM -/ split_ifs <;> omega
    have := F.tn_.2 (min a 3) (by omega) (min b 3) (by omega) (min c 3) (by omega) (min d 3) (by omega) (min e 3) (by omega)
    --> this : min a 3 = min b 3 ∧ min a 3 < 3 ∨ min a 3 = min c 3 ∧ min a 3 < 3 ∨ min b 3 = min c 3 ∧ min b 3 < 3 ∨ min d 3 = min e 3 ∧ min d 3 < 3 ∨ par 13 < tm (min a 3) + tm (min b 3) + tm (min c 3) + tm (min d 3) + tm (min e 3) ∨ min a 3 < 3 ∧ min b 3 < 3 ∧ min c 3 < 3 ∧ min d 3 + min e 3 < 3
    have y1 := fun a c d e => self_eq_neg.1 (av.s1 a a c d e)
    --> y1 : ∀ (a c d e : ℕ), v a a c d e = 0
    have y2 := fun a b d e => self_eq_neg.1 (av.s2 a b b d e)
    --> y2 : ∀ (a b d e : ℕ), v a b b d e = 0
    have y3 := fun a b c d => self_eq_neg.1 (av.s3 a b c d d)
    --> y3 : ∀ (a b c d : ℕ), v a b c d d = 0
    have y4 : ∀ a b d e, v a b a d e = 0 := fun a b d e => by rw [av.s2, y1, neg_zero]
    rcases this with h | h | h | h | h | h
    --> h : min a 3 = min b 3 ∧ min a 3 < 3
    · left; /-> ⊢ v a b c d e = 0 -/ rw [show a = b by omega, y1]
    --> h : min a 3 = min c 3 ∧ min a 3 < 3
    · left; rw [show a = c by omega, y4]
    --> h : min b 3 = min c 3 ∧ min b 3 < 3
    · left; rw [show b = c by omega, y2]
    --> h : min d 3 = min e 3 ∧ min d 3 < 3
    · left; rw [show d = e by omega, y3]
    --> h : par 13 < tm (min a 3) + tm (min b 3) + tm (min c 3) + tm (min d 3) + tm (min e 3)
    · right; unfold s5; /-> ⊢ par 13 < tq a + tq b + tq c + tq d + tq e -/ linarith [t a, t b, t c, t d, t e]
    --> h : min a 3 < 3 ∧ min b 3 < 3 ∧ min c 3 < 3 ∧ min d 3 + min e 3 < 3
    obtain ⟨ha, hb, hc, hd, he, h⟩ : a < 3 ∧ b < 3 ∧ c < 3 ∧ d < 3 ∧ e < 3 ∧ d + e < 3 := by omega
    have z : v 0 1 2 d e = 0 := by interval_cases d <;> interval_cases e <;> first | omega | simp only [y3, z1, z2, av.s3 _ _ _ 0 1, av.s3 _ _ _ 0 2, neg_zero]
    left; interval_cases a <;> interval_cases b <;> interval_cases c <;>
      simp only [y1, y2, y4, z, neg_zero, av.s1 0 1, av.s1 0 2, av.s1 1 2, av.s2 _ 0 1, av.s2 _ 0 2, av.s2 _ 1 2]
  have fin : S5 MM (fun a b c d e => if s5 (mu 1) a b c d e % 14 = 2 then DR (s5 tn a b c d e) * v a b c d e ^ 2 else 0) +
      S5 MM (fun a b c d e => if s5 (mu 1) a b c d e % 14 = 2 then DR (s5 tn a b c d e) * mirr bar v a b c d e ^ 2 else 0) ≤ Tot N MM KK ht e0 v := by
    have c1 : ∀ f, S5 MM f = S5 MM (mirr bar f) := fun f => B.sum fun _ _ => B.sum fun _ _ => B.sum fun _ _ => B.sum fun _ _ => B.sum fun _ _ => rfl
    have c2 : ∀ f, S5 MM f = S5 N fun a b c d e => if a < MM ∧ b < MM ∧ c < MM ∧ d < MM ∧ e < MM then f a b c d e else 0 := fun f => by
      --> f : Ten ℝ
      --> ⊢ S5 MM f = S5 N fun a b c d e => if a < MM ∧ b < MM ∧ c < MM ∧ d < MM ∧ e < MM then f a b c d e else 0
      simp only [S5, ite_and, sum_ite_irrel, sum_const_zero, sum_lt le]
    nth_rw 2 [c1]; rw [S5_add, c2]
    --> ⊢ (S5 N fun a b c d e => if a < MM ∧ b < MM ∧ c < MM ∧ d < MM ∧ e < MM then (if s5 (mu 1) a b c d e % 14 = 2 then … else 0) + mirr bar (fun a b c d e => …) a b c d e else 0) ≤ Tot N MM KK ht e0 v
    refine le_trans (S5_le fun a _ b _ c _ d _ e _ => ?_) (crude F le av)
    --> a : ℕ;  x✝⁴ : a < N;  b : ℕ;  x✝³ : b < N;  c : ℕ;  x✝² : c < N;  d : ℕ;  x✝¹ : d < N;  e : ℕ
    --> x✝ : e < N  ⊢ (if … then … else 0) ≤ (↑(s5 tq a b c d e) - ↑(par 13)) / 1024 * v a b c d e ^ 2
    by_cases i : a < MM ∧ b < MM ∧ c < MM ∧ d < MM ∧ e < MM
    --> i : a < MM ∧ b < MM ∧ c < MM ∧ d < MM ∧ e < MM
    · rw [if_pos i]; obtain ⟨ha, hb, hc, hd, he⟩ := i
      --> ha : a < MM;  hb : b < MM;  hc : c < MM;  hd : d < MM;  he : e < MM
      --> ⊢ (if s5 (mu 1) a b c d e % 14 = 2 then DR (s5 tn a b c d e) * v a b c d e ^ 2 else 0) + mirr bar (fun a b c d e => if s5 (mu 1) a b c d e % 14 = 2 then DR (s5 tn a b c d e) * mirr bar v a b c d e ^ 2 else 0) a b c d e ≤ (↑(s5 tq a b c d e) - ↑(par 13)) / 1024 * v a b c d e ^ 2
      have t1 : s5 tn (bar a) (bar b) (bar c) (bar d) (bar e) = s5 tq a b c d e ∧ s5 tn a b c d e = s5 tq a b c d e := by
        simp only [s5, tq, ha, hb, hc, hd, he, if_true, F.tb_ _ ha, F.tb_ _ hb, F.tb_ _ hc, F.tb_ _ hd, F.tb_ _ he, and_self]
      simp only [mirr, B _ ha, B _ hb, B _ hc, B _ hd, B _ he, t1]
      --> ⊢ ((if s5 (mu 1) a b c d e % 14 = 2 then DR (s5 tq a b c d e) * v a b c d e ^ 2 else 0) + if s5 (mu 1) (bar a) (bar b) (bar c) (bar d) (bar e) % 14 = 2 then DR (s5 tq a b c d e) * v a b c d e ^ 2 else 0) ≤ …
      rcases dp a b c d e with h | h
      --> h : v a b c d e = 0
      · simp [h]
      --> h : par 13 < s5 tq a b c d e
      rw [show ((s5 tq a b c d e : ℝ) - par 13) / 1024 = DR (s5 tq a b c d e) by rw [DR, Dn, if_pos h, Nat.cast_sub h.le]]
      --> ⊢ … ≤ DR (s5 tq a b c d e) * v a b c d e ^ 2
      have := mul_nonneg (DR_pos (s5 tq a b c d e)).le (sq_nonneg (v a b c d e))
      --> this : 0 ≤ DR (s5 tq a b c d e) * v a b c d e ^ 2
      split_ifs with i j <;> first | exact absurd j (lb ha hb hc hd he i) | linarith only [this]
    --> i : ¬(a < MM ∧ b < MM ∧ c < MM ∧ d < MM ∧ e < MM)
    rw [if_neg i]; rcases dp a b c d e with h | h
    --> h : v a b c d e = 0  ⊢ 0 ≤ (↑(s5 tq a b c d e) - ↑(par 13)) / 1024 * v a b c d e ^ 2
    · simp [h]
    --> h : par 13 < s5 tq a b c d e  ⊢ 0 ≤ (↑(s5 tq a b c d e) - ↑(par 13)) / 1024 * v a b c d e ^ 2
    · rw [← Nat.cast_sub h.le]; /-> ⊢ 0 ≤ ↑(s5 tq a b c d e - par 13) / 1024 * v a b c d e ^ 2 -/ positivity
  linarith only [e1, e5, s1, s2, fin]

theorem finite (F : Fx) {N} (le : MM ≤ N) {u : Ten ℝ} (hu : Anti u) :
    0 ≤ SP N fun t a b c => Lin N MM (Xf (gs3 a b c)) hf ((enn - rpar 3 - 5 * kap) / 10) (sl u t a b c) := by
  have h := sum_nonneg fun k (_ : k ∈ range 3) => pauli le hu (pff k)
  --> h : 0 ≤ ∑ i ∈ range 3, LS N MM (fun x x_1 x_2 x_3 => 0) (fun p q => -(pff i p * pff i q)) ((∑ p ∈ range MM, pff i p ^ 2) / 5) u
  rw [LS_sum] at h
  --> h : 0 ≤ LS N MM (fun p q r s => ∑ i ∈ range 3, 0) (fun p q => ∑ i ∈ range 3, -(pff i p * pff i q)) (∑ i ∈ range 3, (∑ p ∈ range MM, pff i p ^ 2) / 5) u
  refine (add_nonneg (temple F le hu) h).trans ?_
  --> ⊢ Tot N MM KK ht e0 u + LS N MM (fun p q r s => ∑ i ∈ range 3, 0) (fun p q => ∑ i ∈ range 3, -(pff i p * pff i q)) (∑ i ∈ range 3, (∑ p ∈ range MM, pff i p ^ 2) / 5) u ≤ …
  rw [Tot, LS, SP_add]; refine SP_le fun t _ a _ b _ c _ => (add_le_add_left (Kf_sand F (gs3_lt a b c) le _).2 _).trans ?_
  --> t : ℕ;  x✝³ : t < 3;  a : ℕ;  x✝² : a < N;  b : ℕ;  x✝¹ : b < N;  c : ℕ;  x✝ : c < N
  --> ⊢ Lin N MM (Xf (gs3 a b c)) ht (e0 + eps) (sl u t a b c) + Lin N MM (fun p q r s => ∑ i ∈ range 3, 0) … … (sl u t a b c) ≤ …
  generalize sl u t a b c = d
  --> d : ℕ → ℕ → ℝ
  --> ⊢ Lin N MM (Xf (gs3 a b c)) ht (e0 + eps) d + Lin N MM (fun p q r s => ∑ i ∈ range 3, 0) … … d ≤ Lin N MM (Xf (gs3 a b c)) hf ((enn - rpar 3 - 5 * kap) / 10) d
  have e : one N MM hf d = one N MM ht d + one N MM (fun p q => ∑ i ∈ range 3, -(pff i p * pff i q)) d := by
    unfold hf; simp only [sub_eq_add_neg, sum_neg_distrib, one, q1_add, sum_add_distrib]; ring
  have z : qR MM (fun _ _ _ _ => ∑ i ∈ range 3, 0) d d = 0 := by simp [qR]
  --> z : qR MM (fun x x_1 x_2 x_3 => ∑ i ∈ range 3, 0) d d = 0
  simp only [Lin, e, z, ← sum_div]
  --> ⊢ qR MM (Xf (gs3 a b c)) d d + one N MM ht d / 4 + (e0 + eps) * nrm N d + (0 + one N MM … d / 4 + (∑ i ∈ range 3, ∑ p ∈ range MM, pff i p ^ 2) / 5 * nrm N d) ≤ qR MM (Xf (gs3 a b c)) d d + (one N MM ht d + one N MM (fun p q => ∑ i ∈ range 3, -(pff i p * pff i q)) d) / 4 + (enn - rpar 3 - 5 * kap) / 10 * nrm N d
  linarith [mul_le_mul_of_nonneg_right F.low_ (show 0 ≤ nrm N d by unfold nrm; /-> ⊢ 0 ≤ ∑ p ∈ range N, ∑ q ∈ range N, d p q ^ 2 -/ positivity)]

end H7
end
end PartF1

section PartO1
open Finset ComplexConjugate Numerics
noncomputable section
namespace H7

lemma sum_mul_range {R} [AddCommMonoid R] (a b : ℕ) (f : ℕ → ℕ → R) : ∑ n ∈ range (a * b), f (n / b) (n % b) = ∑ i ∈ range a, ∑ j ∈ range b, f i j := by
  induction a with
  | zero => simp
  | succ a ih =>
    rw [sum_range_succ, add_one_mul, sum_range_add, ih]
    refine congrArg _ (sum_congr rfl fun j h => ?_)
    rw [mem_range] at h
    rw [add_comm, Nat.add_mul_div_right _ _ (by omega), Nat.add_mul_mod_self_right, Nat.div_eq_of_lt h, Nat.mod_eq_of_lt h, zero_add]
lemma nt_sum (f g h : ℕ → ℝ) : ∑ n ∈ range nt, f (ta n) * (g (tb n) * h (tc n)) = (∑ i ∈ range (nr 0), f i) * ((∑ i ∈ range (nr 0), g i) * ∑ i ∈ range (nr 1), h i) := by
  refine (sum_mul_range _ _ fun c m => f (m % nr 0) * (g (m / nr 0) * h c)).trans ?_
  --> ⊢ ∑ i ∈ range (nr 1), ∑ j ∈ range (nr 0 * nr 0), f (j % nr 0) * (g (j / nr 0) * h i) = …
  simp only [fun c => sum_mul_range (nr 0) (nr 0) fun b a => f a * (g b * h c)]
  --> ⊢ ∑ x ∈ range (nr 1), ∑ i ∈ range (nr 0), ∑ j ∈ range (nr 0), f j * (g i * h x) = …
  simp only [← mul_sum, ← sum_mul]
def ET (i : J3') (n : ℕ) : ℝ := EE 0 i.1 (ta n) * (EE 0 i.2.1 (tb n) * EE 1 i.2.2 (tc n))
def hat (d : ℕ) (A : ℕ → ℕ → ℝ) (i j : ℕ) : ℝ := ∑ a ∈ range (nr d), ∑ b ∈ range (nr d), EE d i a * A a b * EE d j b
def BC : Finset J3' := bx nc nc nc
def ws (s : ℕ) (i : J3') : ℝ := ∑ n ∈ range nt, ET i n * WW s n
def u3 (i : J3') : ℝ := uu 0 i.1 * (uu 0 i.2.1 * uu 1 i.2.2)
lemma hat3 (A B C i j) : k3 (hat 0 A) (hat 0 B) (hat 1 C) i j = ∑ n ∈ range nt, ∑ m ∈ range nt, ET i n * (A (ta n) (ta m) * (B (tb n) (tb m) * C (tc n) (tc m))) * ET j m := by
  simp only [k3, hat, ← nt_sum, ET]; /-> ⊢ ∑ x ∈ range nt, ∑ n ∈ range nt, EE 0 i.1 (ta x) * A (ta x) (ta n) * EE 0 j.1 (ta n) * (EE 0 i.2.1 (tb x) * B (tb x) (tb n) * EE 0 j.2.1 (tb n) * (EE 1 i.2.2 (tc x) * C (tc x) (tc n) * EE 1 j.2.2 (tc n))) = ∑ n ∈ range nt, ∑ m ∈ range nt, EE 0 i.1 (ta n) * (EE 0 i.2.1 (tb n) * EE 1 i.2.2 (tc n)) * … * (EE 0 j.1 (ta m) * (EE 0 j.2.1 (tb m) * EE 1 j.2.2 (tc m))) -/ sr
lemma hat_dl (d i j) : hat d dl i j = ∑ a ∈ range (nr d), EE d i a * EE d j a := sum_congr rfl fun a h => by simp only [mul_assoc, ← mul_sum, dl_sum h]
lemma tensor_le (F : Fx) (v : J3' → ℝ) : ∑ n ∈ range nt, (∑ i ∈ BC, ET i n * v i) ^ 2 ≤ ∑ i ∈ BC, v i ^ 2 ∧
    cu * ∑ i ∈ BC, u3 i * v i ^ 2 ≤ rpar 12 / (2 * hh ^ 2) * ∑ k, ∑ c ∈ bxk nc k, (v (c + ![(1, 0, 0), (0, 1, 0), (0, 0, 1)] k) - v c) ^ 2 +
    (3 * rpar 13 + rpar 14) * ∑ i ∈ BC, v i ^ 2 + ∑ s ∈ range nw, (∑ i ∈ BC, ws s i * v i) ^ 2 := by
  obtain ⟨-, -, -, -, -, c0, -, -, -, k0, -⟩ := F.pos_
  --> c0 : 0 ≤ cu;  k0 : 0 ≤ rpar 14
  have ds : ∀ i j, dl j i = dl i j := by simp [dl, eq_comm]
  have ef : ∀ t d i j, EFE t d i j = hat d (FT t d) i j := by simp [EFE, Numerics.FE, hat, mul_sum, mul_assoc]
  have hp : ∀ {d A}, P1 (range (nr d)) A → P1 (range nc) (hat d A) := fun h => ⟨fun v => (h.1 _).trans_eq (qf_conj _ v).symm, fun i j => by
    --> d✝ : ℕ;  A✝ : ℕ → ℕ → ℝ;  h : P1 (range (nr d✝)) A✝;  i j : ℕ  ⊢ hat d✝ A✝ j i = hat d✝ A✝ i j
    unfold hat; rw [sum_comm]; sc; rw [h.2]; /-> x✝² : x✝³ ∈ range (nr d✝);  x✝ : x✝¹ ∈ range (nr d✝)  ⊢ EE d✝ j x✝¹ * A✝ x✝³ x✝¹ * EE d✝ i x✝³ = EE d✝ i x✝³ * A✝ x✝³ x✝¹ * EE d✝ j x✝¹ -/ ring⟩
  have I : ∀ {n}, P1 (range n) dl := fun {n} => by simpa using P1_diag (n := n) (w := fun _ => 1) (by simp)
  have H := fun t (a : t < 2) d (b : d < 2) => hp (d := d) (A := FT t d) ⟨F.d1_ t a d b, by simp [FT, min_comm, max_comm]⟩
  --> H : ∀ t < 2, ∀ d < 2, P1 (range nc) (hat d (FT t d))
  have U := fun d (b : d < 2) => P1_diag (n := nc) (w := uu d) fun i h => (F.um_ 0 two_pos d b i h).1.trans (F.um_ 0 two_pos d b i h).2.1
  --> U : ∀ d < 2, P1 (range nc) fun i j => dl i j * uu d i
  have J := fun d (b : d < 2) => P1_diag (n := nc) (w := fun i => 1 - uu d i) fun i h => sub_nonneg.2 (F.um_ 0 two_pos d b i h).2.2
  --> J : ∀ d < 2, P1 (range nc) fun i j => dl i j * (1 - uu d i)
  have P := fun d => hp (d := d) I
  --> P : ∀ (d : ℕ), P1 (range nc) (hat d dl)
  have lpe : lap = lp' nc := by
    ext i j; rw [lap, dl_eq]; split_ifs with h
    --> i j : ℕ;  h : i ≤ j + 1 ∧ j ≤ i + 1
    --> ⊢ ∑ k ∈ range (nc - 1), (dl (k + 1) i - dl k i) * (dl (k + 1) j - dl k j) = lp' nc i j
    · rfl
    --> i j : ℕ;  h : ¬(i ≤ j + 1 ∧ j ≤ i + 1)  ⊢ 0 = lp' nc i j
    exact (sum_eq_zero fun k _ => by unfold dl; split_ifs <;> first | omega | simp).symm
  have D : ∀ d < 2, P1 (range nc) fun i j => dl i j * uu d i - hat d (FT 0 d) i j := fun d b =>
    ⟨by have := F.d3_ d b; simp only [ef, dl_eq] at this; exact this, fun i j => congrArg₂ _ ((U d b).2 i j) ((H 0 two_pos d b).2 i j)⟩
  have X : ∀ d < 2, P1 (range nc) fun i j => rpar 12 / (2 * hh ^ 2) * lp' nc i j + rpar 13 * dl i j - hat d (FT 1 d) i j - cu * (dl i j * uu d i - hat d (FT 0 d) i j) := fun d b =>
    ⟨by have := F.d2_ d b; simp only [ef, dl_eq, lpe] at this; exact this, fun i j => congrArg₂ _ (by rw [ds, (H 1 one_lt_two d b).2]; simp only [lp', mul_comm]) (congrArg _ ((D d b).2 i j))⟩
  have R : ∀ d < 2, P1 (range nc) fun i j => dl i j - hat d dl i j := fun d b =>
    ⟨by have := F.d4_ d b; simp only [← hat_dl, dl_eq] at this; exact this, fun i j => congrArg₂ _ (ds i j) ((P d).2 i j)⟩
  have a : 0 < 2 := two_pos; have b : 1 < 2 := one_lt_two
  have p1 := ((P3 (R 0 a) I I).add (P3 (P 0) (R 0 a) I)).add (P3 (P 0) (P 0) (R 1 b))
  --> p1 : P0 (bx nc nc nc) fun i j => k3 (fun i j => dl i j - hat 0 dl i j) dl dl i j + k3 (hat 0 dl) (fun i j => dl i j - hat 0 dl i j) dl i j + k3 (hat 0 dl) (hat 0 dl) (fun i j => dl i j - hat 1 dl i j) i j
  have qi := qf_diag BC (fun _ => 1) v
  --> qi : qf BC (fun i j => k3 dl dl dl i j * 1) v = ∑ i ∈ BC, 1 * v i ^ 2
  constructor
  --> ⊢ ∑ n ∈ range nt, (∑ i ∈ BC, ET i n * v i) ^ 2 ≤ ∑ i ∈ BC, v i ^ 2
  · have := (p1 v).trans_eq (qf_congr (s := BC) (A' := fun i j => k3 dl dl dl i j * 1 + -1 * ∑ n ∈ range nt, ET i n * ET j n) (fun i _ j _ => by
      --> i : J3';  x✝¹ : i ∈ BC;  j : J3';  x✝ : j ∈ BC
      --> ⊢ k3 (fun i j => dl i j - hat 0 dl i j) dl dl i j + k3 (hat 0 dl) (fun i j => dl i j - hat 0 dl i j) dl i j + k3 (hat 0 dl) (hat 0 dl) (fun i j => dl i j - hat 1 dl i j) i j = k3 dl dl dl i j * 1 + -1 * ∑ n ∈ range nt, ET i n * ET j n
      rw [show ∑ n ∈ range nt, ET i n * ET j n = k3 (hat 0 dl) (hat 0 dl) (hat 1 dl) i j by simp only [k3, hat_dl, ← nt_sum, ET]; /-> ⊢ ∑ n ∈ range nt, EE 0 i.1 (ta n) * (EE 0 i.2.1 (tb n) * EE 1 i.2.2 (tc n)) * (EE 0 j.1 (ta n) * (EE 0 j.2.1 (tb n) * EE 1 j.2.2 (tc n))) = ∑ n ∈ range nt, EE 0 i.1 (ta n) * EE 0 j.1 (ta n) * (EE 0 i.2.1 (tb n) * EE 0 j.2.1 (tb n) * (EE 1 i.2.2 (tc n) * EE 1 j.2.2 (tc n))) -/ sr]
      --> ⊢ … = k3 dl dl dl i j * 1 + -1 * k3 (hat 0 dl) (hat 0 dl) (hat 1 dl) i j
      simp only [k3]; ring) v)
    --> this : 0 ≤ qf BC (fun i j => k3 dl dl dl i j * 1 + -1 * ∑ n ∈ range nt, ET i n * ET j n) v
    rw [qf_add, qi, qf_mul, qf_gram] at this; simp only [one_mul] at this; /-> this : 0 ≤ ∑ x ∈ BC, v x ^ 2 + -1 * ∑ k ∈ range nt, (∑ i ∈ BC, ET i k * v i) ^ 2 -/ linarith
  --> ⊢ cu * ∑ i ∈ BC, u3 i * v i ^ 2 ≤ rpar 12 / (2 * hh ^ 2) * ∑ k, ∑ c ∈ bxk nc k, (v (c + ![(1, 0, 0), (0, 1, 0), (0, 0, 1)] k) - v c) ^ 2 + (3 * rpar 13 + rpar 14) * ∑ i ∈ BC, v i ^ 2 + ∑ s ∈ range nw, (∑ i ∈ BC, ws s i * v i) ^ 2
  have p2 := ((P3 (X 0 a) I I).add (P3 I (X 0 a) I)).add (P3 I I (X 1 b))
  have JD := (J 0 a).add (D 0 a)
  --> JD : P1 (range nc) fun i j => dl i j * (1 - uu 0 i) + (dl i j * uu 0 i - hat 0 (FT 0 0) i j)
  have p3 := (((((P3 (D 0 a) (J 0 a) I).add (P3 (D 0 a) (U 0 a) (J 1 b))).add (P3 JD (D 0 a) I)).add (P3 (H 0 a 0 a) (D 0 a) (J 1 b))).add (P3 JD I (D 1 b))).add (P3 (H 0 a 0 a) JD (D 1 b))
  have p4 := (((((P3 (H 1 b 0 a) (R 0 a) I).add (P3 (H 1 b 0 a) (P 0) (R 1 b))).add (P3 (R 0 a) (H 1 b 0 a) I)).add (P3 (P 0) (H 1 b 0 a) (R 1 b))).add (P3 (R 0 a) I (H 1 b 1 b))).add (P3 (P 0) (R 0 a) (H 1 b 1 b))
  have p5 : P0 (bx nc nc nc) fun i j => ∑ s ∈ range nw, ws s i * ws s j - (cu * k3 (hat 0 (FT 0 0)) (hat 0 (FT 0 0)) (hat 1 (FT 0 1)) i j - k3 (hat 0 (FT 1 0)) (hat 0 dl) (hat 1 dl) i j -
      k3 (hat 0 dl) (hat 0 (FT 1 0)) (hat 1 dl) i j - k3 (hat 0 dl) (hat 0 dl) (hat 1 (FT 1 1)) i j - rpar 14 * k3 (hat 0 dl) (hat 0 dl) (hat 1 dl) i j) := fun v => by
    --> qi : qf BC (fun i j => k3 dl dl dl i j * 1) v✝ = ∑ i ∈ BC, 1 * v✝ i ^ 2
    --> ⊢ 0 ≤ qf (bx nc nc nc) (fun i j => ∑ s ∈ range nw, ws s i * ws s j - (cu * k3 (hat 0 (FT 0 0)) (hat 0 (FT 0 0)) (hat 1 (FT 0 1)) i j - k3 (hat 0 (FT 1 0)) (hat 0 dl) (hat 1 dl) i j - k3 (hat 0 dl) (hat 0 (FT 1 0)) (hat 1 dl) i j - k3 (hat 0 dl) (hat 0 dl) (hat 1 (FT 1 1)) i j - rpar 14 * k3 (hat 0 dl) (hat 0 dl) (hat 1 dl) i j)) v
    refine ((F.ten_ _).trans_eq (qf_conj ET v).symm).trans_eq (qf_congr (fun i _ j _ => ?_) v)
    --> i : J3';  x✝¹ : i ∈ bx nc nc nc;  j : J3';  x✝ : j ∈ bx nc nc nc
    --> ⊢ ∑ a ∈ range nt, ∑ b ∈ range nt, ET i a * ((↑(∑ s ∈ range nw, opr WO (Wn a s) (Wn b s)) - ↑(3 * WO * WO * nw)) / 4294967296 - DT (ta a) (tb a) (tc a) (ta b) (tb b) (tc b)) * ET j b = …
    rw [show ∑ s ∈ range nw, ws s i * ws s j = ∑ n ∈ range nt, ∑ m ∈ range nt, ET i n * (∑ s ∈ range nw, WW s n * WW s m) * ET j m by
      simp only [ws, sum_mul_sum]; simp only [mul_sum, sum_mul]; rw [eq_comm, sum_comm_cycle]; /-> ⊢ ∑ z ∈ range nw, ∑ x ∈ range nt, ∑ y ∈ range nt, ET i x * (WW z x * WW z y) * ET j y = ∑ s ∈ range nw, ∑ i_1 ∈ range nt, ∑ j_1 ∈ range nt, ET i i_1 * WW s i_1 * (ET j j_1 * WW s j_1) -/ sr]
    --> ⊢ … = ∑ n ∈ range nt, ∑ m ∈ range nt, (ET i n * ∑ s ∈ range nw, WW s n * WW s m) * ET j m - …
    have : ∀ n m, (((∑ s ∈ range nw, opr WO (Wn n s) (Wn m s) : ℕ) : ℝ) - (3 * WO * WO * nw : ℕ)) / 4294967296 = ∑ s ∈ range nw, WW s n * WW s m := fun n m => by
      --> n m : ℕ
      --> ⊢ (↑(∑ s ∈ range nw, opr WO (Wn n s) (Wn m s)) - ↑(3 * WO * WO * nw)) / 4294967296 = ∑ s ∈ range nw, WW s n * WW s m
      rw [opr_sum (x := Wn n) (y := Wn m) (fun _ => min_le_left _ _) (fun _ => min_le_left _ _), sum_div]; unfold WW; /-> ⊢ ∑ i ∈ range nw, (↑(Wn n i) - ↑WO) * (↑(Wn m i) - ↑WO) / 4294967296 = ∑ s ∈ range nw, (↑(Wn n s) - ↑WO) / 65536 * ((↑(Wn m s) - ↑WO) / 65536) -/ sr
    simp only [this, hat3, mul_sum (range nt), ← sum_sub_distrib, DT, dl_eq]; sr
  have := (((((p1.mul k0).add p2).add (p3.mul c0)).add (p4.add p5)) v).trans_eq (qf_congr (s := BC)
    (A' := fun i j => rpar 12 / (2 * hh ^ 2) * (k3 (lp' nc) dl dl i j + k3 dl (lp' nc) dl i j + k3 dl dl (lp' nc) i j) +
      (k3 dl dl dl i j * (3 * rpar 13 + rpar 14 - cu * u3 i) + ∑ s ∈ range nw, ws s i * ws s j)) (fun i _ j _ => by simp only [k3, u3]; ring) v)
  --> this : 0 ≤ qf BC (fun i j => rpar 12 / (2 * hh ^ 2) * (k3 (lp' nc) dl dl i j + k3 dl (lp' nc) dl i j + k3 dl dl (lp' nc) i j) + (k3 dl dl dl i j * (3 * rpar 13 + rpar 14 - cu * u3 i) + ∑ s ∈ range nw, ws s i * ws s j)) v
  rw [qf_add, qf_mul, qf_add, qf_add, qf_add, qf_diag, qf_gram] at this
  --> this : 0 ≤ rpar 12 / (2 * hh ^ 2) * (qf BC (k3 (lp' nc) dl dl) v + qf BC (k3 dl (lp' nc) dl) v + qf BC (k3 dl dl (lp' nc)) v) + (∑ i ∈ BC, (3 * rpar 13 + rpar 14 - cu * u3 i) * v i ^ 2 + ∑ k ∈ range nw, (∑ i ∈ BC, ws k i * v i) ^ 2)
  simp only [sub_mul, sum_sub_distrib, mul_assoc, ← mul_sum] at this
  --> this : 0 ≤ … + ((3 * rpar 13 + rpar 14) * ∑ i ∈ BC, v i ^ 2 - cu * ∑ i ∈ BC, u3 i * v i ^ 2 + …)
  simp only [← qf_lap]; simp only [Fin.sum_univ_three, Matrix.cons_val]; unfold BC at *; linarith

def bp (e a : ℕ) (s : ℝ) : E1 := gau (bex e a) !₂[bc e a 0, bc e a 1, s * bc e a 2]
def bf (e a : ℕ) : E1 := bp e a 1 + (sig e : ℂ) • bp e a (-1)
lemma bex_pos (e a) : 0 < bex e a := by unfold bex; split_ifs; /-> h✝ : a < 7 * nor e  ⊢ 0 < ex 1 (a / 7) -/ exacts [ex_pos _ _, Real.exp_pos _]
lemma VV_herm : Herm VV := fun f g => by simp [VV, K1_herm _ _ _ _]
lemma OB_herm (t) : Herm (OB t) := by unfold OB; split_ifs; /-> h✝ : t = 0  ⊢ Herm SS -/ exacts [SS_herm, TT_herm, VV_herm, CC_herm, K1_herm _ _]
lemma OB_bf (t) {e e' a b} (he : e < 2) (he' : e' < 2) (ha : a < NB e) (hb : b < NB e') : OB t (bf e a) (bf e' b) = ((if e = e' then BM t e a b else 0 : ℝ) : ℂ) := by
  wlog le : a ≤ b generalizing e e' a b
  --> this : ∀ {e e' a b : ℕ}, e < 2 → e' < 2 → a < NB e → b < NB e' → a ≤ b → ((OB t) (bf e a)) (bf e' b) = ↑(if e = e' then BM t e a b else 0)
  --> le : ¬a ≤ b
  · rw [← OB_herm, this he' he hb ha (by omega), Complex.conj_ofReal]
    --> ⊢ ↑(if e' = e then BM t e' b a else 0) = ↑(if e = e' then BM t e a b else 0)
    by_cases h : e = e' <;> simp [h, eq_comm (a := e'), BM, min_comm, max_comm]
  --> le : a ≤ b
  have r : ∀ a x y z b x' y' z', ob t a x y (-z) b x' y' z' = ob t a x y z b x' y' (-z') := fun a x y z b x' y' z' => by
    --> ha : a✝ < NB e;  hb : b✝ < NB e';  le : a✝ ≤ b✝;  a x y z b x' y' z' : ℝ
    --> ⊢ ob t a x y (-z) b x' y' z' = ob t a x y z b x' y' (-z')
    have n : ∀ x y z, d2 x y (-z) = d2 x y z := by simp [d2]
    simp only [ob, show ∀ A, nu A 2 = 0 by simp [nu], sub_zero, show -z - z' = -(z - -z') by ring, show (a * -z + b * z') / (a + b) = -((a * z + b * -z') / (a + b)) by ring, n]
  have b0 : BM0 t e a b = if a ≤ b ∧ b < NB e then 2 * (ob2 t e a b (bc e b 2) + sig e * ob2 t e a b (-bc e b 2)) else 0 := by
    unfold BM0; split_ifs with _ h <;> try rfl
    --> _ : a ≤ b ∧ b < NB e;  h : bc e a 2 = 0 ∨ bc e b 2 = 0
    --> ⊢ 2 * ((1 + sig e) * ob2 t e a b (bc e b 2)) = 2 * (ob2 t e a b (bc e b 2) + sig e * ob2 t e a b (-bc e b 2))
    have : ob2 t e a b (-bc e b 2) = ob2 t e a b (bc e b 2) := by
      rcases h with h | h
      --> h : bc e a 2 = 0
      · rw [ob2, ob2, ← r, h, neg_zero]
      --> h : bc e b 2 = 0
      · rw [h, neg_zero]
    rw [this]; /-> ⊢ 2 * ((1 + sig e) * ob2 t e a b (bc e b 2)) = 2 * (ob2 t e a b (bc e b 2) + sig e * ob2 t e a b (bc e b 2)) -/ ring
  simp only [bf, bp, map_add, LinearMap.add_apply, LinearMap.map_smulₛₗ₂, map_smul, OB_gau t (bex_pos _ _) (bex_pos _ _), smul_eq_mul, Complex.conj_ofReal,
    BM, b0, ob2, min_eq_left le, max_eq_right le]
  interval_cases e <;> interval_cases e' <;> simp [r, sig, le, hb] <;> ring
def vec (n : ℕ → ℕ) (c : ℕ → ℕ → ℂ) : E1 := ∑ e ∈ range 2, ∑ a ∈ range (n e), c e a • bf e a
lemma OB_vec1 (t) {n} (h : ∀ e < 2, n e ≤ NB e) {e a} (he : e < 2) (ha : a < NB e) (d) : OB t (bf e a) (vec n d) = ∑ b ∈ range (n e), BM t e a b * d e b := by
  have k := fun e' (x : e' ∈ range 2) b (y : b ∈ range (n e')) => OB_bf t he (mem_range.1 x) ha ((mem_range.1 y).trans_le (h _ (mem_range.1 x)))
  --> k : ∀ e' ∈ range 2, ∀ b ∈ range (n e'), ((OB t) (bf e a)) (bf e' b) = ↑(if e = e' then BM t e a b else 0)
  rw [vec, map_sum, sum_eq_single_of_mem e (mem_range.2 he) fun e' x y => by rw [form_sumr]; exact sum_eq_zero fun b z => by simp [k e' x b z, y.symm], form_sumr]
  --> ⊢ ∑ i ∈ range (n e), d e i * ((OB t) (bf e a)) (bf e i) = ∑ b ∈ range (n e), ↑(BM t e a b) * d e b
  exact sum_congr rfl fun b z => by rw [k e (mem_range.2 he) b z, if_pos rfl, mul_comm]
lemma OB_vec (t) {n} (h : ∀ e < 2, n e ≤ NB e) (c d) : OB t (vec n c) (vec n d) = ∑ e ∈ range 2, ∑ a ∈ range (n e), conj (c e a) * ∑ b ∈ range (n e), BM t e a b * d e b := by
  rw [vec, LinearMap.map_sum₂]; refine sum_congr rfl fun e x => ?_
  --> e : ℕ;  x : e ∈ range 2  ⊢ ((OB t) (∑ a ∈ range (n e), c e a • bf e a)) (vec n d) = …
  rw [form_suml]; refine sum_congr rfl fun a y => ?_
  --> a : ℕ;  y : a ∈ range (n e)  ⊢ (starRingEnd ℂ) (c e a) * ((OB t) (bf e a)) (vec n d) = …
  rw [OB_vec1 t h (mem_range.1 x) ((mem_range.1 y).trans_le (h _ (mem_range.1 x)))]

lemma av_gau (h0 : 0 < hh) {a : ℝ} (h : 0 < a) (A i) : av hh Lh i (gau a A) = (cel a (A 0) i.1 * (cel a (A 1) i.2.1 * cel a (A 2) i.2.2) : ℝ) := by
  have k : ∀ (c : ℝ) (i : ℕ), ∫ t in Set.Ico (i * hh - Lh) (i * hh - Lh + hh), Real.exp (-(√a * (t - c)) ^ 2) = cel a c i * √hh := fun c i => by
    --> c : ℝ;  i : ℕ
    --> ⊢ ∫ (t : ℝ) in Set.Ico (↑i * hh - Lh) (↑i * hh - Lh + hh), Real.exp (-(√a * (t - c)) ^ 2) = cel a c i * √hh
    rw [MeasureTheory.integral_Ico_eq_integral_Ioc, ← intervalIntegral.integral_of_le (by linarith), intervalIntegral.integral_comp_sub_right (fun t => Real.exp (-(√a * t) ^ 2)),
      intervalIntegral.integral_comp_mul_left (fun t => Real.exp (-t ^ 2)) (by positivity),
      ← intervalIntegral.integral_interval_sub_left (a := 0) (Continuous.intervalIntegrable (by fun_prop) _ _) (Continuous.intervalIntegrable (by fun_prop) _ _),
      cel, show edge (i + 1) = i * hh - Lh + hh by simp [edge]; ring, edge, Numerics.erf, Numerics.erf, smul_eq_mul]
    generalize (∫ t in (0 : ℝ)..√a * (i * hh - Lh + hh - c), Real.exp (-t ^ 2)) = x
    --> x : ℝ  ⊢ (√a)⁻¹ * (x - …) = √(Real.pi / a) / 2 * (2 / √Real.pi * x - …) / √hh * √hh
    generalize (∫ t in (0 : ℝ)..√a * (i * hh - Lh - c), Real.exp (-t ^ 2)) = y
    --> y : ℝ  ⊢ (√a)⁻¹ * (x - y) = √(Real.pi / a) / 2 * (2 / √Real.pi * x - 2 / √Real.pi * y) / √hh * √hh
    rw [Real.sqrt_div' _ h.le]; /-> ⊢ (√a)⁻¹ * (x - y) = √Real.pi / √a / 2 * (2 / √Real.pi * x - 2 / √Real.pi * y) / √hh * √hh -/ field_simp
  have g : gs a A = fun x : Space => ∏ k, Real.exp (-(√a * (x k - A k)) ^ 2) := by
    ext x; rw [gs, nsq]; simp only [Fin.prod_univ_three, ← Real.exp_add, mul_pow, Real.sq_sqrt h.le, PiLp.sub_apply]; /-> x : Space  ⊢ Real.exp (-(a * ((x.ofLp 0 - A.ofLp 0) ^ 2 + (x.ofLp 1 - A.ofLp 1) ^ 2 + (x.ofLp 2 - A.ofLp 2) ^ 2))) = Real.exp (-(a * (x.ofLp 0 - A.ofLp 0) ^ 2) + -(a * (x.ofLp 1 - A.ofLp 1) ^ 2) + -(a * (x.ofLp 2 - A.ofLp 2) ^ 2)) -/ ring_nf
  rw [av_eq, gau_f h, integral_complex_ofReal, ← Complex.ofReal_div, g, cell, cube_prod _ _ fun k t => Real.exp (-(√a * (t - A k)) ^ 2)]
  --> ⊢ ↑((∏ k, ∫ (t : ℝ) in Set.Ico (↑(![i.1, i.2.1, i.2.2] k) * hh - Lh) (↑(![i.1, i.2.1, i.2.2] k) * hh - Lh + hh), Real.exp (-(√a * (t - A.ofLp k)) ^ 2)) / √hh ^ 3) = …
  refine congrArg _ ?_
  --> ⊢ … / √hh ^ 3 = cel a (A.ofLp 0) i.1 * …
  simp only [k, Fin.prod_univ_three, Matrix.cons_val]; /-> ⊢ cel a (A.ofLp 0) i.1 * √hh * (cel a (A.ofLp 1) i.2.1 * √hh) * (cel a (A.ofLp 2) i.2.2 * √hh) / √hh ^ 3 = … -/ field_simp
lemma av_bf (h0 : 0 < hh) (e a s) : ∑ i ∈ BC, ws s i * av hh Lh i (bf e a) = (∑ n ∈ range nt, WW s n * ot e a n : ℝ) := by
  have : ∀ i, av hh Lh i (bf e a) = (ce e a 0 i.1 * (ce e a 1 i.2.1 * ce e a 2 i.2.2) : ℝ) := fun i => by
    --> i : I3  ⊢ (av hh Lh i) (bf e a) = ↑(ce e a 0 i.1 * (ce e a 1 i.2.1 * ce e a 2 i.2.2))
    simp only [bf, bp, map_add, map_smul, av_gau h0 (bex_pos e a)]; simp [ce]; /-> ⊢ ↑(cel (bex e a) (bc e a 0) i.1) * (↑(cel (bex e a) (bc e a 1) i.2.1) * ↑(cel (bex e a) (bc e a 2) i.2.2)) + ↑(sig e) * (↑(cel (bex e a) (bc e a 0) i.1) * (↑(cel (bex e a) (bc e a 1) i.2.1) * ↑(cel (bex e a) (-bc e a 2) i.2.2))) = ↑(cel (bex e a) (bc e a 0) i.1) * (↑(cel (bex e a) (bc e a 1) i.2.1) * (↑(cel (bex e a) (bc e a 2) i.2.2) + ↑(sig e) * ↑(cel (bex e a) (-bc e a 2) i.2.2))) -/ ring
  simp only [this, ← Complex.ofReal_mul, ← Complex.ofReal_sum]; refine congrArg _ ?_
  --> ⊢ ∑ i ∈ BC, ws s i * (ce e a 0 i.1 * (ce e a 1 i.2.1 * ce e a 2 i.2.2)) = ∑ n ∈ range nt, WW s n * ot e a n
  simp only [ot, oe, mul_assoc, bx_sum]; simp only [ws, mul_sum, sum_mul, ET, BC]; rw [sum_comm]; /-> ⊢ ∑ y ∈ range nt, ∑ x ∈ bx nc nc nc, EE 0 x.1 (ta y) * (EE 0 x.2.1 (tb y) * EE 1 x.2.2 (tc y)) * WW s y * (ce e a 0 x.1 * (ce e a 1 x.2.1 * ce e a 2 x.2.2)) = ∑ x ∈ range nt, ∑ i ∈ bx nc nc nc, WW s x * (EE (0 / 2) i.1 (ta x) * (ce e a 0 i.1 * (EE (1 / 2) i.2.1 (tb x) * (ce e a 1 i.2.1 * (EE (2 / 2) i.2.2 (tc x) * ce e a 2 i.2.2))))) -/ sr
lemma cover_le (F : Fx) {f : E1} (o : ∀ e < 2, ∀ a < NK e, SS (bf e a) f = 0) : ∑ s ∈ range nw, ‖∑ i ∈ BC, ws s i * av hh Lh i f‖ ^ 2 ≤ rpar 15 * (SS f f).re := by
  obtain ⟨-, -, -, -, -, -, h0, -, -, -, k0⟩ := F.pos_
  --> h0 : 0 < hh;  k0 : 0 < rpar 15
  obtain ⟨x, hx⟩ : ∃ x : ℕ → ℂ, ∀ s, ∑ i ∈ BC, ws s i * av hh Lh i f = x s := ⟨_, fun _ => rfl⟩
  obtain ⟨g, hg⟩ : ∃ g, g = ∑ s ∈ range nw, x s • vec NK fun e a => wm s e a := ⟨_, rfl⟩
  have n1 : ∀ y : ℕ → ℝ, ∑ i ∈ BC, (∑ s ∈ range nw, ws s i * y s) ^ 2 ≤ q1 nw (fun s t => ∑ n ∈ range nt, WW s n * WW t n) y := fun y => by
    --> y : ℕ → ℝ
    --> ⊢ ∑ i ∈ BC, (∑ s ∈ range nw, ws s i * y s) ^ 2 ≤ q1 nw (fun s t => ∑ n ∈ range nt, WW s n * WW t n) y
    refine le_trans ?_ (qf_gram (range nt) (fun n s => WW s n) y).ge
    --> ⊢ ∑ i ∈ BC, (∑ s ∈ range nw, ws s i * y s) ^ 2 ≤ ∑ k ∈ range nt, (∑ i ∈ range nw, WW i k * y i) ^ 2
    obtain ⟨t, ht⟩ : ∃ t : ℕ → ℝ, ∀ n, ∑ s ∈ range nw, WW s n * y s = t n := ⟨_, fun _ => rfl⟩
    obtain ⟨v, hv⟩ : ∃ v : J3' → ℝ, ∀ i, ∑ s ∈ range nw, ws s i * y s = v i := ⟨_, fun _ => rfl⟩
    have e : ∀ i, v i = ∑ n ∈ range nt, ET i n * t n := fun i => by simp only [← hv, ← ht, ws, mul_sum, sum_mul]; rw [sum_comm]; /-> i : J3'  ⊢ ∑ y_1 ∈ range nt, ∑ x ∈ range nw, ET i y_1 * WW x y_1 * y x = ∑ x ∈ range nt, ∑ i_1 ∈ range nw, ET i x * (WW i_1 x * y i_1) -/ sr
    have e2 : ∑ n ∈ range nt, (∑ i ∈ BC, ET i n * v i) * t n = ∑ i ∈ BC, v i ^ 2 := by
      simp only [sum_mul]; rw [sum_comm]; sc; rw [sq]; nth_rw 2 [e]; rw [sum_mul]; /-> x✝¹ : J3';  x✝ : x✝¹ ∈ BC  ⊢ ∑ x ∈ range nt, ET x✝¹ x * v x✝¹ * t x = ∑ i ∈ range nt, ET x✝¹ i * t i * v x✝¹ -/ sr
    have := sum_le_sum fun n (_ : n ∈ range nt) => two_mul_le_add_sq (∑ i ∈ BC, ET i n * v i) (t n)
    --> this : ∑ i ∈ range nt, (2 * ∑ i_1 ∈ BC, ET i_1 i * v i_1) * t i ≤ ∑ i ∈ range nt, ((∑ i_1 ∈ BC, ET i_1 i * v i_1) ^ 2 + t i ^ 2)
    simp only [mul_assoc, ← mul_sum, sum_add_distrib, e2] at this
    --> this : 2 * ∑ i ∈ BC, v i ^ 2 ≤ ∑ x ∈ range nt, (∑ i ∈ BC, ET i x * v i) ^ 2 + ∑ x ∈ range nt, t x ^ 2
    simp only [ht, hv]; /-> ⊢ ∑ x ∈ BC, v x ^ 2 ≤ ∑ x ∈ range nt, t x ^ 2 -/ linarith [(tensor_le F v).1]
  have n2 : ∀ φ, 2 * (∑ s ∈ range nw, conj (x s) * ∑ i ∈ BC, ws s i * av hh Lh i φ).re ≤
      (∑ s ∈ range nw, ∑ t ∈ range nw, conj (x s) * x t * (∑ n ∈ range nt, WW s n * WW t n : ℝ)).re + (SS φ φ).re := fun φ => by
    --> φ : E1
    --> ⊢ 2 * (∑ s ∈ range nw, (starRingEnd ℂ) (x s) * ∑ i ∈ BC, ↑(ws s i) * (av hh Lh i) φ).re ≤ (∑ s ∈ range nw, ∑ t ∈ range nw, (starRingEnd ℂ) (x s) * x t * ↑(∑ n ∈ range nt, WW s n * WW t n)).re + ((SS φ) φ).re
    rw [cq1]; refine le_trans ?_ (add_le_add (add_le_add (n1 _) (n1 _)) (av_bessel h0 Lh BC φ))
    --> ⊢ … ≤ ∑ i ∈ BC, (∑ s ∈ range nw, ws s i * (x s).re) ^ 2 + ∑ i ∈ BC, (∑ s ∈ range nw, ws s i * (x s).im) ^ 2 + ∑ c ∈ BC, ‖(av hh Lh c) φ‖ ^ 2
    rw [show ∑ s ∈ range nw, conj (x s) * ∑ i ∈ BC, ws s i * av hh Lh i φ = ∑ i ∈ BC, conj (∑ s ∈ range nw, ws s i * x s) * av hh Lh i φ by
      simp only [map_sum, map_mul, Complex.conj_ofReal, mul_sum, sum_mul]; rw [sum_comm]; sr, Complex.re_sum, mul_sum, ← sum_add_distrib, ← sum_add_distrib]
    --> ⊢ ∑ i ∈ BC, 2 * ((starRingEnd ℂ) (∑ s ∈ range nw, ↑(ws s i) * x s) * (av hh Lh i) φ).re ≤ ∑ x_1 ∈ BC, ((∑ s ∈ range nw, ws s x_1 * (x s).re) ^ 2 + (∑ s ∈ range nw, ws s x_1 * (x s).im) ^ 2 + ‖(av hh Lh x_1) φ‖ ^ 2)
    refine sum_le_sum fun i _ => ?_
    --> i : J3';  x✝ : i ∈ BC
    --> ⊢ … ≤ (∑ s ∈ range nw, ws s i * (x s).re) ^ 2 + (∑ s ∈ range nw, ws s i * (x s).im) ^ 2 + ‖(av hh Lh i) φ‖ ^ 2
    simp only [← Complex.re_ofReal_mul (ws _ _), ← Complex.im_ofReal_mul (ws _ _), ← Complex.re_sum, ← Complex.im_sum]
    --> ⊢ … ≤ (∑ s ∈ range nw, ↑(ws s i) * x s).re ^ 2 + (∑ s ∈ range nw, ↑(ws s i) * x s).im ^ 2 + ‖(av hh Lh i) φ‖ ^ 2
    generalize ∑ s ∈ range nw, ws s i * x s = a; generalize av hh Lh i φ = b
    --> a b : ℂ  ⊢ 2 * ((starRingEnd ℂ) a * b).re ≤ a.re ^ 2 + a.im ^ 2 + ‖b‖ ^ 2
    simp [cn2]; /-> ⊢ 2 * (a.re * b.re + a.im * b.im) ≤ a.re ^ 2 + a.im ^ 2 + (b.re ^ 2 + b.im ^ 2) -/ nlinarith [sq_nonneg (a.re - b.re), sq_nonneg (a.im - b.im)]
  have n3 := n2 (g + (rpar 15 : ℂ) • f)
  --> n3 : 2 * (∑ s ∈ range nw, (starRingEnd ℂ) (x s) * ∑ i ∈ BC, ↑(ws s i) * (av hh Lh i) (g + ↑(rpar 15) • f)).re ≤ (∑ s ∈ range nw, ∑ t ∈ range nw, (starRingEnd ℂ) (x s) * x t * ↑(∑ n ∈ range nt, WW s n * WW t n)).re + ((SS (g + ↑(rpar 15) • f)) (g + ↑(rpar 15) • f)).re
  have o1 : SS g f = 0 := by
    rw [hg, form_suml]; refine sum_eq_zero fun s _ => mul_eq_zero_of_right _ ?_
    --> s : ℕ;  x✝ : s ∈ range nw  ⊢ (SS (vec NK fun e a => ↑(wm s e a))) f = 0
    rw [vec, LinearMap.map_sum₂]; refine sum_eq_zero fun e a => ?_
    --> e : ℕ;  a : e ∈ range 2  ⊢ (SS (∑ a ∈ range (NK e), ↑(wm s e a) • bf e a)) f = 0
    rw [form_suml]; /-> ⊢ ∑ i ∈ range (NK e), (starRingEnd ℂ) ↑(wm s e i) * (SS (bf e i)) f = 0 -/ exact sum_eq_zero fun i b => by rw [o e (mem_range.1 a) i (mem_range.1 b), mul_zero]
  let A (s t : ℕ) := ∑ e ∈ range 2, ∑ a ∈ range (NK e), wm s e a * ∑ b ∈ range (NK e), BM 0 e a b * wm t e b
  let B (s t : ℕ) := ∑ e ∈ range 2, ∑ a ∈ range (NK e), wm s e a * ∑ n ∈ range nt, WW t n * ot e a n
  have e1 : SS g g = ∑ s ∈ range nw, ∑ t ∈ range nw, conj (x s) * x t * A s t := by
    rw [hg, form_sum]; sc; refine congrArg _ ((OB_vec 0 (fun e h => (F.nb_ e h).2) _ _).trans ?_); /-> x✝³ : ℕ;  x✝² : x✝³ ∈ range nw;  x✝¹ : ℕ;  x✝ : x✝¹ ∈ range nw  ⊢ ∑ e ∈ range 2, ∑ a ∈ range (NK e), (starRingEnd ℂ) ↑(wm x✝³ e a) * ∑ b ∈ range (NK e), ↑(BM 0 e a b) * ↑(wm x✝¹ e b) = ↑(A x✝³ x✝¹) -/ simp [A]
  have e2 : (∑ s ∈ range nw, conj (x s) * ∑ i ∈ BC, ws s i * av hh Lh i g).re = (∑ s ∈ range nw, ∑ t ∈ range nw, conj (x s) * x t * B s t).re := by
    have : ∀ s, ∑ i ∈ BC, ws s i * av hh Lh i g = ∑ t ∈ range nw, x t * B t s := fun s => by
      --> s : ℕ  ⊢ ∑ i ∈ BC, ↑(ws s i) * (av hh Lh i) g = ∑ t ∈ range nw, x t * ↑(B t s)
      obtain ⟨L, hL⟩ : ∃ L : E1 →ₗ[ℂ] ℂ, ∀ f, ∑ i ∈ BC, ws s i * av hh Lh i f = L f := ⟨∑ i ∈ BC, (ws s i : ℂ) • av hh Lh i, by simp⟩
      have := fun e a => av_bf h0 e a s
      --> this : ∀ (e a : ℕ), ∑ i ∈ BC, ↑(ws s i) * (av hh Lh i) (bf e a) = ↑(∑ n ∈ range nt, WW s n * ot e a n)
      simp only [hL] at this; simp only [hL]; simp only [hg, vec, map_sum, map_smul, this, B]; /-> this : ∀ (e a : ℕ), L (bf e a) = ↑(∑ n ∈ range nt, WW s n * ot e a n)  ⊢ ∑ x_1 ∈ range nw, x x_1 • ∑ x ∈ range 2, ∑ x_2 ∈ range (NK x), ↑(wm x_1 x x_2) • ↑(∑ n ∈ range nt, WW s n * ot x x_2 n) = ∑ x_1 ∈ range nw, x x_1 * ↑(∑ e ∈ range 2, ∑ a ∈ range (NK e), wm x_1 e a * ∑ n ∈ range nt, WW s n * ot e a n) -/ simp
    simp only [this, mul_sum, Complex.re_sum]; rw [sum_comm]; sc; simp only [Complex.mul_re, Complex.mul_im, Complex.conj_re, Complex.conj_im, Complex.ofReal_re, Complex.ofReal_im]; /-> x✝³ : ℕ;  x✝² : x✝³ ∈ range nw;  x✝¹ : ℕ;  x✝ : x✝¹ ∈ range nw  ⊢ (x x✝¹).re * ((x x✝³).re * B x✝³ x✝¹ - (x x✝³).im * 0) - -(x x✝¹).im * ((x x✝³).re * 0 + (x x✝³).im * B x✝³ x✝¹) = ((x x✝³).re * (x x✝¹).re - -(x x✝³).im * (x x✝¹).im) * B x✝³ x✝¹ - ((x x✝³).re * (x x✝¹).im + -(x x✝³).im * (x x✝¹).re) * 0 -/ ring
  have p := add_nonneg (F.cover_ fun s => (x s).re) (F.cover_ fun s => (x s).im)
  --> p : 0 ≤ ∑ i ∈ range nw, ∑ j ∈ range nw, (x i).re * (fun s t => rpar 15 * Numerics.dl s t - ∑ n ∈ range nt, WW s n * WW t n - ∑ e ∈ range 2, ∑ a ∈ range (NK e), wm s e a * wo t e a) i j * (x j).re + ∑ i ∈ range nw, ∑ j ∈ range nw, (x i).im * (fun s t => rpar 15 * Numerics.dl s t - ∑ n ∈ range nt, WW s n * WW t n - ∑ e ∈ range 2, ∑ a ∈ range (NK e), wm s e a * wo t e a) i j * (x j).im
  have e3 : ∀ y, q1 nw (fun s t => rpar 15 * Numerics.dl s t - ∑ n ∈ range nt, WW s n * WW t n - ∑ e ∈ range 2, ∑ a ∈ range (NK e), wm s e a * wo t e a) y =
      rpar 15 * ∑ s ∈ range nw, y s ^ 2 - q1 nw (fun s t => ∑ n ∈ range nt, WW s n * WW t n) y - q1 nw A y + 2 * q1 nw B y := fun y => by
    --> y : ℕ → ℝ
    --> ⊢ q1 nw (fun s t => rpar 15 * Numerics.dl s t - ∑ n ∈ range nt, WW s n * WW t n - ∑ e ∈ range 2, ∑ a ∈ range (NK e), wm s e a * wo t e a) y = rpar 15 * ∑ s ∈ range nw, y s ^ 2 - q1 nw (fun s t => ∑ n ∈ range nt, WW s n * WW t n) y - q1 nw A y + 2 * q1 nw B y
    have : ∀ s t, ∑ e ∈ range 2, ∑ a ∈ range (NK e), wm s e a * wo t e a = A s t - 2 * B s t := fun s t => by
      --> s t : ℕ  ⊢ ∑ e ∈ range 2, ∑ a ∈ range (NK e), wm s e a * wo t e a = A s t - 2 * B s t
      simp only [A, B, two_mul, ← sum_add_distrib, ← sum_sub_distrib]; sc; rw [wo, if_pos (mem_range.1 ‹_›)]; /-> x✝² : x✝³ ∈ range 2;  x✝ : x✝¹ ∈ range (NK x✝³)  ⊢ wm s x✝³ x✝¹ * (∑ b ∈ range (NK x✝³), BM 0 x✝³ x✝¹ b * wm t x✝³ b - 2 * ∑ n ∈ range nt, WW t n * ot x✝³ x✝¹ n) = wm s x✝³ x✝¹ * ∑ b ∈ range (NK x✝³), BM 0 x✝³ x✝¹ b * wm t x✝³ b - (wm s x✝³ x✝¹ * ∑ n ∈ range nt, WW t n * ot x✝³ x✝¹ n + wm s x✝³ x✝¹ * ∑ n ∈ range nt, WW t n * ot x✝³ x✝¹ n) -/ ring
    rw [mul_sum, ← q1_diag fun _ => rpar 15]; simp only [this, q1, dl_eq, mul_sum (range nw), ← sum_add_distrib, ← sum_sub_distrib]; /-> ⊢ ∑ x ∈ range nw, ∑ x_1 ∈ range nw, y x * (rpar 15 * dl x x_1 - ∑ n ∈ range nt, WW x n * WW x_1 n - (A x x_1 - 2 * B x x_1)) * y x_1 = ∑ x ∈ range nw, ∑ x_1 ∈ range nw, (y x * (rpar 15 * dl x x_1) * y x_1 - (y x * ∑ n ∈ range nt, WW x n * WW x_1 n) * y x_1 - y x * A x x_1 * y x_1 + 2 * (y x * B x x_1 * y x_1)) -/ sr
  rw [← q1, ← q1, e3, e3] at p
  --> p : 0 ≤ (((rpar 15 * ∑ s ∈ range nw, (x s).re ^ 2 - q1 nw (fun s t => ∑ n ∈ range nt, WW s n * WW t n) fun i => (x i).re) - q1 nw A fun i => (x i).re) + 2 * q1 nw B fun i => (x i).re) + (((rpar 15 * ∑ s ∈ range nw, (x s).im ^ 2 - q1 nw (fun s t => ∑ n ∈ range nt, WW s n * WW t n) fun i => (x i).im) - q1 nw A fun i => (x i).im) + 2 * q1 nw B fun i => (x i).im)
  simp only [map_add, map_smul, LinearMap.add_apply, LinearMap.map_smulₛₗ₂, smul_eq_mul, mul_add, sum_add_distrib, mul_left_comm _ (rpar 15 : ℂ), ← mul_sum, hx, o1,
    ← SS_herm g f, map_zero, mul_zero, add_zero, zero_add, Complex.conj_ofReal, Complex.add_re, Complex.re_ofReal_mul, e1, e2, cq1] at n3
  --> n3 : ((2 * q1 nw B fun k => (x k).re) + 2 * q1 nw B fun k => (x k).im) + 2 * (rpar 15 * (∑ i ∈ range nw, (starRingEnd ℂ) (x i) * x i).re) ≤ ((q1 nw (fun k l => ∑ n ∈ range nt, WW k n * WW l n) fun k => (x k).re) + q1 nw (fun k l => ∑ n ∈ range nt, WW k n * WW l n) fun k => (x k).im) + (((q1 nw A fun k => (x k).re) + q1 nw A fun k => (x k).im) + rpar 15 * (rpar 15 * ((SS f) f).re))
  simp only [Complex.re_sum, cre, cn2, sum_add_distrib] at n3
  --> n3 : … + 2 * (rpar 15 * (∑ x_1 ∈ range nw, (x x_1).re ^ 2 + ∑ x_1 ∈ range nw, (x x_1).im ^ 2)) ≤ …
  simp only [hx, cn2, sum_add_distrib]
  --> ⊢ ∑ x_1 ∈ range nw, (x x_1).re ^ 2 + ∑ x_1 ∈ range nw, (x x_1).im ^ 2 ≤ rpar 15 * ((SS f) f).re
  exact le_of_mul_le_mul_left (by linarith) k0

lemma pot_le (F : Fx) (x : Space) : ∑ A ∈ range 7, Wf ‖x - nuc A‖ ≤ k0 ∨ ∃ c ∈ BC, x ∈ cell hh Lh c ∧ ∑ A ∈ range 7, Wf ‖x - nuc A‖ ≤ k0 + cu * u3 c := by
  obtain ⟨s0, -, -, b0, w0, c0, h0, -⟩ := F.pos_
  --> s0 : 0 < rpar 4;  b0 : 0 < rb;  w0 : ZZ / rb ≤ W0;  c0 : 0 ≤ cu;  h0 : 0 < hh
  have z0 : 0 < ZZ := by unfold ZZ; /-> ⊢ 0 < 1 + rpar 4 -/ positivity
  have an : ∀ {a b}, a ≤ b → Wf b ≤ Wf a := fun {a b} h => by
    --> a b : ℝ;  h : a ≤ b  ⊢ Wf b ≤ Wf a
    unfold Wf; split_ifs
    --> h✝¹ : b < rb;  h✝ : a < rb  ⊢ W0 ≤ W0
    · rfl
    --> h✝¹ : b < rb;  h✝ : ¬a < rb  ⊢ W0 ≤ ZZ / a
    · linarith
    --> h✝¹ : ¬b < rb;  h✝ : a < rb  ⊢ ZZ / b ≤ W0
    · exact le_trans (by gcongr; linarith) w0
    --> h✝¹ : ¬b < rb;  h✝ : ¬a < rb  ⊢ ZZ / b ≤ ZZ / a
    · gcongr; /-> ⊢ 0 < a -/ linarith
  have nk : ∀ A (k : Fin 3), nuc A k = nu A k := fun A k => by fin_cases k <;> simp [nuc_ap]
  by_cases h : ∃ k, Lh ≤ |x k|
  --> h : ∃ k, Lh ≤ |x.ofLp k|
  · obtain ⟨k, h⟩ := h
    --> k : Fin 3;  h : Lh ≤ |x.ofLp k|
    have : ∀ A, |x k - nu A k| ≤ ‖x - nuc A‖ := fun A => nk A k ▸ PiLp.norm_apply_le (x - nuc A) k
    left; rcases le_abs.1 h with h | h
    --> h : Lh ≤ x.ofLp k  ⊢ ∑ A ∈ range 7, Wf ‖x - nuc A‖ ≤ k0
    · exact le_trans (sum_le_sum fun A _ => an (by simp [sig]; linarith [(abs_le.1 (this A)).2])) (F.far_ k k.2 0 two_pos)
    --> h : Lh ≤ -x.ofLp k  ⊢ ∑ A ∈ range 7, Wf ‖x - nuc A‖ ≤ k0
    · exact le_trans (sum_le_sum fun A _ => an (by simp [sig]; linarith [(abs_le.1 (this A)).1])) (F.far_ k k.2 1 one_lt_two)
  --> h : ¬∃ k, Lh ≤ |x.ofLp k|
  push Not at h
  --> h : ∀ (k : Fin 3), |x.ofLp k| < Lh
  have : ∀ k, ∃ i < nc, x k ∈ Set.Ico (i * hh - Lh) (i * hh - Lh + hh) := fun k => by
    --> k : Fin 3  ⊢ ∃ i < nc, x.ofLp k ∈ Set.Ico (↑i * hh - Lh) (↑i * hh - Lh + hh)
    obtain ⟨a, b⟩ := abs_lt.1 (h k)
    --> a : -Lh < x.ofLp k;  b : x.ofLp k < Lh
    have p : 0 ≤ (x k + Lh) / hh := div_nonneg (by linarith) h0.le
    refine ⟨⌊(x k + Lh) / hh⌋₊, (Nat.floor_lt p).2 ((div_lt_iff₀ h0).2 (by unfold Lh at *; linarith)), ?_, ?_⟩
    --> ⊢ ↑⌊(x.ofLp k + Lh) / hh⌋₊ * hh - Lh ≤ x.ofLp k
    · linarith [(le_div_iff₀ h0).1 (Nat.floor_le p)]
    --> ⊢ x.ofLp k < ↑⌊(x.ofLp k + Lh) / hh⌋₊ * hh - Lh + hh
    · linarith [(div_lt_iff₀ h0).1 (Nat.lt_floor_add_one ((x k + Lh) / hh))]
  choose i hi m using this
  --> i : Fin 3 → ℕ;  hi : ∀ (k : Fin 3), i k < nc
  --> m : ∀ (k : Fin 3), x.ofLp k ∈ Set.Ico (↑(i k) * hh - Lh) (↑(i k) * hh - Lh + hh)
  refine .inr ⟨(i 0, i 1, i 2), by simp [BC, bx, hi], fun k => by fin_cases k <;> exact m _, ?_⟩
  --> ⊢ ∑ A ∈ range 7, Wf ‖x - nuc A‖ ≤ k0 + cu * u3 (i 0, i 1, i 2)
  obtain ⟨l, hl, s⟩ : ∃ l < 2, 0 ≤ slack l (i 0 / cw l) (i 1 / cw l) (i 2 / cw l) := by
    have a : ∀ k, i k / 12 < par 9 := fun k => by have := hi k; unfold nc at this; /-> k : Fin 3;  this : i k < 12 * par 9  ⊢ i k / 12 < par 9 -/ omega
    rcases F.grid_ _ (a 0) _ (a 1) _ (a 2) with g | g
    --> g : 0 ≤ slack 0 (i 0 / 12) (i 1 / 12) (i 2 / 12)
    · exact ⟨0, two_pos, g⟩
    --> g : ∀ a < 4, ∀ b < 4, ∀ c < 4, 0 ≤ slack 1 (4 * (i 0 / 12) + a) (4 * (i 1 / 12) + b) (4 * (i 2 / 12) + c)
    have := g (i 0 / 3 % 4) (by omega) (i 1 / 3 % 4) (by omega) (i 2 / 3 % 4) (by omega)
    --> this : 0 ≤ slack 1 (4 * (i 0 / 12) + i 0 / 3 % 4) (4 * (i 1 / 12) + i 1 / 3 % 4) (4 * (i 2 / 12) + i 2 / 3 % 4)
    simp only [show ∀ n, 4 * (n / 12) + n / 3 % 4 = n / 3 by omega] at this
    --> this : 0 ≤ slack 1 (i 0 / 3) (i 1 / 3) (i 2 / 3)
    exact ⟨1, one_lt_two, this⟩
  rw [slack, sub_nonneg] at s
  --> s : ∑ A ∈ range 7, Wf √(dd l 0 (i 0 / cw l) A + dd l 1 (i 1 / cw l) A + dd l 2 (i 2 / cw l) A) ≤ k0 + cu * (um l 0 (i 0 / cw l) * um l 0 (i 1 / cw l) * um l 1 (i 2 / cw l))
  refine le_trans (sum_le_sum fun A _ => an (Real.sqrt_le_iff.2 ⟨norm_nonneg _, ?_⟩)) (s.trans ?_)
  --> A : ℕ;  x✝ : A ∈ range 7
  --> ⊢ dd l 0 (i 0 / cw l) A + dd l 1 (i 1 / cw l) A + dd l 2 (i 2 / cw l) A ≤ ‖x - nuc A‖ ^ 2
  · have : ∀ k : Fin 3, dd l k (i k / cw l) A ≤ (x - nuc A) k ^ 2 := fun k => by
      --> k : Fin 3  ⊢ dd l (↑k) (i k / cw l) A ≤ (x - nuc A).ofLp k ^ 2
      have a : edge (cw l * (i k / cw l)) ≤ edge (i k) := by unfold edge; gcongr; /-> ⊢ cw l * (i k / cw l) ≤ i k -/ exact Nat.mul_div_le _ _
      have b : edge (i k + 1) ≤ edge (cw l * (i k / cw l + 1)) := by unfold edge; gcongr; /-> ⊢ i k + 1 ≤ cw l * (i k / cw l + 1) -/ exact Nat.lt_mul_div_succ _ (by unfold cw; /-> ⊢ 0 < if l = 0 then 12 else 3 -/ split_ifs <;> simp)
      rw [edge.eq_1 (i k)] at a; rw [edge.eq_1 (i k + 1), Nat.cast_succ] at b
      --> a : edge (cw l * (i k / cw l)) ≤ ↑(i k) * hh - Lh
      --> b : (↑(i k) + 1) * hh - Lh ≤ edge (cw l * (i k / cw l + 1))
      rw [dd, ← sq_abs ((x - nuc A) k), PiLp.sub_apply, nk]
      --> ⊢ max 0 (max (edge (cw l * (i k / cw l)) - nu A ↑k) (nu A ↑k - edge (cw l * (i k / cw l + 1)))) ^ 2 ≤ |x.ofLp k - nu A ↑k| ^ 2
      exact pow_le_pow_left₀ (le_max_left _ _) (max_le (abs_nonneg _) (max_le (le_abs.2 (.inl (by linarith [(m k).1]))) (le_abs.2 (.inr (by linarith [(m k).2]))))) 2
    rw [nsq]; /-> ⊢ … ≤ (x - nuc A).ofLp 0 ^ 2 + (x - nuc A).ofLp 1 ^ 2 + (x - nuc A).ofLp 2 ^ 2 -/ exact add_le_add (add_le_add (this 0) (this 1)) (this 2)
  --> ⊢ k0 + cu * (um l 0 (i 0 / cw l) * um l 0 (i 1 / cw l) * um l 1 (i 2 / cw l)) ≤ k0 + cu * u3 (i 0, i 1, i 2)
  obtain ⟨a0, a1, -⟩ := F.um_ l hl 0 two_pos _ (hi 0)
  --> a0 : 0 ≤ um l 0 (i 0 / cw l);  a1 : um l 0 (i 0 / cw l) ≤ uu 0 (i 0)
  obtain ⟨b0, b1, -⟩ := F.um_ l hl 0 two_pos _ (hi 1)
  --> b0 : 0 ≤ um l 0 (i 1 / cw l);  b1 : um l 0 (i 1 / cw l) ≤ uu 0 (i 1)
  obtain ⟨d0, d1, -⟩ := F.um_ l hl 1 one_lt_two _ (hi 2)
  --> d0 : 0 ≤ um l 1 (i 2 / cw l);  d1 : um l 1 (i 2 / cw l) ≤ uu 1 (i 2)
  have := a0.trans a1; have := b0.trans b1
  --> this✝ : 0 ≤ uu 0 (i 0);  this : 0 ≤ uu 0 (i 1)
  simp only [u3, ← mul_assoc (uu 0 _)]; /-> ⊢ … ≤ k0 + cu * (uu 0 (i 0) * uu 0 (i 1) * uu 1 (i 2)) -/ gcongr

open MeasureTheory in
theorem base (F : Fx) {f : E1} (o : ∀ e < 2, ∀ a < NK e, SS (bf e a) f = 0) :
    (1 + rpar 4) * (VV f f).re ≤ (1 - cc - rpar 5) * (TT f f).re + kap * (SS f f).re := by
  obtain ⟨s0, -, t0, b0, -, c0, h0, t1, be, k3, -⟩ := F.pos_
  --> s0 : 0 < rpar 4;  t0 : 0 < th0;  b0 : 0 < rb;  c0 : 0 ≤ cu;  h0 : 0 < hh;  t1 : 0 ≤ rpar 12
  --> be : 0 ≤ rpar 13;  k3 : 0 ≤ rpar 14
  have z0 : 0 < ZZ := by unfold ZZ; positivity
  have ub : ∀ c ∈ BC, 0 ≤ u3 c ∧ u3 c ≤ 1 := fun c h => by
    --> c : J3';  h : c ∈ BC  ⊢ 0 ≤ u3 c ∧ u3 c ≤ 1
    simp only [BC, bx, mem_product, mem_range] at h
    --> h : c.1 < nc ∧ c.2.1 < nc ∧ c.2.2 < nc
    have u : ∀ d < 2, ∀ i < nc, uu d i ∈ unitInterval := fun d a i b => by have := F.um_ 0 two_pos d a i b; /-> d : ℕ;  a : d < 2;  i : ℕ;  b : i < nc;  this : 0 ≤ um 0 d (i / cw 0) ∧ um 0 d (i / cw 0) ≤ uu d i ∧ uu d i ≤ 1  ⊢ uu d i ∈ unitInterval -/ exact ⟨this.1.trans this.2.1, this.2.2⟩
    exact unitInterval.mul_mem (u 0 two_pos _ h.1) (unitInterval.mul_mem (u 0 two_pos _ h.2.1) (u 1 one_lt_two _ h.2.2))
  have hU : HI (fun x => (k0 + cu * ∑ c ∈ BC, u3 c * (cell hh Lh c).indicator 1 x) * rho f x) (k0 * (SS f f).re + cu * ∑ c ∈ BC, u3 c * ∫ x in cell hh Lh c, rho f x) :=
    (((rho_HI f).mul k0).add ((HI.sum BC fun c => HI.mul (f := (cell hh Lh c).indicator (rho f)) ⟨(rho_HI f).1.indicator (cube_ms _ _), integral_indicator (cube_ms _ _)⟩ (u3 c)).mul cu)).congr
      (fun x => by rw [add_mul, mul_assoc, sum_mul]; simp [Set.indicator]) rfl
  have h1 := stage0 f (Z := ZZ) (W := W0) t0 b0 (fun u a b => ?_) nuc (fun i a j b n => ?_) hU fun x => ?_
  rotate_left
  --> u : ℝ;  a : 0 ≤ u;  b : u < 1  ⊢ 2 * ZZ * u / rb + ZZ ^ 2 * (1 - u ^ 2) ^ 2 / (2 * th0) ≤ W0
  · refine le_trans ?_ (F.well_ ⌊u * 1000⌋₊ ((Nat.floor_lt (by positivity)).2 (by push_cast; /-> ⊢ u * 1000 < 1000 -/ linarith)))
    --> ⊢ … ≤ 2 * ZZ * ((↑⌊u * 1000⌋₊ + 1) / 1000) / rb + ZZ ^ 2 * (1 - (↑⌊u * 1000⌋₊ / 1000) ^ 2) ^ 2 / (2 * th0)
    gcongr
    --> ⊢ u ≤ (↑⌊u * 1000⌋₊ + 1) / 1000
    · linarith [Nat.lt_floor_add_one (u * 1000)]
    --> ⊢ 0 ≤ 1 - u ^ 2
    · nlinarith
    --> ⊢ ↑⌊u * 1000⌋₊ / 1000 ≤ u
    · linarith [Nat.floor_le (show 0 ≤ u * 1000 by positivity)]
  --> i : ℕ;  a : i < 7;  j : ℕ;  b : j < 7;  n : i ≠ j  ⊢ 2 * rb ≤ ‖nuc i - nuc j‖
  · refine le_of_sq_le_sq ?_ (norm_nonneg _)
    --> ⊢ (2 * rb) ^ 2 ≤ ‖nuc i - nuc j‖ ^ 2
    simp only [dsq, PiLp.sub_apply, nuc_ap]; /-> ⊢ (2 * rb) ^ 2 ≤ d2 (nu i 0 - nu j 0) (nu i 1 - nu j 1) (nu i 2 - nu j 2) -/ exact (F.sep_ i a j b).resolve_left n
  --> x : Space
  --> ⊢ (∑ i ∈ range 7, if ‖x - nuc i‖ < rb then W0 else ZZ / ‖x - nuc i‖) ≤ k0 + cu * ∑ c ∈ BC, u3 c * (cell hh Lh c).indicator 1 x
  · have p : ∀ c ∈ BC, 0 ≤ u3 c * (cell hh Lh c).indicator 1 x := fun c h => mul_nonneg (ub c h).1 (Set.indicator_nonneg (by simp) _)
    rcases pot_le F x with h | ⟨c, a, b, h⟩
    --> h : ∑ A ∈ range 7, Wf ‖x - nuc A‖ ≤ k0
    · exact h.trans (le_add_of_nonneg_right (mul_nonneg c0 (sum_nonneg p)))
    --> c : J3';  a : c ∈ BC;  b : x ∈ cell hh Lh c;  h : ∑ A ∈ range 7, Wf ‖x - nuc A‖ ≤ k0 + cu * u3 c
    · refine h.trans ?_; gcongr; /-> ⊢ u3 c ≤ ∑ c ∈ BC, u3 c * (cell hh Lh c).indicator 1 x -/ simpa [b] using single_le_sum p a
  --> h1 : ZZ * ∑ i ∈ range 7, (((K1 smV (nuc i)) f) f).re ≤ th0 * ((TT f) f).re + (k0 * ((SS f) f).re + cu * ∑ c ∈ BC, u3 c * ∫ (x : Space) in cell hh Lh c, rho f x)
  have h2 : ∑ c ∈ BC, u3 c * ((∫ x in cell hh Lh c, rho f x) - ‖av hh Lh c f‖ ^ 2) ≤ 24 * hh ^ 2 * (TT f f).re :=
    le_trans (sum_le_sum fun c h => mul_le_of_le_one_left (sub_nonneg.2 (by rw [av_eq, av_sq h0]; exact cube_cs _ h0 f.ct)) (ub c h).2) (av_poin h0 Lh BC f)
  have h3 := mul_le_mul_of_nonneg_left (sum_le_sum fun k (_ : k ∈ univ) => av_diff h0 Lh (bxk nc k) f k) (show 0 ≤ rpar 12 / (2 * hh ^ 2) by positivity)
  --> h3 : rpar 12 / (2 * hh ^ 2) * ∑ i, ∑ c ∈ bxk nc i, ‖(av hh Lh (c + ![(1, 0, 0), (0, 1, 0), (0, 0, 1)] i)) f - (av hh Lh c) f‖ ^ 2 ≤ rpar 12 / (2 * hh ^ 2) * ∑ i, hh ^ 2 * Tk f i
  rw [← mul_sum, Tk_sum, show rpar 12 / (2 * hh ^ 2) * (hh ^ 2 * (2 * (TT f f).re)) = rpar 12 * (TT f f).re by field_simp] at h3
  --> h3 : … ≤ rpar 12 * ((TT f) f).re
  have h4 := mul_le_mul_of_nonneg_left (av_bessel h0 Lh BC f) (show 0 ≤ 3 * rpar 13 + rpar 14 by positivity)
  --> h4 : (3 * rpar 13 + rpar 14) * ∑ c ∈ BC, ‖(av hh Lh c) f‖ ^ 2 ≤ (3 * rpar 13 + rpar 14) * ((SS f) f).re
  have h5 := cover_le F o
  --> h5 : ∑ s ∈ range nw, ‖∑ i ∈ BC, ↑(ws s i) * (av hh Lh i) f‖ ^ 2 ≤ rpar 15 * ((SS f) f).re
  have h6 := (tensor_le F fun i => (av hh Lh i f).re).2
  --> h6 : cu * ∑ i ∈ BC, u3 i * ((av hh Lh i) f).re ^ 2 ≤ rpar 12 / (2 * hh ^ 2) * ∑ k, ∑ c ∈ bxk nc k, (((av hh Lh (c + ![(1, 0, 0), (0, 1, 0), (0, 0, 1)] k)) f).re - ((av hh Lh c) f).re) ^ 2 + (3 * rpar 13 + rpar 14) * ∑ i ∈ BC, ((av hh Lh i) f).re ^ 2 + ∑ s ∈ range nw, (∑ i ∈ BC, ws s i * ((av hh Lh i) f).re) ^ 2
  have h7 := (tensor_le F fun i => (av hh Lh i f).im).2
  --> h7 : cu * ∑ i ∈ BC, u3 i * ((av hh Lh i) f).im ^ 2 ≤ rpar 12 / (2 * hh ^ 2) * ∑ k, ∑ c ∈ bxk nc k, (((av hh Lh (c + ![(1, 0, 0), (0, 1, 0), (0, 0, 1)] k)) f).im - ((av hh Lh c) f).im) ^ 2 + (3 * rpar 13 + rpar 14) * ∑ i ∈ BC, ((av hh Lh i) f).im ^ 2 + ∑ s ∈ range nw, (∑ i ∈ BC, ws s i * ((av hh Lh i) f).im) ^ 2
  have h2 := mul_le_mul_of_nonneg_left h2 c0
  --> h2 : cu * … ≤ cu * (24 * hh ^ 2 * ((TT f) f).re)
  simp only [cn2, mul_sub, mul_add, sum_sub_distrib, sum_add_distrib, Complex.sub_re, Complex.sub_im, Complex.re_sum, Complex.im_sum, Complex.re_ofReal_mul, Complex.im_ofReal_mul] at h2 h3 h4 h5
  --> h2 : (cu * ∑ x ∈ BC, u3 x * ∫ (x : Space) in cell hh Lh x, rho f x) - (cu * ∑ x ∈ BC, u3 x * ((av hh Lh x) f).re ^ 2 + cu * ∑ x ∈ BC, u3 x * ((av hh Lh x) f).im ^ 2) ≤ cu * (24 * hh ^ 2 * ((TT f) f).re)
  --> h3 : rpar 12 / (2 * hh ^ 2) * ∑ x, ∑ x_1 ∈ bxk nc x, (((av hh Lh (x_1 + ![(1, 0, 0), (0, 1, 0), (0, 0, 1)] x)) f).re - ((av hh Lh x_1) f).re) ^ 2 + rpar 12 / (2 * hh ^ 2) * ∑ x, ∑ x_1 ∈ bxk nc x, (((av hh Lh (x_1 + ![(1, 0, 0), (0, 1, 0), (0, 0, 1)] x)) f).im - ((av hh Lh x_1) f).im) ^ 2 ≤ rpar 12 * ((TT f) f).re
  --> h4 : (3 * rpar 13 + rpar 14) * ∑ x ∈ BC, ((av hh Lh x) f).re ^ 2 + (3 * rpar 13 + rpar 14) * ∑ x ∈ BC, ((av hh Lh x) f).im ^ 2 ≤ …
  --> h5 : ∑ x ∈ range nw, (∑ x_1 ∈ BC, ws x x_1 * ((av hh Lh x_1) f).re) ^ 2 + ∑ x ∈ range nw, (∑ x_1 ∈ BC, ws x x_1 * ((av hh Lh x_1) f).im) ^ 2 ≤ rpar 15 * ((SS f) f).re
  simp only [VV, LinearMap.sum_apply, Complex.re_sum]; rw [ZZ] at h1
  --> h1 : (1 + rpar 4) * … ≤ …  ⊢ (1 + rpar 4) * ∑ i ∈ range 7, (((K1 smV (nuc i)) f) f).re ≤ …
  linarith [mul_le_mul_of_nonneg_right F.share_.1 (TT_pos f), mul_le_mul_of_nonneg_right F.share_.2 (SS_pos f)]

end H7
end
end PartO1

section PartA5
open MeasureTheory Real ComplexConjugate Filter Topology
noncomputable section
namespace H7

instance : Gauge X5 := ⟨fun x => ∑ i, ‖x i‖ ^ 2, fun _ => by positivity, by fun_prop⟩
lemma env5 (e) (x : X5) : env e x = ∏ i, env e (x i) := by simp [env, Gauge.q, ← exp_sum, Finset.mul_sum]
lemma tPot (E : ℝ) : Temp fun x : X5 => coulomb nuclei x + E := fun e he => by
  --> ⊢ Integrable (fun x => env e x * (fun x => coulomb nuclei x + E) x) volume
  refine (pd_HC 0 E (fun _ => gau (e / 2) 0) (fun _ => gau (e / 2) 0)).1.re.congr (.of_forall fun x => ?_)
  --> x : X5
  --> ⊢ (fun x => RCLike.re (DD 0 E (pd fun x => gau (e / 2) 0) (pd fun x => gau (e / 2) 0) x)) x = … x
  have : pd (fun _ => gau (e / 2) 0) x = env (e / 2) x := by simp [pd, gau_f (half_pos he), env5, env_gs]
  --> this : pd (fun x => gau (e / 2) 0) x = ↑(env (e / 2) x)
  simp [DD, this]; left
  --> ⊢ env (e / 2) x * env (e / 2) x = env e x
  simp only [env, ← exp_add]; congr 1; /-> ⊢ -(e / 2 * Gauge.q x) + -(e / 2 * Gauge.q x) = -(e * Gauge.q x) -/ ring
lemma tOne : Temp fun x : X5 => 1 := fun e he =>
  ((tPot 1 e he).sub (tPot 0 e he)).congr (.of_forall fun x => by simp; /-> ⊢ env e x * (coulomb nuclei x + 1) - env e x * coulomb nuclei x = env e x -/ ring)

def DC (F : ℕ → X5 → ℂ) (f : X5 → ℂ) : Prop := (∀ n, Measurable (F n)) ∧
  (∃ C, ∃ e > 0, ∀ n x, ‖F n x‖ ≤ C * env e x) ∧ ∀ x, Tendsto (F · x) atTop (𝓝 (f x))
def LI (F : ℕ → X5 → ℂ) (f : X5 → ℂ) : Prop := ∃ (U : ℕ → ℂ) (u : ℂ), (∀ n, HC (F n) (U n)) ∧ HC f u ∧ Tendsto U atTop (𝓝 u)
lemma DC.li {F f K} (h : DC F f) (hK : Temp K) : LI (fun n x => conj (F n x) * F n x * (K x : ℝ)) fun x => conj (f x) * f x * (K x : ℝ) := by
  obtain ⟨hm, ⟨C, e, he, hb⟩, hl⟩ := h
  --> hm : ∀ (n : ℕ), Measurable (F n);  hl : ∀ (x : X5), Tendsto (fun x_1 => F x_1 x) atTop (𝓝 (f x))
  --> C e : ℝ;  he : e > 0;  hb : ∀ (n : ℕ) (x : X5), ‖F n x‖ ≤ C * env e x
  have mK : AEMeasurable K := by
    have c := Gauge.ct (X := X5)
    --> c : Continuous Gauge.q
    have m1 : Continuous fun x : X5 => env 1 x := by unfold env; /-> ⊢ Continuous fun x => rexp (-(1 * Gauge.q x)) -/ fun_prop
    have m2 := (hK 1 one_pos).aemeasurable.fun_div m1.aemeasurable
    --> m2 : AEMeasurable (fun i => env 1 i * K i / env 1 i) volume
    simpa only [mul_div_cancel_left₀ _ (env_pos 1 _).ne'] using m2
  have hi := (hK (e + e) (by positivity)).norm.const_mul (C * C)
  --> hi : Integrable (fun x => C * C * ‖env (e + e) x * K x‖) volume
  have bd : ∀ (z : ℂ) (x : X5), ‖z‖ ≤ C * env e x → ‖conj z * z * (K x : ℝ)‖ ≤ C * C * ‖env (e + e) x * K x‖ := fun z x h => by
    --> z : ℂ;  x : X5;  h : ‖z‖ ≤ C * env e x
    --> ⊢ ‖(starRingEnd ℂ) z * z * ↑(K x)‖ ≤ C * C * ‖env (e + e) x * K x‖
    refine (norm_mul_le_of_le (norm_mul_le_of_le ((RCLike.norm_conj z).trans_le h) h) le_rfl).trans (le_of_eq ?_)
    --> ⊢ C * env e x * (C * env e x) * ‖↑(K x)‖ = C * C * ‖env (e + e) x * K x‖
    simp [env, add_mul, exp_add]; /-> ⊢ C * rexp (-(e * Gauge.q x)) * (C * rexp (-(e * Gauge.q x))) * |K x| = C * C * (rexp (-(e * Gauge.q x)) * rexp (-(e * Gauge.q x)) * |K x|) -/ ring
  have tl : ∀ (u : ℕ → ℂ) (v c : ℂ), Tendsto u atTop (𝓝 v) → Tendsto (fun n => conj (u n) * u n * c) atTop (𝓝 (conj v * v * c)) :=
    fun u v c h => (h.star.mul h).mul_const c
  have ms : ∀ g : X5 → ℂ, Measurable g → AEStronglyMeasurable fun x => conj (g x) * g x * (K x : ℝ) := fun g hg =>
    ((Measurable.aemeasurable (by fun_prop)).fun_mul mK.complex_ofReal).aestronglyMeasurable
  exact ⟨_, _, fun n => ⟨hi.mono' (ms _ (hm n)) (.of_forall fun x => bd _ _ (hb n x)), rfl⟩,
    ⟨hi.mono' (ms _ (measurable_of_tendsto_metrizable hm (tendsto_pi_nhds.2 hl))) (.of_forall fun x => bd _ _ (le_of_tendsto' (hl x).norm (hb · x))), rfl⟩,
    tendsto_integral_of_dominated_convergence _ (fun n => ms _ (hm n)) hi (fun n => .of_forall fun x => bd _ _ (hb n x))
      (.of_forall fun x => tl _ _ _ (hl x))⟩
lemma QQ_lim {F f} (h : DC F f) (k : ∀ i l, DC (fun n x => fderiv ℝ (F n) x (dir i l)) fun x => fderiv ℝ f x (dir i l))
    {E} (p : ∀ n, 0 ≤ QQ E (F n)) : 0 ≤ QQ E f := by
  obtain ⟨U, u, h1, h2, h3⟩ := h.li (tPot E)
  --> U : ℕ → ℂ;  u : ℂ
  --> h1 : ∀ (n : ℕ), HC ((fun n x => (starRingEnd ℂ) (F n x) * F n x * ↑(coulomb nuclei x + E)) n) (U n)
  --> h2 : HC (fun x => (starRingEnd ℂ) (f x) * f x * ↑(coulomb nuclei x + E)) u
  --> h3 : Tendsto U atTop (𝓝 u)
  choose V v k1 k2 k3 using fun i l => (k i l).li tOne
  --> V : Fin 5 → Fin 3 → ℕ → ℂ;  v : Fin 5 → Fin 3 → ℂ
  --> k1 : ∀ (i : Fin 5) (l : Fin 3) (n : ℕ), HC ((fun n x => (starRingEnd ℂ) ((fderiv ℝ (F n) x) (dir i l)) * (fderiv ℝ (F n) x) (dir i l) * ↑1) n) (V i l n)
  --> k2 : ∀ (i : Fin 5) (l : Fin 3), HC (fun x => (starRingEnd ℂ) ((fderiv ℝ f x) (dir i l)) * (fderiv ℝ f x) (dir i l) * ↑1) (v i l)
  --> k3 : ∀ (i : Fin 5) (l : Fin 3), Tendsto (V i l) atTop (𝓝 (v i l))
  have e : ∀ (g : X5 → ℂ) u (v : Fin 5 → Fin 3 → ℂ), HC (fun x => conj (g x) * g x * (coulomb nuclei x + E : ℝ)) u →
      (∀ i l, HC (fun x => conj (fderiv ℝ g x (dir i l)) * fderiv ℝ g x (dir i l) * (1 : ℝ)) (v i l)) →
      QQ E g = (∑ i, 1 / 2 * ∑ l, v i l + u).re := fun g u v a b =>
    congrArg _ (((HC.sum Finset.univ fun i => (HC.sum Finset.univ (b i)).mul (1 / 2)).add a).congr (by simp [DD]) rfl).2
  rw [e f u v h2 k2]
  --> ⊢ 0 ≤ (∑ i, 1 / 2 * ∑ l, v i l + u).re
  exact ge_of_tendsto' ((Complex.continuous_re.tendsto _).comp ((tendsto_finsetSum _ fun i _ => (tendsto_finsetSum _ fun l _ => k3 i l).const_mul _).add h3))
    fun n => (p n).trans_eq (e _ _ _ (h1 n) fun i l => k1 i l n)

def cv (w G : X5 → ℂ) (σ : X5 → X5) (x : X5) : ℂ := ∫ z, w z * G (x - σ z)
section
variable {w G : X5 → ℂ} (cw : Continuous w) (sw : HasCompactSupport w)
include cw sw
lemma cv_DC (cG : Continuous G) (sG : HasCompactSupport G) {σ : ℕ → X5 → X5} {τ : X5 → X5} (hm : ∀ n, Measurable (σ n))
    (hb : ∀ n z, ‖σ n z‖ ≤ 2 * ‖z‖) (hl : ∀ z, Tendsto (σ · z) atTop (𝓝 (τ z))) : DC (fun n => cv w G (σ n)) (cv w G τ) := by
  obtain ⟨C, hC⟩ := sG.exists_bound_of_continuous cG
  --> C : ℝ;  hC : ∀ (x : X5), ‖G x‖ ≤ C
  obtain ⟨R, R0, hR⟩ := sw.exists_pos_le_norm
  --> R : ℝ;  R0 : 0 < R;  hR : ∀ (x : X5), R ≤ ‖x‖ → w x = 0
  obtain ⟨S, S0, hS⟩ := sG.exists_pos_le_norm
  --> S : ℝ;  S0 : 0 < S;  hS : ∀ (x : X5), S ≤ ‖x‖ → G x = 0
  have hi := (cw.integrable_of_hasCompactSupport (μ := volume) sw).norm.mul_const C
  --> hi : Integrable (fun x => ‖w x‖ * C) volume
  have bd : ∀ z y, ‖w z * G y‖ ≤ ‖w z‖ * C := fun z y => norm_mul_le_of_le le_rfl (hC y)
  refine ⟨fun n => ?_, ⟨(∫ z, ‖w z‖ * C) * exp (∑ i : Fin 5, (2 * R + S) ^ 2), 1, one_pos, fun n x => ?_⟩, fun x => ?_⟩
  --> n : ℕ  ⊢ Measurable ((fun n => cv w G (σ n)) n)
  · exact (StronglyMeasurable.integral_prod_right' (f := fun p : X5 × X5 => w p.2 * G (p.1 - σ n p.2))
      (Measurable.stronglyMeasurable (by fun_prop))).measurable
  --> n : ℕ;  x : X5
  --> ⊢ ‖(fun n => cv w G (σ n)) n x‖ ≤ (∫ (z : X5), ‖w z‖ * C) * rexp (∑ i, (2 * R + S) ^ 2) * env 1 x
  · have h0 : ‖cv w G (σ n) x‖ ≤ ∫ z, ‖w z‖ * C := norm_integral_le_of_norm_le hi (.of_forall fun z => bd _ _)
    have h1 := (norm_nonneg _).trans h0
    --> h1 : 0 ≤ ∫ (z : X5), ‖w z‖ * C
    by_cases h : ‖x‖ ≤ 2 * R + S
    --> h : ‖x‖ ≤ 2 * R + S
    · rw [mul_assoc]; refine h0.trans (le_mul_of_one_le_right h1 ?_)
      --> ⊢ 1 ≤ rexp (∑ i, (2 * R + S) ^ 2) * env 1 x
      rw [env, ← exp_add, one_le_exp_iff, one_mul, le_add_neg_iff_le]
      --> ⊢ Gauge.q x ≤ ∑ i, (2 * R + S) ^ 2
      exact Finset.sum_le_sum fun i _ => pow_le_pow_left₀ (norm_nonneg _) ((norm_le_pi_norm x i).trans h) 2
    --> h : ¬‖x‖ ≤ 2 * R + S
    · have : ∀ z, w z * G (x - σ n z) = 0 := fun z => by
        --> z : X5  ⊢ w z * G (x - σ n z) = 0
        by_cases k : R ≤ ‖z‖
        --> k : R ≤ ‖z‖
        · simp [hR z k]
        --> k : ¬R ≤ ‖z‖
        · simp [hS (x - σ n z) (by linarith [norm_sub_norm_le x (σ n z), hb n z])]
      simp only [cv, this, integral_zero, norm_zero, env]; /-> ⊢ 0 ≤ (∫ (z : X5), ‖w z‖ * C) * rexp (∑ i, (2 * R + S) ^ 2) * rexp (-(1 * Gauge.q x)) -/ positivity
  --> x : X5  ⊢ Tendsto (fun x_1 => (fun n => cv w G (σ n)) x_1 x) atTop (𝓝 (cv w G τ x))
  · exact tendsto_integral_of_dominated_convergence _ (fun n => Measurable.aestronglyMeasurable (by fun_prop)) hi
      (fun n => .of_forall fun z => bd _ _) (.of_forall fun z => ((cG.tendsto _).comp ((hl z).const_sub x)).const_mul _)
lemma cv_der (dG : ContDiff ℝ (⊤ : ℕ∞) G) (sG : HasCompactSupport G) {σ : X5 → X5} (hm : Measurable σ) (x v) :
    fderiv ℝ (cv w G σ) x v = cv w (fun x => fderiv ℝ G x v) σ x := by
  have c1 := dG.continuous
  --> c1 : Continuous G
  have c2 := dG.continuous_fderiv (by simp)
  --> c2 : Continuous (fderiv ℝ G)
  obtain ⟨C, hC⟩ := sG.exists_bound_of_continuous c1
  --> C : ℝ;  hC : ∀ (x : X5), ‖G x‖ ≤ C
  obtain ⟨D, hD⟩ := (sG.fderiv ℝ).exists_bound_of_continuous c2
  --> D : ℝ;  hD : ∀ (x : X5), ‖fderiv ℝ G x‖ ≤ D
  have hi := cw.integrable_of_hasCompactSupport (μ := volume) sw
  --> hi : Integrable w volume
  have m2 : AEStronglyMeasurable fun z => w z • fderiv ℝ G (x - σ z) :=
    hi.1.smul (c2.comp_aestronglyMeasurable (Measurable.aestronglyMeasurable (by fun_prop)))
  have b2 : ∀ z y, ‖w z • fderiv ℝ G y‖ ≤ ‖w z‖ * D := fun z y => by rw [norm_smul]; gcongr; /-> z y : X5  ⊢ ‖fderiv ℝ G y‖ ≤ D -/ exact hD y
  have := hasFDerivAt_integral_of_dominated_of_fderiv_le (𝕜 := ℝ) (x₀ := x) (F := fun x z => w z * G (x - σ z))
    (F' := fun x z => w z • fderiv ℝ G (x - σ z)) univ_mem (.of_forall fun x => Measurable.aestronglyMeasurable (by fun_prop))
    (hi.mul_bdd (Measurable.aestronglyMeasurable (by fun_prop)) (.of_forall fun z => hC _)) m2
    (.of_forall fun z y _ => b2 _ _) (hi.norm.mul_const D) (.of_forall fun z y _ =>
      (((dG.differentiable (by simp) _).hasFDerivAt.comp y ((hasFDerivAt_id y).sub_const (σ z))).const_mul (w z)))
  --> this : HasFDerivAt (fun x => ∫ (a : X5), w a * G (x - σ a) ∂volume) (∫ (a : X5), w a • fderiv ℝ G (x - σ a) ∂volume) x
  rw [HasFDerivAt.fderiv (f := cv w G σ) this, ContinuousLinearMap.integral_apply ((hi.norm.mul_const D).mono' m2 (.of_forall fun z => b2 _ _))]
  --> ⊢ ∫ (x_1 : X5), (w x_1 • fderiv ℝ G (x - σ x_1)) v = cv w (fun x => (fderiv ℝ G x) v) σ x
  rfl
lemma cv_lim (dG : ContDiff ℝ (⊤ : ℕ∞) G) (sG : HasCompactSupport G) {σ : ℕ → X5 → X5} {τ : X5 → X5} (hm : ∀ n, Measurable (σ n))
    (hb : ∀ n z, ‖σ n z‖ ≤ 2 * ‖z‖) (hl : ∀ z, Tendsto (σ · z) atTop (𝓝 (τ z))) {E}
    (p : ∀ n, 0 ≤ QQ E (cv w G (σ n))) : 0 ≤ QQ E (cv w G τ) := by
  refine QQ_lim (cv_DC cw sw dG.continuous sG hm hb hl) (fun i l => ?_) p
  --> i : Fin 5;  l : Fin 3
  --> ⊢ DC (fun n x => (fderiv ℝ (cv w G (σ n)) x) (dir i l)) fun x => (fderiv ℝ (cv w G τ) x) (dir i l)
  simp only [cv_der cw sw dG sG (hm _), cv_der cw sw dG sG (measurable_of_tendsto_metrizable hm (tendsto_pi_nhds.2 hl))]
  --> ⊢ DC (fun n x => cv w (fun x => (fderiv ℝ G x) (dir i l)) (σ n) x) fun x => cv w (fun x => (fderiv ℝ G x) (dir i l)) τ x
  exact cv_DC cw sw ((dG.continuous_fderiv (by simp)).clm_apply continuous_const) (sG.fderiv_apply ℝ _) hm hb hl
end

open Finset in
lemma ON.coef {N e} (h : ON N e) (c : ℕ → ℂ) {p} (hp : p < N) : SS (e p) (∑ q ∈ range N, c q • e q) = c p := by
  rw [form_sumr, sum_congr rfl fun q hq => by rw [h p hp q (mem_range.1 hq)]]; /-> ⊢ (∑ q ∈ range N, c q * if p = q then 1 else 0) = c p -/ simp [hp]
open Finset in
lemma ON.extend {M χ} (h : ON M χ) {ι} (f : ι → E1) (s : Finset ι) : ∃ N e, M ≤ N ∧ (∀ p < M, e p = χ p) ∧ ON N e ∧
    ∀ i ∈ s, ∃ c : ℕ → ℂ, f i = ∑ p ∈ range N, c p • e p := by
  classical
  induction s using Finset.induction with
  --> ⊢ ∃ N e, M ≤ N ∧ (∀ p < M, e p = χ p) ∧ ON N e ∧ ∀ i ∈ ∅, ∃ c, f i = ∑ p ∈ range N, c p • e p
  | empty => exact ⟨M, χ, le_rfl, by simp, h, by simp⟩
  | insert i s _ ih =>
    --> i : ι;  a✝ : i ∉ s
    --> ih : ∃ N e, M ≤ N ∧ (∀ p < M, e p = χ p) ∧ ON N e ∧ ∀ i ∈ s, ∃ c, f i = ∑ p ∈ range N, c p • e p
    --> ⊢ ∃ N e, M ≤ N ∧ (∀ p < M, e p = χ p) ∧ ON N e ∧ ∀ i_1 ∈ insert i s, ∃ c, f i_1 = ∑ p ∈ range N, c p • e p
    obtain ⟨N, e, h1, h2, h3, h4⟩ := ih
    --> N : ℕ;  e : ℕ → E1;  h1 : M ≤ N;  h2 : ∀ p < M, e p = χ p;  h3 : ON N e
    --> h4 : ∀ i ∈ s, ∃ c, f i = ∑ p ∈ range N, c p • e p
    set g := f i - ∑ p ∈ range N, SS (e p) (f i) • e p with hg
    by_cases g0 : g = 0
    --> g0 : g = 0
    · exact ⟨N, e, h1, h2, h3, (forall_mem_insert _ _ _).2 ⟨⟨_, sub_eq_zero.1 g0⟩, h4⟩⟩
    --> g0 : ¬g = 0
    have o1 : ∀ p < N, SS (e p) g = 0 := fun p hp => by rw [hg, map_sub, h3.coef _ hp, sub_self]
    have o2 : ∀ p < N, SS g (e p) = 0 := fun p hp => by rw [← SS_herm, o1 p hp, map_zero]
    obtain ⟨r, r0, hr⟩ : ∃ r : ℝ, (r : ℂ) ≠ 0 ∧ SS g g = r * r := ⟨√(SS g g).re,
      by exact_mod_cast (sqrt_ne_zero (SS_pos g)).2 (mt SS_def g0), by
      --> ⊢ (SS g) g = ↑√((SS g) g).re * ↑√((SS g) g).re
      rw [← Complex.ofReal_mul, mul_self_sqrt (SS_pos g), Complex.conj_eq_iff_re.1 (SS_herm g g)]⟩
    clear_value g
    let e' := fun p => if p < N then e p else (r : ℂ)⁻¹ • g
    have k : ∀ (c : ℕ → ℂ) (d : ℂ), ∃ c' : ℕ → ℂ, ∑ p ∈ range N, c p • e p + d • g = ∑ p ∈ range (N + 1), c' p • e' p := fun c d =>
      ⟨fun p => if p < N then c p else d * r, by
        --> c : ℕ → ℂ;  d : ℂ
        --> ⊢ ∑ p ∈ range N, c p • e p + d • g = ∑ p ∈ range (N + 1), (fun p => if p < N then c p else d * ↑r) p • e' p
        rw [sum_range_succ]; congr 1
        --> ⊢ ∑ p ∈ range N, c p • e p = ∑ x ∈ range N, (fun p => if p < N then c p else d * ↑r) x • e' x
        · exact sum_congr rfl fun p hp => by simp [e', mem_range.1 hp]
        --> ⊢ d • g = (fun p => if p < N then c p else d * ↑r) N • e' N
        · simp [e', smul_smul, r0]⟩
    refine ⟨N + 1, e', by omega, fun p hp => by simp [e', hp.trans_le h1, h2 p hp], fun p hp q hq => ?_, (forall_mem_insert _ _ _).2 ⟨?_, fun j hj => ?_⟩⟩
    --> p : ℕ;  hp : p < N + 1;  q : ℕ;  hq : q < N + 1  ⊢ (SS (e' p)) (e' q) = if p = q then 1 else 0
    · rcases Nat.lt_succ_iff_lt_or_eq.1 hp with a | a <;> rcases Nat.lt_succ_iff_lt_or_eq.1 hq with b | b
      --> a : p < N;  b : q < N
      · simp only [e', if_pos a, if_pos b, h3 p a q b]
      --> a : p < N;  b : q = N
      · simp [e', a, b, o1 p a, a.ne]
      --> a : p = N;  b : q < N
      · simp [e', a, b, o2 q b, b.ne']
      --> a : p = N;  b : q = N
      · simp [e', a, b, hr, r0]
    --> ⊢ ∃ c, f i = ∑ p ∈ range (N + 1), c p • e' p
    · simpa [hg] using k (fun p => SS (e p) (f i)) 1
    --> j : ι;  hj : j ∈ s  ⊢ ∃ c, f j = ∑ p ∈ range (N + 1), c p • e' p
    · obtain ⟨c, hc⟩ := h4 j hj; /-> c : ℕ → ℂ;  hc : f j = ∑ p ∈ range N, c p • e p -/ simpa [hc] using k c 0

def PauliC (f : X5 → ℂ) : Prop := ∀ i j : Fin 5, i ≠ j → (i.val < 3 ↔ j.val < 3) → ∀ x, f (x ∘ Equiv.swap i j) = -f x

lemma sp5 (η : Space → ℂ) (s : HasCompactSupport η) : HasCompactSupport fun x : X5 => ∏ i, η (x i) :=
  .intro (isCompact_univ_pi fun _ => s) fun x hx => by
    --> ⊢ ∏ i, η (x i) = 0
    obtain ⟨i, hi⟩ := not_forall.1 (mt Set.mem_univ_pi.2 hx)
    --> i : Fin 5;  hi : x i ∉ tsupport η
    exact Finset.prod_eq_zero (Finset.mem_univ i) (image_eq_zero_of_notMem_tsupport hi)
lemma csm {R} [MulZeroClass R] {f : X5 → R} (s : HasCompactSupport f) (c : R) : HasCompactSupport fun x => c * f x := s.mul_left (f := fun _ => c)
lemma gbc (η : Space → ℂ) (c : Continuous η) (s : HasCompactSupport η) : GBd η := by
  have k : ∀ g : Space → ℂ, Continuous g → ∃ C, ∀ x, ‖η x * g x‖ ≤ C := fun g h => (s.mul_right (f' := g)).exists_bound_of_continuous (c.mul h)
  obtain ⟨C, hC⟩ := k (fun x => ((exp (‖x‖ ^ 2) : ℝ) : ℂ)) (by fun_prop)
  --> C : ℝ;  hC : ∀ (x : Space), ‖η x * ↑(rexp (‖x‖ ^ 2))‖ ≤ C
  refine ⟨c, C, (norm_nonneg _).trans (hC 0), 1, one_pos, fun x => ?_⟩
  --> x : Space  ⊢ ‖η x‖ ≤ C * env 1 x
  rw [env, exp_neg, le_mul_inv_iff₀ (exp_pos _), one_mul]
  --> ⊢ ‖η x‖ * rexp (Gauge.q x) ≤ C
  simpa only [norm_mul, Complex.norm_real, norm_of_nonneg (exp_pos _).le, Gauge.q] using hC x
section
variable {M : ℕ} {χ : ℕ → E1} {E : ℝ} (h : ON M χ) (P : ∀ N e u, M ≤ N → (∀ p < M, e p = χ p) → ON N e → Anti u → 0 ≤ FE E N e u)
  (w : X5 → ℂ) (cw : Continuous w) (sw : HasCompactSupport w) (pw : PauliC w) (η : Space → ℂ) (dη : ContDiff ℝ (⊤ : ℕ∞) η) (sη : HasCompactSupport η)
include h P cw sw pw dη sη
lemma dense0 (τ : SimpleFunc Space Space) : 0 ≤ QQ E (cv w (fun x => ∏ i, η (x i)) fun z i => τ (z i)) := by
  have : ∀ y, ∃ g : E1, ∀ x, g.f x = η (x - y) := fun y => by
    --> y : Space  ⊢ ∃ g, ∀ (x : Space), g.f x = η (x - y)
    have d : ContDiff ℝ (⊤ : ℕ∞) fun x => η (x - y) := dη.comp (contDiff_id.sub contDiff_const)
    have s : HasCompactSupport fun x => η (x - y) := sη.comp_homeomorph (Homeomorph.subRight y)
    exact ⟨⟨_, d, gbc _ d.continuous s, fun v => gbc _ ((d.continuous_fderiv (by simp)).clm_apply continuous_const) (s.fderiv_apply ℝ v)⟩, fun _ => rfl⟩
  choose g hg using this
  --> g : Space → E1;  hg : ∀ (y x : Space), (g y).f x = η (x - y)
  obtain ⟨N, e, h1, h2, h3, h4⟩ := h.extend g τ.range
  --> N : ℕ;  e : ℕ → E1;  h1 : M ≤ N;  h2 : ∀ p < M, e p = χ p;  h3 : ON N e
  --> h4 : ∀ i ∈ τ.range, ∃ c, g i = ∑ p ∈ Finset.range N, c p • e p
  choose! c hc using h4
  --> c : Space → ℕ → ℂ;  hc : ∀ i ∈ τ.range, g i = ∑ p ∈ Finset.range N, c i p • e p
  let U := fun p : Fin 5 → ℕ => ∫ z, w z * ∏ i, c (τ (z i)) (p i)
  have hU : ∀ i j : Fin 5, i ≠ j → (i.val < 3 ↔ j.val < 3) → ∀ p q : Fin 5 → ℕ, (∀ k, q k = p (Equiv.swap i j k)) → U q = -U p := fun i j a b p q e => by
    --> h2 : ∀ p < M, e✝ p = χ p;  h3 : ON N e✝;  hc : ∀ i ∈ τ.range, g i = ∑ p ∈ Finset.range N, c i p • e✝ p
    --> i j : Fin 5;  a : i ≠ j;  b : ↑i < 3 ↔ ↑j < 3;  p q : Fin 5 → ℕ
    --> e : ∀ (k : Fin 5), q k = p ((Equiv.swap i j) k)  ⊢ U q = -U p
    simp only [U]
    --> ⊢ ∫ (z : X5), w z * ∏ i, c (τ (z i)) (q i) = -∫ (z : X5), w z * ∏ i, c (τ (z i)) (p i)
    rw [← (mp_perm (Equiv.swap i j)).integral_comp (MeasurableEquiv.piCongrLeft (fun _ : Fin 5 => Space) (Equiv.swap i j)).symm.measurableEmbedding, ← integral_neg]
    --> ⊢ ∫ (x : X5), w (x ∘ ⇑(Equiv.swap i j)) * ∏ i_1, c (τ ((x ∘ ⇑(Equiv.swap i j)) i_1)) (q i_1) ∂volume = ∫ (a : X5), -(w a * ∏ i, c (τ (a i)) (p i))
    refine congrArg _ (funext fun z => ?_)
    --> z : X5
    --> ⊢ w (z ∘ ⇑(Equiv.swap i j)) * ∏ i_1, c (τ ((z ∘ ⇑(Equiv.swap i j)) i_1)) (q i_1) = -(w z * ∏ i, c (τ (z i)) (p i))
    rw [pw i j a b, neg_mul, ← Equiv.prod_comp (Equiv.swap i j) fun k => c (τ (z k)) (p k)]; /-> ⊢ -(w z * …) = -(w z * ∏ i_1, c (τ (z ((Equiv.swap i j) i_1))) (p ((Equiv.swap i j) i_1))) -/ simp [e]
  have au : Anti fun a b c d e => U ![a, b, c, d, e] :=
    ⟨fun _ _ _ _ _ => hU 0 1 (by decide) (by decide) _ _ fun k => by fin_cases k <;> rfl,
     fun _ _ _ _ _ => hU 1 2 (by decide) (by decide) _ _ fun k => by fin_cases k <;> rfl,
     fun _ _ _ _ _ => hU 3 4 (by decide) (by decide) _ _ fun k => by fin_cases k <;> rfl⟩
  refine (P N e _ h1 h2 h3 au).trans_eq ?_
  --> ⊢ (FE E N e fun a b c d e => U ![a, b, c, d, e]) = QQ E (cv w (fun x => ∏ i, η (x i)) fun z i => τ (z i))
  rw [← wave_energy h3 au]; refine congrArg _ (funext fun x => ?_)
  --> x : X5
  --> ⊢ wave N e (fun a b c d e => U ![a, b, c, d, e]) x = cv w (fun x => ∏ i, η (x i)) (fun z i => τ (z i)) x
  have : ∀ x : Fin 5 → ℕ, ![x 0, x 1, x 2, x 3, x 4] = x := fun x => by ext i; fin_cases i <;> rfl
  simp only [wave, ap, this, U, ← integral_mul_const]
  --> ⊢ ∑ x_1 ∈ box N, ∫ (a : X5), (w a * ∏ i, c (τ (a i)) (x_1 i)) * pd (e ∘ x_1) x = …
  rw [← integral_finsetSum _ fun p _ => ?_]
  --> ⊢ ∫ (a : X5), ∑ i ∈ box N, (w a * ∏ i_1, c (τ (a i_1)) (i i_1)) * pd (e ∘ i) x = …
  · refine integral_congr_ae (.of_forall fun z => ?_)
    --> z : X5  ⊢ (fun a => …) z = (fun z => w z * (fun x => ∏ i, η (x i)) (x - (fun z i => τ (z i)) z)) z
    simp only [Function.comp_apply, Pi.sub_apply, ← hg, hc _ (τ.mem_range_self _), E1.sum_f, E1.smul_f, Finset.prod_univ_sum, Finset.mul_sum, Finset.prod_mul_distrib, box, pd, mul_assoc]
  --> p : Fin 5 → ℕ;  x✝ : p ∈ box N
  --> ⊢ Integrable (fun a => (w a * ∏ i, c (τ (a i)) (p i)) * pd (e ∘ p) x) volume
  choose C hC using fun i => (τ.map fun y => c y (p i)).exists_forall_norm_le
  --> C : Fin 5 → ℝ;  hC : ∀ (i : Fin 5) (x : Space), ‖(SimpleFunc.map (fun y => c y (p i)) τ) x‖ ≤ C i
  refine ((cw.integrable_of_hasCompactSupport sw).mul_bdd (c := ∏ i, C i) (Finset.measurable_prod _ fun i _ =>
    (τ.map fun y => c y (p i)).measurable.comp (measurable_pi_apply i)).aestronglyMeasurable (.of_forall fun z => ?_)).mul_const _
  --> z : X5  ⊢ ‖∏ i, (⇑(SimpleFunc.map (fun y => c y (p i)) τ) ∘ fun f => f i) z‖ ≤ ∏ i, C i
  rw [norm_prod]; /-> ⊢ ∏ b, ‖(⇑(SimpleFunc.map (fun y => c y (p b)) τ) ∘ fun f => f b) z‖ ≤ ∏ i, C i -/ exact Finset.prod_le_prod (fun _ _ => norm_nonneg _) fun i _ => hC i _
lemma dense1 : 0 ≤ QQ E (cv w (fun x => ∏ i, η (x i)) id) := by
  let σ := SimpleFunc.approxOn (id : Space → Space) measurable_id Set.univ 0 trivial
  refine cv_lim cw sw (contDiff_prod fun i _ => dη.comp (contDiff_apply _ _ i)) (sp5 η sη) (σ := fun n z i => σ n (z i))
    (fun n => measurable_pi_lambda _ fun i => (σ n).measurable.comp (measurable_pi_apply i))
    (fun n z => (pi_norm_le_iff_of_nonneg (by positivity)).2 fun i => (SimpleFunc.norm_approxOn_zero_le _ _ _ _).trans
      (by simp only [id]; /-> n : ℕ;  z : X5;  i : Fin 5  ⊢ ‖z i‖ + ‖z i‖ ≤ 2 * ‖z‖ -/ linarith [norm_le_pi_norm z i]))
    (fun z => tendsto_pi_nhds.2 fun i => SimpleFunc.tendsto_approxOn _ _ (by simp)) fun n => ?_
  --> n : ℕ  ⊢ 0 ≤ QQ E (cv w (fun y => ∏ i, (η ∘ fun f => f i) y) fun z i => (σ n) (z i))
  exact dense0 h P w cw sw pw η dη sη (σ n)
end
theorem dense_pos {M χ E} (h : ON M χ)
    (P : ∀ N e u, M ≤ N → (∀ p < M, e p = χ p) → ON N e → Anti u → 0 ≤ FE E N e u)
    {f : X5 → ℂ} (df : ContDiff ℝ (⊤ : ℕ∞) f) (sf : HasCompactSupport f) (pf : PauliC f) : 0 ≤ QQ E f := by
  obtain ⟨η, dη, sη, iη⟩ : ∃ η : Space → ℂ, ContDiff ℝ (⊤ : ℕ∞) η ∧ HasCompactSupport η ∧ ∫ x, η x = 1 := by
    let b : ContDiffBump (0 : Space) := default
    exact ⟨fun x => (b.normed volume x : ℝ), Complex.ofRealCLM.contDiff.comp b.contDiff_normed, (b.hasCompactSupport_normed (μ := volume)).comp_left (g := Complex.ofReal) Complex.ofReal_zero,
      by rw [integral_complex_ofReal, b.integral_normed]; /-> ⊢ ↑1 = 1 -/ rfl⟩
  have tr : ∀ {f g : X5 → ℂ}, 0 ≤ QQ E f → g = f → 0 ≤ QQ E g := fun h e => e ▸ h
  have cη := dη.continuous
  --> cη : Continuous η
  have := cv_lim (w := fun x : X5 => ∏ i, η (x i)) (by fun_prop) (sp5 η sη) df sf (σ := fun n z => (1 / (n + 1) : ℝ) • z) (τ := fun _ => 0) (E := E)
    (fun n => by fun_prop) (fun n z => by
      --> n : ℕ;  z : X5  ⊢ ‖(1 / (↑n + 1)) • z‖ ≤ 2 * ‖z‖
      rw [norm_smul]; gcongr; rw [norm_of_nonneg (by positivity), div_le_iff₀ (by positivity)]; /-> ⊢ 1 ≤ 2 * (↑n + 1) -/ linarith [n.cast_nonneg (α := ℝ)])
    (fun z => by simpa using (tendsto_one_div_add_atTop_nhds_zero_nat (𝕜 := ℝ)).smul_const z) fun n => ?_
  --> this : 0 ≤ QQ E (cv (fun x => ∏ i, η (x i)) f fun x => 0)
  · refine tr this ?_; ext x
    --> x : X5  ⊢ f x = cv (fun x => ∏ i, η (x i)) f (fun x => 0) x
    simp [cv, integral_mul_const, integral_fintype_prod_volume_eq_prod fun _ : Fin 5 => η, iη]
  --> n : ℕ  ⊢ 0 ≤ QQ E (cv (fun x => ∏ i, η (x i)) f fun z => (1 / (↑n + 1)) • z)
  have r0 : (0 : ℝ) < n + 1 := by positivity
  generalize (n + 1 : ℝ) = r at r0
  --> r : ℝ;  r0 : 0 < r  ⊢ 0 ≤ QQ E (cv (fun x => ∏ i, η (x i)) f fun z => (1 / r) • z)
  refine tr (dense1 h P (fun z => (r ^ Module.finrank ℝ X5 : ℝ) * f z) (df.continuous.const_mul _) (csm sf _)
    (fun i j a b x => by simp [pf i j a b]) (fun x => η (r • x)) (dη.comp (contDiff_const_smul r)) (sη.comp_smul r0.ne')) ?_
  --> ⊢ … = cv (fun z => ↑(r ^ Module.finrank ℝ X5) * f z) (fun x => ∏ i, η (r • x i)) id
  ext x
  --> x : X5
  --> ⊢ cv (fun x => ∏ i, η (x i)) f (fun z => (1 / r) • z) x = cv … (fun x => ∏ i, η (r • x i)) id x
  simp only [cv, mul_assoc, integral_const_mul]
  --> ⊢ ∫ (z : X5), (∏ i, η (z i)) * f (x - (1 / r) • z) = ↑(r ^ Module.finrank ℝ X5) * ∫ (a : X5), f a * ∏ i, η (r • (x - id a) i)
  haveI : (volume : Measure X5).IsNegInvariant := Measure.pi.isNegInvariant _
  rw [← integral_sub_left_eq_self (fun z => f z * _) volume x, ← Complex.real_smul, ← Measure.integral_comp_inv_smul_of_nonneg _ _ r0.le]
  --> ⊢ … = ∫ (x_1 : X5), f (x - r⁻¹ • x_1) * ∏ i, η (r • (x - id (x - r⁻¹ • x_1)) i)
  simp [r0.ne', mul_comm]

lemma gb_prod {g : Fin 5 → Space → ℂ} (h : ∀ i, GBd (g i)) : GBd fun x : X5 => ∏ i, g i (x i) := by
  choose c C hC e he k using h
  --> c : ∀ (i : Fin 5), Continuous (g i);  C : Fin 5 → ℝ;  hC : ∀ (i : Fin 5), C i ≥ 0;  e : Fin 5 → ℝ
  --> he : ∀ (i : Fin 5), e i > 0;  k : ∀ (i : Fin 5) (x : Space), ‖g i x‖ ≤ C i * env (e i) x
  obtain ⟨j, hj⟩ := Finite.exists_min e
  --> j : Fin 5;  hj : ∀ (x : Fin 5), e j ≤ e x
  refine ⟨continuous_finsetProd _ fun i _ => (c i).comp (continuous_apply i), ∏ i, C i, Finset.prod_nonneg fun i _ => hC i, e j, he j, fun x => ?_⟩
  --> x : X5  ⊢ ‖(fun x => ∏ i, g i (x i)) x‖ ≤ (∏ i, C i) * env (e j) x
  rw [norm_prod, env5, ← Finset.prod_mul_distrib]
  --> ⊢ ∏ b, ‖g b (x b)‖ ≤ ∏ x_1, C x_1 * env (e j) (x x_1)
  exact Finset.prod_le_prod (fun _ _ => norm_nonneg _) fun i _ => (k i _).trans (mul_le_mul_of_nonneg_left (env_mono (hj i) _) (hC i))
lemma gb_sum {ι} (s : Finset ι) {g : ι → X5 → ℂ} (h : ∀ i, GBd (g i)) : GBd fun x => ∑ i ∈ s, g i x := by
  rw [← Finset.sum_fn]; /-> ⊢ GBd (∑ c ∈ s, g c) -/ exact (GBs X5).sum_mem fun i _ => h i

lemma wave_pauli (N e) {u : Ten ℂ} (hu : Anti u) : PauliC (wave N e u) := fun i j a b x => by
  --> ⊢ wave N e u (x ∘ ⇑(Equiv.swap i j)) = -wave N e u x
  rw [wave, wave, box_perm N (Equiv.swap i j), ← Finset.sum_neg_distrib]
  --> ⊢ ∑ x_1 ∈ box N, ap u (x_1 ∘ ⇑(Equiv.symm (Equiv.swap i j))) * pd (e ∘ x_1 ∘ ⇑(Equiv.symm (Equiv.swap i j))) (x ∘ ⇑(Equiv.swap i j)) = ∑ x_1 ∈ box N, -(ap u x_1 * pd (e ∘ x_1) x)
  refine Finset.sum_congr rfl fun p _ => ?_
  --> p : Fin 5 → ℕ;  x✝ : p ∈ box N
  --> ⊢ ap u (p ∘ ⇑(Equiv.symm (Equiv.swap i j))) * pd (e ∘ p ∘ ⇑(Equiv.symm (Equiv.swap i j))) (x ∘ ⇑(Equiv.swap i j)) = -(ap u p * pd (e ∘ p) x)
  rw [← neg_mul, Equiv.symm_swap]; congr 1
  --> ⊢ ap u (p ∘ ⇑(Equiv.swap i j)) = -ap u p
  · have s4 : ∀ a b c d e, u c b a d e = -u a b c d e := fun a b c d e => by rw [hu.s1, hu.s2, hu.s1, neg_neg]
    fin_cases i <;> fin_cases j <;> first | exact absurd rfl a | exact absurd b (by decide) | exact hu.s1 .. | exact hu.s2 .. | exact hu.s3 .. | exact s4 ..
  --> ⊢ pd (e ∘ p ∘ ⇑(Equiv.swap i j)) (x ∘ ⇑(Equiv.swap i j)) = pd (e ∘ p) x
  · exact Equiv.prod_comp (Equiv.swap i j) fun k => (e (p k)).f (x k)

theorem wave_pos {E} (P : ∀ f, ContDiff ℝ (⊤ : ℕ∞) f → HasCompactSupport f → PauliC f → 0 ≤ QQ E f)
    {N e} {u : Ten ℂ} (h : ON N e) (hu : Anti u) : 0 ≤ FE E N e u := by
  rw [← wave_energy h hu]
  --> ⊢ 0 ≤ QQ E (wave N e u)
  have g0 : GBd (wave N e u) := gb_sum _ fun p => (gb_prod fun i => (e (p i)).p).smul _
  have g1 : ∀ i l, GBd fun x => fderiv ℝ (wave N e u) x (dir i l) := fun i l => by
    --> i : Fin 5;  l : Fin 3  ⊢ GBd fun x => (fderiv ℝ (wave N e u) x) (dir i l)
    simp only [wave_der, pd_der]
    --> ⊢ GBd fun x => ∑ x_1 ∈ box N, ap u x_1 * ((fderiv ℝ ((e ∘ x_1) i).f (x i)) (ek l) * ∏ j, if j = i then 1 else ((e ∘ x_1) j).f (x j))
    refine gb_sum _ fun p => GBd.smul ?_ _
    --> p : Fin 5 → ℕ
    --> ⊢ GBd fun x => (fderiv ℝ ((e ∘ p) i).f (x i)) (ek l) * ∏ j, if j = i then 1 else ((e ∘ p) j).f (x j)
    convert gb_prod (g := fun j y => (if j = i then fderiv ℝ (e (p j)).f y (ek l) else 1) * if j = i then 1 else (e (p j)).f y) fun j => ?_ using 2
    --> x✝ : X5
    --> ⊢ ((fderiv ℝ ((e ∘ p) i).f (x✝ i)) (ek l) * ∏ j, if j = i then 1 else ((e ∘ p) j).f (x✝ j)) = ∏ i_1, (if i_1 = i then (fderiv ℝ (e (p i_1)).f (x✝ i_1)) (ek l) else 1) * if i_1 = i then 1 else (e (p i_1)).f (x✝ i_1)
    · rw [Finset.prod_mul_distrib]; /-> ⊢ … = (∏ x, if x = i then (fderiv ℝ (e (p x)).f (x✝ x)) (ek l) else 1) * ∏ x, if x = i then 1 else (e (p x)).f (x✝ x) -/ simp
    --> j : Fin 5
    --> ⊢ GBd fun y => (if j = i then (fderiv ℝ (e (p j)).f y) (ek l) else 1) * if j = i then 1 else (e (p j)).f y
    · by_cases k : j = i <;> simp [k, E1.dp, E1.p]
  have df := wave_sm N e u
  --> df : ContDiff ℝ (↑⊤) (wave N e u)
  have pf := wave_pauli N e hu
  --> pf : PauliC (wave N e u)
  generalize wave N e u = f at *
  --> f : X5 → ℂ;  g0 : GBd f;  g1 : ∀ (i : Fin 5) (l : Fin 3), GBd fun x => (fderiv ℝ f x) (dir i l)
  --> df : ContDiff ℝ (↑⊤) f;  pf : PauliC f  ⊢ 0 ≤ QQ E f
  let b : ContDiffBump (0 : Space) := default
  let B := fun x : X5 => ∏ i, ((b (x i) : ℝ) : ℂ)
  have dB : ContDiff ℝ (⊤ : ℕ∞) B := contDiff_prod fun i _ => Complex.ofRealCLM.contDiff.comp (b.contDiff.comp (contDiff_apply _ _ i))
  have sB : HasCompactSupport B := .intro (isCompact_univ_pi fun _ => b.hasCompactSupport) fun x hx => by
    --> x : X5;  hx : x ∉ Set.univ.pi fun x => tsupport ↑b  ⊢ B x = 0
    obtain ⟨i, hi⟩ := not_forall.1 (mt Set.mem_univ_pi.2 hx)
    --> i : Fin 5;  hi : x i ∉ tsupport ↑b
    exact Finset.prod_eq_zero (Finset.mem_univ i) (by simp [image_eq_zero_of_notMem_tsupport hi])
  have B0 : B 0 = 1 := by simp [B, b.one_of_mem_closedBall (Metric.mem_closedBall_self b.rIn_pos.le)]
  have Bs : ∀ (r : ℝ) (x : X5) (σ : Equiv.Perm (Fin 5)), B (r • (x ∘ σ)) = B (r • x) := fun r x σ => Equiv.prod_comp σ fun i => ((b (r • x i) : ℝ) : ℂ)
  clear_value B
  let r := fun n : ℕ => (1 / (n + 1) : ℝ)
  have r1 : ∀ n, ‖(r n : ℂ)‖ ≤ 1 := fun n => by
    --> n : ℕ  ⊢ ‖↑(r n)‖ ≤ 1
    rw [Complex.norm_real, norm_of_nonneg (by positivity), div_le_iff₀ (by positivity)]; /-> ⊢ 1 ≤ 1 * (↑n + 1) -/ simp
  have rl : Tendsto r atTop (𝓝 0) := tendsto_one_div_add_atTop_nhds_zero_nat
  have cB := dB.continuous
  --> cB : Continuous B
  have cf := df.continuous
  --> cf : Continuous f
  obtain ⟨C, hC⟩ := sB.exists_bound_of_continuous cB
  --> C : ℝ;  hC : ∀ (x : X5), ‖B x‖ ≤ C
  have Bl : ∀ x, Tendsto (fun n => B (r n • x)) atTop (𝓝 1) := fun x => (cB.tendsto' _ _ (by simpa)).comp (rl.smul_const x)
  refine QQ_lim (F := fun n x => B (r n • x) * f x) ?_ (fun i l => ?_) fun n => P _ ((dB.comp (contDiff_const_smul _)).mul df)
    (sB.comp_smul (by positivity)).mul_right fun i j a b x => by simp only [Bs, pf i j a b, mul_neg]
  --> ⊢ DC (fun n x => B (r n • x) * f x) f
  · obtain ⟨-, D, -, d, hd, k⟩ := g0
    --> D d : ℝ;  hd : d > 0;  k : ∀ (x : X5), ‖f x‖ ≤ D * env d x
    exact ⟨fun n => by fun_prop, ⟨C * D, d, hd, fun n x => by rw [mul_assoc]; /-> n : ℕ;  x : X5  ⊢ ‖(fun n x => B (r n • x) * f x) n x‖ ≤ C * (D * env d x) -/ exact norm_mul_le_of_le (hC _) (k x)⟩,
      fun x => by simpa using (Bl x).mul_const (f x)⟩
  --> i : Fin 5;  l : Fin 3
  --> ⊢ DC (fun n x => (fderiv ℝ (fun x => B (r n • x) * f x) x) (dir i l)) fun x => (fderiv ℝ f x) (dir i l)
  have : ∀ n x, fderiv ℝ (fun x => B (r n • x) * f x) x (dir i l) =
      B (r n • x) * fderiv ℝ f x (dir i l) + r n * fderiv ℝ B (r n • x) (dir i l) * f x := fun n x => by
    --> n : ℕ;  x : X5
    --> ⊢ … = B (r n • x) * (fderiv ℝ f x) (dir i l) + ↑(r n) * (fderiv ℝ B (r n • x)) (dir i l) * f x
    rw [HasFDerivAt.fderiv (f := fun x => B (r n • x) * f x) (((dB.differentiable (by simp) _).hasFDerivAt.comp x
      ((hasFDerivAt_id x).const_smul (r n))).mul (df.differentiable (by simp) x).hasFDerivAt)]
    --> ⊢ ((B ∘ (r n • id)) x • fderiv ℝ f x + f x • fderiv ℝ B ((r n • id) x) ∘SL (r n • ContinuousLinearMap.id ℝ X5)) (dir i l) = …
    simp [mul_comm]
  simp only [this]
  --> ⊢ DC (fun n x => B (r n • x) * (fderiv ℝ f x) (dir i l) + ↑(r n) * (fderiv ℝ B (r n • x)) (dir i l) * f x) fun x => (fderiv ℝ f x) (dir i l)
  have c1 : Continuous fun x => fderiv ℝ B x (dir i l) := (dB.continuous_fderiv (by simp)).clm_apply continuous_const
  obtain ⟨C', hC'⟩ := (sB.fderiv_apply ℝ (dir i l)).exists_bound_of_continuous c1
  --> C' : ℝ;  hC' : ∀ (x : X5), ‖(fderiv ℝ B x) (dir i l)‖ ≤ C'
  obtain ⟨D, -, d, hd, k, k'⟩ := g0.both (g1 i l)
  --> D d : ℝ;  hd : d > 0;  k : ∀ (x : X5), ‖f x‖ ≤ D * env d x
  --> k' : ∀ (x : X5), ‖(fderiv ℝ f x) (dir i l)‖ ≤ D * env d x
  refine ⟨fun n => Continuous.measurable (((cB.comp (continuous_const_smul _)).mul (g1 i l).1).add
    ((continuous_const.mul (c1.comp (continuous_const_smul _))).mul cf)), ⟨(C + C') * D, d, hd, fun n x => ?_⟩, fun x => ?_⟩
  --> n : ℕ;  x : X5  ⊢ ‖… n x‖ ≤ (C + C') * D * env d x
  · exact (norm_add_le_of_le (norm_mul_le_of_le (hC _) (k' x)) (norm_mul_le_of_le (norm_mul_le_of_le (r1 n) (hC' _)) (k x))).trans_eq (by ring)
  --> x : X5  ⊢ Tendsto (fun x_1 => … x_1 x) atTop (𝓝 ((fun x => (fderiv ℝ f x) (dir i l)) x))
  · simpa using ((Bl x).mul_const (fderiv ℝ f x (dir i l))).add ((rl.ofReal.mul ((c1.tendsto _).comp (rl.smul_const x))).mul_const (f x))

def Low (E : ℝ) : Prop := ∀ ψ, (molecule 5 3 nuclei).IsState ψ → E ≤ (molecule 5 3 nuclei).energy ψ
lemma real_HI {ψ : X5 → ℝ} (d : ContDiff ℝ (⊤ : ℕ∞) ψ) (s : HasCompactSupport ψ) (E : ℝ) :
    HI (fun x => kinetic (fun _ => 1) ψ x + ψ x ^ 2 * (coulomb nuclei x + (nuclearRepulsion nuclei - E)))
      ((molecule 5 3 nuclei).energy ψ - E * ∫ x, ψ x ^ 2) := by
  have k : ∀ g K : X5 → ℝ, Continuous g → HasCompactSupport g → Temp K → Integrable fun x => K x * g x ^ 2 := fun g K c s t => by
    --> g K : X5 → ℝ;  c : Continuous g;  s : HasCompactSupport g;  t : Temp K
    --> ⊢ Integrable (fun x => K x * g x ^ 2) volume
    have := Gauge.ct (X := X5)
    --> this : Continuous Gauge.q
    have c2 : Continuous fun x => g x * (g x / env 1 x) := c.mul (c.div (by unfold env; fun_prop) fun x => (env_pos 1 x).ne')
    obtain ⟨C, hC⟩ := HasCompactSupport.exists_bound_of_continuous s.mul_right c2
    --> C : ℝ;  hC : ∀ (x : X5), ‖(g * fun x => g x / env 1 x) x‖ ≤ C
    exact ((t 1 one_pos).bdd_mul c2.aestronglyMeasurable (.of_forall hC)).congr (.of_forall fun x => by
      --> x : X5  ⊢ (fun x => g x * (g x / env 1 x) * (env 1 x * K x)) x = (fun x => K x * g x ^ 2) x
      have := env_pos 1 x; dsimp only; /-> this : 0 < env 1 x  ⊢ g x * (g x / env 1 x) * (env 1 x * K x) = K x * g x ^ 2 -/ field_simp)
  have h1 : Integrable (kinetic (fun _ => 1) ψ) := integrable_finsetSum _ fun i _ => integrable_finsetSum _ fun l _ =>
    Integrable.div_const (by simpa using k _ _ ((d.continuous_fderiv (by simp)).clm_apply continuous_const) (s.fderiv_apply ℝ _) tOne) _
  --> h1 : Integrable (kinetic (fun x => 1) ψ) volume
  have h2 : HI _ ((molecule 5 3 nuclei).energy ψ) := ⟨h1.add (k _ _ d.continuous s (tPot (nuclearRepulsion nuclei))), rfl⟩
  --> h2 : HI (kinetic (fun x => 1) ψ + fun x => (coulomb nuclei x + nuclearRepulsion nuclei) * ψ x ^ 2) ((molecule 5 3 nuclei).energy ψ)
  have h3 : HI (fun x => ψ x ^ 2) _ := ⟨by simpa using k _ _ d.continuous s tOne, rfl⟩
  --> h3 : HI (fun x => ψ x ^ 2) (∫ (x : X5), (fun x => ψ x ^ 2) x)
  exact (h2.add (h3.mul (-E))).congr (fun x => by simp; ring) (by ring)
lemma QQ_split {f : X5 → ℂ} (d : ContDiff ℝ (⊤ : ℕ∞) f) (s : HasCompactSupport f) (E : ℝ) :
    QQ (nuclearRepulsion nuclei - E) f = ((molecule 5 3 nuclei).energy (fun x => (f x).re) - E * ∫ x, (f x).re ^ 2) +
      ((molecule 5 3 nuclei).energy (fun x => (f x).im) - E * ∫ x, (f x).im ^ 2) := by
  rw [← ((real_HI (ψ := fun x => (f x).re) (Complex.reCLM.contDiff.comp d) (s.comp_left rfl) E).add
    (real_HI (ψ := fun x => (f x).im) (Complex.imCLM.contDiff.comp d) (s.comp_left rfl) E)).2, QQ]
  --> ⊢ (∫ (x : X5), DD 1 (nuclearRepulsion nuclei - E) f f x).re = ∫ (x : Fin 5 → Space), (fun x => kinetic (fun x => 1) (fun x => (f x).re) x + (f x).re ^ 2 * (coulomb nuclei x + (nuclearRepulsion nuclei - E)) + (kinetic (fun x => 1) (fun x => (f x).im) x + (f x).im ^ 2 * (coulomb nuclei x + (nuclearRepulsion nuclei - E)))) x
  refine Eq.trans ?_ (Complex.ofReal_re _)
  --> ⊢ … = (↑(∫ (x : Fin 5 → Space), …)).re
  rw [← integral_complex_ofReal]; refine congrArg _ (congrArg _ (funext fun x => ?_))
  --> x : X5
  --> ⊢ DD 1 (nuclearRepulsion nuclei - E) f f x = ↑(kinetic (fun x => 1) (fun x => (f x).re) x + (f x).re ^ 2 * (coulomb nuclei x + (nuclearRepulsion nuclei - E)) + (kinetic (fun x => 1) (fun x => (f x).im) x + (f x).im ^ 2 * (coulomb nuclei x + (nuclearRepulsion nuclei - E))))
  have h := (d.differentiable (by simp) x).hasFDerivAt
  --> h : HasFDerivAt f (fderiv ℝ f x) x
  have n : ∀ z : ℂ, conj z * z = (z.re ^ 2 + z.im ^ 2 : ℝ) := fun z => by rw [← Complex.normSq_eq_conj_mul_self, Complex.normSq_apply, sq, sq]
  simp only [DD, n, kinetic, HasFDerivAt.fderiv (f := fun x => (f x).re) (Complex.reCLM.hasFDerivAt.comp x h),
    HasFDerivAt.fderiv (f := fun x => (f x).im) (Complex.imCLM.hasFDerivAt.comp x h), dir, ek]
  simp [Fin.sum_univ_five, Fin.sum_univ_three]; ring
lemma energy_smul (c : ℝ) {ψ : X5 → ℝ} (d : ContDiff ℝ (⊤ : ℕ∞) ψ) :
    (molecule 5 3 nuclei).energy (fun x => c * ψ x) = c ^ 2 * (molecule 5 3 nuclei).energy ψ := by
  simp only [Particles.energy, ← integral_const_mul]; refine congrArg _ (funext fun x => ?_)
  --> x : Fin 5 → Space
  --> ⊢ kinetic (molecule 5 3 nuclei).mass (fun x => c * ψ x) x + (molecule 5 3 nuclei).potential x * (c * ψ x) ^ 2 = c ^ 2 * (kinetic (molecule 5 3 nuclei).mass ψ x + (molecule 5 3 nuclei).potential x * ψ x ^ 2)
  simp [kinetic, fderiv_const_mul (d.differentiable (by simp) x), Fin.sum_univ_five, Fin.sum_univ_three]; ring
lemma energy_zero : (molecule 5 3 nuclei).energy (fun x => 0) = 0 := by simp [Particles.energy, kinetic]

theorem low_of {M χ E} (h : ON M χ)
    (P : ∀ N e u, M ≤ N → (∀ p < M, e p = χ p) → ON N e → Anti u → 0 ≤ FE (nuclearRepulsion nuclei - E) N e u) : Low E := by
  rintro ψ ⟨d, s, p, n⟩
  --> ψ : (Fin 5 → Space) → ℝ;  d : ContDiff ℝ (↑⊤) ψ;  s : HasCompactSupport ψ
  --> p : (molecule 5 3 nuclei).Allowed ψ;  n : ∫ (x : Fin 5 → Space), ψ x ^ 2 = 1
  --> ⊢ E ≤ (molecule 5 3 nuclei).energy ψ
  have d' : ContDiff ℝ (⊤ : ℕ∞) fun x => (ψ x : ℂ) := Complex.ofRealCLM.contDiff.comp d
  have s' : HasCompactSupport fun x => (ψ x : ℂ) := s.comp_left (g := Complex.ofReal) Complex.ofReal_zero
  have := dense_pos h P d' s' fun i j a b x => by simp [p i j a b x]
  --> this : 0 ≤ QQ (nuclearRepulsion nuclei - E) fun x => ↑(ψ x)
  simpa [QQ_split d' s', energy_zero, n] using this

theorem Low.pos {E} (P : Low E) {N e} {u : Ten ℂ} (h : ON N e) (hu : Anti u) : 0 ≤ FE (nuclearRepulsion nuclei - E) N e u := by
  have k : ∀ ψ : X5 → ℝ, ContDiff ℝ (⊤ : ℕ∞) ψ → HasCompactSupport ψ → Pauli 3 ψ → 0 ≤ (molecule 5 3 nuclei).energy ψ - E * ∫ x, ψ x ^ 2 := fun ψ d s p => by
    --> ψ : X5 → ℝ;  d : ContDiff ℝ (↑⊤) ψ;  s : HasCompactSupport ψ;  p : Pauli 3 ψ
    --> ⊢ 0 ≤ (molecule 5 3 nuclei).energy ψ - E * ∫ (x : X5), ψ x ^ 2
    by_cases z : ψ = fun _ => 0
    --> z : ψ = fun x => 0
    · simp [z, energy_zero]
    --> z : ¬ψ = fun x => 0
    obtain ⟨x, hx⟩ := Function.ne_iff.1 z
    --> x : X5;  hx : ψ x ≠ 0
    have n : 0 < ∫ x, ψ x ^ 2 := Continuous.integral_pos_of_hasCompactSupport_nonneg_nonzero (f := fun x => ψ x ^ 2) (x := x) (d.continuous.fun_pow 2)
      (s.comp_left (g := (· ^ 2)) (by simp)) (fun x => sq_nonneg _) (by simpa)
    generalize hr : ∫ x, ψ x ^ 2 = r at n ⊢
    --> r : ℝ;  hr : ∫ (x : X5), ψ x ^ 2 = r;  n : 0 < r  ⊢ 0 ≤ (molecule 5 3 nuclei).energy ψ - E * r
    have := P (fun x => (√r)⁻¹ * ψ x) ⟨contDiff_const.mul d, csm s _, fun i j a b x => by simp [p i j a b x],
      by simp [mul_pow, integral_const_mul, hr, n.le, n.ne']⟩
    --> this : E ≤ (molecule 5 3 nuclei).energy fun x => (√r)⁻¹ * ψ x
    rw [energy_smul _ d, inv_pow, sq_sqrt n.le, le_inv_mul_iff₀ n] at this; /-> this : r * E ≤ (molecule 5 3 nuclei).energy ψ -/ linarith
  refine wave_pos (fun f d s p => ?_) h hu
  --> f : X5 → ℂ;  d : ContDiff ℝ (↑⊤) f;  s : HasCompactSupport f;  p : PauliC f
  --> ⊢ 0 ≤ QQ (nuclearRepulsion nuclei - E) f
  rw [QQ_split d s]
  --> ⊢ 0 ≤ (((molecule 5 3 nuclei).energy fun x => (f x).re) - E * ∫ (x : X5), (f x).re ^ 2) + (((molecule 5 3 nuclei).energy fun x => (f x).im) - E * ∫ (x : X5), (f x).im ^ 2)
  exact add_nonneg (k (fun x => (f x).re) (Complex.reCLM.contDiff.comp d) (s.comp_left rfl) fun i j a b x => by simp [p i j a b x])
    (k (fun x => (f x).im) (Complex.imCLM.contDiff.comp d) (s.comp_left rfl) fun i j a b x => by simp [p i j a b x])

theorem claims {a b} (h : Low a) (k : ¬Low b) : Claim a ∧ ¬Claim b := by
  simp only [Low, not_forall] at k
  --> k : ∃ x, ∃ (_ : (molecule 5 3 nuclei).IsState x), ¬b ≤ (molecule 5 3 nuclei).energy x
  obtain ⟨ψ, s, e⟩ := k
  --> ψ : (Fin 5 → Space) → ℝ;  s : (molecule 5 3 nuclei).IsState ψ
  --> e : ¬b ≤ (molecule 5 3 nuclei).energy ψ
  have l : ∀ x ∈ (molecule 5 3 nuclei).energy '' {ψ | (molecule 5 3 nuclei).IsState ψ}, a ≤ x := by
    rintro _ ⟨φ, s, rfl⟩; /-> φ : (Fin 5 → Space) → ℝ;  s : φ ∈ {ψ | (molecule 5 3 nuclei).IsState ψ}  ⊢ a ≤ (molecule 5 3 nuclei).energy φ -/ exact h φ s
  exact ⟨le_csInf ⟨_, ψ, s, rfl⟩ l, fun c => e (le_trans c (csInf_le ⟨a, l⟩ ⟨ψ, s, rfl⟩))⟩

end H7
end
end PartA5

section PartO2
open Finset ComplexConjugate Numerics
noncomputable section
namespace H7

lemma goerisch {c s t k : ℝ} (s0 : 0 < s) (t0 : 0 < t) (g q u r η : E1) (f : ℕ → E1) (hu : u = g - (c : ℂ) • q) (hr : r ∈ GS)
    (e : (SS r η).re = k * (SS g η).re - ∑ A ∈ range 7, (SS (f A) η).re)
    (b : (1 + s) * (VV η η).re ≤ (1 - c - t) * (TT η η).re + k * (SS η η).re) :
    -(1 / s) * ∑ A ∈ range 7, (K1 smR (nuc A) (f A) (f A)).re - c * (TT q q).re - 1 / t * (TT u u).re - 2 / t * (SS u r).re - 1 / t / (2 * Real.pi) * (CC r r).re +
      (TT g g).re - (1 + 1 / s) * (VV g g).re + k * (SS g g).re + 2 / s * ∑ A ∈ range 7, (SS g (f A)).re + c * (TT (q + η) (q + η)).re ≤
    (TT (g + η) (g + η)).re - (VV (g + η) (g + η)).re + k * (SS (g + η) (g + η)).re := by
  have h1 := sum_le_sum fun A (_ : A ∈ range 7) => baz1 (nuc A) (f A) (g - (s : ℂ) • η)
  --> h1 : ∑ i ∈ range 7, 2 * ((SS (f i)) (g - ↑s • η)).re ≤ ∑ i ∈ range 7, ((((K1 smR (nuc i)) (f i)) (f i)).re + (((K1 smV (nuc i)) (g - ↑s • η)) (g - ↑s • η)).re)
  rw [sum_add_distrib, show ∀ f, ∑ A ∈ range 7, (K1 smV (nuc A) f f).re = (VV f f).re by simp [VV]] at h1
  --> h1 : … ≤ ∑ x ∈ range 7, (((K1 smR (nuc x)) (f x)) (f x)).re + ((VV (g - ↑s • η)) (g - ↑s • η)).re
  have h2 := green hr ((t : ℂ) • -η - u)
  --> h2 : 2 * ((SS r) (↑t • -η - u)).re ≤ ((TT (↑t • -η - u)) (↑t • -η - u)).re + ((CC r) r).re / (2 * Real.pi)
  have h3 : (TT u η).re = (TT g η).re - c * (TT q η).re := by rw [hu]; /-> ⊢ ((TT (g - ↑c • q)) η).re = ((TT g) η).re - c * ((TT q) η).re -/ simp [-Complex.coe_smul]
  simp only [map_add, map_sub, map_neg, LinearMap.neg_apply, LinearMap.add_apply, LinearMap.sub_apply, LinearMap.map_smulₛₗ₂, map_smul, smul_eq_mul, Complex.conj_ofReal, Complex.add_re, Complex.sub_re,
    Complex.neg_re, Complex.re_ofReal_mul, TT_herm.re η g, TT_herm.re η q, TT_herm.re η u, VV_herm.re η g, SS_herm.re η g, SS_herm.re r u, SS_herm.re (f _) g, ← mul_sum, sum_sub_distrib, e, h3] at h1 h2 ⊢
  --> h1 : 2 * (∑ x ∈ range 7, ((SS g) (f x)).re - s * ∑ i ∈ range 7, ((SS (f i)) η).re) ≤ … + (((VV g) g).re - s * ((VV g) η).re - s * (((VV g) η).re - s * ((VV η) η).re))
  --> h2 : 2 * (t * -(k * ((SS g) η).re - ∑ A ∈ range 7, ((SS (f A)) η).re) - ((SS u) r).re) ≤ t * -(t * -((TT η) η).re - (((TT g) η).re - c * ((TT q) η).re)) - (t * -(((TT g) η).re - c * ((TT q) η).re) - ((TT u) u).re) + ((CC r) r).re / (2 * Real.pi)
  --> ⊢ … + c * (((TT q) q).re + ((TT q) η).re + (((TT q) η).re + ((TT η) η).re)) ≤ ((TT g) g).re + ((TT g) η).re + (((TT g) η).re + ((TT η) η).re) - (((VV g) g).re + ((VV g) η).re + (((VV g) η).re + ((VV η) η).re)) + k * (((SS g) g).re + ((SS g) η).re + (((SS g) η).re + ((SS η) η).re))
  have h4 := add_nonneg (add_nonneg (div_nonneg (sub_nonneg.2 h1) s0.le) (div_nonneg (sub_nonneg.2 h2) t0.le)) (sub_nonneg.2 b)
  rw [← sub_nonneg]; refine h4.trans_eq ?_; field_simp; ring

def ho (p : ℕ) : E1 := vec NB fun e a => co e p a
theorem one_ho (F : Fx) (φ : E1) (y : ℕ → ℂ) (hy : ∀ p < MM, SS (ho p) φ = y p) :
    (∑ p ∈ range MM, ∑ q ∈ range MM, conj (y p) * y q * hf p q).re + cc * (TT (φ - ∑ p ∈ range MM, y p • ho p) (φ - ∑ p ∈ range MM, y p • ho p)).re ≤
    (TT φ φ).re - (VV φ φ).re + kap * (SS φ φ).re := by
  have m : ∀ {n p}, p ∈ range n → p < n := mem_range.1
  have : ∀ e < 2, ∃ x : ℕ → ℂ, ∀ a < NK e, ∑ i ∈ range (NK e), x i * Sg e i a = SS (bf e a) φ := fun e he => by
    --> e : ℕ;  he : e < 2  ⊢ ∃ x, ∀ a < NK e, ∑ i ∈ range (NK e), x i * ↑(Sg e i a) = (SS (bf e a)) φ
    let A : Matrix (Fin (NK e)) (Fin (NK e)) ℂ := fun a i => Sg e i a
    let X (v : Fin (NK e) → ℂ) (i : ℕ) := if h : i < NK e then v ⟨i, h⟩ else 0
    have k : ∀ v a (h : a < NK e), ∑ i ∈ range (NK e), X v i * Sg e i a = A.mulVecLin v ⟨a, h⟩ := fun v a h => by
      --> v : Fin (NK e) → ℂ;  a : ℕ;  h : a < NK e
      --> ⊢ ∑ i ∈ range (NK e), X v i * ↑(Sg e i a) = A.mulVecLin v ⟨a, h⟩
      rw [sum_range]; /-> ⊢ ∑ i, X v ↑i * ↑(Sg e (↑i) a) = A.mulVecLin v ⟨a, h⟩ -/ exact sum_congr rfl fun i _ => by simp [X, A, mul_comm]
    obtain ⟨v, hv⟩ := LinearMap.injective_iff_surjective.1 ((injective_iff_map_eq_zero A.mulVecLin).2 fun v h => by
      --> v : Fin (NK e) → ℂ;  h : A.mulVecLin v = 0  ⊢ v = 0
      have z := cq1 (NK e) (fun a i => ∑ b ∈ range (NK e), Sg e a b * Sg e i b) (X v)
      --> z : (∑ k ∈ range (NK e), ∑ l ∈ range (NK e), (starRingEnd ℂ) (X v k) * X v l * ↑(∑ b ∈ range (NK e), Sg e k b * Sg e l b)).re = (q1 (NK e) (fun a i => ∑ b ∈ range (NK e), Sg e a b * Sg e i b) fun k => (X v k).re) + q1 (NK e) (fun a i => ∑ b ∈ range (NK e), Sg e a b * Sg e i b) fun k => (X v k).im
      rw [sum_eq_zero fun a ha => by
        --> a : ℕ;  ha : a ∈ range (NK e)
        --> ⊢ ∑ l ∈ range (NK e), (starRingEnd ℂ) (X v a) * X v l * ↑(∑ b ∈ range (NK e), Sg e a b * Sg e l b) = 0
        simp only [mul_assoc, ← mul_sum]; refine mul_eq_zero_of_right _ ?_
        --> ⊢ ∑ i ∈ range (NK e), X v i * ↑(∑ b ∈ range (NK e), Sg e a b * Sg e i b) = 0
        push_cast; simp only [mul_sum]; rw [sum_comm]
        --> ⊢ ∑ y ∈ range (NK e), ∑ x ∈ range (NK e), X v x * (↑(Sg e a y) * ↑(Sg e x y)) = 0
        exact sum_eq_zero fun b hb => by simp only [mul_left_comm (X v _), ← mul_sum, k v b (m hb), h, Pi.zero_apply, mul_zero]] at z
      --> z : Complex.re 0 = …
      have p : ∀ x, 0.0000000000000000001 * ∑ i ∈ range (NK e), x i ^ 2 ≤ q1 (NK e) (fun a i => ∑ b ∈ range (NK e), Sg e a b * Sg e i b) x := fun x => by
        --> x : ℕ → ℝ
        --> ⊢ 1e-19 * ∑ i ∈ range (NK e), x i ^ 2 ≤ q1 (NK e) (fun a i => ∑ b ∈ range (NK e), Sg e a b * Sg e i b) x
        rw [mul_sum, ← q1_diag fun _ => _, ← sub_nonneg]; refine (F.inv_ e he x).trans_eq ?_
        --> ⊢ ∑ i ∈ range (NK e), ∑ j ∈ range (NK e), x i * (fun a i => … - 1e-19 * Numerics.dl a i) i j * x j = q1 (NK e) (fun a i => ∑ b ∈ range (NK e), Sg e a b * Sg e i b) x - q1 (NK e) (fun p q => 1e-19 * dl p q) x
        simp only [q1, ← sum_sub_distrib, dl_eq]; /-> ⊢ ∑ x_1 ∈ range (NK e), ∑ x_2 ∈ range (NK e), x x_1 * (∑ b ∈ range (NK e), Sg e x_1 b * Sg e x_2 b - 1e-19 * dl x_1 x_2) * x x_2 = ∑ x_1 ∈ range (NK e), ∑ x_2 ∈ range (NK e), ((x x_1 * ∑ b ∈ range (NK e), Sg e x_1 b * Sg e x_2 b) * x x_2 - x x_1 * (1e-19 * dl x_1 x_2) * x x_2) -/ sr
      have s : ∑ i ∈ range (NK e), ‖X v i‖ ^ 2 ≤ 0 := by
        simp only [cn2, sum_add_distrib]; rw [Complex.zero_re] at z; /-> z : 0 = (q1 (NK e) (fun a i => ∑ b ∈ range (NK e), Sg e a b * Sg e i b) fun k => (X v k).re) + q1 (NK e) (fun a i => ∑ b ∈ range (NK e), Sg e a b * Sg e i b) fun k => (X v k).im  ⊢ ∑ x ∈ range (NK e), (X v x).re ^ 2 + ∑ x ∈ range (NK e), (X v x).im ^ 2 ≤ 0 -/ linarith [p fun i => (X v i).re, p fun i => (X v i).im]
      ext i; simpa [X] using (single_le_sum (f := fun i => ‖X v i‖ ^ 2) (fun _ _ => sq_nonneg _) (mem_range.2 i.2)).trans s) fun a => SS (bf e a) φ
    --> v : Fin (NK e) → ℂ;  hv : A.mulVecLin v = fun a => (SS (bf e ↑a)) φ
    exact ⟨X v, fun a h => by rw [k v a h, hv]⟩
  choose! x hx using this
  --> x : ℕ → ℕ → ℂ;  hx : ∀ e < 2, ∀ a < NK e, ∑ i ∈ range (NK e), x e i * ↑(Sg e i a) = (SS (bf e a)) φ
  obtain ⟨L, hL⟩ : ∃ L : (ℕ → ℕ → ℕ → ℝ) → E1, ∀ c, L c = vec NB fun e a => ∑ i ∈ range (NK e), x e i * c e i a := ⟨_, fun _ => rfl⟩
  obtain ⟨Q, hQ⟩ : ∃ Q : (ℕ → ℕ → ℕ → ℝ) → ℝ, ∀ A, Q A = ∑ e ∈ range 2, ∑ i ∈ range (NK e), ∑ j ∈ range (NK e), (conj (x e i) * x e j).re * A e i j := ⟨_, fun _ => rfl⟩
  have La : ∀ c d, (L fun e i a => c e i a + d e i a) = L c + L d := fun c d => by simp only [hL, vec, Complex.ofReal_add, mul_add, sum_add_distrib, add_smul]
  have Ls : ∀ c d, (L fun e i a => c e i a - d e i a) = L c - L d := fun c d => by simp only [hL, vec, Complex.ofReal_sub, mul_sub, sum_sub_distrib, sub_smul]
  have Lm : ∀ (k : ℝ) c, (L fun e i a => k * c e i a) = (k : ℂ) • L c := fun k c => by
    --> k : ℝ;  c : ℕ → ℕ → ℕ → ℝ  ⊢ (L fun e i a => k * c e i a) = ↑k • L c
    simp only [hL, vec, Complex.ofReal_mul, mul_left_comm _ (k : ℂ), ← mul_sum, mul_smul, smul_sum]
  have Lv : L vs = ∑ A ∈ range 7, L (vf A) := by unfold vs; /-> ⊢ (L fun e i a => ∑ A ∈ range 7, vf A e i a) = ∑ A ∈ range 7, L (vf A) -/ simp only [sum_range_succ, sum_range_zero, zero_add, La]
  have Sg' : ∀ e < 2, ∀ a < NB e, SS (bf e a) (L vg) = ∑ i ∈ range (NK e), x e i * Sg e i a := fun e he a ha => by
    --> e : ℕ;  he : e < 2;  a : ℕ;  ha : a < NB e
    --> ⊢ (SS (bf e a)) (L vg) = ∑ i ∈ range (NK e), x e i * ↑(Sg e i a)
    rw [hL]; refine (OB_vec1 0 (fun _ _ => le_rfl) he ha _).trans ?_
    --> ⊢ ∑ b ∈ range (NB e), ↑(BM 0 e a b) * ∑ i ∈ range (NK e), x e i * ↑(vg e i b) = …
    simp only [mul_sum]; rw [sum_comm]; refine sum_congr rfl fun i hi => ?_
    --> i : ℕ;  hi : i ∈ range (NK e)
    --> ⊢ ∑ x_1 ∈ range (NB e), ↑(BM 0 e a x_1) * (x e i * ↑(vg e i x_1)) = x e i * ↑(Sg e i a)
    rw [Sg, if_pos ⟨m hi, ha⟩]; push_cast; rw [mul_sum]; /-> ⊢ … = ∑ i_1 ∈ range (NB e), x e i * (↑(BM 0 e a i_1) * ↑(vg e i i_1)) -/ sr
  obtain ⟨η, rfl⟩ : ∃ η, φ = L vg + η := ⟨φ - L vg, by abel⟩
  --> ⊢ … + cc * ((TT (L vg + η - ∑ p ∈ range MM, y p • ho p)) (L vg + η - ∑ p ∈ range MM, y p • ho p)).re ≤ ((TT (L vg + η)) (L vg + η)).re - ((VV (L vg + η)) (L vg + η)).re + kap * ((SS (L vg + η)) (L vg + η)).re
  have o : ∀ e < 2, ∀ a < NK e, SS (bf e a) η = 0 := fun e he a ha => by
    --> e : ℕ;  he : e < 2;  a : ℕ;  ha : a < NK e  ⊢ (SS (bf e a)) η = 0
    have := hx e he a ha; /-> this : ∑ i ∈ range (NK e), x e i * ↑(Sg e i a) = (SS (bf e a)) (L vg + η) -/ rwa [map_add, Sg' e he a (ha.trans_le (F.nb_ e he).2), left_eq_add] at this
  have o2 : ∀ c : ℕ → ℕ → ℂ, (∀ e < 2, ∀ a, ¬a < NK e → c e a = 0) → SS (vec NB c) η = 0 := fun c h => by
    --> c : ℕ → ℕ → ℂ;  h : ∀ e < 2, ∀ (a : ℕ), ¬a < NK e → c e a = 0  ⊢ (SS (vec NB c)) η = 0
    rw [vec, LinearMap.map_sum₂]; refine sum_eq_zero fun e a => ?_
    --> e : ℕ;  a : e ∈ range 2  ⊢ (SS (∑ a ∈ range (NB e), c e a • bf e a)) η = 0
    rw [form_suml]; refine sum_eq_zero fun i b => ?_
    --> i : ℕ;  b : i ∈ range (NB e)  ⊢ (starRingEnd ℂ) (c e i) * (SS (bf e i)) η = 0
    by_cases k : i < NK e
    --> k : i < NK e
    · rw [o e (m a) i k, mul_zero]
    --> k : ¬i < NK e
    · simp [h e (m a) i k]
  have y1 : ∀ p ∈ range MM, y p = ∑ e ∈ range 2, ∑ i ∈ range (NK e), x e i * Yo e i p := fun p hp => by
    --> p : ℕ;  hp : p ∈ range MM  ⊢ y p = ∑ e ∈ range 2, ∑ i ∈ range (NK e), x e i * ↑(Yo e i p)
    rw [← hy p (m hp), map_add, ho, o2 _ fun e he a n => by rw [co, if_neg (by have := F.nb_ e he; omega)]; rfl, add_zero, vec, LinearMap.map_sum₂]
    --> ⊢ ∑ i ∈ range 2, (SS (∑ a ∈ range (NB i), ↑(co i p a) • bf i a)) (L vg) = …
    refine sum_congr rfl fun e he => ?_
    --> e : ℕ;  he : e ∈ range 2
    --> ⊢ (SS (∑ a ∈ range (NB e), ↑(co e p a) • bf e a)) (L vg) = ∑ i ∈ range (NK e), x e i * ↑(Yo e i p)
    rw [form_suml, sum_congr rfl fun a ha => by rw [Sg' e (m he) a (m ha)]]
    --> ⊢ ∑ a ∈ range (NB e), (starRingEnd ℂ) ↑(co e p a) * ∑ i ∈ range (NK e), x e i * ↑(Sg e i a) = …
    simp only [Yo, Complex.conj_ofReal]; push_cast; simp only [mul_sum]; rw [sum_comm]; /-> ⊢ ∑ y ∈ range (NK e), ∑ x_1 ∈ range (NB e), ↑(co e p x_1) * (x e y * ↑(Sg e y x_1)) = ∑ x_1 ∈ range (NK e), ∑ i ∈ range (NB e), x e x_1 * (↑(co e p i) * ↑(Sg e x_1 i)) -/ sr
  have y2 : L vg + η - ∑ p ∈ range MM, y p • ho p = L vq + η := by
    unfold vq; rw [Ls, sub_add_eq_add_sub]; refine congrArg _ ?_
    --> ⊢ ∑ p ∈ range MM, y p • ho p = L fun e i a => ∑ p ∈ range MM, Yo e i p * co e p a
    simp only [hL, ho, vec, smul_sum, smul_smul, sum_comm (s := range MM), ← sum_smul]
    --> ⊢ ∑ x ∈ range 2, ∑ x_1 ∈ range (NB x), (∑ i ∈ range MM, y i * ↑(co x i x_1)) • bf x x_1 = ∑ x_1 ∈ range 2, ∑ x_2 ∈ range (NB x_1), (∑ i ∈ range (NK x_1), x x_1 i * ↑(∑ p ∈ range MM, Yo x_1 i p * co x_1 p x_2)) • bf x_1 x_2
    refine sum_congr rfl fun e he => sum_congr rfl fun a _ => congrArg₂ _ ?_ rfl
    --> e : ℕ;  he : e ∈ range 2;  a : ℕ;  x✝ : a ∈ range (NB e)
    --> ⊢ ∑ i ∈ range MM, y i * ↑(co e i a) = ∑ i ∈ range (NK e), x e i * ↑(∑ p ∈ range MM, Yo e i p * co e p a)
    push_cast; simp only [mul_sum]; rw [sum_comm]; refine sum_congr rfl fun p hp => ?_
    --> p : ℕ;  hp : p ∈ range MM
    --> ⊢ y p * ↑(co e p a) = ∑ x_1 ∈ range (NK e), x e x_1 * (↑(Yo e x_1 p) * ↑(co e p a))
    by_cases k : mu 1 p % 2 = e
    --> k : mu 1 p % 2 = e
    · rw [y1 p hp, sum_eq_single_of_mem e he fun e' _ n => by simp [Yo, co, k, n.symm], sum_mul]; /-> ⊢ ∑ i ∈ range (NK e), x e i * ↑(Yo e i p) * ↑(co e p a) = … -/ sr
    --> k : ¬mu 1 p % 2 = e
    · simp [co, k]
  have y3 : (∑ p ∈ range MM, ∑ q ∈ range MM, conj (y p) * y q * hf p q).re = Q fun e i j => ∑ p ∈ range MM, Yo e i p * hY e j p := by
    have Y0 : ∀ e i p, mu 1 p % 2 ≠ e → Yo e i p = 0 := fun e i p h => by simp [Yo, co, h]
    simp only [hQ, hY, mul_sum, sum_comm (s := range (NK _)) (t := range MM), sum_comm (s := range 2) (t := range MM), Complex.re_sum]
    --> ⊢ ∑ x ∈ range MM, ∑ i ∈ range MM, ((starRingEnd ℂ) (y x) * y i * ↑(hf x i)).re = ∑ x_1 ∈ range MM, ∑ y ∈ range MM, ∑ x_2 ∈ range 2, ∑ x_3 ∈ range (NK x_2), ∑ x_4 ∈ range (NK x_2), ((starRingEnd ℂ) (x x_2 x_3) * x x_2 x_4).re * (Yo x_2 x_3 x_1 * (hf x_1 y * Yo x_2 x_4 y))
    refine sum_congr rfl fun p hp => sum_congr rfl fun q hq => ?_
    --> p : ℕ;  hp : p ∈ range MM;  q : ℕ;  hq : q ∈ range MM
    --> ⊢ ((starRingEnd ℂ) (y p) * y q * ↑(hf p q)).re = ∑ x_1 ∈ range 2, ∑ x_2 ∈ range (NK x_1), ∑ x_3 ∈ range (NK x_1), ((starRingEnd ℂ) (x x_1 x_2) * x x_1 x_3).re * (Yo x_1 x_2 p * (hf p q * Yo x_1 x_3 q))
    have : ∀ e e', e' ≠ e → ∀ i j, Yo e i p * (hf p q * Yo e' j q) = 0 := fun e e' n i j => by
      --> e e' : ℕ;  n : e' ≠ e;  i j : ℕ  ⊢ Yo e i p * (hf p q * Yo e' j q) = 0
      obtain h | h | h : mu 1 p % 2 ≠ e ∨ mu 1 q % 2 ≠ e' ∨ mu 1 p % 2 ≠ mu 1 q % 2 := by omega
      · simp [Y0 _ _ _ h]
      · simp [Y0 _ _ _ h]
      have a := (F.hn_ p (m hp) q (m hq)).2.2.2.resolve_left (by omega)
      --> a : hn p q = HB
      have b : p ≠ q := by rintro rfl; /-> hq : p ∈ range MM;  h : mu 1 p % 2 ≠ mu 1 p % 2;  a : hn p p = HB  ⊢ False -/ exact h rfl
      obtain c | c : ¬mu 1 p % 2 = 0 ∨ ¬mu 1 q % 2 = 0 := by omega
      all_goals simp only [hf, ht, a, dl_eq, dl, b, pff, if_neg c]; simp
    have t : (conj (y p) * y q * hf p q).re = ∑ e ∈ range 2, ∑ i ∈ range (NK e), ∑ e' ∈ range 2, ∑ j ∈ range (NK e'), (conj (x e i) * x e' j).re * (Yo e i p * (hf p q * Yo e' j q)) := by
      rw [y1 p hp]; simp only [map_sum, sum_mul]; rw [y1 q hq]; simp only [mul_sum, sum_mul, Complex.re_sum]; sc; simp; /-> x✝⁶ : x✝⁷ ∈ range 2;  x✝⁴ : x✝⁵ ∈ range (NK x✝⁷);  x✝² : x✝³ ∈ range 2;  x✝ : x✝¹ ∈ range (NK x✝³)  ⊢ ((x x✝⁷ x✝⁵).re * Yo x✝⁷ x✝⁵ p * ((x x✝³ x✝¹).re * Yo x✝³ x✝¹ q) + (x x✝⁷ x✝⁵).im * Yo x✝⁷ x✝⁵ p * ((x x✝³ x✝¹).im * Yo x✝³ x✝¹ q)) * hf p q = ((x x✝⁷ x✝⁵).re * (x x✝³ x✝¹).re + (x x✝⁷ x✝⁵).im * (x x✝³ x✝¹).im) * (Yo x✝⁷ x✝⁵ p * (hf p q * Yo x✝³ x✝¹ q)) -/ ring
    rw [t]; /-> ⊢ ∑ e ∈ range 2, ∑ i ∈ range (NK e), ∑ e' ∈ range 2, ∑ j ∈ range (NK e'), ((starRingEnd ℂ) (x e i) * x e' j).re * (Yo e i p * (hf p q * Yo e' j q)) = … -/ exact sum_congr rfl fun e he => sum_congr rfl fun i _ => sum_eq_single_of_mem e he fun e' _ n => by simp only [this e e' n, mul_zero, sum_const_zero]
  have g1 : ∀ k, (OB (vt k) (L (vl k)) (L (vv k))).re = Q fun e i j => ∑ a ∈ range (NB e), vl k e i a * Bv k e j a := fun k => by
    --> k : ℕ
    --> ⊢ (((OB (vt k)) (L (vl k))) (L (vv k))).re = Q fun e i j => ∑ a ∈ range (NB e), vl k e i a * Bv k e j a
    rw [hL, hL, OB_vec _ fun _ _ => le_rfl, hQ, Complex.re_sum]; refine sum_congr rfl fun e _ => ?_
    --> e : ℕ;  x✝ : e ∈ range 2
    --> ⊢ (∑ a ∈ range (NB e), (starRingEnd ℂ) (∑ i ∈ range (NK e), x e i * ↑(vl k e i a)) * ∑ b ∈ range (NB e), ↑(BM (vt k) e a b) * ∑ i ∈ range (NK e), x e i * ↑(vv k e i b)).re = ∑ i ∈ range (NK e), ∑ j ∈ range (NK e), ((starRingEnd ℂ) (x e i) * x e j).re * …
    conv_rhs => simp only [mul_sum]; rw [sum_comm_cycle]
    --> ⊢ … = ∑ z ∈ range (NB e), ∑ x_1 ∈ range (NK e), ∑ y ∈ range (NK e), ((starRingEnd ℂ) (x e x_1) * x e y).re * (vl k e x_1 z * Bv k e y z)
    rw [Complex.re_sum]; refine sum_congr rfl fun a ha => ?_
    --> a : ℕ;  ha : a ∈ range (NB e)
    --> ⊢ (… * …).re = ∑ x_1 ∈ range (NK e), ∑ y ∈ range (NK e), … * (vl k e x_1 a * Bv k e y a)
    rw [map_sum, sum_mul, Complex.re_sum]; refine sum_congr rfl fun i _ => ?_
    --> i : ℕ;  x✝ : i ∈ range (NK e)
    --> ⊢ ((starRingEnd ℂ) (x e i * ↑(vl k e i a)) * …).re = ∑ y ∈ range (NK e), ((starRingEnd ℂ) (x e i) * x e y).re * (vl k e i a * Bv k e y a)
    simp only [mul_sum, Complex.re_sum]; rw [sum_comm]; refine sum_congr rfl fun j hj => ?_
    --> j : ℕ;  hj : j ∈ range (NK e)
    --> ⊢ ∑ x_1 ∈ range (NB e), (… * (↑(BM (vt k) e a x_1) * (x e j * ↑(vv k e j x_1)))).re = ((starRingEnd ℂ) (x e i) * x e j).re * (vl k e i a * Bv k e j a)
    simp only [Bv, m hj, m ha, and_self, if_true, mul_sum]; sc; simp; /-> x✝ : x✝¹ ∈ range (NB e)  ⊢ (x e i).re * vl k e i a * (BM (vt k) e a x✝¹ * ((x e j).re * vv k e j x✝¹)) + (x e i).im * vl k e i a * (BM (vt k) e a x✝¹ * ((x e j).im * vv k e j x✝¹)) = ((x e i).re * (x e j).re + (x e i).im * (x e j).im) * (vl k e i a * (BM (vt k) e a x✝¹ * vv k e j x✝¹)) -/ ring
  replace g1 : ∀ k, (OB (vt k) (L (vl k)) (L (vv k))).re = Q fun e i j => ∑ a ∈ range (NB e), vl k e i a * Bx k e j a := fun k => by
    --> k : ℕ
    --> ⊢ (((OB (vt k)) (L (vl k))) (L (vv k))).re = Q fun e i j => ∑ a ∈ range (NB e), vl k e i a * Bx k e j a
    rw [g1]
    --> ⊢ (Q fun e i j => ∑ a ∈ range (NB e), vl k e i a * Bv k e j a) = …
    by_cases h : k = 9 ∨ k = 13
    --> h : k = 9 ∨ k = 13
    · simp only [Bx, Bw, if_pos h]
    --> h : ¬(k = 9 ∨ k = 13)
    rw [hQ, hQ]; refine sum_congr rfl fun e _ => ?_
    --> e : ℕ;  x✝ : e ∈ range 2
    --> ⊢ ∑ i ∈ range (NK e), ∑ j ∈ range (NK e), ((starRingEnd ℂ) (x e i) * x e j).re * … = ∑ i ∈ range (NK e), ∑ j ∈ range (NK e), ((starRingEnd ℂ) (x e i) * x e j).re * …
    obtain ⟨w, hw⟩ : ∃ w : ℕ → ℕ → ℝ, ∀ i j, (conj (x e i) * x e j).re = w i j := ⟨_, fun _ _ => rfl⟩
    have sw : ∀ i j, w i j = w j i := fun i j => by simp [← hw]; /-> i j : ℕ  ⊢ (x e i).re * (x e j).re + (x e i).im * (x e j).im = (x e j).re * (x e i).re + (x e j).im * (x e i).im -/ ring
    have := half (N := NB e) (fun a b => ∑ i ∈ range (NK e), ∑ j ∈ range (NK e), w i j * (vl k e i a * (BM (vt k) e a b * vl k e j b))) fun a _ b _ => by
      --> a : ℕ;  x✝¹ : a < NB e;  b : ℕ;  x✝ : b < NB e
      --> ⊢ ∑ i ∈ range (NK e), ∑ j ∈ range (NK e), w i j * (vl k e i a * (BM (vt k) e a b * vl k e j b)) = ∑ i ∈ range (NK e), ∑ j ∈ range (NK e), w i j * (vl k e i b * (BM (vt k) e b a * vl k e j a))
      rw [sum_comm]; sc; rw [sw, BM, BM, min_comm, max_comm]; /-> x✝² : x✝³ ∈ range (NK e);  x✝ : x✝¹ ∈ range (NK e)  ⊢ w x✝³ x✝¹ * (vl k e x✝¹ a * (BM0 (vt k) e (min b a) (max b a) * vl k e x✝³ b)) = w x✝³ x✝¹ * (vl k e x✝³ b * (BM0 (vt k) e (min b a) (max b a) * vl k e x✝¹ a)) -/ ring
    --> this : ∑ a ∈ range (NB e), ∑ b ∈ range (NB e), ∑ i ∈ range (NK e), ∑ j ∈ range (NK e), w i j * (vl k e i a * (BM (vt k) e a b * vl k e j b)) = ∑ a ∈ range (NB e), (∑ i ∈ range (NK e), ∑ j ∈ range (NK e), w i j * (vl k e i a * (BM (vt k) e a a * vl k e j a)) + 2 * ∑ b ∈ range a, ∑ i ∈ range (NK e), ∑ j ∈ range (NK e), w i j * (vl k e i a * (BM (vt k) e a b * vl k e j b)))
    simp only [hw]
    --> ⊢ ∑ x ∈ range (NK e), ∑ x_1 ∈ range (NK e), w x x_1 * ∑ a ∈ range (NB e), vl k e x a * Bv k e x_1 a = ∑ x ∈ range (NK e), ∑ x_1 ∈ range (NK e), w x x_1 * ∑ a ∈ range (NB e), vl k e x a * Bx k e x_1 a
    refine Eq.trans ?_ (this.trans ?_)
    --> ⊢ … = ∑ a ∈ range (NB e), ∑ b ∈ range (NB e), ∑ i ∈ range (NK e), ∑ j ∈ range (NK e), w i j * (vl k e i a * (BM (vt k) e a b * vl k e j b))
    · conv_rhs => rw [sum_comm_cycle]
      --> ⊢ … = ∑ z ∈ range (NK e), ∑ x ∈ range (NB e), ∑ y ∈ range (NB e), ∑ j ∈ range (NK e), w z j * (vl k e z x * (BM (vt k) e x y * vl k e j y))
      refine sum_congr rfl fun i _ => ?_
      --> i : ℕ;  x✝ : i ∈ range (NK e)
      --> ⊢ ∑ x ∈ range (NK e), w i x * ∑ a ∈ range (NB e), vl k e i a * Bv k e x a = ∑ x ∈ range (NB e), ∑ y ∈ range (NB e), ∑ j ∈ range (NK e), w i j * (vl k e i x * (BM (vt k) e x y * vl k e j y))
      conv_rhs => rw [sum_comm_cycle]
      --> ⊢ … = ∑ z ∈ range (NK e), ∑ x ∈ range (NB e), ∑ y ∈ range (NB e), w i z * (vl k e i x * (BM (vt k) e x y * vl k e z y))
      refine sum_congr rfl fun j hj => ?_
      --> j : ℕ;  hj : j ∈ range (NK e)
      --> ⊢ w i j * ∑ a ∈ range (NB e), vl k e i a * Bv k e j a = ∑ x ∈ range (NB e), ∑ y ∈ range (NB e), w i j * (vl k e i x * (BM (vt k) e x y * vl k e j y))
      rw [mul_sum]; refine sum_congr rfl fun a ha => ?_
      --> a : ℕ;  ha : a ∈ range (NB e)
      --> ⊢ w i j * (vl k e i a * Bv k e j a) = ∑ y ∈ range (NB e), w i j * (vl k e i a * (BM (vt k) e a y * vl k e j y))
      simp only [Bv, m hj, m ha, and_self, if_true, mul_sum, vv, if_neg (not_or.1 h).1, if_neg (not_or.1 h).2]
    --> ⊢ ∑ a ∈ range (NB e), (∑ i ∈ range (NK e), ∑ j ∈ range (NK e), w i j * (vl k e i a * (BM (vt k) e a a * vl k e j a)) + 2 * ∑ b ∈ range a, ∑ i ∈ range (NK e), ∑ j ∈ range (NK e), w i j * (vl k e i a * (BM (vt k) e a b * vl k e j b))) = …
    · conv_rhs => simp only [mul_sum]; rw [sum_comm_cycle]
      --> ⊢ … = ∑ z ∈ range (NB e), ∑ x ∈ range (NK e), ∑ y ∈ range (NK e), w x y * (vl k e x z * Bx k e y z)
      refine sum_congr rfl fun a ha => ?_
      --> a : ℕ;  ha : a ∈ range (NB e)
      --> ⊢ … + … = ∑ x ∈ range (NK e), ∑ y ∈ range (NK e), w x y * (vl k e x a * Bx k e y a)
      rw [sum_comm (s := range a), mul_sum, ← sum_add_distrib]; refine sum_congr rfl fun i _ => ?_
      --> i : ℕ;  x✝ : i ∈ range (NK e)
      --> ⊢ … + 2 * ∑ x ∈ range a, ∑ j ∈ range (NK e), w i j * (vl k e i a * (BM (vt k) e a x * vl k e j x)) = ∑ y ∈ range (NK e), w i y * (vl k e i a * Bx k e y a)
      rw [sum_comm (s := range a), mul_sum, ← sum_add_distrib]; refine sum_congr rfl fun j hj => ?_
      --> j : ℕ;  hj : j ∈ range (NK e)  ⊢ … + 2 * ∑ x ∈ range a, … = w i j * (vl k e i a * Bx k e j a)
      simp only [Bx, Bw, if_neg h, m hj, m ha, and_self, if_true, ← mul_sum]; /-> ⊢ … + 2 * (w i j * (vl k e i a * ∑ i ∈ range a, BM (vt k) e a i * vl k e j i)) = w i j * (vl k e i a * (BM (vt k) e a a * vl k e j a + 2 * ∑ i ∈ range a, BM (vt k) e a i * vl k e j i)) -/ ring
  have g2 : (Q fun e i j => ∑ p ∈ range MM, Yo e i p * hY e j p) ≤ ∑ k ∈ range 14, vc k * (OB (vt k) (L (vl k)) (L (vv k))).re := by
    simp only [g1, hQ, mul_sum _ _ (vc _), sum_comm (s := range 14)]
    --> ⊢ ∑ e ∈ range 2, ∑ i ∈ range (NK e), ∑ j ∈ range (NK e), ((starRingEnd ℂ) (x e i) * x e j).re * ∑ p ∈ range MM, Yo e i p * hY e j p ≤ ∑ x_1 ∈ range 2, ∑ x_2 ∈ range (NK x_1), ∑ y ∈ range (NK x_1), ∑ x_3 ∈ range 14, vc x_3 * (((starRingEnd ℂ) (x x_1 x_2) * x x_1 y).re * ∑ a ∈ range (NB x_1), vl x_3 x_1 x_2 a * Bx x_3 x_1 y a)
    refine sum_le_sum fun e he => sub_nonneg.1 ((add_nonneg (F.one_ e (m he) fun i => (x e i).re) (F.one_ e (m he) fun i => (x e i).im)).trans_eq ?_)
    --> e : ℕ;  he : e ∈ range 2  ⊢ (long)
    simp only [mul_left_comm (vc _), ← mul_sum (range 14)]; simp only [← sum_sub_distrib, ← sum_add_distrib]; sc
    --> x✝² : x✝³ ∈ range (NK e);  x✝ : x✝¹ ∈ range (NK e)  ⊢ (long)
    simp only [Complex.mul_re, Complex.conj_re, Complex.conj_im]; ring
  have g3 := goerisch (c := cc) (k := kap) F.pos_.1 F.pos_.2.1 (L vg) (L vq) (L vu) (L vr) η (fun A => L (vf A)) (by unfold vu; /-> ⊢ (L fun e i a => vg e i a - cc * vq e i a) = L vg - ↑cc • L vq -/ rw [Ls, Lm])
    (by rw [hL]; /-> ⊢ (vec NB fun e a => ∑ i ∈ range (NK e), x e i * ↑(vr e i a)) ∈ GS -/ exact sum_mem fun _ _ => sum_mem fun _ _ => GS.smul_mem _ (add_mem (gau_GS _ _) (GS.smul_mem _ (gau_GS _ _))))
    (by unfold vr; rw [Ls, Ls, Lm, Lv, LinearMap.map_sub₂, hL fun _ _ _ => ite _ _ _, o2 _ fun e _ a n => by simp [n]]; simp [-Complex.coe_smul]) (base F o)
  have g4 : L (vv 13) = (kap : ℂ) • L vg + ((2 / rpar 4 : ℝ) : ℂ) • ∑ A ∈ range 7, L (vf A) := by rw [← Lv, ← Lm, ← Lm, ← La]; unfold vv; /-> ⊢ (L fun e i a => if 13 = 9 then vr e i a else if 13 = 13 then kap * vg e i a + 2 / rpar 4 * vs e i a else vl 13 e i a) = L fun e i a => kap * vg e i a + 2 / rpar 4 * vs e i a -/ simp
  have g5 : ∀ k < 13, vv k = if k = 9 then vr else vl k := fun k h => by unfold vv; simp only [if_neg h.ne]; /-> k : ℕ;  h : k < 13  ⊢ (fun e i a => if k = 9 then vr e i a else vl k e i a) = if k = 9 then vr else vl k -/ split_ifs <;> rfl
  have g6 : ∀ k, vl k = if k < 7 then vf k else if k = 7 then vq else if k < 10 then vu else if k = 10 then vr else vg := fun k => by unfold vl; /-> k : ℕ  ⊢ (fun e i a => if k < 7 then vf k e i a else if k = 7 then vq e i a else if k < 10 then vu e i a else if k = 10 then vr e i a else vg e i a) = if k < 7 then vf k else if k = 7 then vq else if k < 10 then vu else if k = 10 then vr else vg -/ split_ifs <;> rfl
  have g7 : (SS (L vg) (L (vv 13))).re = kap * (SS (L vg) (L vg)).re + 2 / rpar 4 * ∑ A ∈ range 7, (SS (L vg) (L (vf A))).re := by
    simp only [g4, map_add, map_smul, map_sum, smul_eq_mul, Complex.add_re, Complex.re_ofReal_mul, Complex.re_sum]
  rw [y2, y3]; refine le_trans (add_le_add_left (g2.trans_eq ?_) _) g3
  simp [sum_range_succ, g5, g6, vc, vt, OB, g7]; ring

lemma ho_eq (F : Fx) {p} (h : p < MM) : ho p = ((1 - Complex.I) / 2) • chi 1 p + ((1 + Complex.I) / 2) • chi 1 (bar p) := by
  have e2 : mu 1 p % 2 < 2 := Nat.mod_lt _ two_pos
  have z7 : ze 7 = -1 := by simpa using ze_nat 7
  have n : nor (mu 1 p % 2) = nor (mu 1 p) := by simp [nor]
  have nb := F.nb_ _ e2
  --> nb : 7 * nor (mu 1 p % 2) ≤ NK (mu 1 p % 2) ∧ NK (mu 1 p % 2) ≤ NB (mu 1 p % 2)
  have s7 : ze (mu 1 p * 7) = sig (mu 1 p % 2) := by
    rw [show (mu 1 p * 7 : G) = (mu 1 p % 2 * 7 : ℕ) by norm_cast; rw [ZMod.natCast_eq_natCast_iff']; /-> ⊢ mu 1 p * 7 % 14 = mu 1 p % 2 * 7 % 14 -/ omega]
    --> ⊢ ze ↑(mu 1 p % 2 * 7) = ↑(sig (mu 1 p % 2))
    rcases Nat.mod_two_eq_zero_or_one (mu 1 p) with e | e <;> rw [e]
    --> e : mu 1 p % 2 = 0  ⊢ ze ↑(0 * 7) = ↑(sig 0)
    · rw [ze_nat]; /-> ⊢ Complex.exp (↑(Real.pi * ↑(0 * 7) / 7) * Complex.I) = ↑(sig 0) -/ simp [sig]
    --> e : mu 1 p % 2 = 1  ⊢ ze ↑(1 * 7) = ↑(sig 1)
    · simp [z7, sig]
  have c : ∀ z : ℂ, (1 - Complex.I) / 2 * z + (1 + Complex.I) / 2 * conj z = (z.re + z.im : ℝ) := fun z => by apply Complex.ext <;> simp <;> ring
  simp only [chi_pg, smul_sum, smul_smul, ← sum_add_distrib, ← add_smul, UU_bar F h, c]
  --> ⊢ ho p = ∑ x ∈ PX, ↑((UU 1 p x).re + (UU 1 p x).im) • pg x
  rw [ho, vec, sum_eq_single_of_mem _ (mem_range.2 e2) fun e _ n => by simp [co, n.symm], sum_cut (nb.1.trans nb.2) fun a k => by simp [co, k.not_gt],
    PX, sum_product, sum_cut (N := nn) (M := nor (mu 1 p)) (by unfold nor nn; split_ifs <;> omega) fun a k => by simp [UU, Cp, k.not_gt]]
  --> ⊢ ∑ i ∈ range (7 * nor (mu 1 p % 2)), ↑(co (mu 1 p % 2) p i) • bf (mu 1 p % 2) i = ∑ i ∈ range (nor (mu 1 p)), ∑ y, ↑((UU 1 p (i, y)).re + (UU 1 p (i, y)).im) • pg (i, y)
  simp only [sumG, sum_range_add _ 7 7, ← sum_add_distrib]
  --> ⊢ … = ∑ x ∈ range (nor (mu 1 p)), ∑ x_1 ∈ range 7, (↑((UU 1 p (x, ↑x_1)).re + (UU 1 p (x, ↑x_1)).im) • pg (x, ↑x_1) + ↑((UU 1 p (x, ↑(7 + x_1))).re + (UU 1 p (x, ↑(7 + x_1))).im) • pg (x, ↑(7 + x_1)))
  rw [← sum_mul_range, n, mul_comm]; refine sum_congr rfl fun a ha => ?_
  --> a : ℕ;  ha : a ∈ range (nor (mu 1 p) * 7)
  --> ⊢ ↑(co (mu 1 p % 2) p a) • bf (mu 1 p % 2) a = ↑((UU 1 p (a / 7, ↑(a % 7))).re + (UU 1 p (a / 7, ↑(a % 7))).im) • pg (a / 7, ↑(a % 7)) + ↑((UU 1 p (a / 7, ↑(7 + a % 7))).re + (UU 1 p (a / 7, ↑(7 + a % 7))).im) • pg (a / 7, ↑(7 + a % 7))
  have k : a < 7 * nor (mu 1 p % 2) := by rw [mem_range] at ha; /-> ha : a < nor (mu 1 p) * 7 -/ omega
  simp only [bf, bp, bex, bc, co, k, and_self, if_true, ctr_eq, smul_add, smul_smul, pg]
  generalize a % 7 = j
  --> j : ℕ  ⊢ (long)
  refine congrArg₂ _ (congrArg₂ _ ?_ (congrArg _ ?_)) (congrArg₂ _ ?_ (congrArg _ ?_))
  --> ⊢ ↑(Cp 1 (a / 7) p * cas (mu 1 p) j) = ↑((UU 1 p (a / 7, ↑j)).re + (UU 1 p (a / 7, ↑j)).im)
  · simp [UU, cas, CS_eq, SN_eq, mul_add]
  --> ⊢ !₂[(cen 1 (a / 7) ↑j).ofLp 0, (cen 1 (a / 7) ↑j).ofLp 1, 1 * (cen 1 (a / 7) ↑j).ofLp 2] = cen 1 (a / 7) ↑j
  · ext i; /-> i : Fin 3  ⊢ ….ofLp i = (cen 1 (a / 7) ↑j).ofLp i -/ fin_cases i <;> simp
  --> ⊢ ↑(Cp 1 (a / 7) p * cas (mu 1 p) j) * ↑(sig (mu 1 p % 2)) = ↑((UU 1 p (a / 7, ↑(7 + j))).re + (UU 1 p (a / 7, ↑(7 + j))).im)
  · simp [UU, cas, CS_eq, SN_eq, mul_add, ze_add, s7]; /-> ⊢ (↑(Cp 1 (a / 7) p) * ↑(ze (↑(mu 1 p) * ↑j)).re + ↑(Cp 1 (a / 7) p) * ↑(ze (↑(mu 1 p) * ↑j)).im) * ↑(sig (mu 1 p % 2)) = ↑(Cp 1 (a / 7) p) * (↑(sig (mu 1 p % 2)) * ↑(ze (↑(mu 1 p) * ↑j)).re) + ↑(Cp 1 (a / 7) p) * (↑(sig (mu 1 p % 2)) * ↑(ze (↑(mu 1 p) * ↑j)).im) -/ ring
  --> ⊢ !₂[(cen 1 (a / 7) ↑j).ofLp 0, (cen 1 (a / 7) ↑j).ofLp 1, -1 * (cen 1 (a / 7) ↑j).ofLp 2] = cen 1 (a / 7) ↑(7 + j)
  · simp only [cen, Nat.cast_add, Nat.cast_ofNat, show ∀ j : G, 2 * (7 + j) = 2 * j by decide, show ∀ j : G, 7 * (7 + j) = 7 + 7 * j by decide, ze_add, z7]
    generalize (if a / 7 < mm then sha 1 (a / 7) 2 else 0) = y; /-> y : ℝ  ⊢ !₂[![sha 1 (a / 7) 1 * (ze (2 * ↑j)).re, sha 1 (a / 7) 1 * (ze (2 * ↑j)).im, y * (ze (7 * ↑j)).re] 0, ![sha 1 (a / 7) 1 * (ze (2 * ↑j)).re, sha 1 (a / 7) 1 * (ze (2 * ↑j)).im, y * (ze (7 * ↑j)).re] 1, -1 * ![sha 1 (a / 7) 1 * (ze (2 * ↑j)).re, sha 1 (a / 7) 1 * (ze (2 * ↑j)).im, y * (ze (7 * ↑j)).re] 2] = !₂[sha 1 (a / 7) 1 * (ze (2 * ↑j)).re, sha 1 (a / 7) 1 * (ze (2 * ↑j)).im, y * (-1 * ze (7 * ↑j)).re] -/ simp

theorem one_body (F : Fx) {N e} (le : MM ≤ N) (eq : ∀ p < MM, e p = chi 1 p) (o : ON N e) (v : ℕ → ℂ) :
    (q1 MM hf fun p => (v p).re) + (q1 MM hf fun p => (v p).im) + AQ N e v - kap * ∑ p ∈ range N, ‖v p‖ ^ 2 ≤
    (∑ p ∈ range N, ∑ r ∈ range N, conj (v p) * v r * (TT (e p) (e r) - VV (e p) (e r))).re := by
  have b := bar_inv F
  --> b : Invo MM bar
  have := one_ho F (∑ p ∈ range N, v p • e p) (fun p => (1 + Complex.I) / 2 * v p + (1 - Complex.I) / 2 * v (bar p)) fun p h => by
    --> p : ℕ;  h : p < MM
    --> ⊢ (SS (ho p)) (∑ p ∈ range N, v p • e p) = (1 + Complex.I) / 2 * v p + (1 - Complex.I) / 2 * v (bar p)
    rw [ho_eq F h, ← eq p h, ← eq _ (b p h).1, LinearMap.map_add₂, LinearMap.map_smulₛₗ₂, LinearMap.map_smulₛₗ₂, o.coef _ (h.trans_le le), o.coef _ ((b p h).1.trans_le le)]
    --> ⊢ (starRingEnd ℂ) ((1 - Complex.I) / 2) • v p + (starRingEnd ℂ) ((1 + Complex.I) / 2) • v (bar p) = …
    simp [map_ofNat, sub_eq_add_neg]
  have sy : ∀ {E : Type} [AddCommGroup E] [Module ℂ E] {x x' y y' : E}, x = x' → y = y' → x + x' = y + y' → x = y := by
    rintro E _ _ x _ y _ rfl rfl h; /-> E : Type;  x y : E;  h : x + x = y + y -/ exact smul_right_injective E (two_ne_zero (α := ℂ)) (by simpa only [two_smul] using h)
  have e1 : ∑ p ∈ range MM, ((1 + Complex.I) / 2 * v p + (1 - Complex.I) / 2 * v (bar p)) • ho p = ∑ p ∈ range MM, v p • e p := by
    refine sy (b.sum fun _ _ => rfl) (b.sum fun _ _ => rfl) ?_
    --> ⊢ … + ∑ p ∈ range MM, ((1 + Complex.I) / 2 * v (bar p) + (1 - Complex.I) / 2 * v (bar (bar p))) • ho (bar p) = ∑ p ∈ range MM, v p • e p + ∑ p ∈ range MM, v (bar p) • e (bar p)
    simp only [← sum_add_distrib]; refine sum_congr rfl fun p h => ?_
    --> p : ℕ;  h : p ∈ range MM  ⊢ … + … = v p • e p + v (bar p) • e (bar p)
    rw [mem_range] at h
    --> h : p < MM
    rw [ho_eq F h, ho_eq F (b p h).1, (b p h).2, eq p h, eq _ (b p h).1]
    --> ⊢ … • (((1 - Complex.I) / 2) • chi 1 p + ((1 + Complex.I) / 2) • chi 1 (bar p)) + ((1 + Complex.I) / 2 * v (bar p) + (1 - Complex.I) / 2 * v p) • (((1 - Complex.I) / 2) • chi 1 (bar p) + ((1 + Complex.I) / 2) • chi 1 p) = v p • chi 1 p + v (bar p) • chi 1 (bar p)
    match_scalars <;> ring_nf <;> simp <;> ring
  have e2 : ∑ p ∈ range MM, ∑ q ∈ range MM, conj ((1 + Complex.I) / 2 * v p + (1 - Complex.I) / 2 * v (bar p)) * ((1 + Complex.I) / 2 * v q + (1 - Complex.I) / 2 * v (bar q)) * hf p q =
      ∑ p ∈ range MM, ∑ q ∈ range MM, conj (v p) * v q * hf p q := by
    refine sy (b.sum fun _ _ => b.sum fun _ _ => rfl) (b.sum fun _ _ => b.sum fun _ _ => rfl) ?_
    --> ⊢ … + ∑ p ∈ range MM, ∑ p_1 ∈ range MM, (starRingEnd ℂ) ((1 + Complex.I) / 2 * v (bar p) + (1 - Complex.I) / 2 * v (bar (bar p))) * ((1 + Complex.I) / 2 * v (bar p_1) + (1 - Complex.I) / 2 * v (bar (bar p_1))) * ↑(hf (bar p) (bar p_1)) = … + ∑ p ∈ range MM, ∑ p_1 ∈ range MM, (starRingEnd ℂ) (v (bar p)) * v (bar p_1) * ↑(hf (bar p) (bar p_1))
    simp only [← sum_add_distrib]; refine sum_congr rfl fun p h => sum_congr rfl fun q k => ?_
    --> p : ℕ;  h : p ∈ range MM;  q : ℕ;  k : q ∈ range MM
    --> ⊢ … + … * ((1 + Complex.I) / 2 * v (bar q) + (1 - Complex.I) / 2 * v (bar (bar q))) * ↑(hf (bar p) (bar q)) = … + (starRingEnd ℂ) (v (bar p)) * v (bar q) * ↑(hf (bar p) (bar q))
    rw [mem_range] at h k
    --> h : p < MM;  k : q < MM
    have : hf (bar p) (bar q) = hf p q := by
     unfold hf
     --> ⊢ ht (bar p) (bar q) - ∑ k ∈ range 3, pff k (bar p) * pff k (bar q) = ht p q - ∑ k ∈ range 3, pff k p * pff k q
     exact congrArg₂ HSub.hSub
      (by simp only [ht, (F.hn_ p h q k).2.2.1, dl_eq, dl, show bar p = bar q ↔ p = q from ⟨fun e => by rw [← (b p h).2, e, (b q k).2], congrArg _⟩])
      (sum_congr rfl fun i hi => by rw [F.pf_ i (mem_range.1 hi) p h, F.pf_ i (mem_range.1 hi) q k, sig]; /-> i : ℕ;  hi : i ∈ range 3  ⊢ (if i / 2 = 0 then 1 else -1) * pff i p * ((if i / 2 = 0 then 1 else -1) * pff i q) = pff i p * pff i q -/ split_ifs <;> ring)
    simp only [this, b p h, b q k, map_add, map_mul, map_sub, map_div₀, map_one, map_ofNat, Complex.conj_I]; ring_nf; simp; ring
  rw [e1, e2, cq1, ← sum_Ico_eq_sub _ le, ← Qv, ← AQ, form_sum, form_sum, form_sum] at this
  --> this : ((q1 MM hf fun k => (v k).re) + q1 MM hf fun k => (v k).im) + AQ N e v ≤ (∑ i ∈ range N, ∑ j ∈ range N, (starRingEnd ℂ) (v i) * v j * (TT (e i)) (e j)).re - (∑ i ∈ range N, ∑ j ∈ range N, (starRingEnd ℂ) (v i) * v j * (VV (e i)) (e j)).re + kap * (∑ i ∈ range N, ∑ j ∈ range N, (starRingEnd ℂ) (v i) * v j * (SS (e i)) (e j)).re
  have e3 : (∑ p ∈ range N, ∑ q ∈ range N, conj (v p) * v q * SS (e p) (e q)).re = ∑ p ∈ range N, ‖v p‖ ^ 2 := by
    rw [Complex.re_sum]; /-> ⊢ ∑ i ∈ range N, (∑ q ∈ range N, (starRingEnd ℂ) (v i) * v q * (SS (e i)) (e q)).re = ∑ p ∈ range N, ‖v p‖ ^ 2 -/ exact sum_congr rfl fun p h => by simp only [mul_comm _ (SS _ _), o.sum h, cre]
  simp only [mul_sub, sum_sub_distrib, Complex.sub_re]; rw [e3] at this; /-> this : … ≤ … + kap * ∑ p ∈ range N, ‖v p‖ ^ 2  ⊢ … ≤ (∑ x ∈ range N, ∑ x_1 ∈ range N, (starRingEnd ℂ) (v x) * v x_1 * (TT (e x)) (e x_1)).re - (∑ x ∈ range N, ∑ x_1 ∈ range N, (starRingEnd ℂ) (v x) * v x_1 * (VV (e x)) (e x_1)).re -/ linarith

end H7
end
end PartO2

section PartF2
open Finset ComplexConjugate Numerics
noncomputable section
namespace H7

lemma pair_split (F : Fx) {N e} (le : MM ≤ N) (eq : ∀ p < MM, e p = chi 1 p) (o : ON N e) (E : ℝ) (g) (d : ℕ → ℕ → ℂ) :
    (Lin N MM (Xf g) hf ((E - 5 * kap) / 10) fun p q => (d p q).re) + (Lin N MM (Xf g) hf ((E - 5 * kap) / 10) fun p q => (d p q).im) +
      ∑ q ∈ range N, (AQ N e (d · q) + AQ N e (d q)) / 4 + (K2 smV (T2f N e d) (T2f N e d)).re ≤
    (qC N (fun p q r s => Kp 1 E (e p) (e q) (e r) (e s)) d).re + SK g fun L t k => ‖Wd' d L t k‖ ^ 2 := by
  have h1 := sum_le_sum fun q (_ : q ∈ range N) => one_body F le eq o (d · q)
  --> h1 : ∑ i ∈ range N, ((((q1 MM hf fun p => (d p i).re) + q1 MM hf fun p => (d p i).im) + AQ N e fun x => d x i) - kap * ∑ p ∈ range N, ‖d p i‖ ^ 2) ≤ ∑ i ∈ range N, (∑ p ∈ range N, ∑ r ∈ range N, (starRingEnd ℂ) (d p i) * d r i * ((TT (e p)) (e r) - (VV (e p)) (e r))).re
  have h2 := sum_le_sum fun q (_ : q ∈ range N) => one_body F le eq o (d q)
  --> h2 : ∑ i ∈ range N, (((q1 MM hf fun p => (d i p).re) + q1 MM hf fun p => (d i p).im) + AQ N e (d i) - kap * ∑ p ∈ range N, ‖d i p‖ ^ 2) ≤ ∑ i ∈ range N, (∑ p ∈ range N, ∑ r ∈ range N, (starRingEnd ℂ) (d i p) * d i r * ((TT (e p)) (e r) - (VV (e p)) (e r))).re
  obtain ⟨h, hh⟩ : ∃ h : ℕ → ℕ → ℂ, ∀ p r, TT (e p) (e r) - VV (e p) (e r) = h p r := ⟨_, fun _ _ => rfl⟩
  have e1 : qC N (fun p q r s => Kp 1 E (e p) (e q) (e r) (e s)) d = K2 smV (T2f N e d) (T2f N e d) +
      (∑ q ∈ range N, ∑ p ∈ range N, ∑ r ∈ range N, conj (d p q) * d r q * h p r) / 4 + (∑ q ∈ range N, ∑ p ∈ range N, ∑ r ∈ range N, conj (d q p) * d q r * h p r) / 4 +
      (E / 10 : ℝ) * ∑ p ∈ range N, ∑ q ∈ range N, conj (d p q) * d p q := by
    rw [sum_comm, T2f_l]; simp only [qC, sum_div, mul_sum, ← sum_add_distrib]
    refine sum_congr rfl fun p hp => sum_congr rfl fun q hq => ?_
    --> p : ℕ;  hp : p ∈ range N;  q : ℕ;  hq : q ∈ range N
    --> ⊢ ∑ x ∈ range N, ∑ x_1 ∈ range N, (starRingEnd ℂ) (d p q) * d x x_1 * Kp 1 E (e p) (e q) (e x) (e x_1) = (starRingEnd ℂ) (d p q) * ((K2 smV) ((tp (e p)) (e q))) (T2f N e d) + ∑ i ∈ range N, (starRingEnd ℂ) (d p q) * d i q * h p i / 4 + ∑ i ∈ range N, (starRingEnd ℂ) (d p q) * d p i * h q i / 4 + ↑(E / 10) * ((starRingEnd ℂ) (d p q) * d p q)
    simp only [show ∀ r s, conj (d p q) * d r s * Kp 1 E (e p) (e q) (e r) (e s) = conj (d p q) * (d r s * K2 smV (tp (e p) (e q)) (tp (e r) (e s))) +
        SS (e q) (e s) * (conj (d p q) * d r s * h p r / 4) + SS (e p) (e r) * (conj (d p q) * d r s * h q s / 4) +
        SS (e p) (e r) * (SS (e q) (e s) * ((E / 10 : ℝ) * (conj (d p q) * d r s))) by intros; simp only [Kp, ← hh]; push_cast; ring,
      sum_add_distrib, ← mul_sum, o.sum hp, o.sum hq, T2f_r]
  rw [e1]
  --> ⊢ … ≤ (((K2 smV) (T2f N e d)) (T2f N e d) + (∑ q ∈ range N, ∑ p ∈ range N, ∑ r ∈ range N, (starRingEnd ℂ) (d p q) * d r q * h p r) / 4 + (∑ q ∈ range N, ∑ p ∈ range N, ∑ r ∈ range N, (starRingEnd ℂ) (d q p) * d q r * h p r) / 4 + ↑(E / 10) * ∑ p ∈ range N, ∑ q ∈ range N, (starRingEnd ℂ) (d p q) * d p q).re + SK g fun L t k => ‖Wd' d L t k‖ ^ 2
  simp only [hh, sum_add_distrib, sum_sub_distrib, ← mul_sum] at h1 h2
  --> h1 : (((∑ x ∈ range N, q1 MM hf fun p => (d p x).re) + ∑ x ∈ range N, q1 MM hf fun p => (d p x).im) + ∑ x ∈ range N, AQ N e fun x_1 => d x_1 x) - kap * ∑ i ∈ range N, ∑ p ∈ range N, ‖d p i‖ ^ 2 ≤ ∑ x ∈ range N, (∑ x_1 ∈ range N, ∑ x_2 ∈ range N, (starRingEnd ℂ) (d x_1 x) * d x_2 x * h x_1 x_2).re
  --> h2 : ((∑ x ∈ range N, q1 MM hf fun p => (d x p).re) + ∑ x ∈ range N, q1 MM hf fun p => (d x p).im) + ∑ x ∈ range N, AQ N e (d x) - kap * ∑ i ∈ range N, ∑ p ∈ range N, ‖d i p‖ ^ 2 ≤ ∑ x ∈ range N, (∑ x_1 ∈ range N, ∑ x_2 ∈ range N, (starRingEnd ℂ) (d x x_1) * d x x_2 * h x_1 x_2).re
  rw [sum_comm (f := fun q p => ‖d p q‖ ^ 2)] at h1
  --> h1 : … - kap * ∑ y ∈ range N, ∑ x ∈ range N, ‖d y x‖ ^ 2 ≤ …
  simp only [Lin, Xf_q, one, nrm, Complex.add_re, Complex.re_ofReal_mul, Complex.div_ofNat_re, Complex.re_sum, Complex.im_sum, cre, cn2, Wd', SK,
    Complex.re_mul_ofReal, Complex.im_mul_ofReal, sum_add_distrib, ← sum_div] at h1 h2 ⊢
  --> h1 : … - kap * (∑ x ∈ range N, ∑ x_1 ∈ range N, (d x x_1).re ^ 2 + ∑ x ∈ range N, ∑ x_1 ∈ range N, (d x x_1).im ^ 2) ≤ ∑ x ∈ range N, ∑ x_1 ∈ range N, ∑ i ∈ range N, ((starRingEnd ℂ) (d x_1 x) * d i x * h x_1 i).re
  --> h2 : … - kap * (∑ x ∈ range N, ∑ x_1 ∈ range N, (d x x_1).re ^ 2 + ∑ x ∈ range N, ∑ x_1 ∈ range N, (d x x_1).im ^ 2) ≤ ∑ x ∈ range N, ∑ x_1 ∈ range N, ∑ i ∈ range N, ((starRingEnd ℂ) (d x x_1) * d x i * h x_1 i).re
  --> ⊢ (long)
  linarith

theorem lower (F : Fx) : Low (rpar 3) := by
  refine low_of (chi_on F one_lt_two) fun N e u le eq o hu => ?_
  --> N : ℕ;  e : ℕ → E1;  u : Ten ℂ;  le : MM ≤ N;  eq : ∀ p < MM, e p = chi 1 p;  o : ON N e;  hu : Anti u
  --> ⊢ 0 ≤ FE (nuclearRepulsion nuclei - rpar 3) N e u
  have h1 := add_nonneg (finite F le (hu.map Complex.re Complex.neg_re)) (finite F le (hu.map Complex.im Complex.neg_im))
  --> h1 : 0 ≤ (SP N fun t a b c => Lin N MM (Xf (gs3 a b c)) hf ((enn - rpar 3 - 5 * kap) / 10) (sl (fun a b c d e => (u a b c d e).re) t a b c)) + SP N fun t a b c => Lin N MM (Xf (gs3 a b c)) hf ((enn - rpar 3 - 5 * kap) / 10) (sl (fun a b c d e => (u a b c d e).im) t a b c)
  have h2 := share (N := N) hu (AQ N e) (fun _ => mul_nonneg F.size_.2.2.2.2.le (TT_pos _)) (fun v w h => by rw [AQ, show Qv N e v = -Qv N e w by simp [Qv, h]]; simp [AQ]) Mc (by have := F.size_.2.1; /-> this : 3 ≤ MM  ⊢ 0 < N -/ omega)
  --> h2 : (SP N fun t a b c => if t = 1 ∧ a < Mc ∧ b < Mc ∧ c < Mc then ∑ q ∈ range N, (if q < Mc then 1 / 3 else 1) * ((AQ N e fun x => sl u t a b c x q) + AQ N e (sl u t a b c q)) else 0) ≤ SP N fun t a b c => ∑ q ∈ range N, ((AQ N e fun x => sl u t a b c x q) + AQ N e (sl u t a b c q)) / 4
  refine le_of_add_le_add_right ((add_le_add h1 h2).trans ?_)
  rw [enn_eq, FE]; simp only [SP_add, sl_map Complex.re, sl_map Complex.im]
  refine SP_le fun t _ a _ b _ c _ => ?_
  --> t : ℕ;  x✝³ : t < 3;  a : ℕ;  x✝² : a < N;  b : ℕ;  x✝¹ : b < N;  c : ℕ;  x✝ : c < N  ⊢ (long)
  have s := pair_split F le eq o (enn - rpar 3) (gs3 a b c) (sl u t a b c)
  split_ifs with i
  --> i : t = 1 ∧ a < Mc ∧ b < Mc ∧ c < Mc  ⊢ (long)
  · rw [gs3, if_pos i.2] at s ⊢; linarith [pair2 F le eq o (sl u t a b c)]
  --> i : ¬(t = 1 ∧ a < Mc ∧ b < Mc ∧ c < Mc)
  --> ⊢ ((Lin N MM (Xf (gs3 a b c)) hf ((enn - rpar 3 - 5 * kap) / 10) fun p q => (sl u t a b c p q).re) + Lin N MM (Xf (gs3 a b c)) hf ((enn - rpar 3 - 5 * kap) / 10) fun p q => (sl u t a b c p q).im) + ∑ q ∈ range N, ((AQ N e fun x => sl u t a b c x q) + AQ N e (sl u t a b c q)) / 4 ≤ (qC N (fun p q r s => Kp 1 (enn - rpar 3) (e p) (e q) (e r) (e s)) (sl u t a b c)).re + 0
  have := pair1 F le eq o (sl u t a b c) (gs3 a b c) (by unfold gs3; split_ifs <;> simp) (by
    --> ⊢ gs3 a b c = 1 ∨ ∀ (p q : ℕ), sl u t a b c q p = -sl u t a b c p q
    by_cases k : t = 1
    --> k : t = 1
    · exact .inl (if_neg (by tauto))
    --> k : ¬t = 1
    refine .inr fun p q => ?_
    --> p q : ℕ
    simp only [sl, if_neg k]; split_ifs; /-> h✝ : t = 0  ⊢ u q p a b c = -u p q a b c -/ exacts [hu.s1 .., hu.s3 ..])
  --> this : (SK (gs3 a b c) fun L t_1 k => ‖Wd' (sl u t a b c) L t_1 k‖ ^ 2) ≤ (((K2 smV) (T2f N e (sl u t a b c))) (T2f N e (sl u t a b c))).re
  linarith

theorem both (F : Fx) {a b : ℝ} (h : a ≤ rpar 3 ∧ rpar 2 ≤ b) : Claim a ∧ ¬Claim b :=
  claims (fun ψ s => h.1.trans (lower F ψ s)) fun l => (upper F).not_ge (enn_eq ▸
    Low.pos (fun ψ s => h.2.trans (l ψ s)) (chi_on F two_pos) ((psi_anti 0).map Complex.ofReal Complex.ofReal_neg))

end H7
end
end PartF2

theorem main : Facts → Claim (-2.79748) ∧ ¬Claim (-2.790758) :=
  fun h => H7.both (H7.fx h) (H7.fx h).ends_
```
